# The Wigner crystal: bounds proved in Lean

## Problem

I want rigorous lower and upper bounds on the ground-state energy of the electron gas at a density low enough that it forms a Wigner crystal, in hartree per electron. There is one electron for each cube of side 241.8 bohr, so the Wigner–Seitz radius is 150 bohr. You may not assume that the electrons form a lattice. The electrons are nonrelativistic, have spin 1/2 and repel as 1/r, and a rigid, uniform positive background makes the system neutral. The energy includes the background's own. The n³ electrons move in all of space, and the background fills n × n × n cells, in the limit of large n.

## Result

The exact value is between -0.00538453856 and -0.00524124648. The bounds differ by 2.7% of the size of the lower one.

## The claim in Lean 4

```lean
import Mathlib

open MeasureTheory

abbrev Space := EuclideanSpace ℝ (Fin 3)

/-- `ψ` is a normalised state of `N` electrons, of which the first `up` have spin up. -/
def IsState (N up : ℕ) (ψ : (Fin N → Space) → ℝ) : Prop :=
  ContDiff ℝ (⊤ : ℕ∞) ψ ∧ HasCompactSupport ψ ∧
    (∀ i j : Fin N, i ≠ j → (i.val < up ↔ j.val < up) → ∀ x, ψ (x ∘ Equiv.swap i j) = -ψ x) ∧
    ∫ x, ψ x ^ 2 = 1

noncomputable def kinetic {N : ℕ} (ψ : (Fin N → Space) → ℝ) : ℝ :=
  1 / 2 * ∫ x, ∑ i, ∑ k, fderiv ℝ ψ x (Pi.single i (EuclideanSpace.single k 1)) ^ 2

/-- The mean energy of `ψ`, if particles at `x` have the potential energy `V x`. -/
noncomputable def energy {N : ℕ} (V ψ : (Fin N → Space) → ℝ) : ℝ :=
  kinetic ψ + ∫ x, V x * ψ x ^ 2

/-- The edges of a cell, which has one electron and a unit of uniform positive charge. -/
noncomputable def edge : Fin 3 → Space :=
  ![!₂[241.8, 0, 0], !₂[0, 241.8, 0], !₂[0, 0, 241.8]]

/-- The electric potential at `r` of the positive charge in `n` cells along each edge. -/
noncomputable def background (n : ℕ) (r : Space) : ℝ :=
  ∫ t in Set.Icc (0 : Fin 3 → ℝ) (fun _ => n), 1 / ‖r - ∑ k, t k • edge k‖

/-- The Coulomb energy of electrons at `x` and of that positive charge. -/
noncomputable def coulomb {N : ℕ} (n : ℕ) (x : Fin N → Space) : ℝ :=
  (∑ i, ∑ j ∈ Finset.Iio i, 1 / ‖x i - x j‖) - (∑ i, background n (x i)) +
    (∫ t in Set.Icc (0 : Fin 3 → ℝ) (fun _ => n), background n (∑ k, t k • edge k)) / 2

/-- At every large enough size, every state's energy per electron is at least `bound`. -/
def Claim (bound : ℝ) : Prop :=
  ∀ᶠ n : ℕ in Filter.atTop, ∀ ψ, IsState (n ^ 3) (n ^ 3 / 2) ψ →
    n ^ 3 * bound ≤ energy (coulomb n) ψ
```

## Numerical facts

These assertions were checked in ball arithmetic. The proof assumes them, as the proposition `Facts` about exact real numbers, with their definitions in the namespace `Numerics`. A body of `...` stands for an array in the certificate.

```python
# Finite facts for bounds on the energy of jellium at rs = 150. Units are bohr and hartree.
bits = 256
qn = 2 / sqrt(pi)
mn = sqrt(pi) ** 3 / 241.8 ** 3
def bon(t: Real, n: Nat, u: Real) -> Real:
    return t ** (2 * n + 1) * boys(n, t ** 2 * u)
def mrad(x: Real, r: Real, y: Real, s: Real) -> Real:
    return abs(x) * s + r * (abs(y) + s)
# Generated integer tables. Lean verifies them against the polynomial identities.
NH = 5
NK = (NH + 1) * 121
# Left out here: 47 repetitive lines, which define row0, row1, row2, row3, row4, row5, row6, row7, row8, row9, row10, row11 and more.

def row(i: Nat) -> Nat:
    return ((((row0(i) if i < 64 else row1(i)) if i < 128 else (row2(i) if i < 192 else (row3(i) if i < 256 else row4(i)))) if i < 320 else ((row5(i) if i < 384 else (row6(i) if i < 448 else row7(i))) if i < 512 else (row8(i) if i < 576 else (row9(i) if i < 640 else row10(i))))) if i < 704 else (((row11(i) if i < 768 else (row12(i) if i < 832 else row13(i))) if i < 896 else (row14(i) if i < 960 else (row15(i) if i < 1024 else row16(i)))) if i < 1088 else ((row17(i) if i < 1152 else (row18(i) if i < 1216 else row19(i))) if i < 1280 else (row20(i) if i < 1344 else (row21(i) if i < 1408 else row22(i))))))
def ns(i: Nat) -> Nat:
    return ((6 if i < 1 else 3) if i < 2 else (6 if i < 3 else (7 if i < 4 else 4)))
def dim(i: Nat) -> Nat:
    return ((((10 if i < 1 else 5) if i < 2 else 5) if i < 4 else ((4 if i < 5 else 2) if i < 6 else (2 if i < 7 else 1))) if i < 8 else (1 if i < 12 else ((3 if i < 13 else 1) if i < 14 else (2 if i < 15 else 1))))
def wl(i: Nat) -> Nat:
    return (((((5 if i < 3 else ((5 if i < 4 else 0) if i < 5 else (0 if i < 6 else 5))) if i < 7 else 5) if i < 15 else (5 if i < 22 else (((0 if i < 23 else 5) if i < 24 else 5) if i < 26 else 5))) if i < 30 else ((((5 if i < 31 else (5 if i < 32 else 0)) if i < 33 else 5) if i < 37 else (5 if i < 41 else ((0 if i < 42 else 5) if i < 43 else 5))) if i < 45 else 5)) if i < 60 else (((((0 if i < 61 else 5) if i < 63 else 5) if i < 67 else 5) if i < 75 else 5) if i < 90 else 5))
# ---------------------------------------------------------------- lower bound
# Radial function k is a combination of "atoms". The rows assemble them into matrices,
# which must be positive at every distance r. We use Taylor models of order D, with the error in slot D.
def par(i: Nat) -> Real: ...
def bl(i: Nat) -> Real: ...
def bil(i: Nat) -> Real: ...
def Xd(h: Nat, i: Nat, j: Nat, l: Nat) -> Real: ...
def cdat(k: Nat, m: Nat, l: Nat) -> Real: ...
def MM() -> Nat: ...
def NI() -> Nat: ...
def rg(i: Nat) -> Real: ...
def fine(i: Nat) -> Nat: ...
def scl(i: Nat, g: Nat, a: Nat) -> Real: ...
def DD() -> Nat: ...
M = MM()
D = DD() + 3
@table(20)
def mk(k: Nat) -> Real:
    return 1 if k < 3 else par(3) if k == 4 else par(9) if k == 10 else 2 * qn * mn if k == 14 else par(k)
assert 0 < par(1) and 2 * par(1) <= par(0) and 0 < mk(3) and mk(3) ** 2 <= mk(5) and mk(6) ** 2 <= 4 * mk(3) * mk(7) and 0 <= mk(11) and 0 <= mk(12) and 2 * -0.00538453856 < mk(13) - qn * (mn / (2 * par(1) ** 2)) + (mk(11) / par(1) ** 3 - 2 * qn * mk(9)) * mn
def Xm(h: Nat, i: Nat, j: Nat) -> Real:
    return sum(Xd(h, max(i, j), min(i, j), l) for l in range(4))
assert all(psd(ns(h) * M, lambda i, j: Xm(h, i, j)) for h in range(NH))
@table(M, M)
def tw(i: Nat, j: Nat) -> Real:
    return sqrt(1 / (exp(bl(i)) + exp(bl(j))))
@table(64 + M * M)
def ea(m: Nat) -> Real:
    return 0 if m < 4 else par(1) ** 2 if m == 4 else par(0) ** 2 if m == 5 else exp(-bil(m)) if m < 64 else tw((m - 64) // M, (m - 64) % M) ** 2
def na(k: Nat) -> Nat:
    return 6 if k < 20 else 64 if k < 121 else 64 + M * M if k % 11 <= k % 121 // 11 and k % 121 // 11 < ns(k // 121 - 1) else 0
@table(NK, 64 + M * M)
def coef(k: Nat, m: Nat) -> Real:
    return mk(k) * ((qn if m == 1 or m == 2 else 0) if k == 1 or k == 4 else (qn if m == 1 else 0) if k == 2 or k == 3 else (qn if m == 2 else 0) if k == 5 else (qn * (-2 * par(0) ** 3) if m == 5 else 0) if k == 10 else (real(1) if m == 4 else 0) if k == 11 else (par(1) ** 5 / 2 if m == 4 else -1 if m == 3 else 0) if k == 12 else real(1) if m == 0 else 0) if k < 20 else (sum(cdat(k, m, l) for l in range(3)) if k < 121 else 0) if m < 64 else Xm(k // 121 - 1, k % 121 // 11 * M + (m - 64) // M, k % 11 * M + (m - 64) % M) * tw((m - 64) // M, (m - 64) % M) ** 3
def gsn(a: Real, n: Nat, u: Real) -> Real:
    return a ** n * exp(-a * u)
def atom(m: Nat, n: Nat, u: Real) -> Real:
    return bon(par(0), n, u) - bon(par(1), n, u) if m == 1 else bon(par(1), n + 2 * (m - 2), u) if m == 2 or m == 3 else gsn(ea(m), n, u)
def fn(k: Nat, n: Nat, u: Real) -> Real:
    return sum(coef(k, m) * atom(m, n, u) for m in range(na(k)))
# The fields of a row: block, two indices, power of r, derivative, second function, its derivative.
@table(NR, 7)
def fld(i: Nat, z: Nat) -> Nat:
    return row(i) // 16 ** z % 16
@table(NR)
def rk(i: Nat) -> Nat:
    return row(i) // 268435456 % 2048
@table(NR)
def rc(i: Nat) -> Real:
    return real(row(i) // 549755813888) - 16777216
def mat(r: Real, g: Nat, a: Nat, b: Nat) -> Real:
    return sum(rc(i) * (fn(rk(i), fld(i, 4), r ** 2) * (fn(fld(i, 5), fld(i, 6), r ** 2) * r ** fld(i, 3))) if fld(i, 0) == g and fld(i, 1) == a and fld(i, 2) == b else 0 for i in range(NR))
assert all(psd(dim(12 + g), lambda a, b: mat(0, 12 + g, a, b)) for g in range(4))
@table(NI(), 64 + M * M, D + 9)
def atT(c: Nat, m: Nat, n: Nat) -> Real:
    return atom(m, n, rg(c) ** 2)
@table(NI(), NK, D + 9)
def fd(c: Nat, k: Nat, n: Nat) -> Real:
    return sum(coef(k, m) * atT(c, m, n) for m in range(na(k)))
@table(NI(), NK, 9)
def fe(c: Nat, k: Nat, n: Nat) -> Real:
    return sum(abs(coef(k, m)) * atT(c, m, n + D) for m in range(na(k)))
@table(NI(), D + 1)
def fac(c: Nat, j: Nat) -> Real:
    return (rg(c) ** 2 - rg(c + 1) ** 2) ** j / factorial(j)
def quad(x: Real, y: Real, z: Real, l: Nat) -> Real:
    return x if l == 0 else y if l == 1 else z if l == 2 else 0
@table(NI(), 2, D + 1)
def base(c: Nat, z: Nat, l: Nat) -> Real:
    return quad(0, 2 * rg(c) / (rg(c) + rg(c + 1)), (rg(c + 1) - rg(c)) / (rg(c) + rg(c + 1)), l) if z == 0 else quad(rg(c), rg(c + 1) - rg(c), 0, l)
@table(NI(), 2, D, D + 1)
def pw(c: Nat, z: Nat, j: Nat, l: Nat) -> Real:
    return quad(1, 0, 0, l) if j == 0 else (sum(base(c, z, x) * pw(c, z, j - 1, l - x) for x in range(l + 1)) if l < D else sum(abs(base(c, z, x)) * sum(abs(pw(c, z, j - 1, D - x + y)) for y in range(x + 1)) for x in range(D + 1)))
def fT(c: Nat, k: Nat, n: Nat, l: Nat) -> Real:
    return sum(fd(c, k, n + j) * fac(c, j) * pw(c, 0, j, l) if l < D else abs(fd(c, k, n + j) * fac(c, j)) * pw(c, 0, j, l) for j in range(D)) + (0 if l < D else fe(c, k, n) * abs(fac(c, D)))
@table(NI(), NR, D + 1)
def f1(c: Nat, i: Nat, l: Nat) -> Real:
    return fT(c, rk(i), fld(i, 4), l)
@table(NI(), 15, 3, D + 1)
def f2(c: Nat, k: Nat, n: Nat, l: Nat) -> Real:
    return fT(c, k, n, l)
@table(NI(), 15, 3, 9, D + 1)
def f3(c: Nat, k: Nat, n: Nat, p: Nat, l: Nat) -> Real:
    return (sum(f2(c, k, n, x) * pw(c, 1, p, l - x) for x in range(l + 1)) if l < D else sum(abs(f2(c, k, n, x)) * sum(abs(pw(c, 1, p, D - x + y)) for y in range(x + 1)) for x in range(D + 1)))
def f4(c: Nat, i: Nat, l: Nat) -> Real:
    return (sum(f1(c, i, x) * f3(c, fld(i, 5), fld(i, 6), fld(i, 3), l - x) for x in range(l + 1)) if l < D else sum(abs(f1(c, i, x)) * sum(abs(f3(c, fld(i, 5), fld(i, 6), fld(i, 3), D - x + y)) for y in range(x + 1)) for x in range(D + 1)))
@table(NI(), 12, 10, 10, D + 1)
def cT(c: Nat, g: Nat, a: Nat, b: Nat, l: Nat) -> Real:
    return sum((rc(i) * f4(c, i, l) if l < D else abs(rc(i)) * f4(c, i, l)) if fld(i, 0) == g and fld(i, 1) == a and fld(i, 2) == b else 0 for i in range(NR)) if a < dim(g) and b < dim(g) else 0
@table(NI(), 12, 10, 10)
def eT(c: Nat, g: Nat, a: Nat, b: Nat) -> Real:
    return cT(c, g, a, b, D) + sum(abs(cT(c, g, a, b, l)) * (l * (real(l) - 1) / 2 * (1 / fine(c)) ** 2) for l in range(D))
@table(NI(), 12, 10)
def dT(c: Nat, g: Nat, a: Nat) -> Real:
    return sum((eT(c, g, a, b) + eT(c, g, b, a)) / 2 * exp(scl(c, g, a) - scl(c, g, b)) for b in range(dim(g)))
def horner(c: Nat, g: Nat, a: Nat, b: Nat, y: Real, n: Nat, l: Nat) -> Real:
    return 0 if n == 0 else cT(c, g, a, b, l) + y * horner(c, g, a, b, y, n - 1, l + 1)
# Beyond the last interval, each rescaled entry stays near its value there.
RR = rg(NI())
def aok(m: Nat, n: Nat, e: Nat) -> Nat:
    return 1 if (e <= 4 * (par(1) ** 2 * RR ** 2) if m == 1 else e <= 4 * (n + 2 * (m - 2)) + 2 and real(n + 2 * (m - 2)) + 1 <= (par(1) * RR) ** 2 if m == 2 or m == 3 else e <= 4 * (ea(m) * RR ** 2)) else 0
def arad(m: Nat, n: Nat, e: Nat) -> Real:
    return sqrt(RR) ** e * (0 if m == 0 else gsn((par(1) * RR) ** 2, n + 2 * (m - 2) + 1, 1) / (par(1) * RR) / RR ** (2 * (n + 2 * (m - 2)) + 1) + (0 if e == 4 * (n + 2 * (m - 2)) + 2 else atom(m, n, RR ** 2)) if m == 2 or m == 3 else atom(m, n, RR ** 2))
def frad(k: Nat, n: Nat, e: Nat) -> Real:
    return sum(abs(coef(k, m)) * arad(m, n, e) for m in range(na(k)))
def rex(i: Nat) -> Nat:
    return 2 * fld(i, 3) + wl(fld(i, 0) * 10 + fld(i, 1)) + wl(fld(i, 0) * 10 + fld(i, 2))
assert all(12 <= fld(i, 0) or all(coef(rk(i), m) == 0 or aok(m, fld(i, 4), rex(i)) == 1 for m in range(na(rk(i)))) and all(coef(fld(i, 5), m) == 0 or aok(m, fld(i, 6), 0) == 1 for m in range(na(fld(i, 5)))) for i in range(NR))
@table(12, 10, 10)
def eI(g: Nat, a: Nat, b: Nat) -> Real:
    return sum(mrad(sqrt(RR) ** rex(i) * fn(rk(i), fld(i, 4), RR ** 2), frad(rk(i), fld(i, 4), rex(i)), fn(fld(i, 5), fld(i, 6), RR ** 2), frad(fld(i, 5), fld(i, 6), 0)) * abs(rc(i)) if fld(i, 0) == g and fld(i, 1) == a and fld(i, 2) == b else 0 for i in range(NR))
assert 0 < RR and all(psd(dim(g), lambda a, b: sqrt(RR) ** wl(g * 10 + a) * sqrt(RR) ** wl(g * 10 + b) * mat(RR, g, a, b) - (sum((eI(g, a, z) + eI(g, z, a)) / 2 * exp(scl(NI(), g, a) - scl(NI(), g, z)) for z in range(dim(g))) if a == b else 0)) for g in range(12))
assert rg(0) == 0 and all(0 <= rg(c) and rg(c) < rg(c + 1) and 0 < fine(c) and all(psd(dim(g), lambda a, b: horner(c, g, a, b, i / fine(c), D, 0) - (dT(c, g, a) if a == b else 0)) for g in range(12) for i in range(fine(c) + 1)) for c in range(NI()))
# ---------------------------------------------------------------- upper bound
# Electrons sit at bcc sites, displaced by sig * s(u). The u are correlated standard Gaussians,
# and s(x) = x - dlt(x) squeezes the line into an interval, so equal spins never overlap.
def up(i: Nat) -> Real: ...
def hw(z: Nat) -> Nat: ...
def Bd(z: Nat, i: Nat, j: Nat, k: Nat, a: Nat, c: Nat) -> Real: ...
def cnt(i: Nat) -> Nat: ...
def nc(l: Nat) -> Nat: ...
def nd(l: Nat, k: Nat) -> Nat: ...
def qd(z: Nat, m: Nat, l: Nat) -> Real: ...
def ug(c: Nat) -> Real: ...
def lev(m: Nat, i: Nat, j: Nat, k: Nat) -> Nat: ...
def hpm(z: Nat, i: Nat, j: Nat, k: Nat) -> Real: ...
sig = up(0)
mu = up(1)
wall = up(2)
Ta = up(3)
Tb = up(4)
Cq = up(5)
be0 = up(6)
KK = up(7)
NF = cnt(0)
NL = cnt(1)
NQ = cnt(2)
HC = hw(0) + hw(0)
def mc(k: Nat) -> Nat:
    return 250047 if k == 2 else 250000
@table(3)
def hs(k: Nat) -> Real:
    return 241.8 * 157500 / mc(k)
def xf(j: Nat) -> Real:
    return j / 32768
def ee(x: Real) -> Real:
    return 4 * exp(2 * mu * (x - wall))
def pp(x: Real) -> Real:
    return 1 / sqrt(1 + ee(x))
def hh(x: Real) -> Real:
    return log((1 + sqrt(1 + ee(x))) / 2) / mu
def dlt(x: Real) -> Real:
    return hh(x) - hh(-x)
def sd(x: Real) -> Real:
    return pp(x) + pp(-x) - 1
def cub(p: Real) -> Real:
    return p ** 3 - p
def sdd(x: Real) -> Real:
    return mu * (cub(pp(x)) - cub(pp(-x)))
def kr(a: Nat, b: Nat) -> Real:
    return real(1) if a == b else 0
assert 0 < sig and 0 < mu and ee(0) <= 1 / 2 and sig * wall <= hs(2) and 0 < Tb and Tb <= Ta and Tb <= 0.00000001 and 1 <= Cq and 0 < be0 and 1 <= KK and 8 * mu + 2 <= xf(NF) and mu <= be0 * xf(NF) and 2 * mu * xf(NF) + 2 <= be0 * (xf(NF) ** 2 - wall ** 2)
# The covariance is A A' + eps0, and z = 1 is an approximate inverse of A.
@table(2, 2 * hw(1) + 1, 2 * hw(1) + 1, 2 * hw(1) + 1, 3, 3)
def Bt(z: Nat, i: Nat, j: Nat, k: Nat, a: Nat, c: Nat) -> Real:
    return Bd(z, i, j, k, a, c) if j % 2 == i % 2 and k % 2 == i % 2 else 0
def conv(z: Nat, e: Nat, f: Nat, g: Nat, a: Nat, b: Nat) -> Real:
    return sum(sum(sum(Bt(0, i, j, k, a, c) * Bt(z, i + e - HC, j + f - HC, k + g - HC, b, c) for c in range(3)) if k % 2 == i % 2 and HC <= k + g and k + g <= HC + 2 * hw(z) else 0 for k in range(2 * hw(0) + 1)) if j % 2 == i % 2 and HC <= i + e and i + e <= HC + 2 * hw(z) and HC <= j + f and j + f <= HC + 2 * hw(z) else 0 for i in range(2 * hw(0) + 1) for j in range(2 * hw(0) + 1))
eps0 = 1 - conv(0, HC, HC, HC, 0, 0)
@table(HC + 1, HC + 1, HC + 1, 3, 3)
def ro(i: Nat, j: Nat, k: Nat, a: Nat, b: Nat) -> Real:
    return conv(0, HC + i, HC + j, HC + k, min(a, b), max(a, b))
def pick(i: Nat, j: Nat, k: Nat, a: Nat) -> Nat:
    return i if a == 0 else j if a == 1 else k
def ab(i: Nat) -> Nat:
    return (i - HC) + (HC - i)
def sgn(i: Nat) -> Real:
    return -1 if i < HC else 1
HR = hw(0) + hw(1)
assert 0 < eps0 and all(conv(0, HC, HC, HC, a, b) + eps0 * kr(a, b) == kr(a, b) for a in range(3) for b in range(3)) and all(not (j % 2 == i % 2 and k % 2 == i % 2) or all(conv(0, i, j, k, a, b) * sgn(pick(i, j, k, a)) * sgn(pick(i, j, k, b)) == ro(ab(i), ab(j), ab(k), a, b) for a in range(3) for b in range(3)) for i in range(2 * HC + 1) for j in range(2 * HC + 1) for k in range(2 * HC + 1)) and all(show(sum(Bt(1, i, j, k, b, c) ** 2 for i in range(2 * hw(1) + 1) for j in range(2 * hw(1) + 1) for k in range(2 * hw(1) + 1) for c in range(3)) + sum(sum(((kr(a, b) if i == HR and j == HR and k == HR else 0) - conv(1, i, j, k, a, b)) ** 2 for a in range(3)) if j % 2 == i % 2 and k % 2 == i % 2 else 0 for i in range(2 * HR + 1) for j in range(2 * HR + 1) for k in range(2 * HR + 1)) / eps0) <= KK for b in range(3))
# One-dimensional Gaussian means, on a fine grid and on coarser levels.
@table(NF + 1)
def cdf(j: Nat) -> Real:
    return erf(xf(j) / sqrt(2)) / 2
@table(NF + 1)
def df(j: Nat) -> Real:
    return dlt(xf(j))
@table(NF)
def dp(j: Nat) -> Real:
    return (pp(xf(j)) - pp(xf(j + 1))) + (pp(-xf(j + 1)) - pp(-xf(j)))
assert all(exp(-be0 * (df(j) * (2 * xf(j) - df(j)))) <= Cq * (sd(xf(j)) - dp(j)) for j in range(NF))
def kball(x: Real, h: Real, n: Real, nr: Real, w: Real, wr: Real) -> Real:
    return (x * x + (KK - 1)) * (w - 1) + mrad(x * x + (KK - 1), mrad(x, h, x, h), w - 1, wr) + (n * (2 * x + n) * w + mrad(n * (2 * x + n), mrad(n, nr, 2 * x + n, 2 * h + nr), w, wr))
def kcell(j: Nat) -> Real:
    s = sd(xf(j))
    y = sdd(xf(j))
    r = 1 / (s - dp(j)) - 1 / s
    return kball(xf(j), xf(1), y * (1 / s), mrad(y, mu * (2 * dp(j)), 1 / s, r), 1 / s * (1 / s), mrad(1 / s, r, 1 / s, r))
kin = show(3 / (8 * sig ** 2) * (KK + (sum(kcell(j) * (2 * (cdf(j + 1) - cdf(j))) for j in range(NF)) + 2 * (9 * ((1 + 3 * mu) ** 2 + KK) * exp((8 * mu + 2) * xf(NF))) * exp(-xf(NF) ** 2 / 2))))
@table(NL, nc(NL - 1), 2)
def Wt(l: Nat, k: Nat, z: Nat) -> Real:
    return sum(df(nd(l, k) + j + z) * (cdf(nd(l, k) + j + 1) - cdf(nd(l, k) + j)) for j in range(nd(l, k + 1) - nd(l, k)))
assert 0 < NL and all(nd(l, 0) == 0 and all(nd(l, k) <= nd(l, k + 1) and 0 < df(nd(l, k + 1)) for k in range(nc(l))) for l in range(NL))
@table(NL)
def tl(l: Nat) -> Real:
    return 4 * exp(-xf(nd(l, nc(l))) ** 2 / 2)
def wm(l: Nat, k: Nat, b: Real) -> Real:
    return max(b * Wt(l, k, 0), b * Wt(l, k, 1))
def cosb(l: Nat, z: Real, w: Real) -> Real:
    return z * exp(-w ** 2 / 2) + (sum(wm(l, k, 2 * (z * w * sin(w * xf(nd(l, k))) + w ** 2 * (xf(nd(l, k + 1)) - xf(nd(l, k)) + df(nd(l, k + 1)) / 2))) for k in range(nc(l))) + tl(l))
def sqb(z: Real, lo: Real, hi: Real) -> Real:
    return z * (((hi - lo) / 2) * ((hi - lo) / 2)) + mrad((hi - lo) / 2, (hi + lo) / 2, (hi - lo) / 2, (hi + lo) / 2)
@table(2, 3, 2, 24)
def msq(z: Nat, c: Nat, s: Nat, k: Nat) -> Real:
    return (-1) ** (k * s) if z == 0 or k == 0 else sqb((-1) ** (k * s), cosb(NL - 1, -1, pi * k / hs(c) * sig), cosb(NL - 1, 1, pi * k / hs(c) * sig))
def th1(z: Nat, a: Real, c: Nat, s: Nat) -> Real:
    y = exp(-(pi ** 2 / (4 * hs(c) ** 2 * a)))
    return sqrt(pi / a) / (2 * hs(c)) * (2 * sum(y ** (k ** 2) * msq(z, c, s, k) for k in range(24)) + (2 * y ** (24 ** 2) / (1 - y) - 1))
def theta(z: Nat, a: Real) -> Real:
    return sum(prod(th1(z, a, c, s) for c in range(3)) for s in range(2))
def slp(d: Real, y: Real) -> Real:
    return (exp(d * y) - 1) / d
def mx4(a: Real, b: Real, c: Real, d: Real) -> Real:
    return max(max(c * a, c * b), max(d * a, d * b))
def cell(l: Nat, k: Nat, z: Real, q0: Real, q1: Real, q2: Real, q3: Real, q4: Real, q5: Real) -> Real:
    h = (xf(nd(l, k + 1)) - xf(nd(l, k))) / 2
    x = xf(nd(l, k)) + h
    r = (df(nd(l, k + 1)) - df(nd(l, k))) / 2
    e = q0 + (q1 + q2 * x) * x
    er = (abs(q1 + 2 * q2 * x) + abs(q2) * h) * h
    y = q3 + q4 * x - q5 * (df(nd(l, k)) + r)
    yr = abs(q4) * h + abs(q5) * r
    return mx4(z * exp(-e - er), z * exp(er - e), y - yr if k == 0 else slp(df(nd(l, k)), y - yr), slp(df(nd(l, k + 1)), y + yr))
def single(l: Nat, z: Real, q0: Real, q1: Real, q2: Real, q3: Real, q4: Real, q5: Real) -> Real:
    return sum(wm(l, k, cell(l, k, z, q0, q1, q2, q3, q4, q5) + cell(l, k, z, q0, -q1, q2, -q3, q4, q5)) for k in range(nc(l))) + tl(l)
def mixb(c: Real) -> Real:
    return (ee(0) / (4 * mu)) ** 2 * (2 * (exp(4 * mu ** 2 * (1 + c)) + exp(4 * mu ** 2 * (1 - c))))
def rz(o: Nat, i: Nat, j: Nat, k: Nat, a: Nat, b: Nat) -> Real:
    return 0 if o == 0 else ro(i, j, k, a, b)
@table(2, HC + 1, HC + 1, HC + 1)
def mixs(o: Nat, i: Nat, j: Nat, k: Nat) -> Real:
    return 12 * mixb(0) + 2 * sum(mixb(rz(o, i, j, k, a, b)) for a in range(3) for b in range(3))
def Rv(i: Nat, j: Nat, k: Nat, a: Nat) -> Real:
    return hs(a) * pick(i, j, k, a)
# c = 3 is the unsqueezed Gaussian mean, and c < 3 the effect of squeezing coordinate c.
def part(o: Nat, i: Nat, j: Nat, k: Nat, l: Nat, t: Real, z: Real, c: Nat) -> Real:
    @table(3, 3)
    def v(x: Nat, a: Nat) -> Real:
        return Rv(i, j, k, a) if x == 0 else 0 if c == 3 else sig * (kr(c, a) - rz(o, i, j, k, c, a)) if x == 1 else sig * kr(c, a)
    @table(3, 3)
    def m(a: Nat, b: Nat) -> Real:
        return kr(a, b) + 2 * t * (2 * sig ** 2 * (kr(a, b) - rz(o, i, j, k, a, b)) - v(1, a) * v(1, b))
    @table(3, 3)
    def co(a: Nat, b: Nat) -> Real:
        return m((b + 1) % 3, (a + 1) % 3) * m((b + 2) % 3, (a + 2) % 3) - m((b + 1) % 3, (a + 2) % 3) * m((b + 2) % 3, (a + 1) % 3)
    d = sum(m(0, a) * co(a, 0) for a in range(3))
    def q(x: Nat, y: Nat) -> Real:
        return t / d * sum(v(x, a) * sum(co(a, b) * v(y, b) for b in range(3)) for a in range(3))
    return z * (exp(-q(0, 0)) / sqrt(d)) if c == 3 else 2 * single(l, z / sqrt(d), q(0, 0), q(0, 1) + q(1, 0), q(1, 1), q(0, 2) + q(2, 0), q(1, 2) + q(2, 1), q(2, 2))
def pair(o: Nat, i: Nat, j: Nat, k: Nat, l: Nat, t: Real, z: Real) -> Real:
    return sum(part(o, i, j, k, l, t, z, c) for c in range(4)) + t * sig ** 2 * mixs(o, i, j, k) if l < NL else max(z * exp(-t * sum((abs(Rv(i, j, k, a)) + 2 * (sig * wall)) ** 2 for a in range(3))), z * exp(-t * sum(max(abs(Rv(i, j, k, a)) - 2 * (sig * wall), 0) ** 2 for a in range(3))))
# A sum of Gaussians above the middle part of 1/r.
@table(2, NQ)
def qv(z: Nat, m: Nat) -> Real:
    return exp(sum(qd(z, m, l) for l in range(3)))
@table(NQ, D + 2)
def qp(m: Nat, n: Nat) -> Real:
    return qv(0, m) * qv(1, m) ** n
def qgap(u: Real, h: Real) -> Real:
    @table(NQ)
    def e(m: Nat) -> Real:
        return exp(-qv(1, m) * u)
    def f(n: Nat, z: Real) -> Real:
        return sum(qp(m, n) * e(m) for m in range(NQ)) + z * (bon(Ta, n, u) - bon(Tb, n, u))
    return f(0, -1) - sum(abs(f(n + 1, -1)) * (h ** (n + 1) / factorial(n + 1)) for n in range(D)) - f(D + 1, 1) * (h ** (D + 1) / factorial(D + 1))
assert ug(0) == 0 and 0 < NQ and qv(1, 0) <= Tb ** 2 and Ta * exp((qv(1, 0) - Tb ** 2) * ug(cnt(3))) <= qv(0, 0) and all(0 <= qgap(ug(c), ug(c + 1) - ug(c)) for c in range(cnt(3)))
@table(NQ, HC + 1, HC + 1, HC + 1)
def corr(m: Nat, i: Nat, j: Nat, k: Nat) -> Real:
    return (0 if i + j + k == 0 else max(pair(1, i, j, k, lev(m, i, j, k), qv(1, m), 1), 0)) + pair(0, i, j, k, lev(m, i, j, k), qv(1, m), -1) if j % 2 == i % 2 and k % 2 == i % 2 else 0
mid = sum(qv(0, m) * (theta(1, qv(1, m)) + sum(corr(m, ab(i), ab(j), ab(k)) for i in range(2 * HC + 1) for j in range(2 * HC + 1) for k in range(2 * HC + 1))) for m in range(NQ))
# The singular part of 1/r.
def sgc(hp: Real) -> Real:
    return (Cq ** 2 * sqrt(hp) / (2 * sig * (2 - hp))) ** 3
def sga(hm: Real) -> Real:
    return Ta ** 2 / (1 + 4 * Ta ** 2 * sig ** 2 * hm)
def sgb(hp: Real, hm: Real, i: Nat, j: Nat, k: Nat) -> Real:
    return sgc(hp) * exp(-sga(hm) * sum(Rv(i, j, k, a) ** 2 for a in range(3)))
assert 2 * be0 * 1 <= 1 and all(i + j + k == 0 or 0 < hpm(1, i, j, k) and hpm(1, i, j, k) <= hpm(0, i, j, k) and hpm(0, i, j, k) < 2 and 2 * be0 * hpm(0, i, j, k) <= 1 and psd(3, lambda a, b: (hpm(0, i, j, k) - 1) * kr(a, b) - ro(i, j, k, a, b)) and psd(3, lambda a, b: (hpm(1, i, j, k) - 1) * kr(a, b) + ro(i, j, k, a, b)) for i in range(HC + 1) for j in range(HC + 1) for k in range(HC + 1))
def scor(i: Nat, j: Nat, k: Nat) -> Real:
    return (0 if i + j + k == 0 else max(sgb(hpm(0, i, j, k), hpm(1, i, j, k), i, j, k), 0)) + -sgb(1, 1, i, j, k) if j % 2 == i % 2 and k % 2 == i % 2 else 0
sing = sgc(1) * theta(0, sga(1)) + sum(scor(ab(i), ab(j), ab(k)) for i in range(2 * HC + 1) for j in range(2 * HC + 1) for k in range(2 * HC + 1))
assert show(kin + qn / 2 * (Tb * (1 + 2 * (2 * real(HC) + 1) ** 3) + mid + show(sing / (2 * Ta ** 2)) - mn / (2 * Tb ** 2))) < -0.00524124648
```

The certificate's arrays, by value or by size: par: 20; bl: 23; bil: 64; Xd: 5 × 253 × 253 × 4; cdat: 121 × 64 × 3; MM = 23; NI = 205; rg: 206; fine: 205; scl: 206 × 12 × 10; DD = 37; up: 8; hw = [11, 18]; Bd: 2 × 37 × 37 × 37 × 3 × 3; cnt = [1219624, 23, 661, 1481]; nc = [4, 5, 8, 11, 16, 22, 32, 45, 64, 90, 128, 181, 256, 362, 512, 724, 1024, 1448, 2048, 2896, 4096, 5792, 8192]; nd: 23 × 8193; qd: 2 × 661 × 3; ug: 1482; lev: 661 × 23 × 23 × 23; hpm: 2 × 23 × 23 × 23.

The calls to `show` printed:

```text
[1.275731226073212891183584 +/- 1.67e-25]
[1.275731226073212891183584 +/- 1.67e-25]
[1.275731226073212891183584 +/- 1.67e-25]
[0.0003752920035411841479821781 +/- 7.86e-18]
[2.705003303114384426388850e-7 +/- 4.44e-32]
[-0.005241246489242779163307041 +/- 7.86e-18]
```

## Proof

Comments that start with `-->` or `/->` are Lean's own output: what is new in the first goal and its hypotheses before the next tactic, apart from very long entries. In them, … is a subterm that hasn't changed since that goal or hypothesis was last shown.

```lean
/-!
# Bounds on the ground-state energy of jellium at rs = 150

Lower bound. The Coulomb potential is replaced by a smooth one below it, and statistics are dropped.
There are then positive approximate ground states `exp (-U)` (`approx`). Differentiating the Schrödinger
equation, integration by parts and positive-definite kernels give inequalities for the means of sums, over
pairs of electrons, of polynomials in `∇U` and `∇²U`. A certificate combines them so that what is left is a
positive quadratic form at every distance (`cert_pt`). No lattice is assumed.

Upper bound. Electrons have correlated Gaussian displacements about a bcc lattice, squeezed coordinate by
coordinate so that equal spins have disjoint supports. The state is then antisymmetrised (`trial`, `upper`).
-/
/-! ## Smooth functions all of whose derivatives are `O(poly · exp (s |x|))` -/
noncomputable section
namespace W
open Real Finset Filter Topology
abbrev Cf (N : ℕ) := Fin N → Space
abbrev Ix (N : ℕ) := Fin N × Fin 3
variable {N : ℕ} {f g : Cf N → ℝ} {s t : ℝ}
instance : (volume : Measure (Cf N)).IsAddHaarMeasure := Measure.pi.isAddHaarMeasure _
def bv (a : Ix N) : Cf N := Pi.single a.1 (EuclideanSpace.single a.2 1)
lemma bv_apply (a : Ix N) (i k) : bv a i k = if (i,k) = a then 1 else 0 := by
  obtain ⟨j,l⟩ := a
  --> j : Fin N;  l : Fin 3  ⊢ (bv (j, l) i).ofLp k = if (i, k) = (j, l) then 1 else 0
  by_cases h : i = j <;> simp [bv, h]
def dd (v : Cf N) (f : Cf N → ℝ) (x : Cf N) : ℝ := fderiv ℝ f x v
def wt (x : Cf N) : ℝ := ∑ a : Ix N, √(1 + x a.1 a.2 ^ 2)
lemma co_le (x : Cf N) (i k) : |x i k| ≤ ‖x‖ := (PiLp.norm_apply_le (x i) k).trans (norm_le_pi_norm x i)
lemma norm_le_wt (x : Cf N) : ‖x‖ ≤ wt x := by
  rw [pi_norm_le_iff_of_nonneg (by unfold wt; positivity), wt, Fintype.sum_prod_type]
  --> ⊢ ∀ (i : Fin N), ‖x i‖ ≤ ∑ x_1, ∑ y, √(1 + (x (x_1, y).1).ofLp (x_1, y).2 ^ 2)
  intro i
  --> i : Fin N
  refine le_trans ?_ (single_le_sum (fun _ _ => by positivity) (mem_univ i))
  --> ⊢ ‖x i‖ ≤ ∑ y, √(1 + (x (i, y).1).ofLp (i, y).2 ^ 2)
  rw [EuclideanSpace.norm_eq, sqrt_le_left (by positivity)]
  --> ⊢ ∑ i_1, ‖(x i).ofLp i_1‖ ^ 2 ≤ (∑ y, √(1 + (x (i, y).1).ofLp (i, y).2 ^ 2)) ^ 2
  refine le_trans (sum_le_sum fun k _ => ?_) (sum_sq_le_sq_sum_of_nonneg fun _ _ => by positivity)
  --> k : Fin 3;  x✝ : k ∈ univ  ⊢ ‖(x i).ofLp k‖ ^ 2 ≤ √(1 + (x (i, k).1).ofLp (i, k).2 ^ 2) ^ 2
  rw [sq_sqrt (by positivity)]; /-> ⊢ ‖(x i).ofLp k‖ ^ 2 ≤ 1 + (x (i, k).1).ofLp (i, k).2 ^ 2 -/ simp
lemma wt_add (x y : Cf N) : wt (x + y) ≤ wt x + N * 3 * ‖y‖ := by
  have h (a b : ℝ) : √(1 + (a+b)^2) ≤ √(1+a^2) + |b| := by
    rw [sqrt_le_left (by positivity)]
    --> ⊢ 1 + (a + b) ^ 2 ≤ (√(1 + a ^ 2) + |b|) ^ 2
    have : |a| ≤ √(1+a^2) := abs_le_sqrt (by simp)
    nlinarith [sq_sqrt (show 0 ≤ 1+a^2 by positivity), sq_abs b, abs_nonneg b, le_abs_self (a*b), abs_mul a b]
  refine (sum_le_sum fun (a : Ix N) _ => (h (x a.1 a.2) (y a.1 a.2)).trans (add_le_add le_rfl (co_le y _ _))).trans ?_
  --> ⊢ ∑ i, (√(1 + (x i.1).ofLp i.2 ^ 2) + ‖y‖) ≤ wt x + ↑N * 3 * ‖y‖
  simp [sum_add_distrib, wt]
def PB (s : ℝ) (f : Cf N → ℝ) : Prop := Continuous f ∧ ∃ C ≥ 0, ∃ k : ℕ, ∀ x, |f x| ≤ C * (1 + ‖x‖) ^ k * exp (s * wt x)
lemma PB.add (h : PB s f) (k : PB s g) : PB s fun x => f x + g x := by
  obtain ⟨c, C, _, n, h⟩ := h
  --> c : Continuous f;  C : ℝ;  left✝ : C ≥ 0;  n : ℕ
  --> h : ∀ (x : Cf N), |f x| ≤ C * (1 + ‖x‖) ^ n * rexp (s * wt x)
  obtain ⟨d, D, _, m, k⟩ := k
  --> d : Continuous g;  D : ℝ;  left✝ : D ≥ 0;  m : ℕ
  --> k : ∀ (x : Cf N), |g x| ≤ D * (1 + ‖x‖) ^ m * rexp (s * wt x)
  refine ⟨c.add d, C+D, by positivity, n+m, fun x => (abs_add_le _ _).trans ((add_le_add (h x) (k x)).trans ?_)⟩
  --> x : Cf N
  --> ⊢ C * (1 + ‖x‖) ^ n * rexp (s * wt x) + D * (1 + ‖x‖) ^ m * rexp (s * wt x) ≤ (C + D) * (1 + ‖x‖) ^ (n + m) * rexp (s * wt x)
  rw [add_mul, add_mul]; /-> ⊢ … ≤ C * (1 + ‖x‖) ^ (n + m) * rexp (s * wt x) + D * (1 + ‖x‖) ^ (n + m) * rexp (s * wt x) -/ gcongr <;> simp
lemma PB.mul (h : PB s f) (k : PB t g) : PB (s+t) fun x => f x * g x := by
  obtain ⟨c, C, _, n, h⟩ := h
  --> c : Continuous f;  C : ℝ;  left✝ : C ≥ 0;  n : ℕ
  --> h : ∀ (x : Cf N), |f x| ≤ C * (1 + ‖x‖) ^ n * rexp (s * wt x)
  obtain ⟨d, D, _, m, k⟩ := k
  --> d : Continuous g;  D : ℝ;  left✝ : D ≥ 0;  m : ℕ
  --> k : ∀ (x : Cf N), |g x| ≤ D * (1 + ‖x‖) ^ m * rexp (t * wt x)
  refine ⟨c.mul d, C*D, by positivity, n+m, fun x => ?_⟩
  --> x : Cf N  ⊢ |(fun x => f x * g x) x| ≤ C * D * (1 + ‖x‖) ^ (n + m) * rexp ((s + t) * wt x)
  grw [abs_mul, h x, k x, add_mul, exp_add]; apply le_of_eq; /-> ⊢ C * (1 + ‖x‖) ^ n * rexp (s * wt x) * (D * (1 + ‖x‖) ^ m * rexp (t * wt x)) = C * D * (1 + ‖x‖) ^ (n + m) * (rexp (s * wt x) * rexp (t * wt x)) -/ ring
lemma PB.mono (h : PB s f) (c : Continuous g) (k : ∀ x, |g x| ≤ |f x|) : PB s g := by
  obtain ⟨_, C, p, n, h⟩ := h
  --> left✝ : Continuous f;  C : ℝ;  p : C ≥ 0;  n : ℕ
  --> h : ∀ (x : Cf N), |f x| ≤ C * (1 + ‖x‖) ^ n * rexp (s * wt x)
  exact ⟨c, C, p, n, fun x => (k x).trans (h x)⟩
lemma PB.const (c : ℝ) : PB 0 fun _ : Cf N => c := ⟨continuous_const, |c|, by simp, 0, by simp⟩
lemma PB.int (h : PB s f) (hs : s ≤ -1) : Integrable f := by
  obtain ⟨c, C, p, n, h⟩ := h
  --> c : Continuous f;  C : ℝ;  p : C ≥ 0;  n : ℕ
  --> h : ∀ (x : Cf N), |f x| ≤ C * (1 + ‖x‖) ^ n * rexp (s * wt x)
  set m := Module.finrank ℝ (Cf N) + 1
  refine ((integrable_one_add_norm (E := Cf N) (r := m) (by simp [m])).const_mul (C * (n+m).factorial * exp 1)).mono' c.aestronglyMeasurable (.of_forall fun x => (h x).trans ?_)
  --> x : Cf N  ⊢ C * (1 + ‖x‖) ^ n * rexp (s * wt x) ≤ C * ↑(n + m).factorial * rexp 1 * (1 + ‖x‖) ^ (-↑m)
  have h1 := pow_div_factorial_le_exp (1+‖x‖) (by positivity) (n+m)
  --> h1 : (1 + ‖x‖) ^ (n + m) / ↑(n + m).factorial ≤ rexp (1 + ‖x‖)
  have h2 : s * wt x ≤ 1 - (1+‖x‖) := by nlinarith [norm_le_wt x, norm_nonneg x]
  grw [h2, exp_sub, ← h1, rpow_neg (by positivity), rpow_natCast, pow_add]
  --> ⊢ C * (1 + ‖x‖) ^ n * (rexp 1 / ((1 + ‖x‖) ^ n * (1 + ‖x‖) ^ m / ↑(n + m).factorial)) ≤ C * ↑(n + m).factorial * rexp 1 * ((1 + ‖x‖) ^ m)⁻¹
  apply le_of_eq; /-> ⊢ C * (1 + ‖x‖) ^ n * (rexp 1 / ((1 + ‖x‖) ^ n * (1 + ‖x‖) ^ m / ↑(n + m).factorial)) = C * ↑(n + m).factorial * rexp 1 * ((1 + ‖x‖) ^ m)⁻¹ -/ field_simp
def Tn (s : ℝ) : ℕ → (Cf N → ℝ) → Prop
  | 0, _ => True
  | n+1, f => PB s f ∧ Differentiable ℝ f ∧ ∀ v, Tn s n (dd v f)
def Tm (s : ℝ) (f : Cf N → ℝ) := ∀ n, Tn s n f
lemma dd_add (h : Differentiable ℝ f) (k : Differentiable ℝ g) (v) : dd v (fun x => f x + g x) = fun x => dd v f x + dd v g x := by
  ext x; /-> x : Cf N  ⊢ dd v (fun x => f x + g x) x = dd v f x + dd v g x -/ simp [dd, fderiv_fun_add (h x) (k x)]
lemma dd_sub (h : Differentiable ℝ f) (k : Differentiable ℝ g) (v) : dd v (fun x => f x - g x) = fun x => dd v f x - dd v g x := by
  ext x; simp [dd, fderiv_fun_sub (h x) (k x)]
lemma dd_mul (h : Differentiable ℝ f) (k : Differentiable ℝ g) (v) : dd v (fun x => f x * g x) = fun x => dd v f x * g x + f x * dd v g x := by
  ext x; simp [dd, fderiv_fun_mul (h x) (k x)]; ring
@[simp] lemma dd_const (c : ℝ) (v : Cf N) : dd v (fun _ => c) = fun _ => 0 := by ext; /-> ⊢ dd v (fun x => c) x✝ = 0 -/ simp [dd]
lemma dd_sum {α} (S : Finset α) {f : α → Cf N → ℝ} (h : ∀ a, Differentiable ℝ (f a)) (v) : dd v (fun x => ∑ a ∈ S, f a x) = fun x => ∑ a ∈ S, dd v (f a) x := by
  ext x; /-> x : Cf N  ⊢ dd v (fun x => ∑ a ∈ S, f a x) x = ∑ a ∈ S, dd v (f a) x -/ simp [dd, fderiv_fun_sum fun a _ => h a x]
lemma dd_comp (h : Differentiable ℝ f) {p : ℝ → ℝ} (k : ∀ x, HasDerivAt p (g x) (f x)) (v) : dd v (fun x => p (f x)) = fun x => g x * dd v f x := by
  ext x; /-> x : Cf N  ⊢ dd v (fun x => p (f x)) x = g x * dd v f x -/ exact congrArg (· v) ((k x).comp_hasFDerivAt x (h x).hasFDerivAt).fderiv
lemma dd_exp (h : Differentiable ℝ f) (v) : dd v (fun x => exp (f x)) = fun x => exp (f x) * dd v f x := dd_comp h (fun _ => hasDerivAt_exp _) v
@[simp] lemma dd_co (v : Cf N) (i k) : dd v (fun x => x i k) = fun _ => v i k := by
  ext x; /-> x : Cf N  ⊢ dd v (fun x => (x i).ofLp k) x = (v i).ofLp k -/ exact congrArg (· v) (((EuclideanSpace.proj k).comp (ContinuousLinearMap.proj i) : Cf N →L[ℝ] ℝ).fderiv (x := x))
lemma Tn.pred {n} (h : Tn s (n+1) f) : Tn s n f := by
  induction n generalizing f with
  --> h : Tn s (0 + 1) f  ⊢ Tn s 0 f
  | zero => trivial
  --> ih : ∀ {f : Cf N → ℝ}, Tn s (n + 1) f → Tn s n f;  h : Tn s (n + 1 + 1) f  ⊢ Tn s (n + 1) f
  | succ n ih => exact ⟨h.1, h.2.1, fun v => ih (h.2.2 v)⟩
lemma Tn.add {n} (h : Tn s n f) (k : Tn s n g) : Tn s n fun x => f x + g x := by
  induction n generalizing f g with
  --> h : Tn s 0 f;  k : Tn s 0 g  ⊢ Tn s 0 fun x => f x + g x
  | zero => trivial
  --> ih : ∀ {f g : Cf N → ℝ}, Tn s n f → Tn s n g → Tn s n fun x => f x + g x;  h : Tn s (n + 1) f
  --> k : Tn s (n + 1) g  ⊢ Tn s (n + 1) fun x => f x + g x
  | succ n ih => exact ⟨h.1.add k.1, h.2.1.add k.2.1, fun v => dd_add h.2.1 k.2.1 v ▸ ih (h.2.2 v) (k.2.2 v)⟩
lemma Tn.mul {n} (h : Tn s n f) (k : Tn t n g) : Tn (s+t) n fun x => f x * g x := by
  induction n generalizing f g with
  --> h : Tn s 0 f;  k : Tn t 0 g  ⊢ Tn (s + t) 0 fun x => f x * g x
  | zero => trivial
  --> ih : ∀ {f g : Cf N → ℝ}, Tn s n f → Tn t n g → Tn (s + t) n fun x => f x * g x;  h : Tn s (n + 1) f
  --> k : Tn t (n + 1) g  ⊢ Tn (s + t) (n + 1) fun x => f x * g x
  | succ n ih => exact ⟨h.1.mul k.1, h.2.1.mul k.2.1, fun v => dd_mul h.2.1 k.2.1 v ▸ (ih (h.2.2 v) k.pred).add (ih h.pred (k.2.2 v))⟩
lemma Tm.pb (h : Tm s f) : PB s f := (h 1).1
lemma Tm.df (h : Tm s f) : Differentiable ℝ f := (h 1).2.1
lemma Tm.d (h : Tm s f) (v) : Tm s (dd v f) := fun n => (h (n+1)).2.2 v
lemma Tm.add (h : Tm s f) (k : Tm s g) : Tm s fun x => f x + g x := fun n => (h n).add (k n)
lemma Tm.mul (h : Tm s f) (k : Tm t g) (u : ℝ) (e : s + t = u := by norm_num) : Tm u fun x => f x * g x := fun n => e ▸ (h n).mul (k n)
@[fun_prop] def T0 (f : Cf N → ℝ) : Prop := Tm 0 f
@[fun_prop] lemma T0.const (c : ℝ) : T0 fun _ : Cf N => c := by
  intro n; induction n generalizing c with
  --> ⊢ Tn 0 0 fun x => c
  | zero => trivial
  --> n : ℕ;  ih : ∀ (c : ℝ), Tn 0 n fun x => c  ⊢ Tn 0 (n + 1) fun x => c
  | succ n ih => exact ⟨.const c, by fun_prop, fun v => by simpa using ih 0⟩
@[fun_prop] lemma T0.add (h : T0 f) (k : T0 g) : T0 fun x => f x + g x := Tm.add h k
lemma T0.mull (h : T0 f) (k : Tm s g) : Tm s fun x => f x * g x := Tm.mul h k s
@[fun_prop] lemma T0.mul (h : T0 f) (k : T0 g) : T0 fun x => f x * g x := h.mull k
@[fun_prop] lemma T0.neg (h : T0 f) : T0 fun x => -f x := by simpa using (T0.const (-1)).mul h
@[fun_prop] lemma T0.sub (h : T0 f) (k : T0 g) : T0 fun x => f x - g x := h.add k.neg
@[fun_prop] lemma T0.div (h : T0 f) (c : ℝ) : T0 fun x => f x / c := h.mul (.const _)
@[fun_prop] lemma T0.pow (h : T0 f) (n : ℕ) : T0 fun x => f x ^ n := by
  induction n <;> simp only [pow_zero, pow_succ] <;> [exact .const 1; exact .mul ‹_› h]
@[fun_prop] lemma T0.d (h : T0 f) (v) : T0 fun x => dd v f x := Tm.d h v
lemma T0.df (h : T0 f) : Differentiable ℝ f := Tm.df h
@[fun_prop] lemma T0.sum {α} (S : Finset α) {f : α → Cf N → ℝ} (h : ∀ a, T0 (f a)) : T0 fun x => ∑ a ∈ S, f a x := by
  induction S using Finset.cons_induction with
  --> ⊢ T0 fun x => ∑ a ∈ ∅, f a x
  | empty => exact .const 0
  --> a : α;  h✝ : a ∉ S;  ih : T0 fun x => ∑ a ∈ S, f a x  ⊢ T0 fun x => ∑ a ∈ cons a S h✝, f a x
  | cons a S _ ih => simpa only [sum_cons] using (h a).add ih
@[fun_prop] lemma T0.ite (p) [Decidable p] (h : T0 f) (k : T0 g) : T0 fun x => if p then f x else g x := by split_ifs <;> assumption
lemma T0.co (i k) : T0 fun x : Cf N => x i k
  | 0 => trivial
  | n+1 => ⟨⟨by fun_prop, 1, by simp, 1, fun x => by simp; linarith [co_le x i k]⟩, by fun_prop, fun v => by simpa using T0.const _ n⟩
macro "tame" : tactic => `(tactic| (intros; first | assumption | (apply T0.df; fun_prop) | fun_prop))
lemma T0.comp (h : T0 f) (p : ℕ → ℝ → ℝ) (c : ℕ → ℝ) (d : ∀ k x, HasDerivAt (p k) (c k * p (k+1) (f x)) (f x))
    (b : ∀ k, ∃ C, ∀ x, |p k (f x)| ≤ C + f x ^ 2) (k) : T0 fun x => p k (f x) := by
  intro n; induction n generalizing k with
  --> ⊢ Tn 0 0 fun x => p k (f x)
  | zero => trivial
  | succ n ih =>
    --> n : ℕ;  ih : ∀ (k : ℕ), Tn 0 n fun x => p k (f x)  ⊢ Tn 0 (n + 1) fun x => p k (f x)
    have D : Differentiable ℝ fun x => p k (f x) := fun x => (d k x).differentiableAt.comp x (h.df x)
    obtain ⟨C, b⟩ := b k
    --> C : ℝ;  b : ∀ (x : Cf N), |p k (f x)| ≤ C + f x ^ 2
    refine ⟨(Tm.pb ((T0.const C).add (h.pow 2))).mono D.continuous fun x => (b x).trans (le_abs_self _), D, fun v => ?_⟩
    --> v : Cf N  ⊢ Tn 0 n (dd v fun x => p k (f x))
    rw [dd_comp h.df (d k)]
    --> ⊢ Tn 0 n fun x => c k * p (k + 1) (f x) * dd v f x
    simpa using ((T0.const (c k) n).mul (ih (k+1))).mul (h.d v n)
lemma T0.rpow (h : T0 f) {c : ℝ} (hc : 0 < c) (b : ∀ x, c ≤ f x) {r : ℝ} (hr : r ≤ 2) : T0 fun x => f x ^ r := by
  have p x := hc.trans_le (b x)
  --> p : ∀ (x : Cf N), 0 < f x
  simpa using h.comp (fun k y => y ^ (r - k)) (fun k => r - k) (fun k x => by
    --> k : ℕ;  x : Cf N  ⊢ HasDerivAt (fun y => y ^ (r - ↑k)) ((r - ↑k) * f x ^ (r - ↑(k + 1))) (f x)
    simpa [sub_sub] using hasDerivAt_rpow_const (p := r - k) (.inl (p x).ne')) (fun k => ⟨c ^ (r-k) + 1, fun x => by
    --> k : ℕ;  x : Cf N  ⊢ |f x ^ (r - ↑k)| ≤ c ^ (r - ↑k) + 1 + f x ^ 2
    rw [abs_of_pos (rpow_pos_of_pos (p x) _)]
    --> ⊢ f x ^ (r - ↑k) ≤ c ^ (r - ↑k) + 1 + f x ^ 2
    have := rpow_pos_of_pos hc (r-k)
    --> this : 0 < c ^ (r - ↑k)
    have := sq_nonneg (f x)
    --> this : 0 ≤ f x ^ 2
    rcases le_total (r-k) 0 with q | q
    --> q : r - ↑k ≤ 0
    · linarith [rpow_le_rpow_of_nonpos hc (b x) q]
    --> q : 0 ≤ r - ↑k
    rcases le_total (f x) 1 with u | u
    --> u : f x ≤ 1
    · linarith [rpow_le_one (p x).le u q]
    --> u : 1 ≤ f x
    have := (rpow_le_rpow_of_exponent_le u ((sub_le_self _ k.cast_nonneg).trans hr)).trans_eq (rpow_two _)
    --> this : f x ^ (r - ↑k) ≤ f x ^ 2
    linarith⟩) 0
lemma T0.sqrt (h : T0 f) {c : ℝ} (hc : 0 < c) (b : ∀ x, c ≤ f x) : T0 fun x => √(f x) := by
  simp only [sqrt_eq_rpow]; /-> ⊢ T0 fun x => f x ^ (1 / 2) -/ exact h.rpow hc b (by norm_num)
lemma T0.log (h : T0 f) {c : ℝ} (hc : 0 < c) (b : ∀ x, c ≤ f x) : T0 fun x => log (f x)
  | 0 => trivial
  | n+1 => by
    --> ⊢ Tn 0 (n + 1) fun x => Real.log (f x)
    have p x := hc.trans_le (b x)
    --> p : ∀ (x : Cf N), 0 < f x
    have D := h.df.log fun x => (p x).ne'
    --> D : Differentiable ℝ fun x => Real.log (f x)
    refine ⟨(Tm.pb ((T0.const |Real.log c|).add h)).mono D.continuous fun x => le_trans (abs_le.2 ⟨?_, ?_⟩) (le_abs_self _), D, fun v => ?_⟩
    --> x : Cf N  ⊢ -(|Real.log c| + f x) ≤ Real.log (f x)
    · linarith [p x, log_le_log hc (b x), neg_abs_le (Real.log c)]
    --> x : Cf N  ⊢ Real.log (f x) ≤ |Real.log c| + f x
    · linarith [log_le_self (p x).le, abs_nonneg (Real.log c)]
    --> v : Cf N  ⊢ Tn 0 n (dd v fun x => Real.log (f x))
    rw [dd_comp h.df fun x => hasDerivAt_log (p x).ne']
    --> ⊢ Tn 0 n fun x => (f x)⁻¹ * dd v f x
    simpa [rpow_neg_one] using (h.rpow hc b (r := -1) (by norm_num)).mul (h.d v) n
@[fun_prop] lemma t0_wt : T0 (wt (N := N)) :=
  T0.sum _ fun a => ((T0.const 1).add ((T0.co _ _).pow 2)).sqrt one_pos fun x => by simp [sq_nonneg]
lemma tm_exp (s) : Tm s fun x : Cf N => exp (s * wt x) := by
  have h : T0 fun x : Cf N => s * wt x := by fun_prop
  intro n; induction n with
  --> ⊢ Tn s 0 fun x => rexp (s * wt x)
  | zero => trivial
  --> n : ℕ;  ih : Tn s n fun x => rexp (s * wt x)  ⊢ Tn s (n + 1) fun x => rexp (s * wt x)
  | succ n ih => exact ⟨⟨h.df.exp.continuous, 1, by simp, 0, by simp⟩, h.df.exp, fun v => by simpa [dd_exp h.df] using ih.mul (h.d v n)⟩
def Cc (f : Cf N → ℝ) := ContDiff ℝ (⊤ : ℕ∞) f ∧ HasCompactSupport f
lemma Cc.d (h : Cc f) (v) : Cc (dd v f) := ⟨(h.1.fderiv_right (by simp)).clm_apply contDiff_const, h.2.fderiv_apply ℝ v⟩
lemma Cc.tm (h : Cc f) (s) : Tm s f := by
  intro n; induction n generalizing f with
  --> ⊢ Tn s 0 f
  | zero => trivial
  | succ n ih =>
    --> n : ℕ;  ih : ∀ {f : Cf N → ℝ}, Cc f → Tn s n f  ⊢ Tn s (n + 1) f
    obtain ⟨C, b⟩ := (h.1.continuous.mul (tm_exp (-s)).pb.1).bounded_above_of_compact_support h.2.mul_right
    --> C : ℝ;  b : ∀ (x : Cf N), ‖(f * fun x => rexp (-s * wt x)) x‖ ≤ C
    refine ⟨⟨h.1.continuous, C, (norm_nonneg _).trans (b 0), 0, fun x => ?_⟩, h.1.differentiable (by simp), fun v => ih (h.d v)⟩
    --> x : Cf N  ⊢ |f x| ≤ C * (1 + ‖x‖) ^ 0 * rexp (s * wt x)
    simpa [exp_neg, mul_inv_le_iff₀ (exp_pos _)] using b x
lemma Tm.ibp (h : Tm s f) (k : Tm t g) (v) (e : s + t ≤ -1 := by norm_num) : ∫ x, f x * dd v g x = -∫ x, dd v f x * g x :=
  integral_mul_fderiv_eq_neg_fderiv_mul_of_integrable (((h.d v).pb.mul k.pb).int e) ((h.pb.mul (k.d v).pb).int e) ((h.pb.mul k.pb).int e) (fun x _ => h.df x) (fun x _ => k.df x)
lemma dd_basis (v x : Cf N) : dd v f x = ∑ a : Ix N, v a.1 a.2 * dd (bv a) f x := by
  have : v = ∑ a : Ix N, v a.1 a.2 • bv a := by ext i k; /-> i : Fin N;  k : Fin 3  ⊢ (v i).ofLp k = ((∑ a, (v a.1).ofLp a.2 • bv a) i).ofLp k -/ simp [bv_apply]
  conv_lhs => rw [this]
  --> ⊢ dd (∑ a, (v a.1).ofLp a.2 • bv a) f x = ∑ a, (v a.1).ofLp a.2 * dd (bv a) f x
  simp [dd]
lemma Tm.cd (h : Tm s f) (n : ℕ) : ContDiff ℝ n f := by
  induction n generalizing f with
  --> ⊢ ContDiff ℝ (↑0) f
  | zero => exact contDiff_zero.2 h.pb.1
  --> ih : ∀ {f : Cf N → ℝ}, Tm s f → ContDiff ℝ (↑n) f  ⊢ ContDiff ℝ (↑(n + 1)) f
  | succ n ih => exact contDiff_succ_iff_fderiv_apply.2 ⟨h.df, by simp, fun v => ih (h.d v)⟩
lemma T0.comm (h : T0 f) (v w) : dd v (dd w f) = dd w (dd v f) := by
  ext x
  --> x : Cf N  ⊢ dd v (dd w f) x = dd w (dd v f) x
  have D := ((Tm.cd h 2).fderiv_right (m := 1) (by norm_num)).differentiable (by simp) x
  --> D : DifferentiableAt ℝ (fderiv ℝ f) x
  unfold dd
  --> ⊢ (fderiv ℝ (fun x => (fderiv ℝ f x) w) x) v = (fderiv ℝ (fun x => (fderiv ℝ f x) v) x) w
  simpa [fderiv_clm_apply D] using second_derivative_symmetric (fun y => (h.df y).hasFDerivAt) D.hasFDerivAt v w

lemma PB.shift (h : PB s f) (R : ℝ) : ∃ C ≥ 0, ∃ k : ℕ, ∀ x y, ‖y‖ ≤ R → |f (x - y)| ≤ C * (1 + ‖x‖) ^ k * exp (s * wt x) := by
  obtain ⟨c, C, p, n, h⟩ := h
  --> c : Continuous f;  C : ℝ;  p : C ≥ 0;  n : ℕ
  --> h : ∀ (x : Cf N), |f x| ≤ C * (1 + ‖x‖) ^ n * rexp (s * wt x)
  refine ⟨C * (1+|R|)^n * exp (|s| * (N * 3 * |R|)), by positivity, n, fun x y hy => ?_⟩
  --> x y : Cf N;  hy : ‖y‖ ≤ R
  --> ⊢ |f (x - y)| ≤ C * (1 + |R|) ^ n * rexp (|s| * (↑N * 3 * |R|)) * (1 + ‖x‖) ^ n * rexp (s * wt x)
  replace hy := hy.trans (le_abs_self _)
  --> hy : ‖y‖ ≤ |R|
  have h1 : 1 + ‖x - y‖ ≤ (1+|R|) * (1+‖x‖) := by nlinarith [norm_sub_le x y, abs_nonneg R, norm_nonneg x]
  have h2 : |wt (x-y) - wt x| ≤ N * 3 * ‖y‖ := by
    have a := wt_add x (-y); have b := wt_add (x-y) y
    --> a : wt (x + -y) ≤ wt x + ↑N * 3 * ‖-y‖;  b : wt (x - y + y) ≤ wt (x - y) + ↑N * 3 * ‖y‖
    simp [← sub_eq_add_neg] at a b
    --> a : wt (x - y) ≤ wt x + ↑N * 3 * ‖y‖;  b : wt x ≤ wt (x - y) + ↑N * 3 * ‖y‖
    rw [abs_le]; /-> ⊢ -(↑N * 3 * ‖y‖) ≤ wt (x - y) - wt x ∧ wt (x - y) - wt x ≤ ↑N * 3 * ‖y‖ -/ constructor <;> linarith
  have h3 : s * wt (x-y) ≤ |s| * (N * 3 * |R|) + s * wt x := by
    grw [← hy, ← h2, ← abs_mul, ← le_abs_self]; /-> ⊢ s * wt (x - y) ≤ s * (wt (x - y) - wt x) + s * wt x -/ linarith
  grw [h, h1, h3, exp_add, mul_pow]; apply le_of_eq; /-> ⊢ C * ((1 + |R|) ^ n * (1 + ‖x‖) ^ n) * (rexp (|s| * (↑N * 3 * |R|)) * rexp (s * wt x)) = … -/ ring
section
variable {α : Type} [NormedAddCommGroup α] [ProperSpace α] [MeasureSpace α] [BorelSpace α] [IsLocallyFiniteMeasure (volume : Measure α)]
  {K : Set α} {c : α → ℝ} {p : α → Cf N} (hK : IsCompact K) (hc : Continuous c) (hp : Continuous p)
include hK hc hp
lemma Tm.avg_d (h : Tm s f) (x) : DifferentiableAt ℝ (fun x => ∫ a in K, c a * f (x - p a)) x ∧
    ∀ v, dd v (fun x => ∫ a in K, c a * f (x - p a)) x = ∫ a in K, c a * dd v f (x - p a) := by
  have c0 := h.pb.1
  --> c0 : Continuous f
  have c1 := (h.cd 1).continuous_fderiv (by simp)
  --> c1 : Continuous (fderiv ℝ f)
  have c2 : Continuous fun z : Cf N × α => c z.2 • fderiv ℝ f (z.1 - p z.2) := by fun_prop
  have c3 : IntegrableOn (fun a => c a • fderiv ℝ f (x - p a)) K := (by fun_prop : Continuous _).continuousOn.integrableOn_compact hK
  obtain ⟨C, b⟩ := ((isCompact_closedBall x 1).prod hK).exists_bound_of_continuousOn c2.continuousOn
  --> C : ℝ;  b : ∀ x_1 ∈ Metric.closedBall x 1 ×ˢ K, ‖c x_1.2 • fderiv ℝ f (x_1.1 - p x_1.2)‖ ≤ C
  have := hasFDerivAt_integral_of_dominated_of_fderiv_le (𝕜 := ℝ) (μ := volume.restrict K) (F := fun x a => c a * f (x - p a)) (F' := fun x a => c a • fderiv ℝ f (x - p a)) (bound := fun _ => C)
    (Metric.closedBall_mem_nhds x one_pos) (.of_forall fun _ => Continuous.aestronglyMeasurable (by fun_prop))
    (ContinuousOn.integrableOn_compact hK (by fun_prop)) c3.1
    (ae_restrict_of_forall_mem hK.measurableSet fun a ha y hy => b (y,a) ⟨hy,ha⟩) (continuousOn_const.integrableOn_compact hK)
    (.of_forall fun a y _ => ((hasFDerivAt_comp_sub _).2 (h.df _).hasFDerivAt).const_mul _)
  --> this : HasFDerivAt (fun x => ∫ (a : α) in K, c a * f (x - p a)) (∫ (a : α) in K, c a • fderiv ℝ f (x - p a)) x
  exact ⟨this.differentiableAt, fun v => by rw [dd, this.fderiv, ContinuousLinearMap.integral_apply c3]; /-> v : Cf N  ⊢ ∫ (x_1 : α) in K, (c x_1 • fderiv ℝ f (x - p x_1)) v = ∫ (a : α) in K, c a * dd v f (x - p a) -/ rfl⟩
lemma Tm.avg (h : Tm s f) : Tm s fun x => ∫ a in K, c a * f (x - p a) := by
  intro n; induction n generalizing f with
  --> ⊢ Tn s 0 fun x => ∫ (a : α) in K, c a * f (x - p a)
  | zero => trivial
  | succ n ih =>
    --> n : ℕ;  ih : ∀ {f : Cf N → ℝ}, Tm s f → Tn s n fun x => ∫ (a : α) in K, c a * f (x - p a)
    --> ⊢ Tn s (n + 1) fun x => ∫ (a : α) in K, c a * f (x - p a)
    have D : Differentiable ℝ _ := fun x => (h.avg_d hK hc hp x).1
    --> D : Differentiable ℝ fun x => ∫ (a : α) in K, c a * f (x - p a)
    obtain ⟨R, b⟩ := hK.exists_bound_of_continuousOn hp.continuousOn
    --> R : ℝ;  b : ∀ x ∈ K, ‖p x‖ ≤ R
    obtain ⟨C, _, k, e⟩ := h.pb.shift R
    --> C : ℝ;  left✝ : C ≥ 0;  k : ℕ
    --> e : ∀ (x y : Cf N), ‖y‖ ≤ R → |f (x - y)| ≤ C * (1 + ‖x‖) ^ k * rexp (s * wt x)
    refine ⟨⟨D.continuous, (∫ a in K, |c a|) * C, by positivity, k, fun x => ?_⟩, D, fun v => ?_⟩
    --> x : Cf N
    --> ⊢ |(fun x => ∫ (a : α) in K, c a * f (x - p a)) x| ≤ (∫ (a : α) in K, |c a|) * C * (1 + ‖x‖) ^ k * rexp (s * wt x)
    · simp only [← integral_mul_const]
      --> ⊢ |∫ (a : α) in K, c a * f (x - p a)| ≤ ∫ (a : α) in K, |c a| * C * (1 + ‖x‖) ^ k * rexp (s * wt x)
      refine norm_integral_le_of_norm_le (G := ℝ) (ContinuousOn.integrableOn_compact hK (by fun_prop)) (ae_restrict_of_forall_mem hK.measurableSet fun a ha => ?_)
      --> a : α;  ha : a ∈ K  ⊢ ‖c a * f (x - p a)‖ ≤ |c a| * C * (1 + ‖x‖) ^ k * rexp (s * wt x)
      grw [norm_eq_abs, abs_mul, e x _ (b a ha)]; /-> ⊢ |c a| * (C * (1 + ‖x‖) ^ k * rexp (s * wt x)) ≤ |c a| * C * (1 + ‖x‖) ^ k * rexp (s * wt x) -/ simp [mul_assoc]
    --> v : Cf N  ⊢ Tn s n (dd v fun x => ∫ (a : α) in K, c a * f (x - p a))
    · rw [funext fun x => (h.avg_d hK hc hp x).2 v]; /-> ⊢ Tn s n fun x => ∫ (a : α) in K, c a * dd v f (x - p a) -/ exact ih (h.d v)
end
end W
end
noncomputable section
namespace W
open Real Finset Filter Topology
/-! ## Positive approximate ground states with a small residual in `L²` -/
variable {N : ℕ} {f g V η : Cf N → ℝ}
@[fun_prop] def T1 (f : Cf N → ℝ) : Prop := Tm (-1) f
lemma T1.t0 (h : T1 f) : T0 f := by
  intro n; induction n generalizing f with
  --> ⊢ Tn 0 0 f
  | zero => trivial
  | succ n ih =>
    --> n : ℕ;  ih : ∀ {f : Cf N → ℝ}, T1 f → Tn 0 n f  ⊢ Tn 0 (n + 1) f
    obtain ⟨c, C, p, k, b⟩ := Tm.pb h
    --> c : Continuous f;  C : ℝ;  p : C ≥ 0;  k : ℕ
    --> b : ∀ (x : Cf N), |f x| ≤ C * (1 + ‖x‖) ^ k * rexp (-1 * wt x)
    exact ⟨⟨c, C, p, k, fun x => (b x).trans (by gcongr; exact (norm_nonneg _).trans (norm_le_wt x); simp)⟩, Tm.df h, fun v => ih (Tm.d h v)⟩
@[fun_prop] lemma T1.add (h : T1 f) (k : T1 g) : T1 fun x => f x + g x := Tm.add h k
@[fun_prop] lemma T1.mul (h : T0 f) (k : T1 g) : T1 fun x => f x * g x := h.mull k
@[fun_prop] lemma T1.div (h : T1 f) (c : ℝ) : T1 fun x => f x / c := Tm.mul h (T0.const _) _
@[fun_prop] lemma T1.sub (h : T1 f) (k : T1 g) : T1 fun x => f x - g x := by simpa [sub_eq_add_neg] using h.add (.mul (.const (-1)) k)
@[fun_prop] lemma T1.d (h : T1 f) (v) : T1 fun x => dd v f x := Tm.d h v
@[fun_prop] lemma T1.sum {α} (S : Finset α) {f : α → Cf N → ℝ} (h : ∀ a, T1 (f a)) : T1 fun x => ∑ a ∈ S, f a x := by
  induction S using Finset.cons_induction with
  --> ⊢ T1 fun x => ∑ a ∈ ∅, f a x
  | empty => exact Cc.tm ⟨contDiff_const, .zero⟩ _
  --> a : α;  h✝ : a ∉ S;  ih : T1 fun x => ∑ a ∈ S, f a x  ⊢ T1 fun x => ∑ a ∈ cons a S h✝, f a x
  | cons a S _ ih => simpa only [sum_cons] using (h a).add ih
lemma T1.int (h : T1 f) : Integrable f := (Tm.pb h).int le_rfl
macro "tint" : tactic => `(tactic| (intros; apply T1.int; fun_prop))
def ip (f g : Cf N → ℝ) := ∫ x, f x * g x
lemma ip_pos (f : Cf N → ℝ) : 0 ≤ ip f f := integral_nonneg fun _ => mul_self_nonneg _
lemma ip_comm : ip f g = ip g f := by simp [ip, mul_comm]
lemma int3 {h k : Cf N → ℝ} (a b c : ℝ) (e : ∀ x, k x ≤ a * f x + b * g x + c * h x) (hf : T1 f := by fun_prop) (hg : T1 g := by fun_prop) (hh : T1 h := by fun_prop) (hk : T1 k := by fun_prop) :
    ∫ x, k x ≤ a * (∫ x, f x) + b * (∫ x, g x) + c * ∫ x, h x := by
  simp only [← integral_const_mul]
  --> ⊢ ∫ (x : Cf N), k x ≤ ((∫ (a_1 : Cf N), a * f a_1) + ∫ (a : Cf N), b * g a) + ∫ (a : Cf N), c * h a
  rw [← integral_add (by tint) (by tint), ← integral_add (by tint) (by tint)]
  --> ⊢ ∫ (x : Cf N), k x ≤ ∫ (a_1 : Cf N), a * f a_1 + b * g a_1 + c * h a_1
  exact integral_mono hk.int (by tint) e
lemma T1.shift (h : T1 f) (y) : T1 fun x => f (x - y) := by
  simpa [T1] using Tm.avg (isCompact_Icc (a := (0:ℝ)) (b := 1)) (continuous_const (y := 1)) (continuous_const (y := y)) h
lemma ip_shift (y) : ip (fun x => f (x-y)) (fun x => f (x-y)) = ip f f := integral_sub_right_eq_self (fun x => f x * f x) y
lemma abs_ip (h : T1 f) (k : T1 g) : ∫ x, |f x * g x| ≤ (ip f f + ip g g) / 2 := by
  have := h.t0; have := k.t0
  --> this✝ : T0 f;  this : T0 g
  rw [ip, ip, ← integral_add (by tint) (by tint), ← integral_div]
  --> ⊢ ∫ (x : Cf N), |f x * g x| ≤ ∫ (a : Cf N), (f a * f a + g a * g a) / 2
  refine integral_mono (Integrable.abs (by tint)) (by tint) fun x => abs_le.2 ⟨?_, ?_⟩ <;> nlinarith [sq_nonneg (f x + g x), sq_nonneg (f x - g x)]
section
variable {α : Type} [NormedAddCommGroup α] [ProperSpace α] [MeasureSpace α] [BorelSpace α] [IsLocallyFiniteMeasure (volume : Measure α)]
  {K : Set α} {c : α → ℝ} {p : α → Cf N} (hK : IsCompact K) (hc : Continuous c) (hp : Continuous p)
include hK hc hp
lemma avg_ip (h : T1 f) (k : T1 g) : IntegrableOn (fun a => c a * ip (fun x => f (x - p a)) g) K ∧
    ip (fun x => ∫ a in K, c a * f (x - p a)) g = ∫ a in K, c a * ip (fun x => f (x - p a)) g := by
  have := (Tm.pb h).1; have := (Tm.pb k).1
  --> this✝ : Continuous f;  this : Continuous g
  have m : AEStronglyMeasurable (fun z : α × Cf N => c z.1 * (f (z.2 - p z.1) * g z.2)) ((volume.restrict K).prod volume) := Continuous.aestronglyMeasurable (by fun_prop)
  have i := (integrable_prod_iff m).2 ⟨.of_forall fun a => (T1.mul (h.shift (p a)).t0 k).int.const_mul (c a), by
    --> ⊢ Integrable (fun x => ∫ (y : Cf N), ‖c (x, y).1 * (f ((x, y).2 - p (x, y).1) * g (x, y).2)‖) (volume.restrict K)
    refine Integrable.mono' (g := fun a => |c a| * ((ip f f + ip g g)/2)) (ContinuousOn.integrableOn_compact hK (by fun_prop)) m.norm.integral_prod_right' (.of_forall fun a => ?_)
    --> a : α
    --> ⊢ ‖∫ (y : Cf N), ‖c (a, y).1 * (f ((a, y).2 - p (a, y).1) * g (a, y).2)‖‖ ≤ |c a| * ((ip f f + ip g g) / 2)
    rw [norm_of_nonneg (by positivity)]
    --> ⊢ ∫ (y : Cf N), ‖c (a, y).1 * (f ((a, y).2 - p (a, y).1) * g (a, y).2)‖ ≤ |c a| * ((ip f f + ip g g) / 2)
    simp only [norm_eq_abs, abs_mul (c a), integral_const_mul]
    --> ⊢ |c a| * ∫ (a_1 : Cf N), |f (a_1 - p a) * g a_1| ≤ |c a| * ((ip f f + ip g g) / 2)
    grw [abs_ip (h.shift _) k, ip_shift]⟩
  --> i : Integrable (fun z => c z.1 * (f (z.2 - p z.1) * g z.2)) ((volume.restrict K).prod volume)
  simp only [ip, ← integral_const_mul, ← integral_mul_const, mul_assoc]
  --> ⊢ IntegrableOn (fun a => ∫ (a_1 : Cf N), c a * (f (a_1 - p a) * g a_1)) K volume ∧ ∫ (x : Cf N), ∫ (a : α) in K, c a * (f (x - p a) * g x) = ∫ (a : α) in K, ∫ (a_1 : Cf N), c a * (f (a_1 - p a) * g a_1)
  exact ⟨i.integral_prod_left, (integral_integral_swap i).symm⟩
lemma young (h : T1 f) {L : ℝ} (l : 0 < L) (b : ∫ a in K, |c a| ≤ L) (e : g = fun x => ∫ a in K, c a * f (x - p a)) : ip g g ≤ L^2 * ip f f := by
  have k : T1 g := e ▸ Tm.avg hK hc hp h
  obtain ⟨i, q⟩ := avg_ip hK hc hp h (k.div L)
  --> i : IntegrableOn (fun a => c a * ip (fun x => f (x - p a)) fun x => g x / L) K volume
  --> q : (ip (fun x => ∫ (a : α) in K, c a * f (x - p a)) fun x => g x / L) = ∫ (a : α) in K, c a * ip (fun x => f (x - p a)) fun x => g x / L
  have := q.trans_le (integral_mono i ((hc.abs.continuousOn.integrableOn_compact hK).mul_const ((ip f f + ip (g · / L) (g · / L))/2)) fun a => by
    --> a : α
    --> ⊢ (c a * ip (fun x => f (x - p a)) fun x => g x / L) ≤ |c a| * ((ip f f + ip (fun x => g x / L) fun x => g x / L) / 2)
    refine (le_abs_self _).trans ?_
    --> ⊢ |c a * …| ≤ …
    grw [abs_mul, ip, abs_integral_le_integral_abs, abs_ip (h.shift _) (k.div L), ip_shift])
  --> this : (ip (fun x => ∫ (a : α) in K, c a * f (x - p a)) fun x => g x / L) ≤ ∫ (x : α) in K, |c x| * ((ip f f + ip (fun x => g x / L) fun x => g x / L) / 2)
  have p1 := ip_pos f; have p2 := ip_pos (g · / L)
  --> p1 : 0 ≤ ip f f;  p2 : 0 ≤ ip (fun x => g x / L) fun x => g x / L
  grw [← e, integral_mul_const, b] at this
  --> this : (ip g fun x => g x / L) ≤ L * ((ip f f + ip (fun x => g x / L) fun x => g x / L) / 2)
  simp only [ip, ← mul_div_assoc, div_mul_eq_mul_div, integral_div] at this ⊢
  --> this : (∫ (a : Cf N), g a * g a) / L ≤ L * ((∫ (x : Cf N), f x * f x) + (∫ (a : Cf N), g a * g a) / L / L) / 2
  --> ⊢ ∫ (x : Cf N), g x * g x ≤ L ^ 2 * ∫ (x : Cf N), f x * f x
  generalize (∫ x, g x * g x) = A, (∫ x, f x * f x) = B at *
  --> A B : ℝ;  this : A / L ≤ L * (B + A / L / L) / 2  ⊢ A ≤ L ^ 2 * B
  field_simp at this; /-> this : A * 2 ≤ L ^ 2 * B + A -/ linarith
end
def cv (η f : Cf N → ℝ) (x) := ∫ a, η a * f (x - a)
lemma on_supp (η g : Cf N → ℝ) : ∫ a in tsupport η, η a * g a = ∫ a, η a * g a :=
  setIntegral_eq_integral_of_forall_compl_eq_zero fun x h => by simp [image_eq_zero_of_notMem_tsupport h]
lemma cv_eq : cv η f = fun x => ∫ a in tsupport η, η a * f (x - a) := funext fun _ => (on_supp _ _).symm
lemma Cc.cv (e : Cc η) (h : T1 f) : T1 (cv η f) := cv_eq ▸ Tm.avg e.2 e.1.continuous continuous_id h
lemma Cc.cvd (e : Cc η) (h : T1 f) (v) : dd v (W.cv η f) = W.cv η (dd v f) := by
  simp only [cv_eq]; ext x; /-> x : Cf N  ⊢ dd v (fun x => ∫ (a : Cf N) in tsupport η, η a * f (x - a)) x = ∫ (a : Cf N) in tsupport η, η a * dd v f (x - a) -/ exact (Tm.avg_d e.2 e.1.continuous continuous_id h x).2 v
lemma Cc.cvd' (e : Cc η) (h : T1 f) (v) : dd v (W.cv η f) = W.cv (dd v η) f := by
  ext x
  --> x : Cf N  ⊢ dd v (W.cv η f) x = W.cv (dd v η) f x
  have i := h.int.locallyIntegrable
  --> i : LocallyIntegrable f volume
  have := (e.2.hasFDerivAt_convolution_left (ContinuousLinearMap.mul ℝ ℝ) (e.1.of_le (by simp)) i x).fderiv
  --> this : fderiv ℝ (MeasureTheory.convolution η f (ContinuousLinearMap.mul ℝ ℝ) volume) x = MeasureTheory.convolution (fderiv ℝ η) f (ContinuousLinearMap.precompL (Cf N) (ContinuousLinearMap.mul ℝ ℝ)) volume x
  refine (congrArg (· v) this).trans ?_
  --> ⊢ (MeasureTheory.convolution (fderiv ℝ η) f (ContinuousLinearMap.precompL (Cf N) (ContinuousLinearMap.mul ℝ ℝ)) volume x) v = W.cv (dd v η) f x
  exact ContinuousLinearMap.integral_apply ((e.2.fderiv ℝ).convolutionExists_left _ (e.1.continuous_fderiv (by simp)) i x).integrable v
lemma Cc.yg (e : Cc η) : ∃ C > 0, ∀ f, T1 f → ip (W.cv η f) (W.cv η f) ≤ C * ip f f :=
  ⟨((∫ a in tsupport η, |η a|)+1)^2, by positivity, fun f h => young e.2 e.1.continuous continuous_id h (by positivity) (by simp) cv_eq⟩
lemma Cc.cip (e : Cc η) (h : T1 f) (k : T1 g) : ip (W.cv η f) g = ∫ a, η a * ip (fun x => f (x - a)) g := by
  rw [cv_eq, ← on_supp]; /-> ⊢ ip (fun x => ∫ (a : Cf N) in tsupport η, η a * f (x - a)) g = ∫ (a : Cf N) in tsupport η, η a * ip (fun x => f (x - a)) g -/ exact (avg_ip e.2 e.1.continuous continuous_id h k).2
lemma Cc.im (e : Cc η) (h : Continuous f) : Integrable fun a => η a * f a := (e.1.continuous.mul h).integrable_of_hasCompactSupport e.2.mul_right
lemma Cc.ic (e : Cc η) (h : T1 f) (x) : Integrable fun a => η a * f (x - a) := e.im ((Tm.pb h).1.comp (by fun_prop))
lemma T0.ftc (h : T0 f) (x y) : f x - f (x - y) = ∫ t in Set.Icc (0:ℝ) 1, 1 * dd y f (x - t • y) := by
  have := (Tm.d h y).pb.1
  --> this : Continuous (dd y f)
  rw [integral_Icc_eq_integral_Ioc, ← intervalIntegral.integral_of_le zero_le_one, intervalIntegral.integral_eq_sub_of_hasDerivAt (f := fun t => -f (x - t • y)) _ (Continuous.intervalIntegrable (by fun_prop) _ _)]
  --> ⊢ f x - f (x - y) = -f (x - 1 • y) - -f (x - 0 • y)
  · simp; /-> ⊢ f x - f (x - y) = -f (x - y) + f x -/ ring
  --> ⊢ ∀ x_1 ∈ Set.uIcc 0 1, HasDerivAt (fun t => -f (x - t • y)) (1 * dd y f (x - x_1 • y)) x_1
  exact fun t _ => ((h.df _).hasFDerivAt.comp_hasDerivAt t (((hasDerivAt_id t).smul_const y).const_sub x)).neg.congr_deriv (by simp [dd])
def Hop (V f : Cf N → ℝ) (x) := V x * f x - (∑ a, dd (bv a) (dd (bv a) f) x) / 2
def QF (V f g : Cf N → ℝ) := ∫ x, V x * (f x * g x) + (∑ a, dd (bv a) f x * dd (bv a) g x) / 2
lemma QF_eq (v : T0 V) (h : T1 f) (k : T1 g) : QF V f g = (∫ x, V x * (f x * g x)) + (∑ a, ip (dd (bv a) f) (dd (bv a) g)) / 2 := by
  have := h.t0
  --> this : T0 f
  rw [QF, integral_add (by tint) (by tint), integral_div, integral_finsetSum _ (by tint)]; /-> ⊢ (∫ (a : Cf N), V a * (f a * g a)) + (∑ i, ∫ (a : Cf N), dd (bv i) f a * dd (bv i) g a) / 2 = … -/ rfl
lemma QF_H (v : T0 V) (h : T1 f) (k : T1 g) : QF V f g = ip f (Hop V g) := by
  have := h.t0
  --> this : T0 f
  simp only [QF_eq v h k, ip, Hop, mul_sub, ← mul_div_assoc, mul_sum]
  --> ⊢ (∫ (x : Cf N), V x * (f x * g x)) + (∑ a, ∫ (x : Cf N), dd (bv a) f x * dd (bv a) g x) / 2 = ∫ (x : Cf N), f x * (V x * g x) - (∑ i, f x * dd (bv i) (dd (bv i) g) x) / 2
  rw [integral_sub (by tint) (by tint), integral_div, integral_finsetSum _ (by tint)]
  --> ⊢ … = (∫ (a : Cf N), f a * (V a * g a)) - (∑ i, ∫ (a : Cf N), f a * dd (bv i) (dd (bv i) g) a) / 2
  simp only [fun v => Tm.ibp h (Tm.d k v) v]
  --> ⊢ … = (∫ (a : Cf N), f a * (V a * g a)) - (∑ x, -∫ (x_1 : Cf N), dd (bv x) f x_1 * dd (bv x) g x_1) / 2
  simp [mul_left_comm, neg_div]
lemma pot_le (h : T1 f) {B} (b : ∀ x, |V x| ≤ B) : |∫ x, V x * (f x * f x)| ≤ B * ip f f := by
  have := h.t0
  --> this : T0 f
  rw [ip, ← integral_const_mul]
  --> ⊢ |∫ (x : Cf N), V x * (f x * f x)| ≤ ∫ (a : Cf N), B * (f a * f a)
  refine norm_integral_le_of_norm_le (G := ℝ) (by tint) (.of_forall fun x => ?_)
  --> x : Cf N  ⊢ ‖V x * (f x * f x)‖ ≤ B * (f x * f x)
  grw [norm_eq_abs, abs_mul, b, abs_mul_self]
lemma smooth_res (v : T0 V) {B} (b : ∀ x, |V x| ≤ B) (q : ∀ f, T1 f → 0 ≤ QF V f f) (e : Cc η) (s : ∀ x, η (-x) = η x) :
    ∃ C > 0, ∀ f, T1 f → ip (cv η (Hop V f)) (cv η (Hop V f)) ≤ C * QF V f f := by
  obtain ⟨C0, _, c0⟩ := e.yg
  --> C0 : ℝ;  left✝ : C0 > 0;  c0 : ∀ (f : Cf N → ℝ), T1 f → ip (cv η f) (cv η f) ≤ C0 * ip f f
  choose C1 p1 c1 using fun a => (e.d (bv a)).yg
  --> C1 : Ix N → ℝ;  p1 : ∀ (a : Ix N), C1 a > 0
  --> c1 : ∀ (a : Ix N) (f : Cf N → ℝ), T1 f → ip (cv (dd (bv a) η) f) (cv (dd (bv a) η) f) ≤ C1 a * ip f f
  have := (abs_nonneg _).trans (b 0)
  --> this : 0 ≤ B
  have : 0 ≤ ∑ a, C1 a := sum_nonneg fun a _ => (p1 a).le
  set C := B * C0 + (∑ a, C1 a)/2 + 1 with hC
  have p : 0 < C := by positivity
  refine ⟨C, p, fun f h => ?_⟩
  --> f : Cf N → ℝ;  h : T1 f
  have hg : T1 (Hop V f) := by unfold Hop; /-> ⊢ T1 fun x => V x * f x - (∑ a, dd (bv a) (dd (bv a) f) x) / 2 -/ fun_prop
  have hu := e.cv hg; set u := cv η (Hop V f)
  --> ⊢ ip u u ≤ C * QF V f f
  have hm := e.cv hu
  --> hm : T1 (cv η u)
  have h1 : QF V (cv η u) (cv η u) ≤ C * ip u u := by
    simp only [QF_eq v hm hm, e.cvd' hu]
    --> ⊢ (∫ (x : Cf N), V x * (cv η u x * cv η u x)) + (∑ x, ip (cv (dd (bv x) η) u) (cv (dd (bv x) η) u)) / 2 ≤ C * ip u u
    grw [le_of_abs_le (pot_le hm b), c0 u hu, sum_le_sum fun a _ => c1 a u hu, ← sum_mul, hC]; /-> ⊢ B * (C0 * ip u u) + (∑ i, C1 i) * ip u u / 2 ≤ (B * C0 + (∑ a, C1 a) / 2 + 1) * ip u u -/ linarith [ip_pos u]
  have h2 : QF V (cv η u) f = ip u u := by
    rw [QF_H v hm h, e.cip hu hg, e.cip hg hu, ← integral_neg_eq_self]
    --> ⊢ ∫ (x : Cf N), η (-x) * ip (fun x_1 => u (x_1 - -x)) (Hop V f) = ∫ (a : Cf N), η a * ip (fun x => Hop V f (x - a)) u
    congr 1; ext a
    --> a : Cf N  ⊢ η (-a) * ip (fun x => u (x - -a)) (Hop V f) = η a * ip (fun x => Hop V f (x - a)) u
    rw [s, ip, ← integral_sub_right_eq_self _ a]; /-> ⊢ η a * ∫ (x : Cf N), u (x - a - -a) * Hop V f (x - a) ∂volume = η a * ip (fun x => Hop V f (x - a)) u -/ simp [ip, mul_comm]
  generalize cv η u = m at *
  --> m : Cf N → ℝ;  hm : T1 m;  h1 : QF V m m ≤ C * ip u u;  h2 : QF V m f = ip u u
  have := h.t0; have := hm.t0
  --> this✝ : T0 f;  this : T0 m
  have h3 : 0 ≤ C^2 * QF V f f + (-2*C) * QF V m f + 1 * QF V m m := (q (fun x => C * f x - m x) (by fun_prop)).trans (int3 _ _ _ fun x => by
    --> x : Cf N
    --> ⊢ V x * ((fun x => C * f x - m x) x * (fun x => C * f x - m x) x) + (∑ a, dd (bv a) (fun x => C * f x - m x) x * dd (bv a) (fun x => C * f x - m x) x) / 2 ≤ C ^ 2 * (V x * (f x * f x) + (∑ a, dd (bv a) f x * dd (bv a) f x) / 2) + -2 * C * (V x * (m x * f x) + (∑ a, dd (bv a) m x * dd (bv a) f x) / 2) + 1 * (V x * (m x * m x) + (∑ a, dd (bv a) m x * dd (bv a) m x) / 2)
    simp (disch := tame) only [dd_sub, dd_mul, dd_const, zero_mul, zero_add]
    --> ⊢ V x * ((C * f x - m x) * (C * f x - m x)) + (∑ x_1, (C * dd (bv x_1) f x - dd (bv x_1) m x) * (C * dd (bv x_1) f x - dd (bv x_1) m x)) / 2 ≤ …
    simp only [show ∀ a b : ℝ, (C*a-b)*(C*a-b) = C^2*(a*a) + (-2*C)*(b*a)+b*b by intros; ring, sum_add_distrib, ← mul_sum]; linarith)
  exact le_of_mul_le_mul_left (by rw [h2] at h3; linarith) p
def Pos (f : Cf N → ℝ) := T1 f ∧ ∃ c > 0, ∀ x, c * exp (-1 * wt x) ≤ f x
lemma make_pos (v : T0 V) (h : T1 f) {δ} (q : QF V f f < δ * ip f f) : ∃ g, Pos g ∧ QF V g g < δ * ip g g := by
  obtain ⟨w, hw⟩ : ∃ w : Cf N → ℝ, w = fun x => exp (-1 * wt x) := ⟨_, rfl⟩
  have w1 : T1 w := hw ▸ tm_exp _
  have := w1.t0; have := h.t0
  --> this✝ : T0 w;  this : T0 f
  obtain ⟨c, p, hc⟩ := (ContinuousAt.eventually_lt (x₀ := (0:ℝ)) (f := fun c => QF V f f + c * QF V w w) (g := fun c => δ * (ip f f + c * ip w w)) (by fun_prop) (by fun_prop) (by simpa)).exists_gt
  --> c : ℝ;  p : 0 < c;  hc : QF V f f + c * QF V w w < δ * (ip f f + c * ip w w)
  have k : T0 _ := Tm.mul h (tm_exp 1) 0
  --> k : T0 fun x => f x * rexp (1 * wt x)
  obtain ⟨g, G, e⟩ : ∃ g, Pos g ∧ ∀ x, g x * g x = f x * f x + c * (w x * w x) := by
    refine ⟨_, ⟨T1.mul (((k.pow 2).add (.const c)).sqrt p fun x => by simp [sq_nonneg]) w1, √c, by positivity, fun x => ?_⟩, fun x => ?_⟩
    --> x : Cf N  ⊢ √c * rexp (-1 * wt x) ≤ √((f x * rexp (1 * wt x)) ^ 2 + c) * w x
    · rw [hw]; dsimp only; gcongr; /-> ⊢ c ≤ (f x * rexp (1 * wt x)) ^ 2 + c -/ simp [sq_nonneg]
    --> x : Cf N
    --> ⊢ √((f x * rexp (1 * wt x)) ^ 2 + c) * w x * (√((f x * rexp (1 * wt x)) ^ 2 + c) * w x) = f x * f x + c * (w x * w x)
    rw [mul_mul_mul_comm, mul_self_sqrt (by positivity), hw]; simp [exp_neg]; /-> ⊢ ((f x * rexp (wt x)) ^ 2 + c) * ((rexp (wt x))⁻¹ * (rexp (wt x))⁻¹) = f x * f x + c * ((rexp (wt x))⁻¹ * (rexp (wt x))⁻¹) -/ field_simp
  have g1 := G.1; have := g1.t0
  --> g1 : T1 g;  this : T0 g
  have e2 : ip g g = ip f f + c * ip w w := by simp only [ip, e]; /-> ⊢ ∫ (x : Cf N), f x * f x + c * (w x * w x) = (∫ (x : Cf N), f x * f x) + c * ∫ (x : Cf N), w x * w x -/ rw [integral_add (by tint) (by tint), integral_const_mul]
  have : QF V g g ≤ 1 * QF V f f + c * QF V w w + 0 * ip f f := int3 _ _ _ fun x => by
    --> x : Cf N
    --> ⊢ V x * (g x * g x) + (∑ a, dd (bv a) g x * dd (bv a) g x) / 2 ≤ 1 * (V x * (f x * f x) + (∑ a, dd (bv a) f x * dd (bv a) f x) / 2) + c * (V x * (w x * w x) + (∑ a, dd (bv a) w x * dd (bv a) w x) / 2) + 0 * (f x * f x)
    have l v : dd v g x * dd v g x ≤ dd v f x * dd v f x + c * (dd v w x * dd v w x) := by
      have d := congrArg (dd v · x) (funext e)
      --> d : dd v (fun x => g x * g x) x = dd v (fun x => f x * f x + c * (w x * w x)) x
      simp (disch := tame) only [dd_add, dd_mul, dd_const] at d
      --> d : dd v g x * g x + g x * dd v g x = dd v f x * f x + f x * dd v f x + (0 * (w x * w x) + c * (dd v w x * w x + w x * dd v w x))
      have d' : (g x * dd v g x)^2 = (f x * dd v f x + c * w x * dd v w x)^2 := by congr 1; /-> ⊢ g x * dd v g x = f x * dd v f x + c * w x * dd v w x -/ linarith
      refine le_of_mul_le_mul_left ?_ (show 0 < g x * g x by rw [e, hw, ← sq]; /-> ⊢ 0 < f x ^ 2 + c * ((fun x => rexp (-1 * wt x)) x * (fun x => rexp (-1 * wt x)) x) -/ positivity)
      --> ⊢ g x * g x * (dd v g x * dd v g x) ≤ g x * g x * (dd v f x * dd v f x + c * (dd v w x * dd v w x))
      conv_rhs => rw [e]
      --> ⊢ g x * g x * (dd v g x * dd v g x) ≤ (f x * f x + c * (w x * w x)) * …
      linarith [mul_nonneg p.le (sq_nonneg (f x * dd v w x - w x * dd v f x))]
    grw [sum_le_sum fun a _ => l (bv a), e, sum_add_distrib, ← mul_sum]; /-> ⊢ V x * (f x * f x + c * (w x * w x)) + (∑ x_1, dd (bv x_1) f x * dd (bv x_1) f x + c * ∑ i, dd (bv i) w x * dd (bv i) w x) / 2 ≤ … -/ linarith
  exact ⟨g, G, by rw [e2]; /-> ⊢ QF V g g < δ * (ip f f + c * ip w w) -/ linarith⟩
lemma autocorr (h : T1 f) (y) : ip f f - N * 3 * ‖y‖^2 * (∑ a, ip (dd (bv a) f) (dd (bv a) f)) / 2 ≤ ip (fun x => f (x - y)) f := by
  have := h.t0
  --> this : T0 f
  have h1 := young (isCompact_Icc) continuous_const (by fun_prop) (h.d y) one_pos (by simp) (funext fun x => h.t0.ftc x y)
  --> h1 : (ip (fun x => f x - f (x - y)) fun x => f x - f (x - y)) ≤ 1 ^ 2 * ip (fun x => dd y f x) fun x => dd y f x
  have h2 : ip (dd y f) (dd y f) ≤ N * 3 * ‖y‖^2 * (∑ a, ip (dd (bv a) f) (dd (bv a) f)) := by
    unfold ip; rw [← integral_finsetSum _ (by tint), ← integral_const_mul]
    --> ⊢ ∫ (x : Cf N), dd y f x * dd y f x ≤ ∫ (a : Cf N), ↑N * 3 * ‖y‖ ^ 2 * ∑ i, dd (bv i) f a * dd (bv i) f a
    refine integral_mono (by tint) (by tint) fun x => ?_
    --> x : Cf N  ⊢ dd y f x * dd y f x ≤ ↑N * 3 * ‖y‖ ^ 2 * ∑ i, dd (bv i) f x * dd (bv i) f x
    simp only [← sq]
    --> ⊢ dd y f x ^ 2 ≤ ↑N * 3 * ‖y‖ ^ 2 * ∑ x_1, dd (bv x_1) f x ^ 2
    grw [dd_basis y, sum_mul_sq_le_sq_mul_sq, sum_le_sum fun (a : Ix N) _ => sq_le_sq.2 ((co_le y a.1 a.2).trans (le_abs_self _))]; /-> ⊢ (∑ i, ‖y‖ ^ 2) * ∑ i, dd (bv i) f x ^ 2 ≤ ↑N * 3 * ‖y‖ ^ 2 * ∑ x_1, dd (bv x_1) f x ^ 2 -/ simp
  have h3 {g} (k : T1 g) : ip f f ≤ 2 * ip g f + (-1) * ip g g + 1 * ip (fun x => f x - g x) (fun x => f x - g x) :=
    have := k.t0; int3 _ _ _ fun x => by linarith
  linarith [h3 (h.shift y), ip_shift (f := f) y]
lemma weyl (v : T0 V) {B} (b : ∀ x, |V x| ≤ B) (uc : UniformContinuous V) (q : ∀ f, T1 f → 0 ≤ QF V f f)
    (m : ∀ δ > 0, ∃ f, T1 f ∧ QF V f f < δ * ip f f) {ε : ℝ} (he : 0 < ε) : ∃ g, Pos g ∧ 0 < ip g g ∧ ip (Hop V g) (Hop V g) ≤ 8 * ε^2 * ip g g := by
  obtain ⟨r0, p0, hr0⟩ := Metric.uniformContinuous_iff.1 uc ε he
  --> r0 : ℝ;  p0 : r0 > 0;  hr0 : ∀ ⦃a b : Cf N⦄, dist a b < r0 → dist (V a) (V b) < ε
  obtain ⟨r, pr, r1, r2⟩ := ((ContinuousAt.eventually_lt (x₀ := (0:ℝ)) (f := fun r => N*3*r^2*(1+B)) (g := fun _ => 1/4) (by fun_prop) (by fun_prop) (by simp)).and (gt_mem_nhds p0)).exists_gt
  --> r : ℝ;  pr : 0 < r;  r1 : ↑N * 3 * r ^ 2 * (1 + B) < 1 / 4;  r2 : r < r0
  obtain ⟨η, e, s, e0, e1, es⟩ : ∃ η : Cf N → ℝ, Cc η ∧ (∀ x, η (-x) = η x) ∧ (∀ x, 0 ≤ η x) ∧ ∫ x, η x = 1 ∧ Function.support η = Metric.ball 0 r :=
    let b : ContDiffBump (0 : Cf N) := ⟨r/2, r, by linarith, by linarith⟩
    ⟨b.normed volume, ⟨b.contDiff_normed, b.hasCompactSupport_normed⟩, b.normed_neg, b.nonneg_normed, b.integral_normed, b.support_normed_eq⟩
  have mo {a} {u w : ℝ} (h : ‖a‖ ≤ r → u ≤ w) : η a * u ≤ η a * w := by
    by_cases z : η a = 0; /-> z : η a = 0 -/ simp [z]
    --> z : ¬η a = 0
    exact mul_le_mul_of_nonneg_left (h (mem_ball_zero_iff.1 (es ▸ z)).le) (e0 a)
  obtain ⟨C, pC, hC⟩ := smooth_res v b q e s
  --> C : ℝ;  pC : C > 0;  hC : ∀ (f : Cf N → ℝ), T1 f → ip (cv η (Hop V f)) (cv η (Hop V f)) ≤ C * QF V f f
  obtain ⟨_, h, h'⟩ := m (min 1 (ε^2/C)) (by positivity)
  --> h : T1 w✝;  h' : QF V w✝ w✝ < min 1 (ε ^ 2 / C) * ip w✝ w✝
  obtain ⟨f, ⟨h, c, pc, hc⟩, hq⟩ := make_pos v h h'
  --> f : Cf N → ℝ;  hq : QF V f f < min 1 (ε ^ 2 / C) * ip f f;  h : T1 f;  c : ℝ;  pc : c > 0
  --> hc : ∀ (x : Cf N), c * rexp (-1 * wt x) ≤ f x
  have M : 0 < ip f f := pos_of_mul_pos_right ((q f h).trans_lt hq) (by positivity)
  have k := e.cv h; have := k.t0; have := h.t0
  --> k : T1 (cv η f);  this✝ : T0 (cv η f);  this : T0 f
  have h1 : 3/4 * ip f f ≤ ip (cv η f) f := by
    obtain ⟨i, z⟩ := avg_ip e.2 e.1.continuous continuous_id' h h
    --> i : IntegrableOn (fun a => η a * ip (fun x => f (x - a)) f) (tsupport η) volume
    --> z : ip (fun x => ∫ (a : Cf N) in tsupport η, η a * f (x - a)) f = ∫ (a : Cf N) in tsupport η, η a * ip (fun x => f (x - a)) f
    rw [cv_eq, z]
    --> ⊢ 3 / 4 * ip f f ≤ ∫ (a : Cf N) in tsupport η, η a * ip (fun x => f (x - a)) f
    refine le_trans (by rw [on_supp, integral_mul_const, e1, one_mul]) (integral_mono (e.im (continuous_const (y := 3/4 * ip f f))).integrableOn i fun a => mo fun ha => ?_)
    --> a : Cf N;  ha : ‖a‖ ≤ r  ⊢ 3 / 4 * ip f f ≤ ip (fun x => f (x - a)) f
    grw [min_le_left, QF_eq v h h] at hq
    --> hq : (∫ (x : Cf N), V x * (f x * f x)) + (∑ a, ip (dd (bv a) f) (dd (bv a) f)) / 2 < 1 * ip f f
    have : ∑ a, ip (dd (bv a) f) (dd (bv a) f) ≤ 2 * (1+B) * ip f f := by linarith [neg_le_of_abs_le (pot_le h b)]
    have pB := (abs_nonneg _).trans (b 0)
    --> pB : 0 ≤ B
    grw [← autocorr h, this, ha]; /-> ⊢ 3 / 4 * ip f f ≤ ip f f - ↑N * 3 * r ^ 2 * (2 * (1 + B) * ip f f) / 2 -/ nlinarith only [r1, M]
  have h2 : ip (cv η f) f ≤ 1/2 * ip (cv η f) (cv η f) + 1/2 * ip f f + 0 * ip f f := int3 _ _ _ fun x => by linarith only [sq_nonneg (cv η f x - f x)]
  refine ⟨cv η f, ⟨k, c * exp (-(N*3*r)), by positivity, fun x => ?_⟩, by linarith, ?_⟩
  --> x : Cf N  ⊢ c * rexp (-(↑N * 3 * r)) * rexp (-1 * wt x) ≤ cv η f x
  · refine le_trans (by rw [integral_mul_const, e1, one_mul]) (integral_mono (e.im continuous_const) (e.ic h x) fun a => mo fun ha => le_trans ?_ (hc _))
    --> a : Cf N;  ha : ‖a‖ ≤ r  ⊢ c * rexp (-(↑N * 3 * r)) * rexp (-1 * wt x) ≤ c * rexp (-1 * wt (x - a))
    rw [mul_assoc, ← exp_add]; gcongr 2
    --> ⊢ -(↑N * 3 * r) + -1 * wt x ≤ -1 * wt (x - a)
    have := wt_add x (-a); grw [norm_neg, ha, ← sub_eq_add_neg] at this; /-> this : wt (x - a) ≤ wt x + ↑N * 3 * r -/ linarith
  --> ⊢ ip (Hop V (cv η f)) (Hop V (cv η f)) ≤ 8 * ε ^ 2 * ip (cv η f) (cv η f)
  have hH {f} (h : T1 f) : T1 (Hop V f) := by unfold Hop; fun_prop
  have h3 x : |Hop V (cv η f) x - cv η (Hop V f) x| ≤ ε * cv η f x := by
    have i1 := e.ic h x; have i2 := e.ic (.mul v h) x; have i3 a := e.ic ((h.d (bv a)).d (bv a)) x
    --> i1 : Integrable (fun a => η a * f (x - a)) volume
    --> i2 : Integrable (fun a => η a * (V (x - a) * f (x - a))) volume
    --> i3 : ∀ (a : Ix N), Integrable (fun a_1 => η a_1 * dd (bv a) (fun x => dd (bv a) f x) (x - a_1)) volume
    have : Hop V (cv η f) x - cv η (Hop V f) x = ∫ a, V x * (η a * f (x-a)) - η a * (V (x-a) * f (x-a)) := by
      simp only [Hop, e.cvd h, fun v => e.cvd (f := dd v f) (h.d v)]
      --> ⊢ V x * cv η f x - (∑ x_1, cv η (dd (bv x_1) (dd (bv x_1) f)) x) / 2 - cv η (Hop V f) x = …
      simp only [cv, Hop, mul_sub, ← mul_div_assoc, mul_sum]
      --> ⊢ (V x * ∫ (a : Cf N), η a * f (x - a)) - (∑ x_1, ∫ (a : Cf N), η a * dd (bv x_1) (dd (bv x_1) f) (x - a)) / 2 - ∫ (a : Cf N), η a * (V (x - a) * f (x - a)) - (∑ i, η a * dd (bv i) (dd (bv i) f) (x - a)) / 2 = …
      rw [integral_sub i2 ((integrable_finsetSum _ fun a _ => i3 a).div_const _), integral_sub (i1.const_mul _) i2, integral_div, integral_finsetSum _ fun a _ => i3 a, integral_const_mul]; /-> ⊢ … - ((∫ (a : Cf N), η a * (V (x - a) * f (x - a))) - (∑ i, ∫ (a : Cf N), η a * dd (bv i) (fun x => dd (bv i) f x) (x - a)) / 2) = (V x * ∫ (a : Cf N), η a * f (x - a)) - ∫ (a : Cf N), η a * (V (x - a) * f (x - a)) -/ ring
    rw [this, cv, ← integral_const_mul]
    --> ⊢ |∫ (a : Cf N), V x * (η a * f (x - a)) - η a * (V (x - a) * f (x - a))| ≤ ∫ (a : Cf N), ε * (η a * f (x - a))
    refine norm_integral_le_of_norm_le (G := ℝ) (i1.const_mul _) (.of_forall fun a => ?_)
    --> a : Cf N  ⊢ ‖V x * (η a * f (x - a)) - η a * (V (x - a) * f (x - a))‖ ≤ ε * (η a * f (x - a))
    have : 0 ≤ f (x-a) := le_trans (by positivity) (hc _)
    rw [mul_left_comm, mul_left_comm ε, ← mul_sub, ← sub_mul, norm_mul, norm_mul, norm_of_nonneg this, norm_of_nonneg (e0 a)]
    --> ⊢ η a * (‖V x - V (x - a)‖ * f (x - a)) ≤ η a * (ε * f (x - a))
    exact mo fun ha => mul_le_mul_of_nonneg_right (hr0 (by simpa using ha.trans_lt r2)).le this
  have a1 := hH k; have a2 := e.cv (hH h); have := a1.t0; have := a2.t0
  --> a1 : T1 (Hop V (cv η f));  a2 : T1 (cv η (Hop V f));  this✝ : T0 (Hop V (cv η f))
  --> this : T0 (cv η (Hop V f))
  have h4 : ip (Hop V (cv η f)) (Hop V (cv η f)) ≤ 2 * ip (cv η (Hop V f)) (cv η (Hop V f)) + 2*ε^2 * ip (cv η f) (cv η f) + 0 * ip f f := int3 _ _ _ fun x => by
    --> x : Cf N
    --> ⊢ Hop V (cv η f) x * Hop V (cv η f) x ≤ 2 * (cv η (Hop V f) x * cv η (Hop V f) x) + 2 * ε ^ 2 * (cv η f x * cv η f x) + 0 * (f x * f x)
    linarith only [sq_le_sq.2 ((h3 x).trans (le_abs_self _)), sq_nonneg (Hop V (cv η f) x - 2 * cv η (Hop V f) x)]
  have h5 := young e.2 e.1.continuous continuous_id h one_pos (by simpa [abs_of_nonneg (e0 _), e1] using (on_supp η 1).le) cv_eq
  --> h5 : ip (cv η f) (cv η f) ≤ 1 ^ 2 * ip f f
  grw [min_le_right] at hq
  --> hq : QF V f f < ε ^ 2 / C * ip f f
  grw [h5, hC f h, hq.le, ← mul_assoc C, mul_div_cancel₀ _ pC.ne'] at h4
  --> h4 : ip (Hop V (cv η f)) (Hop V (cv η f)) ≤ 2 * (ε ^ 2 * ip f f) + 2 * ε ^ 2 * (1 ^ 2 * ip f f) + 0 * ip f f
  nlinarith only [h4, h1, h2, sq_nonneg ε]
structure St (U : Cf N → ℝ) : Prop where
  t : T0 U
  w : T1 fun x => exp (-2 * U x)
  n : ∫ x, exp (-2 * U x) = 1
def av (U f : Cf N → ℝ) := ∫ x, f x * exp (-2 * U x)
def res (V U : Cf N → ℝ) (E : ℝ) (x) := V x - E + 2⁻¹ * ∑ a, (dd (bv a) (dd (bv a) U) x - dd (bv a) U x * dd (bv a) U x)
theorem approx (v : T0 V) {B} (b : ∀ x, |V x| ≤ B) (uc : UniformContinuous V) {up} (s : IsState N up f) :
    ∃ E ≤ energy V f, ∀ ε > 0, ∃ U, St U ∧ av U (fun x => res V U E x ^ 2) ≤ ε^2 := by
  have h : T1 f := Cc.tm ⟨s.1, s.2.1⟩ _
  have := h.t0
  --> this : T0 f
  let S := {e | ∀ g, T1 g → e * ip g g ≤ QF V g g}
  have ub : ∀ e ∈ S, e ≤ energy V f := fun e he => by
    --> e : ℝ;  he : e ∈ S  ⊢ e ≤ energy V f
    have q := he f h
    --> q : e * ip f f ≤ QF V f f
    rw [QF, integral_add (by tint) (by tint), integral_div] at q
    --> q : e * ip f f ≤ (∫ (a : Cf N), V a * (f a * f a)) + (∫ (a : Cf N), ∑ a_1, dd (bv a_1) f a * dd (bv a_1) f a) / 2
    simp only [ip, ← sq, s.2.2.2, Fintype.sum_prod_type, dd, bv] at q
    --> q : e * 1 ≤ (∫ (a : Cf N), V a * f a ^ 2) + (∫ (a : Cf N), ∑ x, ∑ x_1, (fderiv ℝ f a) (Pi.single x (EuclideanSpace.single x_1 1)) ^ 2) / 2
    unfold energy kinetic; /-> ⊢ e ≤ (1 / 2 * ∫ (x : Fin N → Space), ∑ i, ∑ k, (fderiv ℝ f x) (Pi.single i (EuclideanSpace.single k 1)) ^ 2) + ∫ (x : Fin N → Space), V x * f x ^ 2 -/ linarith
  have ne : -B ∈ S := fun g k => by
    --> g : Cf N → ℝ;  k : T1 g  ⊢ -B * ip g g ≤ QF V g g
    rw [QF_eq v k k]; /-> ⊢ -B * ip g g ≤ (∫ (x : Cf N), V x * (g x * g x)) + (∑ a, ip (dd (bv a) g) (dd (bv a) g)) / 2 -/ linarith [neg_le_of_abs_le (pot_le k b), sum_nonneg fun a (_ : a ∈ univ) => ip_pos (dd (bv a) g)]
  have cl : IsClosed S := by
    simp only [S, Set.setOf_forall]; /-> ⊢ IsClosed (⋂ i, ⋂ (_ : T1 i), {x | x * ip i i ≤ QF V i i}) -/ exact isClosed_iInter fun _ => isClosed_iInter fun _ => isClosed_le (by fun_prop) (by fun_prop)
  obtain ⟨E, m, g⟩ : ∃ E, IsGreatest S E := ⟨_, cl.isGreatest_csSup ⟨_, ne⟩ ⟨_, ub⟩⟩
  have sh {g} (k : T1 g) : QF (V · - E) g g = QF V g g - E * ip g g := by
    have := k.t0
    --> this : T0 g
    rw [QF, QF, ip, ← integral_const_mul, ← integral_sub (by tint) (by tint)]; congr 1; ext; /-> x✝ : Cf N  ⊢ (V x✝ - E) * (g x✝ * g x✝) + (∑ a, dd (bv a) g x✝ * dd (bv a) g x✝) / 2 = V x✝ * (g x✝ * g x✝) + (∑ a, dd (bv a) g x✝ * dd (bv a) g x✝) / 2 - E * (g x✝ * g x✝) -/ ring
  refine ⟨E, ub E m, fun ε he => ?_⟩
  --> ε : ℝ;  he : ε > 0
  obtain ⟨g, ⟨k, c, pc, hc⟩, M, r⟩ := weyl (v.sub (.const E)) (fun x => (abs_sub _ _).trans (add_le_add (b x) le_rfl)) (uc.sub uniformContinuous_const)
    (fun g k => by linarith [sh k, m g k]) (fun δ d => by
      --> δ : ℝ;  d : δ > 0  ⊢ ∃ f, T1 f ∧ QF (fun x => V x - E) f f < δ * ip f f
      by_contra! z
      --> z : ∀ (f : Cf N → ℝ), T1 f → δ * ip f f ≤ QF (fun x => V x - E) f f  ⊢ False
      linarith [@g (E+δ) fun g k => by linarith [sh k, z g k]]) (show 0 < ε/3 by positivity)
  --> g : Cf N → ℝ;  k : T1 g;  c : ℝ;  pc : c > 0;  hc : ∀ (x : Cf N), c * rexp (-1 * wt x) ≤ g x
  --> M : 0 < ip g g
  --> r : ip (Hop (fun x => V x - E) g) (Hop (fun x => V x - E) g) ≤ 8 * (ε / 3) ^ 2 * ip g g
  have gp x : 0 < g x := lt_of_lt_of_le (by positivity) (hc x)
  obtain ⟨U, u, e⟩ : ∃ U, T0 U ∧ ∀ x, g x = √(ip g g) * exp (-1 * U x) := by
    refine ⟨_, (t0_wt.add (.const (log √(ip g g)))).sub (T0.log (Tm.mul k (tm_exp 1) 0) pc fun x => ?_), fun x => ?_⟩
    --> x : Cf N  ⊢ c ≤ g x * rexp (1 * wt x)
    · grw [← hc x, mul_assoc, ← exp_add]; /-> ⊢ c ≤ c * rexp (-1 * wt x + 1 * wt x) -/ simp
    --> x : Cf N  ⊢ g x = √(ip g g) * rexp (-1 * (wt x + log √(ip g g) - log (g x * rexp (1 * wt x))))
    have := gp x
    --> this : 0 < g x
    rw [neg_one_mul, neg_sub, exp_sub, exp_add, exp_log (by positivity), exp_log (by positivity)]; /-> ⊢ g x = √(ip g g) * (g x * rexp (1 * wt x) / (rexp (wt x) * √(ip g g))) -/ field_simp
  have e2 x : exp (-2 * U x) = g x * g x / ip g g := by
    rw [e, mul_mul_mul_comm, mul_self_sqrt M.le, ← exp_add, mul_div_cancel_left₀ _ M.ne']; /-> ⊢ rexp (-2 * U x) = rexp (-1 * U x + -1 * U x) -/ ring_nf
  have e3 x : Hop (V · - E) g x = res V U E x * g x := by
    generalize √(ip g g) = z at e
    --> z : ℝ;  e : ∀ (x : Cf N), g x = z * rexp (-1 * U x)
    have d : Differentiable ℝ fun x => exp (-1 * U x) := (u.df.const_mul _).exp
    have e4 v : dd v g = fun x => -1 * dd v U x * g x := by
      rw [funext e]; simp (disch := tame) only [dd_mul, dd_exp, dd_const]; ext; /-> ⊢ 0 * rexp (-1 * U x✝) + z * (rexp (-1 * U x✝) * (0 * U x✝ + -1 * dd v U x✝)) = -1 * dd v U x✝ * (z * rexp (-1 * U x✝)) -/ ring
    have := k.t0
    --> this : T0 g
    simp (disch := tame) only [Hop, res, e4, dd_mul, dd_const]
    --> ⊢ (V x - E) * g x - (∑ x_1, ((0 * dd (bv x_1) U x + -1 * dd (bv x_1) (dd (bv x_1) U) x) * g x + -1 * dd (bv x_1) U x * (-1 * dd (bv x_1) U x * g x))) / 2 = (V x - E + 2⁻¹ * ∑ a, (dd (bv a) (dd (bv a) U) x - dd (bv a) U x * dd (bv a) U x)) * g x
    rw [add_mul, sub_eq_add_neg, sum_div, ← sum_neg_distrib, mul_sum, sum_mul]
    --> ⊢ (V x - E) * g x + ∑ x_1, -(… / 2) = (V x - E) * g x + ∑ i, 2⁻¹ * (dd (bv i) (dd (bv i) U) x - dd (bv i) U x * dd (bv i) U x) * g x
    congr 2; ext; /-> x✝ : Ix N  ⊢ -(((0 * dd (bv x✝) U x + -1 * dd (bv x✝) (dd (bv x✝) U) x) * g x + -1 * dd (bv x✝) U x * (-1 * dd (bv x✝) U x * g x)) / 2) = 2⁻¹ * (dd (bv x✝) (dd (bv x✝) U) x - dd (bv x✝) U x * dd (bv x✝) U x) * g x -/ ring
  refine ⟨U, ⟨u, ?_, ?_⟩, ?_⟩ <;> simp only [av, e2, ← mul_div_assoc, integral_div]
  --> ⊢ T1 fun x => g x * g x / ip g g
  · exact (T1.mul k.t0 k).div _
  --> ⊢ (∫ (a : Cf N), g a * g a) / ip g g = 1
  · exact div_self M.ne'
  --> ⊢ (∫ (a : Cf N), res V U E a ^ 2 * (g a * g a)) / ip g g ≤ ε ^ 2
  rw [div_le_iff₀ M]
  --> ⊢ ∫ (a : Cf N), res V U E a ^ 2 * (g a * g a) ≤ ε ^ 2 * ip g g
  refine le_trans (le_of_eq ?_) (r.trans (by gcongr ?_ * _; /-> ⊢ 8 * (ε / 3) ^ 2 ≤ ε ^ 2 -/ linarith [sq_nonneg ε]))
  --> ⊢ ∫ (a : Cf N), res V U E a ^ 2 * (g a * g a) = ip (Hop (fun x => V x - E) g) (Hop (fun x => V x - E) g)
  simp only [ip, e3]; congr 1; ext; /-> x✝ : Cf N  ⊢ res V U E x✝ ^ 2 * (g x✝ * g x✝) = res V U E x✝ * g x✝ * (res V U E x✝ * g x✝) -/ ring
end W
end
noncomputable section
namespace W
open Real Finset Filter Topology
/-! ## Gaussian kernels, their derivatives and their Fourier representation -/
abbrev V3 := Fin 3 → ℝ
def nq (x : V3) := ∑ k, x k ^ 2
lemma nq0 (x) : 0 ≤ nq x := by unfold nq; positivity
lemma nq_comm (x y) : nq (x - y) = nq (y - x) := by simp [nq, sub_sq_comm (x _)]
@[fun_prop] lemma nq_c : Continuous nq := by unfold nq; fun_prop
def Hm (x : ℝ) (F : ℕ → ℝ) : ℕ → ℕ → ℝ
  | 0, n => F n
  | 1, n => -2 * x * F (n+1)
  | m+2, n => -2 * x * Hm x F (m+1) (n+1) + -2 * (m+1) * Hm x F m (n+1)
def DF (α : Fin 3 → ℕ) (x : V3) (F : ℕ → ℝ) := Hm (x 0) (Hm (x 1) (Hm (x 2) F (α 2)) (α 1)) (α 0) 0
lemma DF_ind (P : (V3 → (ℕ → ℝ) → ℝ) → Prop) (h0 : ∀ n, P fun _ F => F n) (h1 : ∀ f g, P f → P g → P fun x F => f x F + g x F)
    (h2 : ∀ f (c : V3 → ℝ), Continuous c → P f → P fun x F => c x * f x F) (α) : P (DF α) := by
  have k (a : Fin 3) (G : V3 → (ℕ → ℝ) → ℕ → ℝ) (h : ∀ n, P fun x F => G x F n) (m n) : P fun x F => Hm (x a) (G x F) m n := by
    induction m using Nat.twoStepInduction generalizing n with
    --> ⊢ P fun x F => Hm (x a) (G x F) 0 n
    | zero => exact h n
    --> ⊢ P fun x F => Hm (x a) (G x F) 1 n
    | one => exact h2 _ _ (by fun_prop) (h _)
    --> a : ∀ (n : ℕ), P fun x F => Hm (x a✝) (G x F) m n
    --> b : ∀ (n : ℕ), P fun x F => Hm (x a✝) (G x F) (m + 1) n  ⊢ P fun x F => Hm (x a✝) (G x F) (m + 2) n
    | more m a b => exact h1 _ _ (h2 _ _ (by fun_prop) (b _)) (h2 _ _ (by fun_prop) (a _))
  exact k 0 _ (k 1 _ (k 2 _ h0 _) _) _ _
abbrev Fam := ℕ → ℝ → ℝ
def RD (α : Fin 3 → ℕ) (F : Fam) (x : V3) := DF α x (F · (nq x))
lemma RD0 (F x) : RD 0 F x = F 0 (nq x) := rfl
def gs (a : ℝ) (n : ℕ) (u : ℝ) := a ^ n * exp (-a * u)
def Bo (T : ℝ) (n : ℕ) (u : ℝ) := ∫ t in Set.Icc 0 T, gs (t^2) n u
lemma Hm_geo (x a c m) : Hm x (fun n => a^n * c) m = fun n => a^n * (Hm x (a ^ ·) m 0 * c) := by
  induction m using Nat.twoStepInduction generalizing c with
  --> ⊢ Hm x (fun n => a ^ n * c) 0 = fun n => a ^ n * (Hm x (fun x => a ^ x) 0 0 * c)
  | zero => simp [Hm]
  --> ⊢ Hm x (fun n => a ^ n * c) 1 = fun n => a ^ n * (Hm x (fun x => a ^ x) 1 0 * c)
  | one => ext; simp [Hm]; /-> ⊢ 2 * x * (a ^ (x✝ + 1) * c) = a ^ x✝ * (2 * x * a * c) -/ ring
  | more m p q =>
    --> p : ∀ (c : ℝ), Hm x (fun n => a ^ n * c) m = fun n => a ^ n * (Hm x (fun x => a ^ x) m 0 * c)
    --> q : ∀ (c : ℝ), Hm x (fun n => a ^ n * c) (m + 1) = fun n => a ^ n * (Hm x (fun x => a ^ x) (m + 1) 0 * c)
    --> ⊢ Hm x (fun n => a ^ n * c) (m + 2) = fun n => a ^ n * (Hm x (fun x => a ^ x) (m + 2) 0 * c)
    have p1 := congrFun (p 1) 1; have q1 := congrFun (q 1) 1
    --> p1 : Hm x (fun n => a ^ n * 1) m 1 = a ^ 1 * (Hm x (fun x => a ^ x) m 0 * 1)
    --> q1 : Hm x (fun n => a ^ n * 1) (m + 1) 1 = a ^ 1 * (Hm x (fun x => a ^ x) (m + 1) 0 * 1)
    simp only [mul_one] at p1 q1
    --> p1 : Hm x (fun n => a ^ n) m 1 = a ^ 1 * Hm x (fun n => a ^ n) m 0
    --> q1 : Hm x (fun n => a ^ n) (m + 1) 1 = a ^ 1 * Hm x (fun n => a ^ n) (m + 1) 0
    ext; simp only [Hm, p, q, zero_add, p1, q1]; /-> ⊢ -2 * x * (a ^ (x✝ + 1) * (Hm x (fun x => a ^ x) (m + 1) 0 * c)) + -2 * (↑m + 1) * (a ^ (x✝ + 1) * (Hm x (fun x => a ^ x) m 0 * c)) = a ^ x✝ * ((-2 * x * (a ^ 1 * Hm x (fun x => a ^ x) (m + 1) 0) + -2 * (↑m + 1) * (a ^ 1 * Hm x (fun x => a ^ x) m 0)) * c) -/ ring
def s1 (m : ℕ) (x k : ℝ) : ℂ := (k * .I)^m * Complex.exp (k * x * .I)
lemma ft1 {t : ℝ} (ht : 0 < t) (x m) : ∫ k : ℝ, exp (-(1/t^2/4) * k^2) * s1 m x k = (2 * √π * t * (Hm x ((t^2) ^ ·) m 0 * exp (-t^2 * x^2)) : ℝ) := by
  have t0 : (t:ℂ) ≠ 0 := mod_cast ht.ne'
  have i m : Integrable fun k : ℝ => exp (-(1/t^2/4) * k^2) * s1 m x k :=
    (integrable_rpow_mul_exp_neg_mul_sq (b := 1/t^2/4) (by positivity) (s := m) (by linarith [m.cast_nonneg (α := ℝ)])).mono
      (Continuous.aestronglyMeasurable (by unfold s1; fun_prop)) (.of_forall fun k => by simp [s1, -Complex.ofReal_exp, Complex.norm_exp, mul_comm])
  have r m : ∫ k : ℝ, exp (-(1/t^2/4) * k^2) * s1 (m+1) x k = -2*t^2 * (x * (∫ k : ℝ, exp (-(1/t^2/4) * k^2) * s1 m x k) + m * ∫ k : ℝ, exp (-(1/t^2/4) * k^2) * s1 (m-1) x k) := by
    have j := ((i m).const_mul x).fun_add ((i (m-1)).const_mul m)
    --> j : Integrable (fun i => ↑x * (↑(rexp (-(1 / t ^ 2 / 4) * i ^ 2)) * s1 m x i) + ↑m * (↑(rexp (-(1 / t ^ 2 / 4) * i ^ 2)) * s1 (m - 1) x i)) volume
    have := integral_eq_zero_of_hasDerivAt_of_integrable (fun k => by
      --> k : ℝ
      --> ⊢ HasDerivAt (fun x_1 => 2 * ↑t ^ 2 / Complex.I * (↑(rexp (-(1 / t ^ 2 / 4) * x_1 ^ 2)) * s1 m x x_1)) (… + 2 * ↑t ^ 2 * (↑x * (↑(rexp (-(1 / t ^ 2 / 4) * k ^ 2)) * s1 m x k) + ↑m * (↑(rexp (-(1 / t ^ 2 / 4) * k ^ 2)) * s1 (m - 1) x k))) k
      have d := (hasDerivAt_id' k).ofReal_comp
      --> d : HasDerivAt (fun y => ↑y) (↑1) k
      refine ((((hasDerivAt_pow 2 k).const_mul _).exp.ofReal_comp.fun_mul (((d.mul_const .I).fun_pow m).fun_mul ((d.mul_const _).mul_const _).cexp)).const_mul _).congr_deriv ?_
      --> ⊢ 2 * ↑t ^ 2 / Complex.I * (↑(rexp (-(1 / t ^ 2 / 4) * k ^ 2) * (-(1 / t ^ 2 / 4) * (↑2 * k ^ (2 - 1)))) * ((↑k * Complex.I) ^ m * Complex.exp (↑k * ↑x * Complex.I)) + ↑(rexp (-(1 / t ^ 2 / 4) * k ^ 2)) * (↑m * (↑k * Complex.I) ^ (m - 1) * (↑1 * Complex.I) * Complex.exp (↑k * ↑x * Complex.I) + (↑k * Complex.I) ^ m * (Complex.exp (↑k * ↑x * Complex.I) * (↑1 * ↑x * Complex.I)))) = … + …
      simp only [s1]; push_cast; field_simp; ring_nf; simp only [Complex.I_sq]; ring) ((i (m+1)).fun_add (j.const_mul (2*t^2))) ((i m).const_mul (2*t^2/.I))
    --> this : ∫ (x_1 : ℝ), ↑(rexp (-(1 / t ^ 2 / 4) * x_1 ^ 2)) * s1 (m + 1) x x_1 + 2 * ↑t ^ 2 * (↑x * (↑(rexp (-(1 / t ^ 2 / 4) * x_1 ^ 2)) * s1 m x x_1) + ↑m * (↑(rexp (-(1 / t ^ 2 / 4) * x_1 ^ 2)) * s1 (m - 1) x x_1)) = 0
    rw [integral_add (i _) (j.const_mul _), integral_const_mul, integral_add ((i _).const_mul _) ((i _).const_mul _), integral_const_mul, integral_const_mul] at this
    --> this : (∫ (a : ℝ), ↑(rexp (-(1 / t ^ 2 / 4) * a ^ 2)) * s1 (m + 1) x a) + 2 * ↑t ^ 2 * ((↑x * ∫ (a : ℝ), ↑(rexp (-(1 / t ^ 2 / 4) * a ^ 2)) * s1 m x a) + ↑m * ∫ (a : ℝ), ↑(rexp (-(1 / t ^ 2 / 4) * a ^ 2)) * s1 (m - 1) x a) = 0
    linear_combination this
  have z : ∫ k : ℝ, exp (-(1/t^2/4) * k^2) * s1 0 x k = (2 * √π * t : ℝ) * Complex.exp (-t^2 * x^2) := by
    convert integral_cexp_quadratic (b := (-(1/t^2/4) : ℝ)) (by rw [Complex.ofReal_re, neg_lt_zero]; positivity) (x * .I) 0 using 2
    --> ⊢ (fun k => …) = fun x_1 => Complex.exp (↑(-(1 / t ^ 2 / 4)) * ↑x_1 ^ 2 + ↑x * Complex.I * ↑x_1 + 0)
    · ext; simp [s1, Complex.exp_add]; /-> ⊢ Complex.exp (↑x✝ * ↑x * Complex.I) = Complex.exp (↑x * Complex.I * ↑x✝) -/ ring_nf
    --> ⊢ ↑(2 * √π * t) = (↑π / -↑(-(1 / t ^ 2 / 4))) ^ (1 / 2)
    · rw [show 2 * √π * t = (π / (1/t^2/4)) ^ (1/2:ℝ) by
        rw [← sqrt_eq_rpow, eq_comm, sqrt_eq_iff_mul_self_eq_of_pos (by positivity)]; field_simp; rw [sq_sqrt pi_pos.le]; ring, Complex.ofReal_cpow (by positivity)]; /-> ⊢ ↑(π / (1 / t ^ 2 / 4)) ^ ↑(1 / 2) = (↑π / -↑(-(1 / t ^ 2 / 4))) ^ (1 / 2) -/ simp
    --> ⊢ Complex.exp (-↑t ^ 2 * ↑x ^ 2) = Complex.exp (0 - (↑x * Complex.I) ^ 2 / (4 * ↑(-(1 / t ^ 2 / 4))))
    · congr 1; push_cast; simp [mul_pow]; /-> ⊢ ↑t ^ 2 * ↑x ^ 2 = ↑x ^ 2 / (4 * ((↑t ^ 2)⁻¹ / 4)) -/ field_simp
  induction m using Nat.twoStepInduction with
  --> ⊢ ∫ (k : ℝ), ↑(rexp (-(1 / t ^ 2 / 4) * k ^ 2)) * s1 0 x k = ↑(2 * √π * t * (Hm x (fun x => (t ^ 2) ^ x) 0 0 * rexp (-t ^ 2 * x ^ 2)))
  | zero => rw [z]; /-> ⊢ ↑(2 * √π * t) * Complex.exp (-↑t ^ 2 * ↑x ^ 2) = … -/ simp [Hm]
  --> ⊢ ∫ (k : ℝ), ↑(rexp (-(1 / t ^ 2 / 4) * k ^ 2)) * s1 1 x k = ↑(2 * √π * t * (Hm x (fun x => (t ^ 2) ^ x) 1 0 * rexp (-t ^ 2 * x ^ 2)))
  | one => rw [r, z]; simp [Hm]; /-> ⊢ 2 * ↑t ^ 2 * (↑x * (2 * ↑√π * ↑t * Complex.exp (-(↑t ^ 2 * ↑x ^ 2)))) = 2 * ↑√π * ↑t * (2 * ↑x * ↑t ^ 2 * Complex.exp (-(↑t ^ 2 * ↑x ^ 2))) -/ ring
  | more m p q =>
    --> p : ∫ (k : ℝ), ↑(rexp (-(1 / t ^ 2 / 4) * k ^ 2)) * s1 m x k = ↑(2 * √π * t * (Hm x (fun x => (t ^ 2) ^ x) m 0 * rexp (-t ^ 2 * x ^ 2)))
    --> q : ∫ (k : ℝ), ↑(rexp (-(1 / t ^ 2 / 4) * k ^ 2)) * s1 (m + 1) x k = ↑(2 * √π * t * (Hm x (fun x => (t ^ 2) ^ x) (m + 1) 0 * rexp (-t ^ 2 * x ^ 2)))
    --> ⊢ ∫ (k : ℝ), ↑(rexp (-(1 / t ^ 2 / 4) * k ^ 2)) * s1 (m + 2) x k = ↑(2 * √π * t * (Hm x (fun x => (t ^ 2) ^ x) (m + 2) 0 * rexp (-t ^ 2 * x ^ 2)))
    have e m := congrFun (Hm_geo x (t^2) 1 m) 1
    --> e : ∀ (m : ℕ), Hm x (fun n => (t ^ 2) ^ n * 1) m 1 = (t ^ 2) ^ 1 * (Hm x (fun x => (t ^ 2) ^ x) m 0 * 1)
    simp only [mul_one] at e
    --> e : ∀ (m : ℕ), Hm x (fun n => (t ^ 2) ^ n) m 1 = (t ^ 2) ^ 1 * Hm x (fun n => (t ^ 2) ^ n) m 0
    rw [r, q, Nat.add_sub_cancel, p]; simp [Hm, e]; /-> ⊢ -(2 * ↑t ^ 2 * (↑x * (2 * ↑√π * ↑t * (↑(Hm x (fun x => (t ^ 2) ^ x) (m + 1) 0) * Complex.exp (-(↑t ^ 2 * ↑x ^ 2)))) + (↑m + 1) * (2 * ↑√π * ↑t * (↑(Hm x (fun x => (t ^ 2) ^ x) m 0) * Complex.exp (-(↑t ^ 2 * ↑x ^ 2)))))) = 2 * ↑√π * ↑t * ((-(2 * ↑x * (↑t ^ 2 * ↑(Hm x (fun x => (t ^ 2) ^ x) (m + 1) 0))) + -(2 * (↑m + 1) * (↑t ^ 2 * ↑(Hm x (fun x => (t ^ 2) ^ x) m 0)))) * Complex.exp (-(↑t ^ 2 * ↑x ^ 2))) -/ ring
def src (α : Fin 3 → ℕ) (x k : V3) : ℂ := ∏ a, s1 (α a) (x a) (k a)
def ga (a : ℝ) (x : V3) := exp (-a * nq x)
lemma ga_pos (a x) : 0 < ga a x := exp_pos _
lemma ga_le {a} (h : 0 ≤ a) (x) : ga a x ≤ 1 := by simp [ga, mul_nonneg h (nq0 x)]
lemma RDg (a) : RD 0 (gs a) = ga a := by ext; /-> x✝ : V3  ⊢ RD 0 (gs a) x✝ = ga a x✝ -/ simp [RD0, gs, ga]
lemma ga_prod (a x) : ga a x = ∏ k, exp (-a * x k ^ 2) := by rw [ga, nq, mul_sum, exp_sum]
@[fun_prop] lemma ga_c {X} [TopologicalSpace X] {a : X → ℝ} {x} (h : Continuous a) (k : Continuous x) : Continuous fun z => ga (a z) (x z) := by unfold ga; /-> ⊢ Continuous[inst✝, _] fun z => rexp (-a z * nq (x z)) -/ fun_prop
lemma ga_int {a} (h : 0 < a) : Integrable (ga a) := by
  rw [funext (ga_prod a)]; /-> ⊢ Integrable (fun x => ∏ k, rexp (-a * x k ^ 2)) volume -/ exact Integrable.fintype_prod fun _ => integrable_exp_neg_mul_sq h
lemma ga_val {t} (h : 0 < t) : ∫ x, ga (t^2) x = √π^3/t^3 := by
  simp only [ga_prod]; rw [integral_fintype_prod_volume_eq_prod fun _ x => exp (-t^2*x^2), integral_gaussian]; /-> ⊢ ∏ i, √(π / t ^ 2) = √π ^ 3 / t ^ 3 -/ simp [h.le, div_pow]
lemma ft3 {t : ℝ} (ht : 0 < t) (α x) : ∫ k, ga (1/t^2/4) k * src α x k = ((2 * √π)^3 * (t^3 * RD α (gs (t^2)) x) : ℝ) := by
  simp only [ga_prod, src, Complex.ofReal_prod, ← prod_mul_distrib]
  --> ⊢ ∫ (k : V3), ∏ x_1, ↑(rexp (-(1 / t ^ 2 / 4) * k x_1 ^ 2)) * s1 (α x_1) (x x_1) (k x_1) = …
  rw [integral_fintype_prod_volume_eq_prod fun a (k : ℝ) => exp (-(1/t^2/4) * k^2) * s1 (α a) (x a) k]
  --> ⊢ ∏ i, ∫ (x_1 : ℝ), ↑(rexp (-(1 / t ^ 2 / 4) * x_1 ^ 2)) * s1 (α i) (x i) x_1 = …
  simp only [ft1 ht, RD, DF, gs, Hm_geo, ← Complex.ofReal_prod]
  --> ⊢ ↑(∏ i, 2 * √π * t * (Hm (x i) (fun x => (t ^ 2) ^ x) (α i) 0 * rexp (-t ^ 2 * x i ^ 2))) = ↑((2 * √π) ^ 3 * (t ^ 3 * ((t ^ 2) ^ 0 * (Hm (x 0) (fun x => (t ^ 2) ^ x) (α 0) 0 * (Hm (x 1) (fun x => (t ^ 2) ^ x) (α 1) 0 * (Hm (x 2) (fun x => (t ^ 2) ^ x) (α 2) 0 * rexp (-t ^ 2 * nq x)))))))
  rw [← ga, ga_prod]; congr 1; simp only [Fin.prod_univ_three]; /-> ⊢ 2 * √π * t * (… * rexp (-t ^ 2 * x 0 ^ 2)) * (2 * √π * t * (… * rexp (-t ^ 2 * x 1 ^ 2))) * (2 * √π * t * (… * rexp (-t ^ 2 * x 2 ^ 2))) = (2 * √π) ^ 3 * (t ^ 3 * ((t ^ 2) ^ 0 * (Hm (x 0) (fun x => (t ^ 2) ^ x) (α 0) 0 * (Hm (x 1) (fun x => (t ^ 2) ^ x) (α 1) 0 * (Hm (x 2) (fun x => (t ^ 2) ^ x) (α 2) 0 * (rexp (-t ^ 2 * x 0 ^ 2) * rexp (-t ^ 2 * x 1 ^ 2) * rexp (-t ^ 2 * x 2 ^ 2))))))) -/ ring
@[fun_prop] def PG (f : V3 → ℂ) : Prop := Continuous f ∧ ∀ a > 0, ∃ C, ∀ k, ga a k * ‖f k‖ ≤ C
section
variable {f g h : V3 → ℂ} {t : ℝ}
lemma PG.bdd (c : Continuous f) {C} (h : ∀ k, ‖f k‖ ≤ C) : PG f := ⟨c, fun a p => ⟨C, fun k => by grw [ga_le p.le, h, one_mul]⟩⟩
@[fun_prop] lemma PG.const (c) : PG fun _ => c := .bdd continuous_const fun _ => le_rfl
@[fun_prop] lemma PG.add (p : PG f) (q : PG g) : PG fun k => f k + g k := ⟨p.1.add q.1, fun a h => by
  --> ⊢ ∃ C, ∀ (k : V3), ga a k * ‖(fun k => f k + g k) k‖ ≤ C
  obtain ⟨C, c⟩ := p.2 a h; obtain ⟨D, d⟩ := q.2 a h
  --> C : ℝ;  c : ∀ (k : V3), ga a k * ‖f k‖ ≤ C;  D : ℝ;  d : ∀ (k : V3), ga a k * ‖g k‖ ≤ D
  exact ⟨C+D, fun k => by have := ga_pos a k; /-> k : V3;  this : 0 < ga a k  ⊢ ga a k * ‖(fun k => f k + g k) k‖ ≤ C + D -/ grw [norm_add_le, mul_add, c, d]⟩⟩
lemma ga_add (a b k) : ga (a+b) k = ga a k * ga b k := by simp only [ga, ← exp_add]; ring_nf
@[fun_prop] lemma PG.mul (p : PG f) (q : PG g) : PG fun k => f k * g k := ⟨p.1.mul q.1, fun a h => by
  --> ⊢ ∃ C, ∀ (k : V3), ga a k * ‖(fun k => f k * g k) k‖ ≤ C
  obtain ⟨C, c⟩ := p.2 _ (half_pos h); obtain ⟨D, d⟩ := q.2 _ (half_pos h)
  --> C : ℝ;  c : ∀ (k : V3), ga (a / 2) k * ‖f k‖ ≤ C;  D : ℝ;  d : ∀ (k : V3), ga (a / 2) k * ‖g k‖ ≤ D
  refine ⟨C*D, fun k => ?_⟩
  --> k : V3  ⊢ ga a k * ‖(fun k => f k * g k) k‖ ≤ C * D
  have := ga_pos (a/2) k
  --> this : 0 < ga (a / 2) k
  rw [← add_halves a, ga_add, norm_mul, mul_mul_mul_comm]
  --> ⊢ ga (a / 2) k * ‖f k‖ * (ga (a / 2) k * ‖g k‖) ≤ C * D
  exact mul_le_mul (c k) (d k) (by positivity) (le_trans (by positivity) (c k))⟩
@[fun_prop] lemma PG.smul (c : ℝ) (q : PG g) : PG fun k => c • g k := by simpa using (PG.const c).mul q
@[fun_prop] lemma PG.sum {α} (S : Finset α) {f : α → V3 → ℂ} (h : ∀ a, PG (f a)) : PG fun x => ∑ a ∈ S, f a x := by
  induction S using Finset.cons_induction with
  --> ⊢ PG fun x => ∑ a ∈ ∅, f a x
  | empty => exact .const 0
  --> a : α;  h✝ : a ∉ S;  ih : PG fun x => ∑ a ∈ S, f a x  ⊢ PG fun x => ∑ a ∈ cons a S h✝, f a x
  | cons a S _ ih => simpa only [sum_cons] using (h a).add ih
@[fun_prop] lemma pg_src (α x) : PG (src α x) := by
  have h m x a : PG fun k => s1 m x (k a) := by
    refine .mul ?_ (.bdd (C := 1) (by fun_prop) (by simp [Complex.norm_exp]))
    --> ⊢ PG fun k => (↑(k a) * Complex.I) ^ m
    induction m with
    --> ⊢ PG fun k => (↑(k a) * Complex.I) ^ 0
    | zero => exact .const 1
    | succ m ih =>
      --> ih : PG fun k => (↑(k a) * Complex.I) ^ m  ⊢ PG fun k => (↑(k a) * Complex.I) ^ (m + 1)
      refine ih.mul ⟨by fun_prop, fun b p => ⟨1+1/b, fun k => ?_⟩⟩
      --> b : ℝ;  p : b > 0;  k : V3  ⊢ ga b k * ‖(fun k => ↑(k a) * Complex.I) k‖ ≤ 1 + 1 / b
      have : k a ^ 2 ≤ nq k := single_le_sum (fun a _ => sq_nonneg (k a)) (mem_univ a)
      grw [ga, neg_mul, exp_neg, inv_mul_le_iff₀ (exp_pos _), ← add_one_le_exp, ← this]
      --> ⊢ ‖(fun k => ↑(k a) * Complex.I) k‖ ≤ (b * k a ^ 2 + 1) * (1 + 1 / b)
      simp; field_simp; rw [← sq_abs]; /-> ⊢ |k a| * b ≤ (b * |k a| ^ 2 + 1) * (b + 1) -/ nlinarith [sq_nonneg (b*|k a|-1), mul_nonneg p.le (sq_nonneg |k a|), mul_nonneg p.le (abs_nonneg (k a))]
  unfold src; simp only [Fin.prod_univ_three]; /-> ⊢ PG fun k => s1 (α 0) (x 0) (k 0) * s1 (α 1) (x 1) (k 1) * s1 (α 2) (x 2) (k 2) -/ exact ((h ..).mul (h ..)).mul (h ..)
lemma PG.int (p : PG f) {a} (h : 0 < a) : Integrable fun k => ga a k * f k := by
  obtain ⟨C, c⟩ := p.2 _ (half_pos h); have := p.1
  --> C : ℝ;  c : ∀ (k : V3), ga (a / 2) k * ‖f k‖ ≤ C;  this : Continuous f
  refine ((ga_int (half_pos h)).mul_const C).mono' (Continuous.aestronglyMeasurable (by fun_prop)) (.of_forall fun k => ?_)
  --> k : V3  ⊢ ‖↑(ga a k) * f k‖ ≤ ga (a / 2) k * C
  have := ga_pos (a/2) k
  --> this : 0 < ga (a / 2) k
  grw [← c k, ← mul_assoc, ← ga_add]; /-> ⊢ ‖↑(ga a k) * f k‖ ≤ ga (a / 2 + a / 2) k * ‖f k‖ -/ simp [abs_of_pos (ga_pos _ _)]
lemma inner_re (r : ℝ) (a b : ℂ) : r * inner ℝ a b = RCLike.re (r * (a * starRingEnd ℂ b)) := by simp [mul_comm]
lemma PG.conj (p : PG f) : PG fun k => starRingEnd ℂ (f k) := ⟨p.1.star, by simpa using p.2⟩
lemma PG.ii (p : PG f) (q : PG g) {a} (h : 0 < a) : Integrable fun k => ga a k * inner ℝ (f k) (g k) := by
  simp only [inner_re]; /-> ⊢ Integrable (fun k => RCLike.re (↑(ga a k) * (f k * (starRingEnd ℂ) (g k)))) volume -/ exact ((p.mul q.conj).int h).re
def bil (t : ℝ) (f g : V3 → ℂ) := (∫ k, ga (1/t^2/4) k * inner ℝ (f k) (g k)) / (2 * √π)^3
def sg (α : Fin 3 → ℕ) : ℝ := (-1) ^ (α 0 + α 1 + α 2)
lemma bil_src (ht : 0 < t) (α β x y) : bil t (src α x) (src β y) = t^3 * (sg β * RD (α+β) (gs (t^2)) (x-y)) := by
  have h m n x y k : s1 m x k * starRingEnd ℂ (s1 n y k) = (-1)^n * s1 (m+n) (x-y) k := by
    simp [s1, ← Complex.exp_conj, mul_sub, sub_mul, Complex.exp_sub, Complex.exp_neg]; /-> ⊢ (↑k * Complex.I) ^ m * Complex.exp (↑k * ↑x * Complex.I) * ((-(↑k * Complex.I)) ^ n * (Complex.exp (↑k * ↑y * Complex.I))⁻¹) = (-1) ^ n * ((↑k * Complex.I) ^ (m + n) * (Complex.exp (↑k * ↑x * Complex.I) / Complex.exp (↑k * ↑y * Complex.I))) -/ ring
  have e (r : ℂ) k : r * (src α x k * starRingEnd ℂ (src β y k)) = sg β * (r * src (α+β) (x-y) k) := by
    simp only [src, map_prod, ← prod_mul_distrib, h]; simp [Fin.prod_univ_three, sg]; /-> ⊢ r * ((-1) ^ β 0 * s1 (α 0 + β 0) (x 0 - y 0) (k 0) * ((-1) ^ β 1 * s1 (α 1 + β 1) (x 1 - y 1) (k 1)) * ((-1) ^ β 2 * s1 (α 2 + β 2) (x 2 - y 2) (k 2))) = (-1) ^ (β 0 + β 1 + β 2) * (r * (s1 (α 0 + β 0) (x 0 - y 0) (k 0) * s1 (α 1 + β 1) (x 1 - y 1) (k 1) * s1 (α 2 + β 2) (x 2 - y 2) (k 2))) -/ ring
  simp only [bil, inner_re]
  --> ⊢ (∫ (k : V3), RCLike.re (↑(ga (1 / t ^ 2 / 4) k) * (src α x k * (starRingEnd ℂ) (src β y k)))) / (2 * √π) ^ 3 = …
  rw [integral_re (((pg_src ..).mul (pg_src ..).conj).int (by positivity))]
  --> ⊢ RCLike.re (∫ (x_1 : V3), ↑(ga (1 / t ^ 2 / 4) x_1) * (src α x x_1 * (starRingEnd ℂ) (src β y x_1))) / (2 * √π) ^ 3 = …
  simp only [e, integral_const_mul, ft3 ht, ← Complex.ofReal_mul, RCLike.re_to_complex, Complex.ofReal_re]; /-> ⊢ sg β * ((2 * √π) ^ 3 * (t ^ 3 * RD (α + β) (gs (t ^ 2)) (x - y))) / (2 * √π) ^ 3 = … -/ field_simp
lemma bil_comm : bil t f g = bil t g f := by simp only [bil, real_inner_comm]
lemma bil_add (ht : 0 < t) (p : PG f) (q : PG g) (r : PG h) : bil t (fun k => f k + g k) h = bil t h f + bil t h g := by
  simp only [bil_comm (f := h)]
  --> ⊢ bil t (fun k => f k + g k) h = bil t f h + bil t g h
  simp only [bil, inner_add_left, mul_add]; /-> ⊢ (∫ (k : V3), ga (1 / t ^ 2 / 4) k * inner ℝ (f k) (h k) + ga (1 / t ^ 2 / 4) k * inner ℝ (g k) (h k)) / (2 * √π) ^ 3 = (∫ (k : V3), ga (1 / t ^ 2 / 4) k * inner ℝ (f k) (h k)) / (2 * √π) ^ 3 + (∫ (k : V3), ga (1 / t ^ 2 / 4) k * inner ℝ (g k) (h k)) / (2 * √π) ^ 3 -/ rw [integral_add (p.ii r (by positivity)) (q.ii r (by positivity)), add_div]
lemma bil_smul (c : ℝ) : bil t (fun k => c • f k) h = c * bil t f h := by
  simp only [bil, real_inner_smul_left, mul_left_comm _ c, integral_const_mul, mul_div_assoc]
lemma bil_sum (ht : 0 < t) {α} (S : Finset α) {f : α → V3 → ℂ} (p : ∀ a, PG (f a)) (r : PG h) : bil t (fun k => ∑ a ∈ S, f a k) h = ∑ a ∈ S, bil t (f a) h := by
  simp only [bil, sum_inner, mul_sum]; /-> ⊢ (∫ (k : V3), ∑ i ∈ S, ga (1 / t ^ 2 / 4) k * inner ℝ (f i k) (h k)) / (2 * √π) ^ 3 = ∑ a ∈ S, (∫ (k : V3), ga (1 / t ^ 2 / 4) k * inner ℝ (f a k) (h k)) / (2 * √π) ^ 3 -/ rw [integral_finsetSum _ fun a _ => (p a).ii r (by positivity), sum_div]
lemma bil_pos : 0 ≤ bil t f f := div_nonneg (integral_nonneg fun _ => mul_nonneg (ga_pos ..).le real_inner_self_nonneg) (by positivity)
lemma bil_mono (ht : 0 < t) {T} (l : t ≤ T) (p : PG f) : bil t f f ≤ bil T f f := by
  have := ht.trans_le l
  --> this : 0 < T
  refine div_le_div_of_nonneg_right (integral_mono (p.ii p (by positivity)) (p.ii p (by positivity)) fun k => mul_le_mul_of_nonneg_right ?_ real_inner_self_nonneg) (by positivity)
  --> k : V3  ⊢ ga (1 / t ^ 2 / 4) k ≤ ga (1 / T ^ 2 / 4) k
  have := nq0 k; unfold ga; /-> this : 0 ≤ nq k  ⊢ rexp (-(1 / t ^ 2 / 4) * nq k) ≤ rexp (-(1 / T ^ 2 / 4) * nq k) -/ gcongr
def bx (n : ℕ) := Set.Icc (0 : V3) fun _ => n
lemma bx_c {n} : IsCompact (bx n) := isCompact_Icc
@[simp] lemma bx_vol (n) : volume.real (bx n) = n^3 := by simp [bx, Measure.real, Real.volume_Icc_pi]
instance (n) : IsFiniteMeasure (volume.restrict (bx n)) := isFiniteMeasure_restrict.2 bx_c.measure_ne_top
def bg (n : ℕ) (f : V3 → ℝ) (x : V3) := ∫ y in bx n, f (x - (241.8:ℝ) • y)
def bb (n : ℕ) (f : V3 → ℝ) := ∫ y in bx n, bg n f ((241.8:ℝ) • y)
def bgF (n : ℕ) (k : V3) := ∫ y in bx n, src 0 ((241.8:ℝ) • y) k
lemma src_norm (x k) : ‖src 0 x k‖ = 1 := by simp [src, s1, Complex.norm_exp]
@[fun_prop] lemma pg_bg (n) : PG (bgF n) := .bdd (continuous_parametric_integral_of_continuous (by unfold src s1; fun_prop) bx_c) fun k => norm_integral_le_of_norm_le_const (.of_forall fun _ => (src_norm ..).le)
lemma bil_bg (ht : 0 < t) (p : PG f) (n) : bil t f (bgF n) = ∫ y in bx n, bil t f (src 0 ((241.8:ℝ) • y)) := by
  have := p.1
  --> this : Continuous f
  simp only [bil, integral_div]; rw [← integral_integral_swap]
  --> ⊢ (∫ (k : V3), ga (1 / t ^ 2 / 4) k * inner ℝ (f k) (bgF n k)) / (2 * √π) ^ 3 = (∫ (x : V3), ∫ (y : V3) in bx n, ga (1 / t ^ 2 / 4) x * inner ℝ (f x) (src 0 (241.8 • y) x)) / (2 * √π) ^ 3
  · congr 2; ext k; rw [integral_const_mul, integral_inner (ContinuousOn.integrableOn_compact bx_c (by unfold src s1; fun_prop))]; /-> k : V3  ⊢ … = ga (1 / t ^ 2 / 4) k * inner ℝ (f k) (∫ (x : V3) in bx n, src 0 (241.8 • x) k ∂volume) -/ rfl
  --> ⊢ Integrable (Function.uncurry fun k a => ga (1 / t ^ 2 / 4) k * inner ℝ (f k) (src 0 (241.8 • a) k)) (volume.prod (volume.restrict (bx n)))
  refine ((p.int (a := 1/t^2/4) (by positivity)).comp_fst _).mono (Continuous.aestronglyMeasurable (by unfold src s1 Function.uncurry; fun_prop)) (.of_forall fun z => ?_)
  --> z : V3 × V3  ⊢ ‖Function.uncurry (fun k a => …) z‖ ≤ ‖↑(ga (1 / t ^ 2 / 4) z.1) * f z.1‖
  grw [Function.uncurry, norm_mul, norm_inner_le_norm, src_norm]; /-> ⊢ ‖ga (1 / t ^ 2 / 4) z.1‖ * (‖f z.1‖ * 1) ≤ ‖↑(ga (1 / t ^ 2 / 4) z.1) * f z.1‖ -/ simp
variable {J K : Type} [Fintype J] [Fintype K] (c : J → ℝ) (α : J → Fin 3 → ℕ) (x : J → V3)
def SS (k : V3) := ∑ j, c j • src (α j) (x j) k
@[fun_prop] lemma pg_SS : PG (SS c α x) := by unfold SS; /-> ⊢ PG fun k => ∑ j, c j • src (α j) (x j) k -/ fun_prop
lemma bil_S (ht : 0 < t) (p : PG f) : bil t (SS c α x) f = ∑ j, c j * bil t (src (α j) (x j)) f := by
  unfold SS; rw [bil_sum ht _ (by fun_prop) p]; /-> ⊢ ∑ a, bil t (fun k => c a • src (α a) (x a) k) f = ∑ j, c j * bil t (src (α j) (x j)) f -/ simp only [bil_smul]
lemma bil_SS (ht : 0 < t) (d : K → ℝ) (β y) : bil t (SS c α x) (SS d β y) = t^3 * ∑ i, ∑ j, c i * d j * sg (β j) * RD (α i + β j) (gs (t^2)) (x i - y j) := by
  rw [bil_S _ _ _ ht (pg_SS ..), mul_sum]; congr 1; ext i
  --> i : J  ⊢ c i * bil t (src (α i) (x i)) (SS d β y) = t ^ 3 * …
  rw [bil_comm, bil_S _ _ _ ht (pg_src ..), mul_sum, mul_sum]; congr 1; ext j
  --> j : K  ⊢ c i * (d j * bil t (src (β j) (y j)) (src (α i) (x i))) = t ^ 3 * (c i * d j * sg (β j) * …)
  rw [bil_comm, bil_src ht]; /-> ⊢ c i * (d j * (t ^ 3 * (sg (β j) * …))) = t ^ 3 * (c i * d j * sg (β j) * RD (α i + β j) (gs (t ^ 2)) (x i - y j)) -/ ring
def QQ (n : ℕ) (l : ℝ) (R : (Fin 3 → ℕ) → V3 → ℝ) := ∑ i, ∑ j, c i * c j * sg (α j) * R (α i + α j) (x i - x j) + 2 * l * ∑ i, c i * bg n (R (α i)) (x i) + l^2 * bb n (R 0)
lemma QQ_bil (ht : 0 < t) (n l) : t^3 * QQ c α x n l (RD · (gs (t^2))) = bil t (fun k => SS c α x k + l • bgF n k) (fun k => SS c α x k + l • bgF n k) := by
  have e α x : bil t (src α x) (bgF n) = t^3 * bg n (RD α (gs (t^2))) x := by simp [bil_bg ht (pg_src ..), bil_src ht, sg, bg, integral_const_mul]
  rw [bil_add ht, bil_add ht, bil_add ht, bil_comm (g := fun k => l • bgF n k), bil_smul, bil_smul, bil_comm (f := bgF n), bil_comm (f := bgF n), bil_smul, bil_SS _ _ _ ht, bil_S _ _ _ ht (pg_bg n), bil_bg ht (pg_bg n)]
  --> ⊢ … = t ^ 3 * ∑ i, ∑ j, c i * c j * sg (α j) * RD (α i + α j) (gs (t ^ 2)) (x i - x j) + l * ∑ j, c j * bil t (src (α j) (x j)) (bgF n) + (l * ∑ j, c j * bil t (src (α j) (x j)) (bgF n) + l * (l * ∫ (y : V3) in bx n, bil t (bgF n) (src 0 (241.8 • y))))
  · simp only [bil_comm (f := bgF n), e, QQ, bb, integral_const_mul, mul_left_comm (c _) (t^3), ← mul_sum]; ring
  --> ⊢ PG (SS c α x)
  all_goals fun_prop
lemma QQ_pos (ht : 0 < t) (n l) : 0 ≤ QQ c α x n l (RD · (gs (t^2))) := nonneg_of_mul_nonneg_right (QQ_bil c α x ht n l ▸ bil_pos) (by positivity)
lemma QQ_mono (ht : 0 < t) {T} (h : t ≤ T) (n l) : t^3 * QQ c α x n l (RD · (gs (t^2))) ≤ T^3 * QQ c α x n l (RD · (gs (T^2))) := by
  rw [QQ_bil _ _ _ ht, QQ_bil _ _ _ (ht.trans_le h)]; /-> ⊢ (bil t (fun k => SS c α x k + l • bgF n k) fun k => SS c α x k + l • bgF n k) ≤ bil T (fun k => SS c α x k + l • bgF n k) fun k => SS c α x k + l • bgF n k -/ exact bil_mono ht h (by fun_prop)
/-- `g` is the integral over `[0,T]` of the continuous family `f`. -/
def Mix {X : Type} [TopologicalSpace X] (T : ℝ) (f : ℝ → X → ℝ) (g : X → ℝ) := Continuous (fun z : ℝ × X => f z.1 z.2) ∧ ∀ x, g x = ∫ t in Set.Icc 0 T, f t x
lemma Mix.int {X} [TopologicalSpace X] {T f} {g : X → ℝ} (h : Mix T f g) (x) : IntegrableOn (f · x) (Set.Icc 0 T) := (h.1.comp (.prodMk_left x)).integrableOn_Icc
lemma mix_RD (T α j) : Mix T (fun t x => (t^2)^j * RD α (gs (t^2)) x) (RD α fun n => Bo T (n+j)) := by
  refine DF_ind (fun L => Mix T (fun t x => (t^2)^j * L x (gs (t^2) · (nq x))) fun x => L x fun n => Bo T (n+j) (nq x)) (fun n => ⟨by unfold gs; fun_prop, fun x => ?_⟩) (fun f g p q => ?_) (fun f c p q => ?_) α
  --> n : ℕ;  x : V3
  --> ⊢ (fun x => (fun x F => F n) x fun n => Bo T (n + j) (nq x)) x = ∫ (t : ℝ) in Set.Icc 0 T, (fun t x => (t ^ 2) ^ j * (fun x F => F n) x fun x_1 => gs (t ^ 2) x_1 (nq x)) t x
  · simp only [Bo, gs]; congr 1; ext; /-> ⊢ (x✝ ^ 2) ^ (n + j) * rexp (-x✝ ^ 2 * nq x) = (x✝ ^ 2) ^ j * ((x✝ ^ 2) ^ n * rexp (-x✝ ^ 2 * nq x)) -/ ring
  --> f g : V3 → (ℕ → ℝ) → ℝ
  --> p : Mix T (fun t x => (t ^ 2) ^ j * f x fun x_1 => gs (t ^ 2) x_1 (nq x)) fun x => f x fun n => Bo T (n + j) (nq x)
  --> q : Mix T (fun t x => (t ^ 2) ^ j * g x fun x_1 => gs (t ^ 2) x_1 (nq x)) fun x => g x fun n => Bo T (n + j) (nq x)
  --> ⊢ Mix T (fun t x => (t ^ 2) ^ j * (fun x F => f x F + g x F) x fun x_1 => gs (t ^ 2) x_1 (nq x)) fun x => (fun x F => f x F + g x F) x fun n => Bo T (n + j) (nq x)
  · simp only [mul_add]; /-> ⊢ Mix T (fun t x => ((t ^ 2) ^ j * f x fun x_1 => gs (t ^ 2) x_1 (nq x)) + (t ^ 2) ^ j * g x fun x_1 => gs (t ^ 2) x_1 (nq x)) fun x => (f x fun n => Bo T (n + j) (nq x)) + g x fun n => Bo T (n + j) (nq x) -/ exact ⟨p.1.add q.1, fun x => by rw [integral_add (p.int x) (q.int x), ← p.2, ← q.2]⟩
  --> f : V3 → (ℕ → ℝ) → ℝ;  c : V3 → ℝ;  p : Continuous c
  --> q : Mix T (fun t x => (t ^ 2) ^ j * f x fun x_1 => gs (t ^ 2) x_1 (nq x)) fun x => f x fun n => Bo T (n + j) (nq x)
  --> ⊢ Mix T (fun t x => (t ^ 2) ^ j * (fun x F => c x * f x F) x fun x_1 => gs (t ^ 2) x_1 (nq x)) fun x => (fun x F => c x * f x F) x fun n => Bo T (n + j) (nq x)
  · simp only [mul_left_comm _ (c _)]; /-> ⊢ Mix T (fun t x => c x * ((t ^ 2) ^ j * f x fun x_1 => gs (t ^ 2) x_1 (nq x))) fun x => c x * f x fun n => Bo T (n + j) (nq x) -/ exact ⟨p.snd'.mul q.1, fun x => by rw [integral_const_mul, ← q.2]⟩
lemma swap_c {f : ℝ → V3 → ℝ} (h : Continuous f.uncurry) (T n) : ∫ y in bx n, ∫ t in Set.Icc 0 T, f t y = ∫ t in Set.Icc 0 T, ∫ y in bx n, f t y :=
  (integral_integral_swap (by rw [Measure.prod_restrict]; exact h.continuousOn.integrableOn_compact (isCompact_Icc.prod bx_c))).symm
lemma Mix.ct {T f} {g : V3 → ℝ} (h : Mix T f g) {X} [TopologicalSpace X] (a : X → ℝ) (b : X → V3) (p : Continuous a := by fun_prop) (q : Continuous b := by fun_prop) : Continuous fun z => f (a z) (b z) := h.1.comp₂ p q
lemma Mix.bg {T f g} (h : Mix T f g) (n) : Mix T (fun t => bg n (f t)) (bg n g) :=
  ⟨continuous_parametric_integral_of_continuous (f := fun (z : ℝ × V3) y => f z.1 (z.2 - (241.8:ℝ) • y)) (by unfold Function.uncurry; dsimp only; exact h.ct _ _) bx_c, fun x => by simp only [W.bg, h.2]; apply swap_c; unfold Function.uncurry; dsimp only; /-> ⊢ Continuous fun a => f a.1 (x - 241.8 • a.2) -/ exact h.ct _ _⟩
lemma Mix.bb {T f g} (h : Mix T f g) (n) : Continuous (fun t => bb n (f t)) ∧ bb n g = ∫ t in Set.Icc 0 T, bb n (f t) :=
  have h := h.bg n
  have c := h.ct (X := ℝ × V3) (·.1) (fun z => (241.8:ℝ) • z.2)
  ⟨continuous_parametric_integral_of_continuous (f := fun t y => W.bg n (f t) ((241.8:ℝ) • y)) (by unfold Function.uncurry; dsimp only; exact c) bx_c, by simp only [W.bb, h.2]; /-> ⊢ ∫ (y : V3) in bx n, ∫ (t : ℝ) in Set.Icc 0 T, W.bg n (f t) (241.8 • y) = ∫ (t : ℝ) in Set.Icc 0 T, ∫ (y : V3) in bx n, W.bg n (f t) (241.8 • y) -/ exact swap_c (f := fun t y => W.bg n (f t) ((241.8:ℝ) • y)) c T n⟩
lemma QQ_mix (T j n l) : Continuous (fun t : ℝ => (t^2)^j * QQ c α x n l (RD · (gs (t^2)))) ∧
    QQ c α x n l (RD · fun n => Bo T (n+j)) = ∫ t in Set.Ioc 0 T, (t^2)^j * QQ c α x n l (RD · (gs (t^2))) := by
  have e (a : ℝ) R : a * QQ c α x n l R = QQ c α x n l fun α x => a * R α x := by
    simp only [QQ, bb, bg, integral_const_mul, mul_left_comm _ a, ← mul_sum]; ring
  simp only [e, ← integral_Icc_eq_integral_Ioc]
  --> ⊢ (Continuous fun t => QQ c α x n l fun α x => (t ^ 2) ^ j * RD α (gs (t ^ 2)) x) ∧ … = ∫ (t : ℝ) in Set.Icc 0 T, QQ c α x n l fun α x => (t ^ 2) ^ j * RD α (gs (t ^ 2)) x
  suffices ∀ (f : ℝ → _ → V3 → ℝ) (g : _ → _), (∀ α, Mix T (f · α) (g α)) → Continuous (fun t => QQ c α x n l (f t)) ∧ QQ c α x n l g = ∫ t in Set.Icc 0 T, QQ c α x n l (f t) from this _ _ (mix_RD T · j)
  --> ⊢ ∀ (f : ℝ → (Fin 3 → ℕ) → V3 → ℝ) (g : (Fin 3 → ℕ) → V3 → ℝ), (∀ (α : Fin 3 → ℕ), Mix T (fun x => f x α) (g α)) → (Continuous fun t => QQ c α x n l (f t)) ∧ QQ c α x n l g = ∫ (t : ℝ) in Set.Icc 0 T, QQ c α x n l (f t)
  intro f g h
  --> f : ℝ → (Fin 3 → ℕ) → V3 → ℝ;  g : (Fin 3 → ℕ) → V3 → ℝ
  --> h : ∀ (α : Fin 3 → ℕ), Mix T (fun x => f x α) (g α)
  let P (f : ℝ → ℝ) (g : ℝ) := Continuous f ∧ g = ∫ t in Set.Icc 0 T, f t
  have ad {f g a b} (p : P f a) (q : P g b) : P (fun t => f t + g t) (a+b) := ⟨p.1.add q.1, by rw [integral_add p.1.integrableOn_Icc q.1.integrableOn_Icc, p.2, q.2]⟩
  have mu {f a c} (p : P f a) : P (fun t => c * f t) (c*a) := ⟨p.1.const_mul _, by rw [integral_const_mul, p.2]⟩
  have su {f : J → _} {a : J → _} (p : ∀ j, P (f j) (a j)) : P (fun t => ∑ j, f j t) (∑ j, a j) := ⟨continuous_finsetSum _ fun j _ => (p j).1, by rw [integral_finsetSum _ fun j _ => (p j).1.integrableOn_Icc]; /-> h : ∀ (α : Fin 3 → ℕ), Mix T (fun x => f✝ x α) (g α);  f : J → ℝ → ℝ;  a : J → ℝ;  p : ∀ (j : J), P (f j) (a j)  ⊢ ∑ j, a j = ∑ i, ∫ (a : ℝ) in Set.Icc 0 T, f i a ∂volume -/ exact sum_congr rfl fun j _ => (p j).2⟩
  exact ad (ad (su fun _ => su fun _ => mu ⟨(h _).1.comp (.prodMk_left _), (h _).2 _⟩) (mu (su fun _ => mu ⟨((h _).bg n).1.comp (.prodMk_left _), ((h _).bg n).2 _⟩))) (mu ((h _).bb n))
lemma QQ_Bo (T n l) : 0 ≤ QQ c α x n l (RD · (Bo T)) :=
  (setIntegral_nonneg measurableSet_Ioc fun t h => by simpa using QQ_pos c α x h.1 n l).trans (QQ_mix c α x T 0 n l).2.ge
lemma QQ_le (ht : 0 < t) {T} (h : 2*t ≤ T) (n l) : t^3 * QQ c α x n l (RD · (gs (t^2))) ≤ 8 * t^2 * QQ c α x n l (RD · (Bo T)) := by
  obtain ⟨i, e⟩ := QQ_mix c α x T 0 n l
  --> i : Continuous fun t => (t ^ 2) ^ 0 * QQ c α x n l fun x => RD x (gs (t ^ 2))
  --> e : (QQ c α x n l fun x => RD x fun n => Bo T (n + 0)) = ∫ (t : ℝ) in Set.Ioc 0 T, (t ^ 2) ^ 0 * QQ c α x n l fun x => RD x (gs (t ^ 2))
  simp only [pow_zero, one_mul, add_zero] at i e
  --> i : Continuous fun t => QQ c α x n l fun x => RD x (gs (t ^ 2))
  --> e : (QQ c α x n l fun x => RD x fun n => Bo T n) = ∫ (t : ℝ) in Set.Ioc 0 T, …
  grw [e, ← setIntegral_mono_set (s := Set.Ioc t (2*t)) i.integrableOn_Ioc (ae_restrict_of_forall_mem measurableSet_Ioc fun t h => QQ_pos c α x h.1 n l) (.of_forall (Set.Ioc_subset_Ioc ht.le h)),
    ← setIntegral_mono_on (continuous_const (y := QQ c α x n l (RD · (gs (t^2))) / 8)).integrableOn_Ioc i.integrableOn_Ioc measurableSet_Ioc fun s hs => by
      --> s : ℝ;  hs : s ∈ Set.Ioc t (2 * t)
      --> ⊢ (QQ c α x n l fun x => RD x (gs (t ^ 2))) / 8 ≤ QQ c α x n l fun x => RD x (gs (s ^ 2))
      have p := ht.trans hs.1
      --> p : 0 < s
      have := QQ_pos c α x p n l
      --> this : 0 ≤ QQ c α x n l fun x => RD x (gs (s ^ 2))
      have m := QQ_mono c α x ht hs.1.le n l
      --> m : (t ^ 3 * QQ c α x n l fun x => RD x (gs (t ^ 2))) ≤ s ^ 3 * QQ c α x n l fun x => RD x (gs (s ^ 2))
      grw [pow_le_pow_left₀ p.le hs.2 3] at m
      --> m : (t ^ 3 * QQ c α x n l fun x => RD x (gs (t ^ 2))) ≤ (2 * t) ^ 3 * QQ c α x n l fun x => RD x (gs (s ^ 2))
      exact le_of_mul_le_mul_left (by linarith) (pow_pos ht 3)]
  --> ⊢ … ≤ 8 * t ^ 2 * ∫ (x_1 : ℝ) in Set.Ioc t (2 * t), (QQ c α x n l fun x => RD x (gs (t ^ 2))) / 8 ∂volume
  simp [two_mul, ht.le]; /-> ⊢ … ≤ 8 * t ^ 2 * (t * (… / 8)) -/ linarith
lemma QQ_tail {T} (h : 0 < T) (n l) : QQ c α x n l (RD · fun n => Bo T (n+2)) ≤ T^5/2 * QQ c α x n l (RD · (gs (T^2))) := by
  obtain ⟨i, e⟩ := QQ_mix c α x T 2 n l
  --> i : Continuous fun t => (t ^ 2) ^ 2 * QQ c α x n l fun x => RD x (gs (t ^ 2))
  --> e : (QQ c α x n l fun x => RD x fun n => Bo T (n + 2)) = ∫ (t : ℝ) in Set.Ioc 0 T, (t ^ 2) ^ 2 * QQ c α x n l fun x => RD x (gs (t ^ 2))
  grw [e, setIntegral_mono_on i.integrableOn_Ioc (continuous_mul_const (T^3 * QQ c α x n l (RD · (gs (T^2))))).integrableOn_Ioc measurableSet_Ioc fun s hs => by
    --> s : ℝ;  hs : s ∈ Set.Ioc 0 T
    --> ⊢ ((s ^ 2) ^ 2 * QQ c α x n l fun x => RD x (gs (s ^ 2))) ≤ s * (T ^ 3 * …)
    linarith [mul_le_mul_of_nonneg_left (QQ_mono c α x hs.1 hs.2 n l) hs.1.le]]
  --> ⊢ ∫ (x_1 : ℝ) in Set.Ioc 0 T, x_1 * (T ^ 3 * …) ∂volume ≤ T ^ 5 / 2 * QQ c α x n l fun x => RD x (gs (T ^ 2))
  simp [← intervalIntegral.integral_of_le h.le]; /-> ⊢ T ^ 2 / 2 * … ≤ … -/ linarith
end
lemma sos {n : ℕ} (X : ℕ → ℕ → ℝ) (hX : ∀ x : ℕ → ℝ, 0 ≤ ∑ i ∈ range n, ∑ j ∈ range n, x i * X i j * x j) (b : ℕ → ℝ) (hb : ∀ i, 0 < b i)
    (f : ℕ → V3 → ℂ) (p : ∀ i, PG (f i)) : 0 ≤ ∑ i ∈ range n, ∑ j ∈ range n, X i j * bil √(1/(b i + b j)) (f i) (f j) := by
  have e i j : 1/√(1/(b i + b j))^2/4 = b i/4 + b j/4 := by have := hb i; have := hb j; rw [sq_sqrt (by positivity)]; /-> this✝ : 0 < b i;  this : 0 < b j  ⊢ 1 / (1 / (b i + b j)) / 4 = b i / 4 + b j / 4 -/ field_simp
  simp only [bil, e, ← mul_div_assoc, ← sum_div, ← integral_const_mul]
  --> ⊢ 0 ≤ (∑ i ∈ range n, ∑ i_1 ∈ range n, ∫ (a : V3), X i i_1 * (ga (b i / 4 + b i_1 / 4) a * inner ℝ (f i a) (f i_1 a))) / (2 * √π) ^ 3
  rw [← sum_product', ← integral_finsetSum _ fun z _ => ((p _).ii (p _) (by linarith [hb z.1, hb z.2])).const_mul _]
  --> ⊢ 0 ≤ (∫ (a : V3), ∑ i ∈ range n ×ˢ range n, X i.1 i.2 * (ga (b i.1 / 4 + b i.2 / 4) a * inner ℝ (f i.1 a) (f i.2 a))) / (2 * √π) ^ 3
  refine div_nonneg (integral_nonneg fun k => (add_nonneg (hX fun i => ga (b i/4) k * (f i k).re) (hX fun i => ga (b i/4) k * (f i k).im)).trans_eq ?_) (by positivity)
  --> k : V3
  --> ⊢ ∑ i ∈ range n, ∑ j ∈ range n, ga (b i / 4) k * (f i k).re * X i j * (ga (b j / 4) k * (f j k).re) + ∑ i ∈ range n, ∑ j ∈ range n, ga (b i / 4) k * (f i k).im * X i j * (ga (b j / 4) k * (f j k).im) = ∑ i ∈ range n ×ˢ range n, X i.1 i.2 * (ga (b i.1 / 4 + b i.2 / 4) k * inner ℝ (f i.1 k) (f i.2 k))
  simp only [sum_product, ← sum_add_distrib, ga_add]
  --> ⊢ ∑ x ∈ range n, ∑ x_1 ∈ range n, (ga (b x / 4) k * (f x k).re * X x x_1 * (ga (b x_1 / 4) k * (f x_1 k).re) + ga (b x / 4) k * (f x k).im * X x x_1 * (ga (b x_1 / 4) k * (f x_1 k).im)) = ∑ x ∈ range n, ∑ x_1 ∈ range n, X x x_1 * (ga (b x / 4) k * ga (b x_1 / 4) k * inner ℝ (f x k) (f x_1 k))
  congr! 2; simp; /-> a✝¹ : x✝¹ ∈ range n;  a✝ : x✝ ∈ range n  ⊢ ga (b x✝¹ / 4) k * (f x✝¹ k).re * X x✝¹ x✝ * (ga (b x✝ / 4) k * (f x✝ k).re) + ga (b x✝¹ / 4) k * (f x✝¹ k).im * X x✝¹ x✝ * (ga (b x✝ / 4) k * (f x✝ k).im) = X x✝¹ x✝ * (ga (b x✝¹ / 4) k * ga (b x✝ / 4) k * ((f x✝ k).re * (f x✝¹ k).re + (f x✝ k).im * (f x✝¹ k).im)) -/ ring
end W
end
noncomputable section
namespace W
open Real Finset Filter Topology
/-! ## The background -/
def qq : ℝ := 2 / √π
def mm : ℝ := √π^3 / 241.8^3
lemma qq0 : 0 < qq := by unfold qq; positivity
lemma mm0 : 0 < mm := by unfold mm; /-> ⊢ 0 < √π ^ 3 / 241.8 ^ 3 -/ positivity
variable {f : V3 → ℝ} {T : ℝ}
def PI (f : V3 → ℝ) (v : ℝ) := Integrable f ∧ StronglyMeasurable f ∧ (∀ x, 0 ≤ f x) ∧ ∫ x, f x = 241.8^3 * v
lemma PI.sh {v} (h : PI f v) (x) : Integrable (fun y : V3 => f (x - (241.8:ℝ) • y)) ∧ ∫ y : V3, f (x - (241.8:ℝ) • y) = v := by
  refine ⟨(h.1.comp_sub_left x).comp_smul (by norm_num), ?_⟩
  --> ⊢ ∫ (y : V3), f (x - 241.8 • y) = v
  rw [Measure.integral_comp_smul volume (fun y => f (x - y)), integral_sub_left_eq_self, h.2.2.2]; norm_num; /-> ⊢ 125 / 1767172329 * (1767172329 / 125 * v) = v -/ ring
lemma PI.le {v} (h : PI f v) (n x) : bg n f x ≤ v := (setIntegral_le_integral (h.sh x).1 (.of_forall fun _ => h.2.2.1 _)).trans (h.sh x).2.le
lemma PI.pos {v} (h : PI f v) (n x) : 0 ≤ bg n f x := integral_nonneg fun _ => h.2.2.1 _
lemma PI.ms {v} (h : PI f v) (n) : Measurable (bg n f) := (StronglyMeasurable.integral_prod_right (f := fun x y : V3 => f (x - (241.8:ℝ) • y)) (Measurable.stronglyMeasurable (by have := h.2.1.measurable; fun_prop))).measurable
lemma PI.int {v} (h : PI f v) (n) {X} [MeasurableSpace X] {μ : Measure X} [IsFiniteMeasure μ] {p : X → V3} (m : Measurable p) : Integrable (fun x => bg n f (p x)) μ :=
  .of_bound ((h.ms n).comp m).aestronglyMeasurable v (.of_forall fun _ => (norm_of_nonneg (h.pos ..)).trans_le (h.le ..))
lemma PI.ble {v} (h : PI f v) (n) : bb n f ≤ n^3 * v := (integral_mono (h.int n (by fun_prop)) (integrable_const v) fun _ => h.le ..).trans (by simp)
lemma PI.deep {v w} (h : PI f v) (l : w < v) : ∃ M : ℕ, ∀ (n : ℕ) (x : V3), (∀ k, M ≤ x k ∧ x k ≤ n - M) → w ≤ bg n f ((241.8:ℝ) • x) := by
  obtain ⟨M, e⟩ := (((aecover_closedBall (x := (0:V3)) tendsto_natCast_atTop_atTop).integral_tendsto_of_countably_generated (h.sh 0).1).eventually (lt_mem_nhds (l.trans_le (h.sh 0).2.ge))).exists
  --> M : ℕ;  e : w < ∫ (x : V3) in Metric.closedBall 0 ↑M, f (0 - 241.8 • x) ∂volume
  refine ⟨M, fun n x b => e.le.trans ?_⟩
  --> n : ℕ;  x : V3;  b : ∀ (k : Fin 3), ↑M ≤ x k ∧ x k ≤ ↑n - ↑M
  --> ⊢ ∫ (x : V3) in Metric.closedBall 0 ↑M, f (0 - 241.8 • x) ∂volume ≤ bg n f (241.8 • x)
  rw [bg, ← (measurePreserving_add_left volume x).setIntegral_preimage_emb (measurableEmbedding_addLeft x) _ (bx n)]
  --> ⊢ … ≤ ∫ (x_1 : V3) in (fun x_1 => x + x_1) ⁻¹' bx n, f (241.8 • x - 241.8 • (x + x_1))
  simp only [smul_add, ← sub_sub, sub_self]
  --> ⊢ … ≤ ∫ (x : V3) in (fun x_1 => x + x_1) ⁻¹' bx n, f (0 - 241.8 • x)
  refine setIntegral_mono_set (h.sh 0).1.integrableOn (.of_forall fun _ => h.2.2.1 _) (.of_forall fun y hy => ?_)
  --> y : V3;  hy : Metric.closedBall 0 (↑M) y  ⊢ ((fun x_1 => x + x_1) ⁻¹' bx n) y
  have a k := abs_le.1 ((norm_le_pi_norm y k).trans (mem_closedBall_zero_iff.1 hy))
  --> a : ∀ (k : Fin 3), -↑M ≤ y k ∧ y k ≤ ↑M
  constructor <;> intro k <;> simp <;> linarith [a k, b k]
lemma PI.bge {v w} (h : PI f v) (l : w < v) : ∀ᶠ n : ℕ in atTop, n^3 * w ≤ bb n f := by
  obtain ⟨u, l1, l2⟩ := exists_between l
  --> u : ℝ;  l1 : w < u;  l2 : u < v
  obtain ⟨M, d⟩ := h.deep l2
  --> M : ℕ;  d : ∀ (n : ℕ) (x : V3), (∀ (k : Fin 3), ↑M ≤ x k ∧ x k ≤ ↑n - ↑M) → u ≤ bg n f (241.8 • x)
  filter_upwards [((((tendsto_const_div_atTop_nhds_zero_nat (2*M:ℝ)).const_sub 1).pow 3).mul_const u).eventually (lt_mem_nhds (a := w) (by simpa)), eventually_gt_atTop (2*M)] with n a b
  --> n : ℕ;  a : w < (1 - 2 * ↑M / ↑n) ^ 3 * u;  b : 2 * M < n
  have : 0 < n := by omega
  rify at b
  --> b : 2 * ↑M < ↑n
  have M0 := M.cast_nonneg (α := ℝ)
  --> M0 : 0 ≤ ↑M
  have s : Set.Icc (fun _ => (M:ℝ)) (fun _ => n-M) ⊆ bx n := Set.Icc_subset_Icc (fun _ => M0) fun _ => by simp
  --> s : (Set.Icc (fun x => ↑M) fun x => ↑n - ↑M) ⊆ bx n
  have i : IntegrableOn (fun y : V3 => bg n f ((241.8:ℝ) • y)) (bx n) := h.int n (by fun_prop)
  grw [bb, ← setIntegral_mono_set i (.of_forall fun _ => h.pos ..) (HasSubset.Subset.eventuallyLE s), a.le]
  --> ⊢ ↑n ^ 3 * ((1 - 2 * ↑M / ↑n) ^ 3 * u) ≤ ∫ (x : V3) in Set.Icc (fun x => ↑M) fun x => ↑n - ↑M, bg n f (241.8 • x)
  refine le_trans ?_ (setIntegral_mono_on continuous_const.integrableOn_Icc (i.mono_set s) measurableSet_Icc fun x hx => d n x fun k => ⟨hx.1 k, hx.2 k⟩)
  --> ⊢ ↑n ^ 3 * ((1 - 2 * ↑M / ↑n) ^ 3 * u) ≤ ∫ (x : V3) in Set.Icc (fun x => ↑M) fun x => ↑n - ↑M, u
  rw [setIntegral_const, Measure.real, Real.volume_Icc_pi_toReal (fun _ => by linarith)]
  --> ⊢ ↑n ^ 3 * ((1 - 2 * ↑M / ↑n) ^ 3 * u) ≤ (∏ i, (↑n - ↑M - ↑M)) • u
  simp; apply le_of_eq; field_simp; /-> ⊢ (↑n - 2 * ↑M) ^ 3 * u = u * (↑n - ↑M - ↑M) ^ 3 -/ ring
lemma pi_ga (h : 0 < T) : PI (ga (T^2)) (mm/T^3) := ⟨ga_int (by positivity), Continuous.stronglyMeasurable (by fun_prop), fun _ => (ga_pos ..).le, by rw [ga_val h, mm]; /-> ⊢ √π ^ 3 / T ^ 3 = 241.8 ^ 3 * (√π ^ 3 / 241.8 ^ 3 / T ^ 3) -/ field_simp⟩
def sr (T : ℝ) (x : V3) := ∫ t in Set.Ioi T, ga (t^2) x
lemma cube_int (h : 0 < T) (c : ℝ) : IntegrableOn (fun t => c / t^3) (Set.Ioi T) ∧ ∫ t in Set.Ioi T, c/t^3 = c/(2*T^2) := by
  have e (t : ℝ) : c/t^3 = c * t^(-3:ℝ) := by norm_num; /-> ⊢ c / t ^ 3 = c * (t ^ 3)⁻¹ -/ rfl
  simp only [e]
  --> ⊢ IntegrableOn (fun t => c * t ^ (-3)) (Set.Ioi T) volume ∧ ∫ (t : ℝ) in Set.Ioi T, c * t ^ (-3) = c / (2 * T ^ 2)
  refine ⟨(integrableOn_Ioi_rpow_of_lt (by norm_num) h).const_mul _, ?_⟩
  --> ⊢ ∫ (t : ℝ) in Set.Ioi T, c * t ^ (-3) = c / (2 * T ^ 2)
  rw [integral_const_mul, integral_Ioi_rpow_of_lt (by norm_num) h]; norm_num; /-> ⊢ c * ((T ^ 2)⁻¹ / 2) = c / (2 * T ^ 2) -/ field_simp
lemma sr_int (h : 0 < T) {X} [MeasurableSpace X] {μ : Measure X} [SFinite μ] {p : X → V3} (m : Measurable p) {c}
    (b : ∀ t > T, Integrable (fun x => ga (t^2) (p x)) μ ∧ ∫ x, ga (t^2) (p x) ∂μ ≤ c/t^3) :
    Integrable (fun x => sr T (p x)) μ ∧ ∫ x, sr T (p x) ∂μ = ∫ t in Set.Ioi T, ∫ x, ga (t^2) (p x) ∂μ := by
  have m : AEStronglyMeasurable (fun z : ℝ × X => ga (z.1^2) (p z.2)) ((volume.restrict (Set.Ioi T)).prod μ) := Measurable.aestronglyMeasurable (by unfold ga; /-> ⊢ Measurable fun z => rexp (-z.1 ^ 2 * nq (p z.2)) -/ fun_prop)
  have i := (integrable_prod_iff m).2 ⟨ae_restrict_of_forall_mem measurableSet_Ioi fun t k => (b t k).1, (cube_int h c).1.mono' m.norm.integral_prod_right' (ae_restrict_of_forall_mem measurableSet_Ioi fun t k => by
    --> t : ℝ;  k : t ∈ Set.Ioi T  ⊢ ‖∫ (y : X), ‖ga ((t, y).1 ^ 2) (p (t, y).2)‖ ∂μ‖ ≤ c / t ^ 3
    rw [norm_of_nonneg (by positivity)]; /-> ⊢ ∫ (y : X), ‖ga ((t, y).1 ^ 2) (p (t, y).2)‖ ∂μ ≤ c / t ^ 3 -/ simpa [ga] using (b t k).2)⟩
  --> i : Integrable (fun z => ga (z.1 ^ 2) (p z.2)) ((volume.restrict (Set.Ioi T)).prod μ)
  exact ⟨i.integral_prod_right, (integral_integral_swap i).symm⟩
lemma sr0 (T x) : 0 ≤ sr T x := integral_nonneg fun _ => (ga_pos ..).le
lemma pi_sr (h : 0 < T) : PI (sr T) (mm/(2*T^2)) := by
  obtain ⟨i, e⟩ := sr_int h measurable_id' fun t k => ⟨(pi_ga (h.trans k)).1, (ga_val (h.trans k)).le⟩
  --> i : Integrable (fun x => sr T x) volume
  --> e : ∫ (x : V3), sr T x ∂volume = ∫ (t : ℝ) in Set.Ioi T, ∫ (x : V3), ga (t ^ 2) x ∂volume
  refine ⟨i, .integral_prod_right (Continuous.stronglyMeasurable (by fun_prop)), sr0 T, ?_⟩
  --> ⊢ ∫ (x : V3), sr T x = 241.8 ^ 3 * (mm / (2 * T ^ 2))
  rw [e, setIntegral_congr_fun measurableSet_Ioi fun t k => ga_val (h.trans k), (cube_int h _).2, mm]; /-> ⊢ √π ^ 3 / (2 * T ^ 2) = 241.8 ^ 3 * (√π ^ 3 / 241.8 ^ 3 / (2 * T ^ 2)) -/ field_simp
def CM (F : Fam) := (∀ n u, HasDerivAt (F n) (-1 * F (n+1) u) u) ∧ ∀ n, ∃ C, ∀ u ≥ 0, |F n u| ≤ C
def CP (F : Fam) := (∀ n u, HasDerivAt (F n) (-1 * F (n+1) u) u) ∧ ∀ n u, 0 ≤ F n u
lemma CP.anti {F} (h : CP F) (n) : Antitone (F n) := antitone_of_hasDerivAt_nonpos (h.1 n) fun u => by simp [h.2]
lemma CP.cm {F} (h : CP F) : CM F := ⟨h.1, fun n => ⟨F n 0, fun u p => (abs_of_nonneg (h.2 ..)).trans_le (h.anti n p)⟩⟩
lemma cp_gs {a} (h : 0 ≤ a) : CP (gs a) := ⟨fun n u => (((hasDerivAt_id' u).const_mul _).exp.const_mul _).congr_deriv (by unfold gs; ring), fun n u => by unfold gs; /-> ⊢ 0 ≤ a ^ n * rexp (-a * u) -/ positivity⟩
lemma cp_Bo (T) : CP (Bo T) := by
  have g (t : ℝ) := cp_gs (sq_nonneg t)
  --> g : ∀ (t : ℝ), CP (gs (t ^ 2))
  have i n u : IntegrableOn (fun t => gs (t^2) n u) (Set.Icc 0 T) := Continuous.integrableOn_Icc (by unfold gs; /-> n : ℕ;  u : ℝ  ⊢ Continuous fun t => (t ^ 2) ^ n * rexp (-t ^ 2 * u) -/ fun_prop)
  refine ⟨fun n u => ?_, fun n u => integral_nonneg fun t => (g t).2 ..⟩
  --> n : ℕ;  u : ℝ  ⊢ HasDerivAt (Bo T n) (-1 * Bo T (n + 1) u) u
  rw [Bo, ← integral_const_mul]
  --> ⊢ HasDerivAt (Bo T n) (∫ (a : ℝ) in Set.Icc 0 T, -1 * gs (a ^ 2) (n + 1) u) u
  exact (hasDerivAt_integral_of_dominated_loc_of_deriv_le (F' := fun u t => -1 * gs (t^2) (n+1) u) (Ici_mem_nhds (sub_one_lt u)) (.of_forall fun u => (i n u).1) (i n u) ((i ..).const_mul _).1
    (.of_forall fun t v h => by simpa [abs_of_nonneg ((g t).2 ..)] using (g t).anti _ h) (i (n+1) (u-1)) (.of_forall fun t v _ => (g t).1 ..)).2
def lr (T : ℝ) (x : V3) := Bo T 0 (nq x)
@[fun_prop] lemma lr_c (T) : Continuous (lr T) := (continuous_iff_continuousAt.2 fun u => ((cp_Bo T).1 0 u).continuousAt).comp nq_c
lemma lr_eq (T x) : lr T x = ∫ t in Set.Icc 0 T, ga (t^2) x := by simp [lr, Bo, gs, ga]
lemma lr0 (T x) : 0 ≤ lr T x := (cp_Bo T).2 ..
lemma lr_le (h : 0 < T) (x) : ‖lr T x‖ ≤ T := by
  grw [lr_eq, norm_integral_le_of_norm_le_const (.of_forall fun t => (norm_of_nonneg (ga_pos ..).le).trans_le (ga_le (sq_nonneg t) x))]; /-> ⊢ 1 * (volume.restrict (Set.Icc 0 T)).real Set.univ ≤ T -/ simp [h.le]
lemma Bo_mono {t} (h : t ≤ T) (n u) : Bo t n u ≤ Bo T n u :=
  setIntegral_mono_set (Continuous.integrableOn_Icc (by unfold gs; fun_prop)) (.of_forall fun t => (cp_gs (sq_nonneg t)).2 ..) (.of_forall (Set.Icc_subset_Icc_right h))
lemma split (h : 0 < T) {x} (z : x ≠ 0) : 1/√(nq x) = qq * (lr T x + sr T x) := by
  obtain ⟨k, z⟩ := Function.ne_iff.1 z
  --> k : Fin 3;  z : x k ≠ 0 k
  have p : 0 < nq x := sum_pos' (fun _ _ => sq_nonneg _) ⟨k, mem_univ _, sq_pos_iff.2 z⟩
  have e t : ga (t^2) x = exp (-nq x * t^2) := by simp [ga, mul_comm]
  have i := integrable_exp_neg_mul_sq p
  --> i : Integrable (fun x_1 => rexp (-nq x * x_1 ^ 2)) volume
  simp only [lr_eq, sr, e, integral_Icc_eq_integral_Ioc]
  --> ⊢ 1 / √(nq x) = qq * ((∫ (t : ℝ) in Set.Ioc 0 T, rexp (-nq x * t ^ 2)) + ∫ (t : ℝ) in Set.Ioi T, rexp (-nq x * t ^ 2))
  rw [← setIntegral_union Set.Ioc_disjoint_Ioi_same measurableSet_Ioi i.integrableOn i.integrableOn, Set.Ioc_union_Ioi_eq_Ioi h.le, integral_gaussian_Ioi, qq, sqrt_div pi_pos.le]; /-> ⊢ 1 / √(nq x) = 2 / √π * (√π / √(nq x) / 2) -/ field_simp
def cl (x : V3) := 1/√(nq x)
lemma bg_split (h : 0 < T) (n x) : bg n cl x = qq * (bg n (lr T) x + bg n (sr T) x) := by
  unfold bg
  --> ⊢ ∫ (y : V3) in bx n, cl (x - 241.8 • y) = qq * ((∫ (y : V3) in bx n, lr T (x - 241.8 • y)) + ∫ (y : V3) in bx n, sr T (x - 241.8 • y))
  rw [← integral_add (ContinuousOn.integrableOn_compact bx_c (by fun_prop)) ((pi_sr h).sh x).1.integrableOn, ← integral_const_mul]
  --> ⊢ … = ∫ (a : V3) in bx n, qq * (lr T (x - 241.8 • a) + sr T (x - 241.8 • a)) ∂volume
  refine integral_congr_ae (ae_restrict_of_ae ((Measure.ae_ne volume ((241.8:ℝ)⁻¹ • x)).mono fun y z => split h fun e => z ?_))
  --> y : V3;  z : y ≠ 241.8⁻¹ • x;  e : x - 241.8 • y = 0  ⊢ y = 241.8⁻¹ • x
  rw [sub_eq_zero.1 e, inv_smul_smul₀ (by norm_num)]
@[fun_prop] lemma bglr_c (n T) : Continuous (bg n (lr T)) := continuous_parametric_integral_of_continuous (by fun_prop) bx_c
lemma bglr_le (h : 0 < T) (n x) : ‖bg n (lr T) x‖ ≤ T * n^3 := (norm_integral_le_of_norm_le_const (.of_forall fun _ => lr_le h _)).trans (by simp)
lemma bb_split (h : 0 < T) (n) : bb n cl = qq * (bb n (lr T) + bb n (sr T)) := by
  simp only [bb, bg_split h]
  --> ⊢ ∫ (y : V3) in bx n, qq * (bg n (lr T) (241.8 • y) + bg n (sr T) (241.8 • y)) = qq * ((∫ (y : V3) in bx n, bg n (lr T) (241.8 • y)) + ∫ (y : V3) in bx n, bg n (sr T) (241.8 • y))
  rw [integral_const_mul, integral_add (ContinuousOn.integrableOn_compact bx_c (by fun_prop)) ((pi_sr h).int n (by fun_prop))]
def ps {N} (x : Cf N) (i : Fin N) : V3 := fun k => x i k
lemma coulomb_eq {N} (n) (x : Cf N) : coulomb n x = (∑ i, ∑ j, if i = j then 0 else cl (ps x i - ps x j))/2 - ∑ i, bg n cl (ps x i) + bb n cl / 2 := by
  have a (x y : Space) : 1/‖x-y‖ = cl (x.ofLp - y.ofLp) := by simp [EuclideanSpace.norm_eq, cl, nq]
  have b (t : V3) : (∑ k, t k • edge k).ofLp = (241.8:ℝ) • t := by ext k; /-> k : Fin 3  ⊢ (∑ k, t k • edge k).ofLp k = (241.8 • t) k -/ fin_cases k <;> simp [edge, Fin.sum_univ_three, mul_comm]
  have c i j : (if i = j then 0 else cl (ps x i - ps x j)) = (if j < i then cl (ps x i - ps x j) else 0) + if i < j then cl (ps x j - ps x i) else 0 := by
    rw [cl, cl, nq_comm]; /-> ⊢ (if i = j then 0 else 1 / √(nq (ps x j - ps x i))) = (if j < i then 1 / √(nq (ps x j - ps x i)) else 0) + if i < j then 1 / √(nq (ps x j - ps x i)) else 0 -/ split_ifs <;> first | omega | simp
  simp only [coulomb, background, a, b, c, sum_add_distrib]
  --> ⊢ (∑ x_1, ∑ x_2 < x_1, cl ((x x_1).ofLp - (x x_2).ofLp) - ∑ i, ∫ (t : Fin 3 → ℝ) in Set.Icc 0 fun x => ↑n, cl ((x i).ofLp - 241.8 • t)) + (∫ (t : Fin 3 → ℝ) (t_1 : Fin 3 → ℝ) in Set.Icc 0 fun x => ↑n, cl (241.8 • t - 241.8 • t_1)) / 2 = ((∑ x_1, ∑ x_2, if x_2 < x_1 then cl (ps x x_1 - ps x x_2) else 0) + ∑ x_1, ∑ x_2, if x_1 < x_2 then cl (ps x x_2 - ps x x_1) else 0) / 2 - ∑ i, bg n cl (ps x i) + bb n cl / 2
  rw [sum_comm (f := fun i j => if i < j then _ else _), add_self_div_two]
  --> ⊢ … = … - ∑ i, bg n cl (ps x i) + bb n cl / 2
  simp only [← sum_filter, filter_gt_eq_Iio]; /-> ⊢ … = ∑ x_1, ∑ x_2 < x_1, cl (ps x x_1 - ps x x_2) - ∑ i, bg n cl (ps x i) + bb n cl / 2 -/ rfl
lemma lr_lip (h : 0 < T) (x y) : ‖lr T x - lr T y‖ ≤ 3 * T * T * ‖x - y‖ := by
  have a (u v : ℝ) : |exp (-v^2) - exp (-u^2)| ≤ 1 * |v-u| := convex_univ.norm_image_sub_le_of_norm_hasDerivWithin_le (fun (x : ℝ) _ => (hasDerivAt_pow 2 x).fun_neg.exp.hasDerivWithinAt) (fun x _ => by
    --> u v x : ℝ;  x✝ : x ∈ Set.univ  ⊢ ‖rexp (-x ^ 2) * -(↑2 * x ^ (2 - 1))‖ ≤ 1
    simp [exp_neg, inv_mul_le_iff₀ (exp_pos _)]; linarith [add_one_le_exp (x^2), sq_abs x, sq_nonneg (|x|-1)]) trivial trivial
  have m {a b c d e f : ℝ} (p : |a-c| ≤ e) (q : |b-d| ≤ f) (r : |b| ≤ 1) (s : |c| ≤ 1) : |a*b-c*d| ≤ e+f := by
    grw [show a*b-c*d = b*(a-c)+c*(b-d) by ring, abs_add_le, abs_mul, abs_mul, r, s, p, q]; /-> ⊢ 1 * e + 1 * f ≤ e + f -/ simp
  rw [lr_eq, lr_eq, ← integral_sub (Continuous.integrableOn_Icc (by fun_prop)) (Continuous.integrableOn_Icc (by fun_prop))]
  --> ⊢ ‖∫ (a : ℝ) in Set.Icc 0 T, ga (a ^ 2) x - ga (a ^ 2) y‖ ≤ 3 * T * T * ‖x - y‖
  refine (norm_setIntegral_le_of_norm_le_const (μ := volume) (s := Set.Icc 0 T) (C := T*‖x-y‖+T*‖x-y‖+T*‖x-y‖) (by simp) fun t ht => ?_).trans (by simp [h.le]; /-> ⊢ (T * ‖x - y‖ + T * ‖x - y‖ + T * ‖x - y‖) * T ≤ 3 * T * T * ‖x - y‖ -/ linarith)
  --> t : ℝ;  ht : t ∈ Set.Icc 0 T
  --> ⊢ ‖ga (t ^ 2) x - ga (t ^ 2) y‖ ≤ T * ‖x - y‖ + T * ‖x - y‖ + T * ‖x - y‖
  obtain ⟨t0,t1⟩ := ht
  --> t0 : 0 ≤ t;  t1 : t ≤ T
  have b k : |exp (-t^2*x k^2) - exp (-t^2*y k^2)| ≤ T*‖x-y‖ := by
    simp only [neg_mul, ← mul_pow]; grw [a, ← mul_sub, abs_mul, abs_of_nonneg t0, t1, ← norm_le_pi_norm (x-y) k]; /-> ⊢ 1 * (T * |x k - y k|) ≤ T * ‖(x - y) k‖ -/ simp
  have c (u : ℝ) : |exp (-t^2*u^2)| ≤ 1 := by simp; /-> ⊢ 0 ≤ t ^ 2 * u ^ 2 -/ positivity
  simp only [ga_prod, Fin.prod_univ_three]
  --> ⊢ ‖rexp (-t ^ 2 * x 0 ^ 2) * rexp (-t ^ 2 * x 1 ^ 2) * rexp (-t ^ 2 * x 2 ^ 2) - rexp (-t ^ 2 * y 0 ^ 2) * rexp (-t ^ 2 * y 1 ^ 2) * rexp (-t ^ 2 * y 2 ^ 2)‖ ≤ …
  exact m (m (b 0) (b 1) (c _) (c _)) (b 2) (c _) (by grw [abs_mul, c, c, one_mul])
lemma lr_uc (h : 0 < T) (n) : UniformContinuous (lr T) ∧ UniformContinuous (bg n (lr T)) := by
  refine ⟨(LipschitzWith.of_dist_le' (K := 3*T*T) fun x y => ?_).uniformContinuous, (LipschitzWith.of_dist_le' (K := 3*T*T*n^3) fun x y => ?_).uniformContinuous⟩ <;> simp only [dist_eq_norm, lr_lip h]
  --> x y : V3  ⊢ ‖bg n (lr T) x - bg n (lr T) y‖ ≤ 3 * T * T * ↑n ^ 3 * ‖x - y‖
  rw [bg, bg, ← integral_sub (ContinuousOn.integrableOn_compact bx_c (by fun_prop)) (ContinuousOn.integrableOn_compact bx_c (by fun_prop))]
  --> ⊢ ‖∫ (a : V3) in bx n, lr T (x - 241.8 • a) - lr T (y - 241.8 • a) ∂volume‖ ≤ 3 * T * T * ↑n ^ 3 * ‖x - y‖
  exact (norm_integral_le_of_norm_le_const (.of_forall fun t => (lr_lip h _ _).trans (by rw [sub_sub_sub_cancel_right]))).trans (by simp; /-> ⊢ 3 * T * T * ‖x - y‖ * ↑n ^ 3 ≤ 3 * T * T * ↑n ^ 3 * ‖x - y‖ -/ linarith)
def Q0 {N} (x : Fin N → V3) (n : ℕ) (l : ℝ) (f : V3 → ℝ) := ∑ i, ∑ j, f (x i - x j) + 2 * l * ∑ i, bg n f (x i) + l^2 * bb n f
lemma QQ0 {N} (x : Fin N → V3) (n l R) : QQ 1 0 x n l R = Q0 x n l (R 0) := by simp [QQ, Q0, sg]
/-- If the Coulomb energy is `O(n³)`, then nearly all electrons are deep inside the background. -/
lemma inside (h : 0 < T) {S t} (hS : 2*T ≤ S) (ht : 0 < t) (l : t ≤ T) : ∀ᶠ n : ℕ in atTop, ∀ N (x : Fin N → V3),
    n^3 * mm - T^3 * ∑ i, bg n (ga (T^2)) (x i) ≤ t * (4*(1+T^2) * Q0 x n (-1) (lr S) + n^3 * (mm/2 + 1/2 + T)) := by
  have e {s} (p : 0 < s) : ∀ᶠ n : ℕ in atTop, n^3*(mm-t^2) ≤ s^3 * bb n (ga (s^2)) ∧ s^3 * bb n (ga (s^2)) ≤ n^3*mm :=
    ((pi_ga p).bge (w := (mm-t^2)/s^3) (by gcongr; simp; positivity)).mono fun n a => ⟨by grw [← a]; field_simp; rfl, by grw [(pi_ga p).ble]; field_simp; /-> s : ℝ;  p : 0 < s;  n : ℕ;  a : ↑n ^ 3 * ((mm - t ^ 2) / s ^ 3) ≤ bb n (ga (s ^ 2))  ⊢ ↑n ^ 3 * mm ≤ ↑n ^ 3 * mm -/ rfl⟩
  filter_upwards [e h, e ht] with n ⟨a1,a2⟩ ⟨b1,b2⟩ N x
  --> n : ℕ;  a1 : ↑n ^ 3 * (mm - t ^ 2) ≤ T ^ 3 * bb n (ga (T ^ 2))
  --> a2 : T ^ 3 * bb n (ga (T ^ 2)) ≤ ↑n ^ 3 * mm;  b1 : ↑n ^ 3 * (mm - t ^ 2) ≤ t ^ 3 * bb n (ga (t ^ 2))
  --> b2 : t ^ 3 * bb n (ga (t ^ 2)) ≤ ↑n ^ 3 * mm;  N : ℕ;  x : Fin N → V3
  have h1 := QQ_le 1 0 x h hS n (-1)
  --> h1 : (T ^ 3 * QQ 1 0 x n (-1) fun x => RD x (gs (T ^ 2))) ≤ 8 * T ^ 2 * QQ 1 0 x n (-1) fun x => RD x (Bo S)
  have h2 := QQ_le 1 0 x ht (T := S) (by linarith) n (-1)
  --> h2 : (t ^ 3 * QQ 1 0 x n (-1) fun x => RD x (gs (t ^ 2))) ≤ 8 * t ^ 2 * QQ 1 0 x n (-1) fun x => RD x (Bo S)
  have h3 := QQ_mono 1 0 x ht l n (1/t-1)
  --> h3 : (t ^ 3 * QQ 1 0 x n (1 / t - 1) fun x => RD x (gs (t ^ 2))) ≤ T ^ 3 * QQ 1 0 x n (1 / t - 1) fun x => RD x (gs (T ^ 2))
  have h4 := QQ_pos 1 0 x ht n (t-1)
  --> h4 : 0 ≤ QQ 1 0 x n (t - 1) fun x => RD x (gs (t ^ 2))
  have h5 := QQ_pos 1 0 x ht n (-1)
  --> h5 : 0 ≤ QQ 1 0 x n (-1) fun x => RD x (gs (t ^ 2))
  simp only [QQ0, RDg, show RD 0 (Bo S) = lr S from rfl] at h1 h2 h3 h4 h5
  --> h1 : T ^ 3 * Q0 x n (-1) (ga (T ^ 2)) ≤ 8 * T ^ 2 * Q0 x n (-1) (lr S)
  --> h2 : t ^ 3 * Q0 x n (-1) (ga (t ^ 2)) ≤ 8 * t ^ 2 * Q0 x n (-1) (lr S)
  --> h3 : t ^ 3 * Q0 x n (1 / t - 1) (ga (t ^ 2)) ≤ T ^ 3 * Q0 x n (1 / t - 1) (ga (T ^ 2))
  --> h4 : 0 ≤ Q0 x n (t - 1) (ga (t ^ 2));  h5 : 0 ≤ Q0 x n (-1) (ga (t ^ 2))
  generalize Q0 x n (-1) (lr S) = K at *
  --> K : ℝ;  h1 : T ^ 3 * Q0 x n (-1) (ga (T ^ 2)) ≤ 8 * T ^ 2 * K
  --> h2 : t ^ 3 * Q0 x n (-1) (ga (t ^ 2)) ≤ 8 * t ^ 2 * K
  --> ⊢ ↑n ^ 3 * mm - T ^ 3 * ∑ i, bg n (ga (T ^ 2)) (x i) ≤ t * (4 * (1 + T ^ 2) * K + ↑n ^ 3 * (mm / 2 + 1 / 2 + T))
  unfold Q0 at h1 h2 h3 h4 h5
  --> h3 : t ^ 3 * (∑ i, ∑ j, ga (t ^ 2) (x i - x j) + 2 * (1 / t - 1) * ∑ i, bg n (ga (t ^ 2)) (x i) + (1 / t - 1) ^ 2 * bb n (ga (t ^ 2))) ≤ T ^ 3 * (∑ i, ∑ j, ga (T ^ 2) (x i - x j) + 2 * (1 / t - 1) * ∑ i, bg n (ga (T ^ 2)) (x i) + (1 / t - 1) ^ 2 * bb n (ga (T ^ 2)))
  --> h4 : 0 ≤ ∑ i, ∑ j, ga (t ^ 2) (x i - x j) + 2 * (t - 1) * ∑ i, bg n (ga (t ^ 2)) (x i) + (t - 1) ^ 2 * bb n (ga (t ^ 2))
  --> h5 : 0 ≤ ∑ i, ∑ j, ga (t ^ 2) (x i - x j) + 2 * -1 * ∑ i, bg n (ga (t ^ 2)) (x i) + (-1) ^ 2 * bb n (ga (t ^ 2))
  --> h1 : T ^ 3 * (∑ i, ∑ j, ga (T ^ 2) (x i - x j) + 2 * -1 * ∑ i, bg n (ga (T ^ 2)) (x i) + (-1) ^ 2 * bb n (ga (T ^ 2))) ≤ 8 * T ^ 2 * K
  --> h2 : t ^ 3 * (∑ i, ∑ j, ga (t ^ 2) (x i - x j) + 2 * -1 * ∑ i, bg n (ga (t ^ 2)) (x i) + (-1) ^ 2 * bb n (ga (t ^ 2))) ≤ 8 * t ^ 2 * K
  refine le_of_mul_le_mul_left ?_ ht
  --> ⊢ t * (↑n ^ 3 * mm - …) ≤ t * (t * …)
  linear_combination (norm := skip) t^2/2*h1 + h2/2 + t^2/2*h3 + t^3/2*h4 + t^5/2*h5 + t*a1 + a2/2 + b1/2 + t^2/2*b2 + n^3*t^2*l
  apply le_of_eq; field_simp; ring
end W
end
noncomputable section
namespace W
open Real Finset Filter Topology
variable {N : ℕ}
lemma cl_le {T} (h : 0 < T) (x) : cl x ≤ qq * (lr T x + sr T x) := by
  by_cases z : x = 0
  --> z : x = 0
  · exact le_trans (by simp [z, cl, nq]) (mul_nonneg qq0.le (add_nonneg (lr0 ..) (sr0 ..)))
  --> z : ¬x = 0
  exact (split h z).le
lemma bg_cl_le (n x) : ‖bg n cl x‖ ≤ qq * (1 * n^3 + mm/(2*1^2)) := by
  have := qq0
  --> this : 0 < qq
  grw [bg_split one_pos, norm_mul, norm_add_le, bglr_le one_pos, norm_of_nonneg this.le, norm_of_nonneg ((pi_sr one_pos).pos ..), (pi_sr one_pos).le]
@[fun_prop] lemma bg_cl_m (n) : Measurable (bg n cl) := by
  have := (pi_sr one_pos).ms n; rw [funext (bg_split one_pos n)]; /-> this : Measurable (bg n (sr 1))  ⊢ Measurable fun x => qq * (bg n (lr 1) x + bg n (sr 1) x) -/ fun_prop
@[fun_prop] lemma cl_m : Measurable cl := by unfold cl; /-> ⊢ Measurable fun x => 1 / √(nq x) -/ fun_prop
@[fun_prop] lemma ps_c (i : Fin N) : Continuous (ps · i) := by unfold ps; /-> ⊢ Continuous fun x k => (x i).ofLp k -/ fun_prop
lemma cl0 (x) : 0 ≤ cl x := by unfold cl; positivity
instance haarV3 : (volume : Measure (Fin N → V3)).IsAddHaarMeasure := Measure.pi.isAddHaarMeasure _
lemma shear {i j : Fin N} (h : i ≠ j) : ∃ e : Cf N ≃L[ℝ] (Fin N → V3), (∀ x, e x i = ps x i - ps x j) ∧ ∃ c : NNReal, volume.map e = c • volume := by
  let e : Cf N ≃ₗ[ℝ] (Fin N → V3) := {
    toFun := fun x l k => x l k - if l = i then x j k else 0
    invFun := fun x l => .toLp 2 fun k => x l k + if l = i then x j k else 0
    map_add' := fun x y => by ext; simp; /-> x y : Cf N;  x✝ : Fin 3  ⊢ ((x x✝¹).ofLp x✝ + (y x✝¹).ofLp x✝ - if x✝¹ = i then (x j).ofLp x✝ + (y j).ofLp x✝ else 0) = ((x x✝¹).ofLp x✝ - if x✝¹ = i then (x j).ofLp x✝ else 0) + ((y x✝¹).ofLp x✝ - if x✝¹ = i then (y j).ofLp x✝ else 0) -/ split_ifs <;> ring
    map_smul' := fun x y => by ext; /-> x : ℝ;  y : Cf N;  x✝ : Fin 3  ⊢ (((x • y) x✝¹).ofLp x✝ - if x✝¹ = i then ((x • y) j).ofLp x✝ else 0) = ((RingHom.id ℝ) x • fun l k => (y l).ofLp k - if l = i then (y j).ofLp k else 0) x✝¹ x✝ -/ simp [mul_sub]
    left_inv := fun x => by simp [h.symm]
    right_inv := fun x => by simp [h.symm] }
  exact ⟨e.toContinuousLinearEquiv, fun x => by ext; simp [e, ps], _, Measure.isAddLeftInvariant_eq_smul _ _⟩
lemma ae_distinct : ∀ᵐ x : Cf N, ∀ i j, i ≠ j → ps x i - ps x j ≠ 0 := by
  simp only [ae_all_iff]; intro i j h
  --> i j : Fin N;  h : i ≠ j  ⊢ ∀ᵐ (a : Cf N), ps a i - ps a j ≠ 0
  obtain ⟨e, a, c, b⟩ := shear h
  --> e : Cf N ≃L[ℝ] Fin N → V3;  a : ∀ (x : Cf N), e x i = ps x i - ps x j;  c : NNReal
  --> b : Measure.map (⇑e) volume = c • volume
  simp only [← a]
  --> ⊢ ∀ᵐ (a : Cf N), e a i ≠ 0
  exact ae_of_ae_map (p := fun x => x i ≠ 0) e.continuous.aemeasurable (b ▸ Measure.ae_smul_measure (Measure.ae_eval_ne _ i 0) c)
lemma coulomb_loc (n) : LocallyIntegrable (coulomb (N := N) n) := by
  rw [locallyIntegrable_iff, funext (coulomb_eq n)]; intro K k
  --> K : Set (Fin N → Space);  k : IsCompact K
  --> ⊢ IntegrableOn (fun x => (∑ i, ∑ j, if i = j then 0 else cl (ps x i - ps x j)) / 2 - ∑ i, bg n cl (ps x i) + bb n cl / 2) K volume
  have := isFiniteMeasure_restrict.2 (k.measure_ne_top (μ := volume))
  --> this : IsFiniteMeasure (volume.restrict K)
  refine (((integrable_finsetSum _ fun i _ => integrable_finsetSum _ fun j _ => ?_).div_const _).sub (integrable_finsetSum _ fun i _ => .of_bound (Measurable.aestronglyMeasurable (by fun_prop)) _ (.of_forall fun _ => bg_cl_le ..))).add (integrable_const _)
  --> i : Fin N;  x✝¹ : i ∈ univ;  j : Fin N;  x✝ : j ∈ univ
  --> ⊢ Integrable (fun a => if i = j then 0 else cl (ps a i - ps a j)) (volume.restrict K)
  split_ifs with h; /-> h : i = j  ⊢ Integrable (fun a => 0) (volume.restrict K) -/ simp
  --> h : ¬i = j  ⊢ Integrable (fun a => cl (ps a i - ps a j)) (volume.restrict K)
  obtain ⟨e, a, c, b⟩ := shear h
  --> e : Cf N ≃L[ℝ] Fin N → V3;  a : ∀ (x : Cf N), e x i = ps x i - ps x j;  c : NNReal
  --> b : Measure.map (⇑e) volume = c • volume
  obtain ⟨R, r⟩ := k.exists_bound_of_continuousOn e.continuous.continuousOn
  --> R : ℝ;  r : ∀ x ∈ K, ‖e x‖ ≤ R
  have g : IntegrableOn (fun x => cl x) (Metric.closedBall 0 R) :=
    ((((lr_c 1).continuousOn.integrableOn_compact (isCompact_closedBall ..)).add (pi_sr one_pos).1.integrableOn).const_mul qq).mono' cl_m.aestronglyMeasurable (.of_forall fun x => (norm_of_nonneg (cl0 x)).trans_le (cl_le one_pos x))
  have : Integrable (fun x : Fin N → V3 => ∏ l, (Metric.closedBall 0 R).indicator (if l = i then cl else fun _ => 1) (x l)) (volume.map e) :=
    b ▸ (Integrable.fintype_prod fun l => (integrable_indicator_iff measurableSet_closedBall).2 (by split_ifs; exact g; exact continuousOn_const.integrableOn_compact (isCompact_closedBall ..))).smul_measure_nnreal
  --> this : Integrable (fun x => ∏ l, (Metric.closedBall 0 R).indicator (if l = i then cl else fun x => 1) (x l)) (Measure.map (⇑e) volume)
  refine (this.comp_measurable e.continuous.measurable).integrableOn.congr_fun (fun x m => ?_) k.measurableSet
  --> x : Cf N;  m : x ∈ K
  --> ⊢ ((fun x => ∏ l, (Metric.closedBall 0 R).indicator (if l = i then cl else fun x => 1) (x l)) ∘ ⇑e) x = cl (ps x i - ps x j)
  simp [fun l => (norm_le_pi_norm _ l).trans (r x m), ite_apply, a]
end W
end
noncomputable section
namespace W
open Real Finset Filter Topology
/-! ## Integer polynomials that the kernel can compute with -/
inductive Pl | c (k : ℤ) | n (v : ℕ) (p q : Pl)
abbrev Env := ℕ → ℝ
def ev (e : Env) : Pl → ℝ
  | .c k => k
  | .n v p q => ev e p * e v + ev e q
variable (e : Env)
namespace Pl
def cc (k : ℤ) : Pl := Int.rec (fun a => Nat.rec (c (.ofNat (nat_lit 0))) (fun m _ => c (.ofNat m.succ)) a) (fun a => Nat.rec (c (.negSucc (nat_lit 0))) (fun m _ => c (.negSucc m.succ)) a) k
@[simp] lemma cc_eq (k) : cc k = c k := by rcases k with (_|_)|(_|_) <;> rfl
def isZ (p : Pl) : Bool := Pl.rec (fun k => Int.rec (fun a => Nat.beq a (nat_lit 0)) (fun _ => false) k) (fun _ _ _ _ _ => false) p
lemma isZ_ev {p} (h : isZ p = true) : ev e p = 0 := by rcases p with ((_|_)|_)|_ <;> first | (cases h; done) | simp [ev]
def mk (v : ℕ) (p q : Pl) : Pl := Bool.rec (n v p q) q (isZ p)
@[simp] lemma mk_ev (v p q) : ev e (mk v p q) = ev e p * e v + ev e q := by
  unfold mk; cases h : isZ p; rfl; /-> h : p.isZ = true  ⊢ ev e (Bool.rec (n v p q) q true) = ev e p * e v + ev e q -/ simp [isZ_ev e h]
def add (p : Pl) : Pl → Pl := Pl.rec (fun a r => Pl.rec (fun b => cc (Int.add a b)) (fun w r _ _ s => n w r s) r)
  (fun v p q P Q r => Pl.rec (fun b => n v p (Q (c b))) (fun w r s _ S => Bool.rec (n v p (Q (n w r s))) (Bool.rec (n w r S) (mk v (P r) (Q s)) (Nat.beq v w)) (Nat.ble v w)) r) p
def mx (v : ℕ) (p : Pl) : Pl := Pl.rec (fun a => mk v (c a) (c (.ofNat (nat_lit 0)))) (fun w r s R S => Bool.rec (n w R S) (n v (n w r s) (c (.ofNat (nat_lit 0)))) (Nat.ble w v)) p
def sm (a : ℤ) (p : Pl) : Pl := Pl.rec (fun b => cc (Int.mul a b)) (fun w _ _ R S => n w R S) p
def mul (p r : Pl) : Pl := Bool.rec (Pl.rec (fun a => Bool.rec (sm a r) (c a) (isZ (c a))) (fun v _ _ P Q => add (mx v P) Q) p) r (isZ r)
instance : Add Pl := ⟨add⟩
instance : Mul Pl := ⟨mul⟩
instance : Neg Pl := ⟨sm (.negSucc 0)⟩
instance : Sub Pl := ⟨fun p q => p + -q⟩
lemma add_ev (p r) : ev e (add p r) = ev e p + ev e r := by
  induction p generalizing r with
  --> a : ℤ  ⊢ ev e ((c a).add r) = ev e (c a) + ev e r
  | c a => induction r with
    --> b : ℤ  ⊢ ev e ((c a).add (c b)) = ev e (c a) + ev e (c b)
    | c b => simp [add, ev]
    --> w : ℕ;  s : Pl;  p_ih✝ : ev e ((c a).add r) = ev e (c a) + ev e r
    --> S : ev e ((c a).add s) = ev e (c a) + ev e s
    --> ⊢ ev e ((c a).add (n w r s)) = ev e (c a) + ev e (n w r s)
    | n w r s _ S => change _ + ev e (add (c a) s) = _; simp only [S, ev]; /-> ⊢ ev e r * e w + (↑a + ev e s) = ↑a + (ev e r * e w + ev e s) -/ ring
  --> v : ℕ;  q : Pl;  P : ∀ (r : Pl), ev e (p.add r) = ev e p + ev e r
  --> Q : ∀ (r : Pl), ev e (q.add r) = ev e q + ev e r  ⊢ ev e ((n v p q).add r) = ev e (n v p q) + ev e r
  | n v p q P Q => induction r with
    --> b : ℤ  ⊢ ev e ((n v p q).add (c b)) = ev e (n v p q) + ev e (c b)
    | c b => change _ + ev e (add q _) = _; simp only [Q, ev]; /-> ⊢ ev e p * e v + (ev e q + ↑b) = ev e p * e v + ev e q + ↑b -/ ring
    | n w r s _ S =>
      --> w : ℕ;  s : Pl;  p_ih✝ : ev e ((n v p q).add r) = ev e (n v p q) + ev e r
      --> S : ev e ((n v p q).add s) = ev e (n v p q) + ev e s
      --> ⊢ ev e ((n v p q).add (n w r s)) = ev e (n v p q) + ev e (n w r s)
      change ev e (Bool.rec (n v p (add q (n w r s))) (Bool.rec (n w r (add (n v p q) s)) (mk v (add p r) (add q s)) (Nat.beq v w)) (Nat.ble v w)) = _
      --> ⊢ ev e (Bool.rec (n v p (q.add (n w r s))) (Bool.rec (n w r ((n v p q).add s)) (mk v (p.add r) (q.add s)) (v.beq w)) (v.ble w)) = ev e (n v p q) + ev e (n w r s)
      cases Nat.ble v w; simp only [Q, ev]; /-> ⊢ ev e p * e v + (ev e q + (ev e r * e w + ev e s)) = ev e p * e v + ev e q + (ev e r * e w + ev e s) -/ ring
      --> ⊢ ev e (Bool.rec (n v p (q.add (n w r s))) … true) = ev e (n v p q) + ev e (n w r s)
      cases h : Nat.beq v w <;> simp only [S, P, Q, ev, mk_ev]; /-> h : v.beq w = false  ⊢ ev e r * e w + (ev e p * e v + ev e q + ev e s) = ev e p * e v + ev e q + (ev e r * e w + ev e s) -/ ring
      --> h : v.beq w = true
      --> ⊢ (ev e p + ev e r) * e v + (ev e q + ev e s) = ev e p * e v + ev e q + (ev e r * e w + ev e s)
      rw [Nat.eq_of_beq_eq_true h]; /-> ⊢ (ev e p + ev e r) * e w + (ev e q + ev e s) = ev e p * e w + ev e q + (ev e r * e w + ev e s) -/ ring
lemma mx_ev (v p) : ev e (mx v p) = ev e p * e v := by
  induction p with
  --> a : ℤ  ⊢ ev e (mx v (c a)) = ev e (c a) * e v
  | c a => simp [mx, ev]
  --> w : ℕ;  r s : Pl;  R : ev e (mx v r) = ev e r * e v;  S : ev e (mx v s) = ev e s * e v
  --> ⊢ ev e (mx v (n w r s)) = ev e (n w r s) * e v
  | n w r s R S => unfold mx at *; dsimp only; cases Nat.ble w v <;> simp only [ev, R, S]; ring; /-> R : ev e (rec (fun a => mk v (c a) (c (Int.ofNat 0))) (fun w r s R S => Bool.rec (n w R S) (n v (n w r s) (c (Int.ofNat 0))) (w.ble v)) r) = ev e r * e v;  S : ev e (rec (fun a => mk v (c a) (c (Int.ofNat 0))) (fun w r s R S => Bool.rec (n w R S) (n v (n w r s) (c (Int.ofNat 0))) (w.ble v)) s) = ev e s * e v  ⊢ (ev e r * e w + ev e s) * e v + ↑(Int.ofNat 0) = (ev e r * e w + ev e s) * e v -/ simp
lemma sm_ev (a p) : ev e (sm a p) = a * ev e p := by
  induction p with
  --> ⊢ ev e (sm a✝ (c a)) = ↑a✝ * ev e (c a)
  | c a => simp [sm, ev]
  --> w : ℕ;  r s : Pl;  R : ev e (sm a r) = ↑a * ev e r;  S : ev e (sm a s) = ↑a * ev e s
  --> ⊢ ev e (sm a (n w r s)) = ↑a * ev e (n w r s)
  | n w r s R S => unfold sm at *; simp only [ev, R, S]; /-> R : ev e (rec (fun b => cc (a.mul b)) (fun w x x_1 R S => n w R S) r) = ↑a * ev e r;  S : ev e (rec (fun b => cc (a.mul b)) (fun w x x_1 R S => n w R S) s) = ↑a * ev e s  ⊢ ↑a * ev e r * e w + ↑a * ev e s = ↑a * (ev e r * e w + ev e s) -/ ring
lemma mul_ev (p r) : ev e (mul p r) = ev e p * ev e r := by
  unfold mul; cases h : isZ r; swap; /-> h : r.isZ = true  ⊢ ev e (Bool.rec (rec (fun a => Bool.rec (sm a r) (c a) (c a).isZ) (fun v x x_1 P Q => (mx v P).add Q) p) r true) = ev e p * ev e r -/ simp [isZ_ev e h]
  --> h : r.isZ = false
  --> ⊢ ev e (Bool.rec (rec (fun a => Bool.rec (sm a r) (c a) (c a).isZ) (fun v x x_1 P Q => (mx v P).add Q) p) r false) = ev e p * ev e r
  dsimp only; induction p with
  --> a : ℤ  ⊢ ev e (rec … (fun v x x_1 P Q => (mx v P).add Q) (c a)) = ev e (c a) * ev e r
  | c a => dsimp only; cases h : isZ (c a); exact sm_ev ..; /-> h : (c a).isZ = true  ⊢ ev e (Bool.rec (sm a r) (c a) true) = ev e (c a) * ev e r -/ simp [isZ_ev e h]
  --> h : r✝.isZ = false;  w : ℕ;  s : Pl
  --> R : ev e (rec (fun a => Bool.rec (sm a r✝) (c a) (c a).isZ) (fun v x x_1 P Q => (mx v P).add Q) r) = ev e r * ev e r✝
  --> S : ev e (rec (fun a => Bool.rec (sm a r✝) (c a) (c a).isZ) (fun v x x_1 P Q => (mx v P).add Q) s) = ev e s * ev e r✝
  --> ⊢ ev e (rec (fun a => Bool.rec (sm a r✝) (c a) (c a).isZ) (fun v x x_1 P Q => (mx v P).add Q) (n w r s)) = ev e (n w r s) * ev e r✝
  | n w r s R S => simp only [ev, add_ev, mx_ev, R, S]; /-> ⊢ ev e r * ev e r✝ * e w + ev e s * ev e r✝ = (ev e r * e w + ev e s) * ev e r✝ -/ ring
def X (v : ℕ) : Pl := Nat.rec (c 0) (fun w _ => n w (c (.ofNat (nat_lit 1))) (c (.ofNat (nat_lit 0)))) (Nat.add v 1)
def der (d : ℕ → Pl) (p : Pl) : Pl := Pl.rec (fun _ => c (.ofNat (nat_lit 0))) (fun v p _ P Q => add (add (mx v P) (mul (d v) p)) Q) p
def sub (d : ℕ → Pl) (p : Pl) : Pl := Pl.rec c (fun v _ _ P Q => Bool.rec (add (mul (d v) P) Q) Q (isZ (d v))) p
def all (d : ℕ → Bool) (p : Pl) : Bool := Pl.rec (fun _ => true) (fun v _ _ P Q => d v && (P && Q)) p
lemma all_n {d v p q} (h : all d (n v p q) = true) : d v = true ∧ all d p = true ∧ all d q = true := by simpa [all] using h
end Pl
open Pl (X)
@[simp] lemma ev_c (k) : ev e (.c k) = k := rfl
@[simp] lemma ev_add (p q) : ev e (p + q) = ev e p + ev e q := Pl.add_ev ..
@[simp] lemma ev_mul (p q) : ev e (p * q) = ev e p * ev e q := Pl.mul_ev ..
@[simp] lemma ev_neg (p) : ev e (-p) = -ev e p := (Pl.sm_ev ..).trans (by simp)
@[simp] lemma ev_sub (p q) : ev e (p - q) = ev e p - ev e q := (ev_add e p (-q)).trans (by simp [sub_eq_add_neg])
@[simp] lemma ev_X (v) : ev e (X v) = e v := by simp [X, ev]
lemma ev_subst (d p) : ev e (.sub d p) = ev (fun v => ev e (d v)) p := by
  induction p with
  --> a : ℤ  ⊢ ev e (Pl.sub d (Pl.c a)) = ev (fun v => ev e (d v)) (Pl.c a)
  | c a => rfl
  --> v : ℕ;  q : Pl;  P : ev e (Pl.sub d p) = ev (fun v => ev e (d v)) p
  --> Q : ev e (Pl.sub d q) = ev (fun v => ev e (d v)) q
  --> ⊢ ev e (Pl.sub d (Pl.n v p q)) = ev (fun v => ev e (d v)) (Pl.n v p q)
  | n v p q P Q => unfold Pl.sub at *; dsimp only; cases h : (d v).isZ; simp [ev, Pl.add_ev, Pl.mul_ev, P, Q, mul_comm]; simp [ev, Q, Pl.isZ_ev e h]
lemma ev_der (d v p q) : ev e (.der d (.n v p q)) = ev e (.der d p) * e v + ev e p * ev e (d v) + ev e (.der d q) := by
  simp [Pl.der, Pl.add_ev, Pl.mul_ev, Pl.mx_ev, mul_comm]
abbrev Peq (p q : Pl) : Prop := (p - q).isZ = true
lemma Peq.ev {p q} (h : Peq p q) : ev e p = ev e q := by simpa [sub_eq_zero] using Pl.isZ_ev e h
def ls {α} (l : List α) (f : α → Pl) : Pl := List.rec (.c 0) (fun a _ r => f a + r) l
@[simp] lemma ev_ls {α} (l : List α) (f) : ev e (ls l f) = (l.map fun a => ev e (f a)).sum := by induction l <;> simp_all [ls]
def s3 (f : Fin 3 → Pl) := f 0 + f 1 + f 2
@[simp] lemma ev_s3 (f) : ev e (s3 f) = ∑ a, ev e (f a) := by simp [s3, Fin.sum_univ_three]
abbrev S6 := Bool × Fin 3
def s6 (f : S6 → Pl) := s3 (fun a => f (true,a)) + s3 fun a => f (false,a)
@[simp] lemma ev_s6 (f) : ev e (s6 f) = ∑ a, ev e (f a) := by simp [s6, Fintype.sum_prod_type]
/-! Variables: 0–2 are `xᵢ - xⱼ`, 3 is `δᵢⱼ`, 4 is the slack in Poisson's inequality, `uv l` a derivative of `U`,
`rv a b` the other particles' part of the squared Hessian, `fv k n` the `n`th derivative of radial function `k`. -/
def cd (a : S6) : ℕ := cond a.1 4 1 + a.2
def dc (n : ℕ) : S6 := (Nat.ble 4 n, Fin.ofNat 3 (n-1))
def uv (l : List S6) : ℕ := 10 + ((l.map cd).insertionSort (· ≤ ·)).foldr (fun a r => a + 7 * r) 0
def lst (v : ℕ) : List S6 := ([(v-10) % 7, (v-10) / 7 % 7, (v-10) / 49].filter (· ≠ 0)).map dc
def rv (a b : S6) : ℕ := 390 + uv [a,b]
def fv (k n : ℕ) : ℕ := 500 + (2048 * n + k)
lemma uv_ok (l : List S6) (h : l.length ≤ 3) : 10 ≤ uv l ∧ uv l < 400 ∧ (lst (uv l)).Perm l := by
  match l, h with
  --> x✝ : [].length ≤ 3  ⊢ 10 ≤ uv [] ∧ uv [] < 400 ∧ (lst (uv [])).Perm []
  | [], _ => decide +kernel
  --> a : S6;  h : [a].length ≤ 3  ⊢ 10 ≤ uv [a] ∧ uv [a] < 400 ∧ (lst (uv [a])).Perm [a]
  | [a], h => clear * -; revert a; /-> ⊢ ∀ (a : S6), 10 ≤ uv [a] ∧ uv [a] < 400 ∧ (lst (uv [a])).Perm [a] -/ decide +kernel
  --> a b : S6;  h : [a, b].length ≤ 3  ⊢ 10 ≤ uv [a, b] ∧ uv [a, b] < 400 ∧ (lst (uv [a, b])).Perm [a, b]
  | [a,b], h => clear * -; revert a b; /-> ⊢ ∀ (a b : S6), 10 ≤ uv [a, b] ∧ uv [a, b] < 400 ∧ (lst (uv [a, b])).Perm [a, b] -/ decide +kernel
  --> a b c : S6;  h : [a, b, c].length ≤ 3
  --> ⊢ 10 ≤ uv [a, b, c] ∧ uv [a, b, c] < 400 ∧ (lst (uv [a, b, c])).Perm [a, b, c]
  | [a,b,c], h => clear * -; revert a b c; /-> ⊢ ∀ (a b c : S6), 10 ≤ uv [a, b, c] ∧ uv [a, b, c] < 400 ∧ (lst (uv [a, b, c])).Perm [a, b, c] -/ decide +kernel
def r1 (v : ℕ) := dc ((v-400)%7)
def r2 (v : ℕ) := dc ((v-400)/7)
lemma rv_ok : ∀ a b, 400 ≤ rv a b ∧ rv a b < 500 ∧ (r1 (rv a b) = a ∧ r2 (rv a b) = b ∨ r1 (rv a b) = b ∧ r2 (rv a b) = a) := by decide +kernel
def Adm (e : Env) := 0 ≤ e 4 ∧ ∃ (N : ℕ) (Y : Ix N → S6 → ℝ), ∀ a b, e (rv a b) = ∑ c, Y c a * Y c b
def rot (k a : Fin 3) (f : Fin 3 → Pl) : Pl := if a = k then X 5 * f k - X 6 * f 2 else if a = 2 then X 6 * f k + X 5 * f 2 else f a
def rot6 (k : Fin 3) (a : S6) (f : S6 → Pl) := rot k a.2 fun b => f (a.1,b)
def rotl (k : Fin 3) : List S6 → (List S6 → Pl) → Pl
  | [], f => f []
  | a :: l, f => rot6 k a fun b => rotl k l fun m => f (b::m)
def rs (k : Fin 3) (v : ℕ) : Pl := if 500 ≤ v then X v else if v < 3 then rot k (Fin.ofNat 3 v) (X ·) else if v = 5 ∨ v = 6 then X (v+2) else
  if v < 59 ∧ uv (lst v) = v then rotl k (lst v) fun l => X (uv l) else if rv (r1 v) (r2 v) = v then rot6 k (r1 v) fun a => rot6 k (r2 v) fun b => X (rv a b) else X v
def dth (v : ℕ) : Pl := if v = 5 then -X 6 else if v = 6 then X 5 else .c 0
def at0 (v : ℕ) : Pl := if v = 5 then .c 1 else if v = 6 then .c 0 else X v
def rd (k : Fin 3) (v : ℕ) : Pl := .sub at0 (.der dth (rs k v))
def rm (k : Fin 3) (a b : S6) := rot6 k a fun c => .c (if c = b then 1 else 0)
lemma rs_ok : ∀ k : Fin 3, k ≠ 2 → ∀ v < 500, Peq (.der dth (rs k v)) (.sub (rs k) (rd k v)) ∧ (v = 5 ∨ v = 6 ∨ Peq (.sub at0 (rs k v)) (X v)) := by decide +kernel
lemma rs_R : ∀ k a b, Peq (rs k (rv a b)) (s6 fun c => s6 fun d => X (rv c d) * (rm k a c * rm k b d)) := by decide +kernel
lemma rs_x : ∀ k a : Fin 3, Peq (rs k a) (rot k a (X ·)) ∧ Peq (rs k 3) (X 3) ∧ Peq (rs k 4) (X 4) := by decide +kernel
lemma ev_deriv {E : ℝ → Env} {d t} (h : ∀ v, HasDerivAt (E · v) (ev (E t) (d v)) t) (p) : HasDerivAt (fun t => ev (E t) p) (ev (E t) (.der d p)) t := by
  induction p with
  --> a : ℤ  ⊢ HasDerivAt (fun t => ev (E t) (Pl.c a)) (ev (E t) (Pl.der d (Pl.c a))) t
  | c a => simpa [Pl.der] using hasDerivAt_const _ _
  --> v : ℕ;  q : Pl;  P : HasDerivAt (fun t => ev (E t) p) (ev (E t) (Pl.der d p)) t
  --> Q : HasDerivAt (fun t => ev (E t) q) (ev (E t) (Pl.der d q)) t
  --> ⊢ HasDerivAt (fun t => ev (E t) (Pl.n v p q)) (ev (E t) (Pl.der d (Pl.n v p q))) t
  | n v p q P Q => rw [ev_der]; /-> ⊢ HasDerivAt (fun t => ev (E t) (Pl.n v p q)) (ev (E t) (Pl.der d p) * E t v + ev (E t) p * ev (E t) (d v) + ev (E t) (Pl.der d q)) t -/ exact (P.mul (h v)).add Q
abbrev Inv (p : Pl) : Prop := p.all (fun v => v != 5 && v != 6) = true ∧ ∀ k : Fin 3, k ≠ 2 → (Pl.der (rd k) p).isZ = true
lemma rot_one (h : Adm e) (k : Fin 3) (hk : k ≠ 2) : ∃ e', Adm e' ∧ e' k = 0 ∧ 0 ≤ e' 2 ∧ (k = 1 → e' 0 = e 0) ∧ e' 3 = e 3 ∧ (∀ v ≥ 500, e' v = e v) ∧ ∀ p, Inv p → ev e' p = ev e p := by
  let E (t : ℝ) : Env := fun v => if v = 5 then cos t else if v = 6 then sin t else e v
  have d t v : HasDerivAt (E · v) (ev (E t) (dth v)) t := by
    simp only [E, dth]; /-> ⊢ HasDerivAt (fun x => if v = 5 then cos x else if v = 6 then sin x else e v) (ev (fun v => if v = 5 then cos t else if v = 6 then sin t else e v) (if v = 5 then -X 6 else if v = 6 then X 5 else Pl.c 0)) t -/ split_ifs <;> simp [hasDerivAt_cos, hasDerivAt_sin, hasDerivAt_const]
  have big t v (b : 500 ≤ v) : ev (E t) (rs k v) = e v := by simp [rs, b, E, show v ≠ 5 by omega, show v ≠ 6 by omega]
  have d2 t v : HasDerivAt (fun t => ev (E t) (rs k v)) (ev (fun v => ev (E t) (rs k v)) (rd k v)) t := by
    refine (ev_deriv (d t) _).congr_deriv ?_
    --> ⊢ ev (E t) (Pl.der dth (rs k v)) = ev (fun v => ev (E t) (rs k v)) (rd k v)
    rcases lt_or_ge v 500 with b | b
    --> b : v < 500
    · rw [(rs_ok k hk v b).1.ev, ev_subst]
    --> b : 500 ≤ v
    have this (e) : ev e (.der dth (rs k v)) = 0 := by simp [rs, b, X, Pl.der, Pl.add_ev, Pl.mul_ev, Pl.mx_ev, dth, show v ≠ 5 by omega, show v ≠ 6 by omega]
    simp [rd, ev_subst, this]
  let z : ℂ := ⟨e 2, e k⟩
  have z1 : _ = e 2 := z.norm_mul_cos_arg
  --> z1 : ‖z‖ * cos z.arg = e 2
  have z2 : _ = e k := z.norm_mul_sin_arg
  --> z2 : ‖z‖ * sin z.arg = e ↑k
  generalize z.arg = t at *
  --> t : ℝ;  z1 : ‖z‖ * cos t = e 2;  z2 : ‖z‖ * sin t = e ↑k
  obtain ⟨h4, N, Y, hY⟩ := h
  --> h4 : 0 ≤ e 4;  N : ℕ;  Y : Ix N → S6 → ℝ;  hY : ∀ (a b : S6), e (rv a b) = ∑ c, Y c a * Y c b
  have x a := (rs_x k a).1.ev (E t)
  --> x : ∀ (a : Fin 3), ev (E t) (rs k ↑a) = ev (E t) (rot k a fun x => X ↑x)
  refine ⟨fun v => ev (E t) (rs k v), ⟨by simpa [(rs_x k 0).2.2.ev, E], N, fun c a => ∑ b, Y c b * ev (E t) (rm k a b), fun a b => ?_⟩, (x k).trans ?_, le_trans ?_ (x 2).ge, fun h => (x 0).trans (by simp [rot, h, E]), by simp [(rs_x k 0).2.1.ev, E], big t, fun p i => ?_⟩
  --> a b : S6
  --> ⊢ (fun v => ev (E t) (rs k v)) (rv a b) = ∑ c, (fun c a => ∑ b, Y c b * ev (E t) (rm k a b)) c a * (fun c a => ∑ b, Y c b * ev (E t) (rm k a b)) c b
  · have r a b : E t (rv a b) = e (rv a b) := by have := (rv_ok a b).1; /-> this : 400 ≤ rv a b -/ exact (if_neg (by omega)).trans (if_neg (by omega))
    simp only [(rs_R k a b).ev, ev_s6, ev_mul, ev_X, r, hY, sum_mul_sum]
    --> ⊢ ∑ x, ∑ x_1, (∑ c, Y c x * Y c x_1) * (ev (E t) (rm k a x) * ev (E t) (rm k b x_1)) = ∑ x, ∑ i, ∑ j, Y x i * ev (E t) (rm k a i) * (Y x j * ev (E t) (rm k b j))
    simp only [sum_mul, sum_comm (s := (univ : Finset (Ix N)))]; congr! 3; /-> a✝² : x✝² ∈ univ;  a✝¹ : x✝¹ ∈ univ;  x✝ : Ix N;  a✝ : x✝ ∈ univ  ⊢ Y x✝ x✝² * Y x✝ x✝¹ * (ev (E t) (rm k a x✝²) * ev (E t) (rm k b x✝¹)) = Y x✝ x✝² * ev (E t) (rm k a x✝²) * (Y x✝ x✝¹ * ev (E t) (rm k b x✝¹)) -/ ring
  --> ⊢ ev (E t) (rot k k fun x => X ↑x) = 0
  · simp [rot, E]; rw [← z1, ← z2]; /-> ⊢ (if ↑k = 5 then cos t * cos t else if ↑k = 6 then cos t * sin t else cos t * (‖z‖ * sin t)) - sin t * (‖z‖ * cos t) = 0 -/ fin_cases k <;> simp <;> ring
  --> ⊢ 0 ≤ ev (E t) (rot k 2 fun x => X ↑x)
  · have : 0 ≤ sin t * e k + cos t * e 2 := by rw [← z1, ← z2]; /-> ⊢ 0 ≤ sin t * (‖z‖ * sin t) + cos t * (‖z‖ * cos t) -/ nlinarith [sin_sq_add_cos_sq t, norm_nonneg z]
    simpa [rot, hk.symm, E, show k.1 ≠ 5 by omega, show k.1 ≠ 6 by omega]
  --> p : Pl;  i : Inv p  ⊢ ev (fun v => ev (E t) (rs k v)) p = ev e p
  have d3 t := (ev_deriv (d2 t) p).congr_deriv (Pl.isZ_ev _ (i.2 k hk))
  --> d3 : ∀ (t : ℝ), HasDerivAt (fun t => ev (fun v => ev (E t) (rs k v)) p) 0 t
  refine (is_const_of_deriv_eq_zero (fun t => (d3 t).differentiableAt) (fun t => (d3 t).deriv) t 0).trans ?_
  --> ⊢ ev (fun v => ev (E 0) (rs k v)) p = ev e p
  replace i := i.1; clear d3
  --> i : Pl.all (fun v => v != 5 && v != 6) p = true
  induction p with
  --> a : ℤ;  i : Pl.all (fun v => v != 5 && v != 6) (Pl.c a) = true
  --> ⊢ ev (fun v => ev (E 0) (rs k v)) (Pl.c a) = ev e (Pl.c a)
  | c a => rfl
  | n v p q P Q =>
    --> v : ℕ;  q : Pl
    --> P : Pl.all (fun v => v != 5 && v != 6) p = true → ev (fun v => ev (E 0) (rs k v)) p = ev e p
    --> Q : Pl.all (fun v => v != 5 && v != 6) q = true → ev (fun v => ev (E 0) (rs k v)) q = ev e q
    --> i : Pl.all (fun v => v != 5 && v != 6) (Pl.n v p q) = true
    --> ⊢ ev (fun v => ev (E 0) (rs k v)) (Pl.n v p q) = ev e (Pl.n v p q)
    obtain ⟨a, b, c⟩ := Pl.all_n i
    --> a : (v != 5 && v != 6) = true;  b : Pl.all (fun v => v != 5 && v != 6) p = true
    --> c : Pl.all (fun v => v != 5 && v != 6) q = true
    simp at a
    --> a : ¬v = 5 ∧ ¬v = 6
    simp only [ev, P b, Q c]; congr 2
    --> ⊢ ev (E 0) (rs k v) = e v
    rcases lt_or_ge v 500 with b | b; swap; /-> b : 500 ≤ v -/ exact big _ _ b
    --> b : v < 500
    rw [← ev_X e v, ← (((rs_ok k hk v b).2.resolve_left a.1).resolve_left a.2).ev, ev_subst]
    --> ⊢ ev (E 0) (rs k v) = ev (fun v => ev e (at0 v)) (rs k v)
    congr 1; ext; /-> ⊢ E 0 x✝ = ev e (at0 x✝) -/ simp [E, at0, apply_ite (ev e)]
def axis (v : ℕ) : Pl := if v = 0 ∨ v = 1 ∨ v = 3 then .c 0 else X v
lemma to_axis (h : Adm e) (z : e 3 = 0) : ∃ e', Adm e' ∧ e' 2 = √(e 0^2 + e 1^2 + e 2^2) ∧ (∀ v ≥ 500, e' v = e v) ∧ ∀ p, Inv p → ev e' (.sub axis p) = ev e p := by
  obtain ⟨f, a, a0, -, -, a3, a5, ai⟩ := rot_one e h 0 (by decide)
  --> f : Env;  a : Adm f;  a0 : f ↑0 = 0;  a3 : f 3 = e 3;  a5 : ∀ v ≥ 500, f v = e v
  --> ai : ∀ (p : Pl), Inv p → ev f p = ev e p
  obtain ⟨g, b, (b1 : g 1 = 0), b2, b0, b3, b5, bi⟩ := rot_one f a 1 (by decide)
  --> g : Env;  b : Adm g;  b1 : g 1 = 0;  b2 : 0 ≤ g 2;  b0 : 1 = 1 → g 0 = f 0;  b3 : g 3 = f 3
  --> b5 : ∀ v ≥ 500, g v = f v;  bi : ∀ (p : Pl), Inv p → ev g p = ev f p
  replace b0 := (b0 rfl).trans a0
  --> b0 : g 0 = 0
  refine ⟨g, b, ?_, fun v l => (b5 v l).trans (a5 v l), fun p i => ?_⟩
  --> ⊢ g 2 = √(e 0 ^ 2 + e 1 ^ 2 + e 2 ^ 2)
  · have i : Inv (X 0 * X 0 + X 1 * X 1 + X 2 * X 2) := by decide +kernel
    have := (bi _ i).trans (ai _ i)
    --> this : ev g (X 0 * X 0 + X 1 * X 1 + X 2 * X 2) = ev e (X 0 * X 0 + X 1 * X 1 + X 2 * X 2)
    simp [b0, b1] at this; /-> this : g 2 * g 2 = e 0 * e 0 + e 1 * e 1 + e 2 * e 2 -/ simp [sq, ← this, b2]
  --> p : Pl;  i : Inv p  ⊢ ev g (Pl.sub axis p) = ev e p
  rw [← ai p i, ← bi p i, ev_subst]; congr 1; ext v
  --> v : ℕ  ⊢ ev g (axis v) = g v
  unfold axis; split_ifs with h; rcases h with rfl|rfl|rfl <;> simp [*]; /-> h : ¬(v = 0 ∨ v = 1 ∨ v = 3)  ⊢ ev g (X v) = g v -/ simp
end W
end
noncomputable section
namespace W
open Real Finset Filter Topology
/-! ## Consequences of the Schrödinger equation for `ψ = exp (-U)` -/
variable {N : ℕ} {f g U V : Cf N → ℝ} {F : Fam}
def CB (F : Fam) := (∀ n u, HasDerivAt (F n) (-1 * F (n+1) u) u) ∧ ∀ n, ∃ C, ∀ u ≥ 0, (1+u)^n * |F n u| ≤ C
lemma CP.cb (h : CP F) : CB F := by
  refine ⟨h.1, fun n => ?_⟩
  --> n : ℕ  ⊢ ∃ C, ∀ u ≥ 0, (1 + u) ^ n * |F n u| ≤ C
  suffices ∃ C, ∀ u > 0, u^n * F n (u-1) ≤ C from this.imp fun C c u p => by simpa [abs_of_nonneg (h.2 ..)] using c (1+u) (by positivity)
  induction n with
  --> ⊢ ∃ C, ∀ u > 0, u ^ 0 * F 0 (u - 1) ≤ C
  | zero => exact ⟨F 0 (-1), fun u p => by simpa using h.anti 0 (by linarith)⟩
  | succ n ih =>
    --> ih : ∃ C, ∀ u > 0, u ^ n * F n (u - 1) ≤ C  ⊢ ∃ C, ∀ u > 0, u ^ (n + 1) * F (n + 1) (u - 1) ≤ C
    obtain ⟨C, c⟩ := ih
    --> C : ℝ;  c : ∀ u > 0, u ^ n * F n (u - 1) ≤ C
    refine ⟨2^(n+1)*C, fun u p => ?_⟩
    --> u : ℝ;  p : u > 0  ⊢ u ^ (n + 1) * F (n + 1) (u - 1) ≤ 2 ^ (n + 1) * C
    obtain ⟨v, m, e⟩ := exists_hasDerivAt_eq_slope _ _ (show u/2-1 < u-1 by linarith) (fun u _ => (h.1 n u).continuousAt.continuousWithinAt) fun u _ => h.1 n u
    --> v : ℝ;  m : v ∈ Set.Ioo (u / 2 - 1) (u - 1)
    --> e : -1 * F (n + 1) v = (F n (u - 1) - F n (u / 2 - 1)) / (u - 1 - (u / 2 - 1))
    rw [eq_div_iff (by linarith)] at e
    --> e : -1 * F (n + 1) v * (u - 1 - (u / 2 - 1)) = F n (u - 1) - F n (u / 2 - 1)
    have : u/2 * F (n+1) v ≤ F n (u/2-1) := by linarith [h.2 n (u-1)]
    grw [h.anti _ m.2.le, ← c _ (half_pos p), ← this, div_pow]; apply le_of_eq; field_simp; /-> ⊢ u ^ (n + 1) * F (n + 1) v * 2 ^ n * 2 = F (n + 1) v * 2 ^ (n + 1) * u ^ n * u -/ ring
lemma CB.t0 (h : CB F) (k : T0 f) (p : ∀ x, 0 ≤ f x) (n) : T0 fun x => F n (f x) :=
  k.comp F _ (fun _ _ => h.1 ..) (fun n => (h.2 n).imp fun C c x => by
    --> ⊢ |F n (f x)| ≤ C + f x ^ 2
    grw [← c _ (p x), ← one_le_pow₀ (le_add_of_nonneg_right (p x))]; simp [sq_nonneg]) n
def dl (l : List (Cf N)) (f : Cf N → ℝ) := l.foldr dd f
@[fun_prop] lemma T0.dl (h : T0 f) (l) : T0 (dl l f) := by induction l; exact h; /-> head✝ : Cf N;  tail_ih✝ : T0 (W.dl tail✝ f)  ⊢ T0 (W.dl (head✝ :: tail✝) f) -/ exact T0.d ‹_› _
def Bs (f : Cf N → ℝ) := T0 f ∧ ∀ l, ∃ C, ∀ x, |dl l f x| ≤ C
lemma Bs.coind (P : (Cf N → ℝ) → Prop) (h : ∀ f, P f → T0 f ∧ (∃ C, ∀ x, |f x| ≤ C) ∧ ∀ v, P (dd v f)) (p : P f) : Bs f :=
  ⟨(h f p).1, fun l => (h _ (by induction l; exact p; exact (h _ ‹_›).2.2 _)).2.1⟩
lemma Bs.d (h : Bs f) (v) : Bs (dd v f) := ⟨h.1.d v, fun l => by simpa [dl] using h.2 (l++[v])⟩
lemma Bs.const (c) : Bs fun _ : Cf N => c := .coind (fun f => ∃ c, f = fun _ => c) (by rintro _ ⟨c, rfl⟩; exact ⟨.const c, ⟨_, fun _ => le_rfl⟩, fun v => ⟨0, by simp⟩⟩) ⟨c, rfl⟩
lemma Bs.lin (h : Bs f) (k : Bs g) (c) : Bs fun x => f x + c * g x := by
  refine .coind (fun p => ∃ f g, Bs f ∧ Bs g ∧ p = fun x => f x + c * g x) ?_ ⟨f, g, h, k, rfl⟩
  --> ⊢ ∀ (f : Cf N → ℝ), (∃ f_1 g, Bs f_1 ∧ Bs g ∧ f = fun x => f_1 x + c * g x) → T0 f ∧ (∃ C, ∀ (x : Cf N), |f x| ≤ C) ∧ ∀ (v : Cf N), ∃ f_1 g, Bs f_1 ∧ Bs g ∧ dd v f = fun x => f_1 x + c * g x
  rintro _ ⟨f, g, h, k, rfl⟩
  --> h✝ : Bs f✝;  k✝ : Bs g✝
  --> ⊢ (T0 fun x => f x + c * g x) ∧ (∃ C, ∀ (x : Cf N), |(fun x => f x + c * g x) x| ≤ C) ∧ ∀ (v : Cf N), ∃ f_1 g_1, Bs f_1 ∧ Bs g_1 ∧ (dd v fun x => f x + c * g x) = fun x => f_1 x + c * g_1 x
  obtain ⟨A, (a : ∀ x, |f x| ≤ A)⟩ := h.2 []; obtain ⟨B, (b : ∀ x, |g x| ≤ B)⟩ := k.2 []; have := h.1; have := k.1
  --> A : ℝ;  a : ∀ (x : Cf N), |f x| ≤ A;  B : ℝ;  b : ∀ (x : Cf N), |g x| ≤ B;  this✝ : T0 f;  this : T0 g
  exact ⟨by fun_prop, ⟨A+|c| * B, fun x => by grw [abs_add_le, abs_mul, a, b]⟩, fun v => ⟨_, _, h.d v, k.d v, by simp (disch := tame) only [dd_add, dd_mul]; /-> v : Cf N  ⊢ (fun x => dd v f x + (dd v (fun x => c) x * g x + c * dd v g x)) = fun x => dd v f x + c * dd v g x -/ simp⟩⟩
lemma Bs.sum {α} (S : Finset α) {f : α → Cf N → ℝ} (h : ∀ a, Bs (f a)) : Bs fun x => ∑ a ∈ S, f a x := by
  induction S using Finset.cons_induction with
  --> ⊢ Bs fun x => ∑ a ∈ ∅, f a x
  | empty => exact .const 0
  --> a : α;  h✝ : a ∉ S;  ih : Bs fun x => ∑ a ∈ S, f a x  ⊢ Bs fun x => ∑ a ∈ cons a S h✝, f a x
  | cons a S _ ih => simpa only [sum_cons, one_mul] using (h a).lin ih 1
def Lin (L : Cf N → V3) := ∀ a, T0 (L · a) ∧ ∀ v, dd v (L · a) = fun _ => L v a
lemma lin1 (i : Fin N) : Lin (ps · i) := fun a => ⟨.co i a, fun v => dd_co ..⟩
lemma lin2 (i j : Fin N) : Lin fun x => ps x i - ps x j := fun a => ⟨.sub (.co i a) (.co j a), fun v => (dd_sub (T0.co i a).df (T0.co j a).df v).trans (by simp [ps])⟩
variable {L : Cf N → V3}
lemma Lin.nq (h : Lin L) : T0 fun x => nq (L x) := .sum _ fun a => (h a).1.pow 2
lemma Lin.t0 (h : Lin L) (k : CB F) (n) : T0 fun x => F n (W.nq (L x)) := k.t0 h.nq (fun _ => nq0 _) n
lemma Lin.d (h : Lin L) (k : CB F) (n v) : dd v (fun x => F n (W.nq (L x))) = fun x => (∑ a, -2 * L v a * L x a) * F (n+1) (W.nq (L x)) := by
  rw [dd_comp h.nq.df fun _ => k.1 ..]
  --> ⊢ (fun x => -1 * F (n + 1) (W.nq (L x)) * dd v (fun x => W.nq (L x)) x) = …
  simp only [W.nq, sq]; rw [dd_sum _ fun a => ((h a).1.mul (h a).1).df]
  --> ⊢ (fun x => -1 * F (n + 1) (∑ x_1, L x x_1 * L x x_1) * (fun x => ∑ a, dd v (fun x => L x a * L x a) x) x) = fun x => (∑ a, -2 * L v a * L x a) * F (n + 1) (∑ x_1, L x x_1 * L x x_1)
  simp only [fun a => dd_mul (h a).1.df (h a).1.df, (h _).2, Fin.sum_univ_three]; ext; /-> ⊢ -1 * F (n + 1) (L x✝ 0 * L x✝ 0 + L x✝ 1 * L x✝ 1 + L x✝ 2 * L x✝ 2) * (L v 0 * L x✝ 0 + L x✝ 0 * L v 0 + (L v 1 * L x✝ 1 + L x✝ 1 * L v 1) + (L v 2 * L x✝ 2 + L x✝ 2 * L v 2)) = (-2 * L v 0 * L x✝ 0 + -2 * L v 1 * L x✝ 1 + -2 * L v 2 * L x✝ 2) * F (n + 1) (L x✝ 0 * L x✝ 0 + L x✝ 1 * L x✝ 1 + L x✝ 2 * L x✝ 2) -/ ring
inductive Dg (L : Cf N → V3) (F : Fam) : ℕ → (Cf N → ℝ) → Prop
  | b (c n d) : d ≤ n → Dg L F d fun x => c * F n (nq (L x))
  | x {d f} (a) : Dg L F (d+1) f → Dg L F d fun x => L x a * f x
  | l {d e f g} (c) : d ≤ e → Dg L F e f → Dg L F d g → Dg L F d fun x => c * f x + g x
lemma Dg.bs (h : Lin L) (k : CB F) (p : Dg L F 0 f) : Bs f := by
  suffices ∀ d f, Dg L F d f → T0 f ∧ (∃ C, ∀ x, (1+nq (L x))^d * |f x| ≤ C) ∧ ∀ v, Dg L F d (dd v f) from .coind _ (by simpa using this 0) p
  --> ⊢ ∀ (d : ℕ) (f : Cf N → ℝ), Dg L F d f → T0 f ∧ (∃ C, ∀ (x : Cf N), (1 + nq (L x)) ^ d * |f x| ≤ C) ∧ ∀ (v : Cf N), Dg L F d (dd v f)
  clear p; intro d f p; induction p with
  | b c n d l =>
    --> c : ℝ;  n d : ℕ;  l : d ≤ n
    --> ⊢ (T0 fun x => c * F n (nq (L x))) ∧ (∃ C, ∀ (x : Cf N), (1 + nq (L x)) ^ d * |(fun x => c * F n (nq (L x))) x| ≤ C) ∧ ∀ (v : Cf N), Dg L F d (dd v fun x => c * F n (nq (L x)))
    obtain ⟨C, b⟩ := k.2 n
    --> C : ℝ;  b : ∀ u ≥ 0, (1 + u) ^ n * |F n u| ≤ C
    refine ⟨.mul (.const c) (h.t0 k n), ⟨|c| * C, fun x => ?_⟩, fun v => ?_⟩
    --> x : Cf N  ⊢ (1 + nq (L x)) ^ d * |(fun x => c * F n (nq (L x))) x| ≤ |c| * C
    · have := nq0 (L x); grw [← b _ this, abs_mul, mul_left_comm]; gcongr; /-> this : 0 ≤ nq (L x)  ⊢ 1 ≤ 1 + nq (L x) -/ simpa
    --> v : Cf N
    rw [dd_mul (by simp) (h.t0 k n).df, h.d k]
    --> ⊢ Dg L F d fun x => dd v (fun x => c) x * F n (nq (L x)) + c * (fun x => (∑ a, -2 * L v a * L x a) * F (n + 1) (nq (L x))) x
    have z a : Dg L F d _ := .x a (.b (-2*c*L v a) (n+1) _ (by omega))
    --> z : ∀ (a : Fin 3), Dg L F d fun x => L x a * (-2 * c * L v a * F (n + 1) (nq (L x)))
    convert Dg.l 1 le_rfl (z 0) (.l 1 le_rfl (z 1) (z 2)) using 2
    --> ⊢ dd v (fun x => c) x✝ * F n (nq (L x✝)) + c * … x✝ = 1 * (L x✝ 0 * (-2 * c * L v 0 * F (n + 1) (nq (L x✝)))) + (1 * (L x✝ 1 * (-2 * c * L v 1 * F (n + 1) (nq (L x✝)))) + L x✝ 2 * (-2 * c * L v 2 * F (n + 1) (nq (L x✝))))
    simp [Fin.sum_univ_three]; /-> ⊢ c * ((-(2 * L v 2 * L x✝ 2) + (-(2 * L v 1 * L x✝ 1) + -(2 * L v 0 * L x✝ 0))) * F (n + 1) (nq (L x✝))) = -(L x✝ 0 * (2 * c * L v 0 * F (n + 1) (nq (L x✝)))) + (-(L x✝ 1 * (2 * c * L v 1 * F (n + 1) (nq (L x✝)))) + -(L x✝ 2 * (2 * c * L v 2 * F (n + 1) (nq (L x✝))))) -/ ring
  | x a p ih =>
    --> d : ℕ;  a : Fin 3;  p : Dg L F (d✝ + 1) f✝
    --> ih : T0 f✝ ∧ (∃ C, ∀ (x : Cf N), (1 + nq (L x)) ^ (d✝ + 1) * |f✝ x| ≤ C) ∧ ∀ (v : Cf N), Dg L F (d✝ + 1) (dd v f✝)
    --> ⊢ (T0 fun x => L x a * f✝ x) ∧ (∃ C, ∀ (x : Cf N), (1 + nq (L x)) ^ d✝ * |(fun x => L x a * f✝ x) x| ≤ C) ∧ ∀ (v : Cf N), Dg L F d✝ (dd v fun x => L x a * f✝ x)
    obtain ⟨t, ⟨C, b⟩, z⟩ := ih
    --> t : T0 f✝;  z : ∀ (v : Cf N), Dg L F (d✝ + 1) (dd v f✝);  C : ℝ
    --> b : ∀ (x : Cf N), (1 + nq (L x)) ^ (d✝ + 1) * |f✝ x| ≤ C
    refine ⟨(h a).1.mul t, ⟨C, fun x => ?_⟩, fun v => ?_⟩
    --> x : Cf N  ⊢ (1 + nq (L x)) ^ d✝ * |(fun x => L x a * f✝ x) x| ≤ C
    · have := nq0 (L x); grw [← b x, abs_mul, pow_succ, mul_assoc]; gcongr
      --> this : 0 ≤ nq (L x)  ⊢ |L x a| ≤ 1 + nq (L x)
      have : L x a ^ 2 ≤ nq (L x) := single_le_sum (fun a _ => sq_nonneg (L x a)) (mem_univ a)
      linarith [sq_abs (L x a), sq_nonneg (|L x a|-1/2)]
    --> v : Cf N
    rw [dd_mul (h a).1.df t.df, (h a).2]; /-> ⊢ Dg L F d✝ fun x => (fun x => L v a) x * f✝ x + L x a * dd v f✝ x -/ exact .l _ (by omega) p (.x a (z v))
  | @l d e f g c l _ _ i j =>
    --> d e : ℕ;  g : Cf N → ℝ;  c : ℝ;  l : d ≤ e;  a✝¹ : Dg L F e f;  a✝ : Dg L F d g
    --> i : T0 f ∧ (∃ C, ∀ (x : Cf N), (1 + nq (L x)) ^ e * |f x| ≤ C) ∧ ∀ (v : Cf N), Dg L F e (dd v f)
    --> j : T0 g ∧ (∃ C, ∀ (x : Cf N), (1 + nq (L x)) ^ d * |g x| ≤ C) ∧ ∀ (v : Cf N), Dg L F d (dd v g)
    --> ⊢ (T0 fun x => c * f x + g x) ∧ (∃ C, ∀ (x : Cf N), (1 + nq (L x)) ^ d * |(fun x => c * f x + g x) x| ≤ C) ∧ ∀ (v : Cf N), Dg L F d (dd v fun x => c * f x + g x)
    obtain ⟨t, ⟨C, b⟩, z⟩ := i; obtain ⟨t', ⟨C', b'⟩, z'⟩ := j
    --> t : T0 f;  z : ∀ (v : Cf N), Dg L F e (dd v f);  C : ℝ
    --> b : ∀ (x : Cf N), (1 + nq (L x)) ^ e * |f x| ≤ C;  t' : T0 g;  z' : ∀ (v : Cf N), Dg L F d (dd v g)
    --> C' : ℝ;  b' : ∀ (x : Cf N), (1 + nq (L x)) ^ d * |g x| ≤ C'
    refine ⟨by fun_prop, ⟨|c| * C + C', fun x => ?_⟩, fun v => ?_⟩
    --> x : Cf N  ⊢ (1 + nq (L x)) ^ d * |(fun x => c * f x + g x) x| ≤ |c| * C + C'
    · have := nq0 (L x); grw [← b x, ← b' x, abs_add_le, abs_mul, mul_add, mul_left_comm]; gcongr; simpa
    --> v : Cf N
    simp (disch := tame) only [dd_add, dd_mul]; /-> ⊢ Dg L F d fun x => dd v (fun x => c) x * f x + c * dd v f x + dd v g x -/ simpa using Dg.l c l (z v) (z' v)
lemma Lin.bs (h : Lin L) (k : CB F) : Bs fun x => F 0 (W.nq (L x)) := by simpa using Dg.bs h k (.b 1 0 0 le_rfl)
def e2 (a b : Fin 3) : Fin 3 → ℕ := fun k => (if k = a then 1 else 0) + if k = b then 1 else 0
lemma RD2 (a b F x) : RD (e2 a b) F x = 4 * x a * x b * F 2 (nq x) - if a = b then 2 * F 1 (nq x) else 0 := by
  fin_cases a <;> fin_cases b <;> simp [RD, DF, e2, Hm] <;> ring
lemma Lin.d2 (h : Lin L) (k : CB F) (v w) : dd v (dd w fun x => F 0 (W.nq (L x))) = fun x => ∑ a, ∑ b, L v a * L w b * RD (e2 a b) F (L x) := by
  have t a := (T0.const (-2 * L w a)).mul (h a).1
  --> t : ∀ (a : Fin 3), T0 fun x => -2 * L w a * L x a
  rw [h.d k, dd_mul (T0.sum _ t).df (h.t0 k _).df, h.d k, dd_sum _ fun a => (t a).df]
  --> ⊢ (fun x => (fun x => ∑ a, dd v (fun x => -2 * L w a * L x a) x) x * F (0 + 1) (W.nq (L x)) + (∑ a, -2 * L w a * L x a) * (fun x => (∑ a, -2 * L v a * L x a) * F (0 + 1 + 1) (W.nq (L x))) x) = …
  simp only [fun c a => dd_mul (T0.const c).df (h a).1.df, (h _).2]
  --> ⊢ (fun x => (∑ x_1, (dd v (fun x => -2 * L w x_1) x * L x x_1 + -2 * L w x_1 * L v x_1)) * F (0 + 1) (W.nq (L x)) + (∑ a, -2 * L w a * L x a) * ((∑ a, -2 * L v a * L x a) * F (0 + 1 + 1) (W.nq (L x)))) = …
  ext; simp [Fin.sum_univ_three, RD2]; ring
def cst (y : V3) : Cf N := fun _ => WithLp.toLp 2 ((241.8:ℝ) • y)
lemma cst_c : Continuous (cst (N := N)) := by unfold cst; /-> ⊢ Continuous fun y x => WithLp.toLp 2 (241.8 • y) -/ fun_prop
def ag (n) (f : Cf N → ℝ) (x) := ∫ y in bx n, 1 * f (x - cst y)
lemma ag_d (h : T0 f) (n v) : dd v (ag n f) = ag n (dd v f) := funext fun x => (Tm.avg_d bx_c continuous_const cst_c h x).2 v
lemma Bs.ag (h : Bs f) (n) : Bs (ag n f) := by
  refine .coind (fun p => ∃ f, Bs f ∧ p = W.ag n f) ?_ ⟨f, h, rfl⟩
  --> ⊢ ∀ (f : Cf N → ℝ), (∃ f_1, Bs f_1 ∧ f = W.ag n f_1) → T0 f ∧ (∃ C, ∀ (x : Cf N), |f x| ≤ C) ∧ ∀ (v : Cf N), ∃ f_1, Bs f_1 ∧ dd v f = W.ag n f_1
  rintro _ ⟨f, h, rfl⟩
  --> h✝ : Bs f✝
  --> ⊢ T0 (W.ag n f) ∧ (∃ C, ∀ (x : Cf N), |W.ag n f x| ≤ C) ∧ ∀ (v : Cf N), ∃ f_1, Bs f_1 ∧ dd v (W.ag n f) = W.ag n f_1
  obtain ⟨A, a⟩ := h.2 []
  --> A : ℝ;  a : ∀ (x : Cf N), |dl [] f x| ≤ A
  exact ⟨Tm.avg bx_c continuous_const cst_c h.1, ⟨_, fun x => norm_integral_le_of_norm_le_const (G := ℝ) (C := A) (.of_forall fun _ => by rw [one_mul]; exact a _)⟩, fun v => ⟨_, h.d v, ag_d h.1 ..⟩⟩
/-- A smooth potential below the Coulomb potential, up to a constant. -/
def Vs (S T : ℝ) (n : ℕ) (x : Cf N) := qq/2 * ∑ i, ∑ j, Bo S 0 (nq (ps x i - ps x j)) + -qq * ∑ i, ag n (fun x => Bo T 0 (nq (ps x i))) x
lemma Vs_eq (S T n) (x : Cf N) : Vs S T n x = qq/2 * ∑ i, ∑ j, lr S (ps x i - ps x j) + -qq * ∑ i, bg n (lr T) (ps x i) := by simp only [Vs, ag, one_mul]; /-> ⊢ qq / 2 * ∑ i, ∑ j, Bo S 0 (nq (ps x i - ps x j)) + -qq * ∑ i, ∫ (y : V3) in bx n, Bo T 0 (nq (ps (x - cst y) i)) = … -/ rfl
lemma Vs_bs (S T n) : Bs (Vs (N := N) S T n) := by
  have := ((Bs.const 0).lin (.sum univ fun (i : Fin N) => .sum univ fun j => (lin2 i j).bs (cp_Bo S).cb) (qq/2)).lin (.sum univ fun i => ((lin1 i).bs (cp_Bo T).cb).ag n) (-qq)
  --> this : Bs fun x => 0 + qq / 2 * ∑ a, ∑ a_1, Bo S 0 (nq (ps x a - ps x a_1)) + -qq * ∑ a, ag n (fun x => Bo T 0 (nq (ps x a))) x
  simp only [zero_add] at this; /-> this : Bs fun x => … + … -/ exact this
lemma RD2_comm (a b F x y) : RD (e2 a b) F (x-y) = RD (e2 a b) F (y-x) := by simp only [RD2, nq_comm x, Pi.sub_apply]; /-> ⊢ (4 * (x a - y a) * (x b - y b) * F 2 (nq (y - x)) - if a = b then 2 * F 1 (nq (y - x)) else 0) = 4 * (y a - x a) * (y b - x b) * F 2 (nq (y - x)) - if a = b then 2 * F 1 (nq (y - x)) else 0 -/ ring
@[fun_prop] lemma RD2_c (a b T) : Continuous (RD (e2 a b) (Bo T)) := by
  have c n : Continuous (Bo T n) := continuous_iff_continuousAt.2 fun u => ((cp_Bo T).1 n u).continuousAt
  rw [funext (RD2 a b _)]; /-> ⊢ Continuous fun x => 4 * x a * x b * Bo T 2 (nq x) - if a = b then 2 * Bo T 1 (nq x) else 0 -/ split_ifs <;> fun_prop
lemma Vs_dd (S T n i j a b) (x : Cf N) : dd (bv (i,a)) (dd (bv (j,b)) (Vs S T n)) x =
    qq * ((if i = j then ∑ l, RD (e2 a b) (Bo S) (ps x i - ps x l) - bg n (RD (e2 a b) (Bo T)) (ps x i) else 0) - RD (e2 a b) (Bo S) (ps x i - ps x j)) := by
  have this (f : Fin N → Fin N → Cf N → ℝ) (g : Fin N → Cf N → ℝ) (_ : ∀ i j, T0 (f i j)) (_ : ∀ i, T0 (g i)) (v w) :
      dd v (dd w fun x => qq/2 * ∑ i, ∑ j, f i j x + -qq * ∑ i, g i x) x = qq/2 * ∑ i, ∑ j, dd v (dd w (f i j)) x + -qq * ∑ i, dd v (dd w (g i)) x := by
    simp (disch := tame) only [dd_add, dd_mul, dd_sum, dd_const, zero_mul, zero_add]
  have t (i : Fin N) := (lin1 i).bs (cp_Bo T).cb
  --> t : ∀ (i : Fin N), Bs fun x => Bo T 0 (nq (ps x i))
  refine (this _ _ (fun i j => (lin2 i j).t0 (cp_Bo S).cb 0) (fun i => ((t i).ag n).1) _ _).trans ?_
  --> ⊢ qq / 2 * ∑ i_1, ∑ j_1, dd (bv (i, a)) (dd (bv (j, b)) fun x => Bo S 0 (nq (ps x i_1 - ps x j_1))) x + -qq * ∑ i_1, dd (bv (i, a)) (dd (bv (j, b)) (ag n fun x => Bo T 0 (nq (ps x i_1)))) x = …
  have e (i : Fin N) a l c : ps (bv (i,a)) l c = if c = a then if l = i then 1 else 0 else 0 := by simp [ps, bv_apply, ← ite_and, and_comm]
  have e' (i : Fin N) a l m c : (ps (bv (i,a)) l - ps (bv (i,a)) m) c = if c = a then (if l = i then 1 else 0) - (if m = i then 1 else 0) else 0 := by by_cases h : c = a <;> simp [e, h]
  have e3 l : dd (bv (i,a)) (dd (bv (j,b)) (ag n fun x => Bo T 0 (nq (ps x l)))) x = if l = i then if i = j then bg n (RD (e2 a b) (Bo T)) (ps x i) else 0 else 0 := by
    rw [ag_d (t l).1, ag_d ((t l).d _).1, (lin1 l).d2 (cp_Bo T).cb]
    --> ⊢ ag n (fun x => ∑ a_1, ∑ b_1, ps (bv (i, a)) l a_1 * ps (bv (j, b)) l b_1 * RD (e2 a_1 b_1) (Bo T) (ps x l)) x = …
    split_ifs with p q
    --> p : l = i;  q : i = j  ⊢ … = bg n (RD (e2 a b) (Bo T)) (ps x i)
    · simp [ag, e, p, q]; /-> ⊢ ∫ (y : V3) in bx n, RD (e2 a b) (Bo T) (ps (x - cst y) j) = bg n (RD (e2 a b) (Bo T)) (ps x j) -/ rfl
    --> p : l = i;  q : ¬i = j
    --> ⊢ ag n (fun x => ∑ a_1, ∑ b_1, ps (bv (i, a)) l a_1 * ps (bv (j, b)) l b_1 * RD (e2 a_1 b_1) (Bo T) (ps x l)) x = 0
    · simp [ag, e, p, q]
    --> p : ¬l = i
    --> ⊢ ag n (fun x => ∑ a_1, ∑ b_1, ps (bv (i, a)) l a_1 * ps (bv (j, b)) l b_1 * RD (e2 a_1 b_1) (Bo T) (ps x l)) x = 0
    · simp [ag, e, p]
  simp only [e3, fun i j : Fin N => (lin2 i j).d2 (cp_Bo S).cb, e']
  --> ⊢ (qq / 2 * ∑ x_1, ∑ x_2, ∑ x_3, ∑ x_4, ((if x_3 = a then (if x_1 = i then 1 else 0) - if x_2 = i then 1 else 0 else 0) * if x_4 = b then (if x_1 = j then 1 else 0) - if x_2 = j then 1 else 0 else 0) * RD (e2 x_3 x_4) (Bo S) (ps x x_1 - ps x x_2) + -qq * ∑ x_1, if x_1 = i then if i = j then bg n (RD (e2 a b) (Bo T)) (ps x i) else 0 else 0) = …
  simp only [ite_mul, mul_ite, zero_mul, mul_zero, sum_ite_eq', mem_univ, if_true]
  --> ⊢ (qq / 2 * ∑ x_1, ∑ x_2, ((if x_1 = i then 1 else 0) - if x_2 = i then 1 else 0) * ((if x_1 = j then 1 else 0) - if x_2 = j then 1 else 0) * RD (e2 a b) (Bo S) (ps x x_1 - ps x x_2) + if i = j then -qq * bg n (RD (e2 a b) (Bo T)) (ps x i) else 0) = …
  simp only [sub_mul, mul_sub, sum_sub_distrib]
  by_cases h : i = j
  --> h : i = j  ⊢ (long)
  · simp [h, RD2_comm a b _ _ (ps x j)]; /-> ⊢ qq / 2 * ∑ x_1, RD (e2 a b) (Bo S) (ps x j - ps x x_1) - qq / 2 * RD (e2 a b) (Bo S) 0 - (qq / 2 * RD (e2 a b) (Bo S) 0 - qq / 2 * ∑ x_1, RD (e2 a b) (Bo S) (ps x j - ps x x_1)) + -(qq * bg n (RD (e2 a b) (Bo T)) (ps x j)) = qq * (∑ x_1, RD (e2 a b) (Bo S) (ps x j - ps x x_1) - bg n (RD (e2 a b) (Bo T)) (ps x j)) - qq * RD (e2 a b) (Bo S) 0 -/ ring
  --> h : ¬i = j  ⊢ (long)
  · simp [h, Ne.symm h, RD2_comm a b _ (ps x j) (ps x i)]; /-> ⊢ -(qq / 2 * …) - qq / 2 * RD (e2 a b) (Bo S) (ps x i - ps x j) = -(qq * RD (e2 a b) (Bo S) (ps x i - ps x j)) -/ ring
lemma lap_Bo {T} (h : 0 < T) (x) : ∑ a, RD (e2 a a) (Bo T) x = -2 * T^3 * ga (T^2) x := by
  have c n : Continuous fun t : ℝ => gs (t^2) n (nq x) := by unfold gs; /-> ⊢ Continuous fun t => (t ^ 2) ^ n * rexp (-t ^ 2 * nq x) -/ fun_prop
  have := intervalIntegral.integral_eq_sub_of_hasDerivAt (fun t _ => (((hasDerivAt_pow 3 t).const_mul (-2)).mul ((hasDerivAt_pow 2 t).fun_neg.mul_const (nq x)).exp).congr_deriv (by simp [gs]; /-> t : ℝ;  x✝ : t ∈ Set.uIcc 0 T  ⊢ -(2 * (3 * t ^ 2) * rexp (-(t ^ 2 * nq x))) + 2 * t ^ 3 * (rexp (-(t ^ 2 * nq x)) * (2 * t * nq x)) = 4 * nq x * ((t ^ 2) ^ 2 * rexp (-(t ^ 2 * nq x))) - 6 * (t ^ 2 * rexp (-(t ^ 2 * nq x))) -/ ring))
    ((((c 2).const_mul (4*nq x)).fun_sub ((c 1).const_mul 6)).intervalIntegrable 0 T)
  --> this : ∫ (y : ℝ) in 0..T, 4 * nq x * gs (y ^ 2) 2 (nq x) - 6 * gs (y ^ 2) 1 (nq x) = ((fun y => -2 * y ^ 3) * fun x_1 => rexp (-x_1 ^ 2 * nq x)) T - ((fun y => -2 * y ^ 3) * fun x_1 => rexp (-x_1 ^ 2 * nq x)) 0
  rw [intervalIntegral.integral_of_le h.le, ← integral_Icc_eq_integral_Ioc, integral_sub ((c 2).const_mul _).integrableOn_Icc ((c 1).const_mul _).integrableOn_Icc, integral_const_mul, integral_const_mul, ← Bo, ← Bo] at this
  --> this : 4 * nq x * Bo T 2 (nq x) - 6 * Bo T 1 (nq x) = …
  simp [RD2, ga, nq, Fin.sum_univ_three] at this ⊢; linarith
lemma Vs_lap {T} (h : 0 < T) (S n i) (x : Cf N) : ∑ a, dd (bv (i,a)) (dd (bv (i,a)) (Vs S T n)) x =
    qq * (∑ j, (1 - if i = j then 1 else 0) * ∑ a, RD (e2 a a) (Bo S) (ps x i - ps x j) + 2 * T^3 * bg n (ga (T^2)) (ps x i)) := by
  simp only [Vs_dd, if_true, ← mul_sum, sum_sub_distrib, sub_mul, bg]
  --> ⊢ qq * ((∑ x_1, ∑ l, RD (e2 x_1 x_1) (Bo S) (ps x i - ps x l) - ∑ x_1, ∫ (y : V3) in bx n, RD (e2 x_1 x_1) (Bo T) (ps x i - 241.8 • y)) - ∑ x_1, RD (e2 x_1 x_1) (Bo S) (ps x i - ps x i)) = qq * (1 * ∑ i_1, ∑ a, RD (e2 a a) (Bo S) (ps x i - ps x i_1) - ∑ x_1, (if i = x_1 then 1 else 0) * ∑ a, RD (e2 a a) (Bo S) (ps x i - ps x x_1) + 2 * T ^ 3 * ∫ (y : V3) in bx n, ga (T ^ 2) (ps x i - 241.8 • y))
  rw [← integral_finsetSum _ fun a _ => ContinuousOn.integrableOn_compact bx_c (by fun_prop), sum_comm]
  --> ⊢ qq * (∑ y, ∑ x_1, RD (e2 x_1 x_1) (Bo S) (ps x i - ps x y) - ∫ (a : V3) in bx n, ∑ i_1, RD (e2 i_1 i_1) (Bo T) (ps x i - 241.8 • a) ∂volume - …) = …
  simp only [lap_Bo h, integral_const_mul]; congr 1; simp; /-> ⊢ … + 2 * T ^ 3 * ∫ (a : V3) in bx n, ga (T ^ 2) (ps x i - 241.8 • a) ∂volume - ∑ x, RD (e2 x x) (Bo S) 0 = … - ∑ x, RD (e2 x x) (Bo S) 0 + 2 * T ^ 3 * ∫ (a : V3) in bx n, ga (T ^ 2) (ps x i - 241.8 • a) -/ ring
lemma Vs_le {S T} (k : 0 < S) (h : 0 < T) (n i) (x : Cf N) : ∑ a, dd (bv (i,a)) (dd (bv (i,a)) (Vs S T n)) x ≤ 2 * qq * mm := by
  have := qq0
  --> this : 0 < qq
  grw [Vs_lap h, (pi_ga h).le, sum_nonpos fun j _ => by rw [lap_Bo k, ga]; split_ifs <;> simp; /-> j : Fin N;  x✝ : j ∈ univ;  h✝ : ¬i = j  ⊢ 0 ≤ 2 * S ^ 3 * rexp (-(S ^ 2 * nq (ps x i - ps x j))) -/ positivity]
  --> ⊢ qq * (0 + 2 * T ^ 3 * (mm / T ^ 3)) ≤ 2 * qq * mm
  field_simp; /-> ⊢ 0 + 2 * mm ≤ 2 * mm -/ simp

lemma St.i (s : St U) (h : T0 f) : Integrable fun x => f x * exp (-2 * U x) := (T1.mul h s.w).int
lemma St.add (s : St U) (h : T0 f) (k : T0 g) : av U (fun x => f x + g x) = av U f + av U g := by simp only [av, add_mul]; /-> ⊢ ∫ (x : Cf N), f x * rexp (-2 * U x) + g x * rexp (-2 * U x) = (∫ (x : Cf N), f x * rexp (-2 * U x)) + ∫ (x : Cf N), g x * rexp (-2 * U x) -/ exact integral_add (s.i h) (s.i k)
lemma St.sub (s : St U) (h : T0 f) (k : T0 g) : av U (fun x => f x - g x) = av U f - av U g := by simp only [av, sub_mul]; /-> ⊢ ∫ (x : Cf N), f x * rexp (-2 * U x) - g x * rexp (-2 * U x) = (∫ (x : Cf N), f x * rexp (-2 * U x)) - ∫ (x : Cf N), g x * rexp (-2 * U x) -/ exact integral_sub (s.i h) (s.i k)
lemma av_mul (c) : av U (fun x => c * f x) = c * av U f := by simp only [av, mul_assoc, integral_const_mul]
lemma St.const (s : St U) (c) : av U (fun _ => c) = c := by rw [av, integral_const_mul, s.n, mul_one]
lemma St.sum (s : St U) {α} (S : Finset α) {f : α → Cf N → ℝ} (h : ∀ a, T0 (f a)) : av U (fun x => ∑ a ∈ S, f a x) = ∑ a ∈ S, av U (f a) := by
  simp only [av, sum_mul]; /-> ⊢ ∫ (x : Cf N), ∑ i ∈ S, f i x * rexp (-2 * U x) = ∑ a ∈ S, ∫ (x : Cf N), f a x * rexp (-2 * U x) -/ exact integral_finsetSum _ fun a _ => s.i (h a)
lemma St.mono (s : St U) (l : ∀ x, f x ≤ g x) (h : T0 f := by fun_prop) (k : T0 g := by fun_prop) : av U f ≤ av U g := integral_mono (s.i h) (s.i k) fun x => by dsimp only; /-> ⊢ f x * rexp (-2 * U x) ≤ g x * rexp (-2 * U x) -/ grw [l]
def ds (U : Cf N → ℝ) (v) (f : Cf N → ℝ) (x) := 2 * (f x * dd v U x) - dd v f x
@[fun_prop] lemma T0.ds (u : T0 U) (h : T0 f) (v) : T0 (ds U v f) := by unfold W.ds; /-> ⊢ T0 fun x => 2 * (f x * dd v U x) - dd v f x -/ fun_prop
lemma St.ibp (s : St U) (h : T0 f) (k : T0 g) (v) : av U (fun x => f x * dd v g x) = av U fun x => ds U v f x * g x := by
  have := s.t
  --> this : T0 U
  simp only [av, mul_right_comm (f _)]
  --> ⊢ ∫ (x : Cf N), f x * rexp (-2 * U x) * dd v g x = ∫ (x : Cf N), ds U v f x * g x * rexp (-2 * U x)
  rw [Tm.ibp (T1.mul h s.w) k v, ← integral_neg, dd_mul h.df s.w.t0.df]
  --> ⊢ ∫ (a : Cf N), -((fun x => dd v f x * rexp (-2 * U x) + f x * dd v (fun x => rexp (-2 * U x)) x) a * g a) = …
  simp (disch := tame) only [dd_exp, dd_mul, dd_const, ds]; congr 1; ext; /-> ⊢ -((dd v f x✝ * rexp (-2 * U x✝) + f x✝ * (rexp (-2 * U x✝) * (0 * U x✝ + -2 * dd v U x✝))) * g x✝) = (2 * (f x✝ * dd v U x✝) - dd v f x✝) * g x✝ * rexp (-2 * U x✝) -/ ring
lemma St.ds0 (s : St U) (h : T0 f) (v) : av U (ds U v f) = 0 := by simpa [s.const] using (s.ibp h (.const 1) v).symm
def Lop (U f : Cf N → ℝ) (x) := ∑ c, ds U (bv c) (dd (bv c) f) x
@[fun_prop] lemma T0.Lop (u : T0 U) (h : T0 f) : T0 (Lop U f) := by unfold W.Lop; /-> ⊢ T0 fun x => ∑ c, W.ds U (bv c) (dd (bv c) f) x -/ fun_prop
lemma St.dir (s : St U) (h : T0 f) (k : T0 g) : av U (fun x => Lop U f x * g x) = ∑ c, av U fun x => dd (bv c) f x * dd (bv c) g x := by
  have := s.t
  --> this : T0 U
  simp only [Lop, sum_mul]; rw [s.sum _ (by tame)]; /-> ⊢ (∑ a, av U fun x => ds U (bv a) (dd (bv a) f) x * g x) = ∑ c, av U fun x => dd (bv c) f x * dd (bv c) g x -/ exact sum_congr rfl fun c _ => (s.ibp (h.d _) k _).symm
def GG (U : Cf N → ℝ) (v w x) := ∑ c, dd (bv c) (dd v U) x * dd (bv c) (dd w U) x
@[fun_prop] lemma T0.GG (u : T0 U) (v w) : T0 (GG U v w) := by unfold W.GG; /-> ⊢ T0 fun x => ∑ c, dd (bv c) (dd v U) x * dd (bv c) (dd w U) x -/ fun_prop
@[fun_prop] lemma T0.res (u : T0 U) (v : T0 V) (E) : T0 (res V U E) := by unfold W.res; /-> ⊢ T0 fun x => V x - E + 2⁻¹ * ∑ a, (dd (bv a) (dd (bv a) U) x - dd (bv a) U x * dd (bv a) U x) -/ fun_prop
lemma eq1 (u : T0 U) (h : T0 V) (E v) : Lop U (dd v U) = fun x => 2 * (dd v V x - dd v (res V U E) x) := by
  unfold res Lop ds
  --> ⊢ (fun x => ∑ c, (2 * (dd (bv c) (dd v U) x * dd (bv c) U x) - dd (bv c) (dd (bv c) (dd v U)) x)) = fun x => 2 * (dd v V x - dd v (fun x => V x - E + 2⁻¹ * ∑ a, (dd (bv a) (dd (bv a) U) x - dd (bv a) U x * dd (bv a) U x)) x)
  simp (disch := tame) only [dd_add, dd_sub, dd_mul, dd_sum, dd_const]
  --> ⊢ … = fun x => 2 * (dd v V x - (dd v V x - 0 + (0 * … + 2⁻¹ * ∑ x_1, (dd v (dd (bv x_1) (dd (bv x_1) U)) x - (dd v (dd (bv x_1) U) x * dd (bv x_1) U x + dd (bv x_1) U x * dd v (dd (bv x_1) U) x)))))
  have e w := T0.comm (f := dd w U) (u.d w) v w
  --> e : ∀ (w : Cf N), dd v (dd w (dd w U)) = dd w (dd v (dd w U))
  ext x; simp only [e]; simp only [fun c => u.comm v (bv c), sum_sub_distrib, sum_add_distrib, ← mul_sum, mul_comm (dd (bv _) U x)]; /-> x : Cf N  ⊢ 2 * ∑ i, dd (bv i) (dd v U) x * dd (bv i) U x - ∑ x_1, dd (bv x_1) (dd (bv x_1) (dd v U)) x = 2 * (dd v V x - (dd v V x - 0 + (0 * (∑ x_1, dd (bv x_1) (dd (bv x_1) U) x - ∑ x_1, dd (bv x_1) U x * dd (bv x_1) U x) + 2⁻¹ * (∑ x_1, dd (bv x_1) (dd (bv x_1) (dd v U)) x - (∑ i, dd (bv i) (dd v U) x * dd (bv i) U x + ∑ x_1, dd (bv x_1) (dd v U) x * dd (bv x_1) U x))))) -/ ring
lemma eq2 (u : T0 U) (h : T0 V) (E v w x) : 2 * GG U v w x + Lop U (dd v (dd w U)) x = 2 * (dd v (dd w V) x - dd v (dd w (res V U E)) x) := by
  have := congrArg (dd v · x) (eq1 u h E w)
  --> this : dd v (Lop U (dd w U)) x = dd v (fun x => 2 * (dd w V x - dd w (res V U E) x)) x
  unfold Lop ds GG at *
  --> this : dd v (fun x => ∑ c, (2 * (dd (bv c) (dd w U) x * dd (bv c) U x) - dd (bv c) (dd (bv c) (dd w U)) x)) x = …
  --> ⊢ 2 * ∑ c, dd (bv c) (dd v U) x * dd (bv c) (dd w U) x + ∑ c, (2 * (dd (bv c) (dd v (dd w U)) x * dd (bv c) U x) - dd (bv c) (dd (bv c) (dd v (dd w U))) x) = …
  simp (disch := tame) only [dd_sub, dd_mul, dd_sum, dd_const, zero_mul, zero_add] at this
  --> this : ∑ x_1, (2 * (dd v (dd (bv x_1) (dd w U)) x * dd (bv x_1) U x + dd (bv x_1) (dd w U) x * dd v (dd (bv x_1) U) x) - dd v (dd (bv x_1) (dd (bv x_1) (dd w U))) x) = 2 * (dd v (dd w V) x - dd v (dd w (res V U E)) x)
  rw [← this, mul_sum, ← sum_add_distrib]; congr 1; ext c
  --> c : Ix N
  --> ⊢ 2 * (dd (bv c) (dd v U) x * dd (bv c) (dd w U) x) + … = 2 * (dd v (dd (bv c) (dd w U)) x * dd (bv c) U x + dd (bv c) (dd w U) x * dd v (dd (bv c) U) x) - dd v (dd (bv c) (dd (bv c) (dd w U))) x
  rw [T0.comm (by fun_prop) v (bv c) (f := dd (bv c) _), T0.comm (by fun_prop) v (bv c), u.comm v (bv c)]; /-> ⊢ … = 2 * (dd (bv c) (dd v (dd w U)) x * dd (bv c) U x + dd (bv c) (dd w U) x * dd (bv c) (dd v U) x) - dd (bv c) (dd (bv c) (dd v (dd w U))) x -/ ring
structure AG (V : Cf N → ℝ) (E : ℝ) (U : ℕ → Cf N → ℝ) : Prop where
  v : Bs V
  s : ∀ k, St (U k)
  r : ∀ k, av (U k) (fun x => res V (U k) E x ^ 2) ≤ (1/(k+1))^2
section
variable {U p q : ℕ → Cf N → ℝ} {E : ℝ} (A : AG V E U)
def LB (U p : ℕ → Cf N → ℝ) := (∀ k, T0 (p k)) ∧ ∃ C, ∀ k, av (U k) (p k · ^ 2) ≤ C
include A
lemma AG.one : LB U fun _ _ => 1 := ⟨by tame, 1, by simp [(A.s _).const]⟩
lemma AG.add (a : LB U p) (b : LB U q) : LB U fun k x => p k x + q k x := by
  obtain ⟨_, B, a⟩ := a; obtain ⟨_, C, b⟩ := b
  --> left✝¹ : ∀ (k : ℕ), T0 (p k);  B : ℝ;  a : ∀ (k : ℕ), (av (U k) fun x => p k x ^ 2) ≤ B
  --> left✝ : ∀ (k : ℕ), T0 (q k);  C : ℝ;  b : ∀ (k : ℕ), (av (U k) fun x => q k x ^ 2) ≤ C
  refine ⟨by tame, 2*(B+C), fun k => ?_⟩
  --> k : ℕ  ⊢ (av (U k) fun x => (fun k x => p k x + q k x) k x ^ 2) ≤ 2 * (B + C)
  grw [(A.s k).mono fun x => add_sq_le (a := p k x) (b := q k x), av_mul, (A.s k).add (by tame) (by tame), a, b]
lemma AG.mul (h : Bs f) (b : LB U q) : LB U fun k x => f x * q k x := by
  obtain ⟨B, a⟩ := h.2 []; obtain ⟨_, C, b⟩ := b; have := h.1
  --> B : ℝ;  a : ∀ (x : Cf N), |dl [] f x| ≤ B;  left✝ : ∀ (k : ℕ), T0 (q k);  C : ℝ
  --> b : ∀ (k : ℕ), (av (U k) fun x => q k x ^ 2) ≤ C;  this : T0 f
  refine ⟨by tame, B^2*C, fun k => ?_⟩
  --> k : ℕ  ⊢ (av (U k) fun x => (fun k x => f x * q k x) k x ^ 2) ≤ B ^ 2 * C
  grw [← b k, ← av_mul]
  --> ⊢ (av (U k) fun x => (fun k x => f x * q k x) k x ^ 2) ≤ av (U k) fun x => B ^ 2 * q k x ^ 2
  exact (A.s k).mono fun x => by rw [mul_pow]; /-> x : Cf N  ⊢ f x ^ 2 * q k x ^ 2 ≤ B ^ 2 * q k x ^ 2 -/ exact mul_le_mul_of_nonneg_right (sq_le_sq.2 ((a x).trans (le_abs_self _))) (sq_nonneg _)
lemma AG.lim (b : LB U q) : Tendsto (fun k => av (U k) fun x => q k x * res V (U k) E x) atTop (𝓝 0) := by
  obtain ⟨_, C, b⟩ := b
  --> left✝ : ∀ (k : ℕ), T0 (q k);  C : ℝ;  b : ∀ (k : ℕ), (av (U k) fun x => q k x ^ 2) ≤ C
  refine squeeze_zero_norm (a := fun k : ℕ => (C+1) * (1/(k+1))) (fun k => ?_) (by simpa using tendsto_one_div_add_atTop_nhds_zero_nat.const_mul (C+1))
  --> k : ℕ  ⊢ ‖av (U k) fun x => q k x * res V (U k) E x‖ ≤ (C + 1) * (1 / (↑k + 1))
  have s := A.s k; have := s.t.res A.v.1 E; have r := A.r k
  --> s : St (U k);  this : T0 (res V (U k) E)
  --> r : (av (U k) fun x => res V (U k) E x ^ 2) ≤ (1 / (↑k + 1)) ^ 2
  have p : (0:ℝ) < 1/(k+1) := by positivity
  generalize (1:ℝ)/(k+1) = e at *
  --> e : ℝ;  r : (av (U k) fun x => res V (U k) E x ^ 2) ≤ e ^ 2;  p : 0 < e
  --> ⊢ ‖av (U k) fun x => q k x * res V (U k) E x‖ ≤ (C + 1) * e
  have h (c : ℝ) : c * av (U k) (fun x => q k x * res V (U k) E x) ≤ c^2*C+e^2 := by
    grw [← b k, ← r, ← av_mul, ← av_mul, ← s.add (by tame) (by tame)]
    --> ⊢ (av (U k) fun x => c * (q k x * res V (U k) E x)) ≤ av (U k) fun x => c ^ 2 * q k x ^ 2 + res V (U k) E x ^ 2
    exact s.mono fun x => by linarith [sq_nonneg (c*q k x - res V (U k) E x/2), sq_nonneg (res V (U k) E x)]
  exact abs_le.2 ⟨le_of_mul_le_mul_left (by linarith [h (-e)]) p, le_of_mul_le_mul_left (by linarith [h e]) p⟩
lemma AG.apr (a) : ∃ C, ∀ k, av (U k) (fun x => GG (U k) (bv a) (bv a) x + dd (bv a) (U k) x ^ 4) ≤ C := by
  obtain ⟨B, (b : ∀ x, |dd _ (dd _ V) x| ≤ B)⟩ := A.v.2 [bv a, bv a]
  --> B : ℝ;  b : ∀ (x : Cf N), |dd (bv a) (dd (bv a) V) x| ≤ B
  refine ⟨10*B+2000*1, fun k => ?_⟩
  --> k : ℕ  ⊢ (av (U k) fun x => GG (U k) (bv a) (bv a) x + dd (bv a) (U k) x ^ 4) ≤ 10 * B + 2000 * 1
  have s := A.s k; have u := s.t; have v := A.v.1; have t := u.res v E
  --> s : St (U k);  u : T0 (U k);  v : T0 V;  t : T0 (res V (U k) E)
  have r := (A.r k).trans (pow_le_one₀ (by positivity) (div_le_one_of_le₀ (by simp) (by positivity)))
  --> r : (av (U k) fun x => res V (U k) E x ^ 2) ≤ 1
  generalize U k = W at *
  --> W : Cf N → ℝ;  s : St W;  u : T0 W;  t : T0 (res V W E);  r : (av W fun x => res V W E x ^ 2) ≤ 1
  --> ⊢ (av W fun x => GG W (bv a) (bv a) x + dd (bv a) W x ^ 4) ≤ 10 * B + 2000 * 1
  have e := eq2 u v E (bv a) (bv a)
  --> e : ∀ (x : Cf N), 2 * GG W (bv a) (bv a) x + Lop W (dd (bv a) (dd (bv a) W)) x = 2 * (dd (bv a) (dd (bv a) V) x - dd (bv a) (dd (bv a) (res V W E)) x)
  generalize res V W E = R at *
  --> R : Cf N → ℝ;  t : T0 R;  r : (av W fun x => R x ^ 2) ≤ 1
  --> e : ∀ (x : Cf N), … = 2 * (dd (bv a) (dd (bv a) V) x - dd (bv a) (dd (bv a) R) x)
  have g x : _ ≤ GG W (bv a) (bv a) x := single_le_sum (fun c _ => mul_self_nonneg (dd (bv c) (dd (bv a) W) x)) (mem_univ a)
  --> g : ∀ (x : Cf N), dd (bv a) (dd (bv a) W) x * dd (bv a) (dd (bv a) W) x ≤ GG W (bv a) (bv a) x
  generalize bv a = w at *
  --> w : Cf N;  b : ∀ (x : Cf N), |dd w (dd w V) x| ≤ B
  --> e : ∀ (x : Cf N), 2 * GG W w w x + Lop W (dd w (dd w W)) x = 2 * (dd w (dd w V) x - dd w (dd w R) x)
  --> g : ∀ (x : Cf N), dd w (dd w W) x * dd w (dd w W) x ≤ GG W w w x
  --> ⊢ (av W fun x => GG W w w x + dd w W x ^ 4) ≤ 10 * B + 2000 * 1
  have := s.dir (f := dd w (dd w W)) (by fun_prop) (.const 1)
  --> this : (av W fun x => Lop W (dd w (dd w W)) x * 1) = ∑ c, av W fun x => dd (bv c) (dd w (dd w W)) x * dd (bv c) (fun x => 1) x
  simp [s.const] at this
  --> this : (av W fun x => Lop W (dd w (dd w W)) x) = 0
  refine (s.mono (g := fun x => 10*B + 2000 * R x^2 - 5 * Lop W (dd w (dd w W)) x + ds W w (fun x => 10 * dd w R x + 20 * R x * dd w W x + 2 * dd w W x * dd w W x * dd w W x) x) fun x => ?_).trans ?_
  --> x : Cf N
  --> ⊢ GG W w w x + dd w W x ^ 4 ≤ 10 * B + 2000 * R x ^ 2 - 5 * Lop W (dd w (dd w W)) x + ds W w (fun x => 10 * dd w R x + 20 * R x * dd w W x + 2 * dd w W x * dd w W x * dd w W x) x
  · simp (disch := tame) only [ds, dd_add, dd_mul, dd_const]
    --> ⊢ GG W w w x + dd w W x ^ 4 ≤ … + (2 * ((10 * dd w R x + 20 * R x * dd w W x + 2 * dd w W x * dd w W x * dd w W x) * dd w W x) - (0 * dd w R x + 10 * dd w (dd w R) x + ((0 * R x + 20 * dd w R x) * dd w W x + 20 * R x * dd w (dd w W) x) + (((0 * dd w W x + 2 * dd w (dd w W) x) * dd w W x + 2 * dd w W x * dd w (dd w W) x) * dd w W x + 2 * dd w W x * dd w W x * dd w (dd w W) x)))
    linarith [e x, g x, le_of_abs_le (b x), sq_nonneg (2*dd w W x^2 - 3*dd w (dd w W) x), sq_nonneg (dd w W x^2+20*R x), sq_nonneg (dd w (dd w W) x-10*R x), sq_nonneg (R x), sq_nonneg (dd w (dd w W) x)]
  --> ⊢ (av W fun x => 10 * B + 2000 * R x ^ 2 - 5 * Lop W (dd w (dd w W)) x + ds W w (fun x => 10 * dd w R x + 20 * R x * dd w W x + 2 * dd w W x * dd w W x * dd w W x) x) ≤ 10 * B + 2000 * 1
  simp (disch := tame) only [s.add, s.sub, av_mul, s.const, s.ds0]; /-> ⊢ (10 * B + 2000 * av W fun x => R x ^ 2) - 5 * av W (Lop W (dd w (dd w W))) + 0 ≤ 10 * B + 2000 * 1 -/ linarith
lemma AG.lb (a b) : (LB U fun k => dd (bv a) (U k)) ∧ (LB U fun k => dd (bv b) (dd (bv a) (U k))) ∧ LB U fun k x => dd (bv a) (U k) x * dd (bv b) (U k) x := by
  obtain ⟨B, p⟩ := A.apr a; obtain ⟨C, q⟩ := A.apr b
  --> B : ℝ;  p : ∀ (k : ℕ), (av (U k) fun x => GG (U k) (bv a) (bv a) x + dd (bv a) (U k) x ^ 4) ≤ B
  --> C : ℝ;  q : ∀ (k : ℕ), (av (U k) fun x => GG (U k) (bv b) (bv b) x + dd (bv b) (U k) x ^ 4) ≤ C
  have u k := (A.s k).t
  --> u : ∀ (k : ℕ), T0 (U k)
  have g k a b x : _ ≤ GG (U k) (bv a) (bv a) x := single_le_sum (fun c _ => mul_self_nonneg (dd (bv c) (dd (bv a) (U k)) x)) (mem_univ b)
  --> g : ∀ (k : ℕ) (a b : Ix N) (x : Cf N), dd (bv b) (dd (bv a) (U k)) x * dd (bv b) (dd (bv a) (U k)) x ≤ GG (U k) (bv a) (bv a) x
  refine ⟨?_, ?_, ?_⟩ <;>
  · refine ⟨by tame, B+C+1, fun k => ?_⟩
    have s := A.s k
    grw [← p k, ← q k, ← s.const 1, ← s.add (by tame) (by tame), ← s.add (by tame) (by tame)]
    exact s.mono fun x => by linarith [g k a b x, g k b b x, sq_nonneg (dd (bv b) (dd (bv a) (U k)) x), sq_nonneg (dd (bv b) (dd (bv b) (U k)) x), sq_nonneg (dd (bv a) (U k) x^2-1), sq_nonneg (dd (bv a) (U k) x^2), sq_nonneg (dd (bv b) (U k) x^2), sq_nonneg (dd (bv a) (U k) x^2-dd (bv b) (U k) x^2)]
/-- In the limit, the mean of `p` is nonnegative. -/
def Nn (U p : ℕ → Cf N → ℝ) := ∃ q : ℕ → Cf N → ℝ, (∀ k, T0 (q k)) ∧ (∀ k x, q k x ≤ p k x) ∧ Tendsto (fun k => av (U k) (q k)) atTop (𝓝 0)
omit A in lemma Nn.mono (a : Nn U p) (l : ∀ k x, p k x ≤ q k x) : Nn U q := a.imp fun _ h => ⟨h.1, fun k x => (h.2.1 k x).trans (l k x), h.2.2⟩
omit A in lemma Nn.pos (l : ∀ k x, 0 ≤ q k x) : Nn U q := ⟨fun _ _ => 0, by tame, l, by simp [av]⟩
lemma AG.nadd (a : Nn U p) (b : Nn U q) : Nn U fun k x => p k x + q k x := by
  obtain ⟨f, a, b, c⟩ := a; obtain ⟨g, d, e, h⟩ := ‹Nn U q›
  --> f : ℕ → Cf N → ℝ;  a : ∀ (k : ℕ), T0 (f k);  b : ∀ (k : ℕ) (x : Cf N), f k x ≤ p k x
  --> c : Tendsto (fun k => av (U k) (f k)) atTop (𝓝 0);  g : ℕ → Cf N → ℝ;  d : ∀ (k : ℕ), T0 (g k)
  --> e : ∀ (k : ℕ) (x : Cf N), g k x ≤ q k x;  h : Tendsto (fun k => av (U k) (g k)) atTop (𝓝 0)
  exact ⟨_, fun k => (a k).add (d k), fun k x => add_le_add (b k x) (e k x), by simpa [fun k => (A.s k).add (a k) (d k)] using c.add h⟩
lemma AG.nsum {α} {S : Finset α} {f : α → ℕ → Cf N → ℝ} (h : ∀ a ∈ S, Nn U (f a)) : Nn U fun k x => ∑ a ∈ S, f a k x := by
  induction S using Finset.cons_induction with
  --> h : ∀ a ∈ ∅, Nn U (f a)  ⊢ Nn U fun k x => ∑ a ∈ ∅, f a k x
  | empty => exact .pos (by simp)
  --> a : α;  h✝ : a ∉ S;  ih : (∀ a ∈ S, Nn U (f a)) → Nn U fun k x => ∑ a ∈ S, f a k x
  --> h : ∀ a_1 ∈ cons a S h✝, Nn U (f a_1)  ⊢ Nn U fun k x => ∑ a ∈ cons a S h✝, f a k x
  | cons a S _ ih => rw [forall_mem_cons] at h; /-> h : Nn U (f a) ∧ ∀ x ∈ S, Nn U (f x) -/ simpa only [sum_cons] using A.nadd h.1 (ih h.2)
lemma AG.nds (h : ∀ k, T0 (p k)) (v) : Nn U fun k => ds (U k) v (p k) :=
  ⟨_, fun k => (A.s k).t.ds (h k) v, fun _ _ => le_rfl, by simp [fun k => (A.s k).ds0 (h k)]⟩
lemma AG.neq (h : Bs f) (a b) : Nn U fun k x => 2 * (f x * (GG (U k) (bv a) (bv b) x - dd (bv a) (dd (bv b) V) x)) + Lop (U k) f x * dd (bv a) (dd (bv b) (U k)) x := by
  have u k := (A.s k).t; have v := A.v.1; have := h.1
  --> u : ∀ (k : ℕ), T0 (U k);  v : T0 V;  this : T0 f
  refine ⟨_, by tame, fun _ _ => le_rfl, (A.lim (A.add (A.add (A.mul (.const (-8)) (A.mul h (A.lb a b).2.2)) (A.mul (.const (-2)) (A.mul ((h.d (bv a)).d (bv b)) A.one)))
    (A.mul (.const 4) (A.add (A.mul h (A.lb a b).2.1) (A.add (A.mul (h.d (bv b)) (A.lb a b).1) (A.mul (h.d (bv a)) (A.lb b b).1)))))).congr fun k => ?_⟩
  --> k : ℕ
  --> ⊢ (av (U k) fun x => (-8 * (f x * (dd (bv a) (U k) x * dd (bv b) (U k) x)) + -2 * (dd (bv b) (dd (bv a) f) x * 1) + 4 * (f x * dd (bv b) (dd (bv a) (U k)) x + (dd (bv b) f x * dd (bv a) (U k) x + dd (bv a) f x * dd (bv b) (U k) x))) * res V (U k) E x) = av (U k) fun x => …
  have s := A.s k; have := u k
  --> s : St (U k);  this : T0 (U k)
  trans -2 * av (U k) fun x => f x * dd (bv a) (dd (bv b) (res V (U k) E)) x
  --> ⊢ … = -2 * av (U k) fun x => f x * dd (bv a) (dd (bv b) (res V (U k) E)) x
  · rw [s.ibp (by tame) (by tame), s.ibp (by tame) (by tame), ← av_mul]; congr 1; ext x
    --> x : Cf N  ⊢ … = -2 * (ds (U k) (bv b) (ds (U k) (bv a) f) x * res V (U k) E x)
    unfold ds; simp (disch := tame) only [dd_sub, dd_mul, dd_const]; /-> ⊢ … = -2 * ((2 * ((2 * (f x * dd (bv a) (U k) x) - dd (bv a) f x) * dd (bv b) (U k) x) - (0 * (f x * dd (bv a) (U k) x) + 2 * (dd (bv b) f x * dd (bv a) (U k) x + f x * dd (bv b) (dd (bv a) (U k)) x) - dd (bv b) (dd (bv a) f) x)) * res V (U k) E x) -/ ring
  --> ⊢ (-2 * av (U k) fun x => f x * dd (bv a) (dd (bv b) (res V (U k) E)) x) = …
  rw [s.add (by tame) (by tame), s.dir (by tame) (by tame)]
  --> ⊢ … = (av (U k) fun x => …) + ∑ c, av (U k) fun x => dd (bv c) f x * dd (bv c) (dd (bv a) (dd (bv b) (U k))) x
  simp only [mul_comm (dd _ f _)]
  --> ⊢ … = … + ∑ x, av (U k) fun x_1 => dd (bv x) (dd (bv a) (dd (bv b) (U k))) x_1 * dd (bv x) f x_1
  rw [← s.dir (by tame) (by tame), ← s.add (by tame) (by tame), ← av_mul]; congr 1; ext x
  --> x : Cf N  ⊢ -2 * (f x * …) = … + Lop (U k) (dd (bv a) (dd (bv b) (U k))) x * f x
  linear_combination -f x * eq2 (u k) v E (bv a) (bv b) x
lemma AG.nforce {κ : ℝ} (h : 0 ≤ κ) (α : ℝ) (a) : Nn U fun k x => κ * (∑ c, dd (bv a) (dd (bv c) (U k)) x * dd (bv a) (dd (bv c) V) x - 2 * α * dd (bv a) (dd (bv a) V) x + 2 * α^2 * dd (bv a) (U k) x ^ 2) := by
  have u k := (A.s k).t; have v := A.v.1
  --> u : ∀ (k : ℕ), T0 (U k);  v : T0 V
  have : Nn U fun k x => κ * (∑ c, dd (bv a) (dd (bv c) (U k)) x * dd (bv a) (dd (bv c) V) x - 2 * dd (bv a) V x ^ 2) := by
    refine ⟨_, by tame, fun _ _ => le_rfl, (A.lim (A.add (A.mul (.const (-4*κ)) (A.mul (A.v.d (bv a)) (A.lb a a).1)) (A.mul (.const (2*κ)) (A.mul ((A.v.d (bv a)).d (bv a)) A.one)))).congr fun k => ?_⟩
    --> k : ℕ
    --> ⊢ (av (U k) fun x => (-4 * κ * (dd (bv a) V x * dd (bv a) (U k) x) + 2 * κ * (dd (bv a) (dd (bv a) V) x * 1)) * res V (U k) E x) = av (U k) fun x => …
    have s := A.s k; have := u k
    --> s : St (U k);  this : T0 (U k)
    trans -2 * κ * av (U k) fun x => dd (bv a) V x * dd (bv a) (res V (U k) E) x
    --> ⊢ … = -2 * κ * av (U k) fun x => dd (bv a) V x * dd (bv a) (res V (U k) E) x
    · rw [s.ibp (by tame) (by tame), ← av_mul]; congr 1; ext x; unfold ds; /-> x : Cf N  ⊢ … = -2 * κ * ((2 * (dd (bv a) V x * dd (bv a) (U k) x) - dd (bv a) (dd (bv a) V) x) * res V (U k) E x) -/ ring
    --> ⊢ (-2 * κ * av (U k) fun x => dd (bv a) V x * dd (bv a) (res V (U k) E) x) = …
    generalize bv a = w
    --> w : Cf N
    --> ⊢ (-2 * κ * av (U k) fun x => dd w V x * dd w (res V (U k) E) x) = av (U k) fun x => κ * (∑ c, dd w (dd (bv c) (U k)) x * dd w (dd (bv c) V) x - 2 * dd w V x ^ 2)
    simp only [fun c => v.comm w (bv c), fun c => this.comm w (bv c)]
    --> ⊢ … = av (U k) fun x => κ * (∑ x_1, dd (bv x_1) (dd w (U k)) x * dd (bv x_1) (dd w V) x - 2 * dd w V x ^ 2)
    rw [av_mul, s.sub (by tame) (by tame), s.sum _ (by tame), ← s.dir (by tame) (by tame), ← s.sub (by tame) (by tame), ← av_mul, ← av_mul, eq1 this v E]
    --> ⊢ (av (U k) fun x => -2 * κ * (dd w V x * dd w (res V (U k) E) x)) = av (U k) fun x => κ * ((fun x => 2 * (dd w V x - dd w (res V (U k) E) x)) x * dd w V x - 2 * dd w V x ^ 2)
    congr 1; ext; /-> ⊢ -2 * κ * (dd w V x✝ * dd w (res V (U k) E) x✝) = κ * (… x✝ * dd w V x✝ - 2 * dd w V x✝ ^ 2) -/ ring
  refine (A.nadd this (A.nds (p := fun _ x => 2*κ*α * dd (bv a) V x) (by tame) (bv a))).mono fun k x => ?_
  --> k : ℕ;  x : Cf N
  --> ⊢ κ * (… - 2 * dd (bv a) V x ^ 2) + ds (U k) (bv a) (fun x => 2 * κ * α * dd (bv a) V x) x ≤ κ * (∑ c, dd (bv a) (dd (bv c) (U k)) x * dd (bv a) (dd (bv c) V) x - 2 * α * dd (bv a) (dd (bv a) V) x + 2 * α ^ 2 * dd (bv a) (U k) x ^ 2)
  simp (disch := tame) only [ds, dd_mul, dd_const]
  --> ⊢ … + (2 * (2 * κ * α * dd (bv a) V x * dd (bv a) (U k) x) - (((0 * κ + 2 * 0) * α + 2 * κ * 0) * dd (bv a) V x + 2 * κ * α * dd (bv a) (dd (bv a) V) x)) ≤ …
  linarith [mul_nonneg h (sq_nonneg (dd (bv a) V x - α * dd (bv a) (U k) x))]
lemma AG.nen (c : ℝ) : Nn U fun k x => c * (2 * E - 2 * V x - ∑ a, dd (bv a) (U k) x ^ 2) := by
  have u k := (A.s k).t; have v := A.v.1
  --> u : ∀ (k : ℕ), T0 (U k);  v : T0 V
  refine (A.nadd ⟨_, by tame, fun _ _ => le_rfl, A.lim (A.mul (.const (-2*c)) A.one)⟩ (A.nsum (S := univ) fun a _ => A.nds (p := fun k x => -c * dd (bv a) (U k) x) (by tame) (bv a))).mono fun k x => ?_
  --> k : ℕ;  x : Cf N
  --> ⊢ -2 * c * 1 * res V (U k) E x + ∑ a, ds (U k) (bv a) (fun x => -c * dd (bv a) (U k) x) x ≤ …
  simp (disch := tame) only [ds, dd_mul, dd_const, res, sum_sub_distrib, zero_mul, zero_add, mul_assoc, ← mul_sum, sq]; /-> ⊢ -2 * (c * (1 * (V x - E + 2⁻¹ * (∑ x_1, dd (bv x_1) (dd (bv x_1) (U k)) x - ∑ x_1, dd (bv x_1) (U k) x * dd (bv x_1) (U k) x)))) + (2 * (-c * ∑ i, dd (bv i) (U k) x * dd (bv i) (U k) x) - -c * ∑ x_1, dd (bv x_1) (dd (bv x_1) (U k)) x) ≤ c * (2 * E - 2 * V x - ∑ x_1, dd (bv x_1) (U k) x * dd (bv x_1) (U k) x) -/ linarith
end
end W
end
noncomputable section
namespace W
open Real Finset Filter Topology
/-! ## The inequalities of the bootstrap, as polynomials in the data of a pair of electrons -/
open Pl (X)
variable {N : ℕ} {U V : Cf N → ℝ} {f : ℕ → Fam} {i j : Fin N} {x : Cf N} {k : ℕ}
def ix (i j : Fin N) (a : S6) : Ix N := (cond a.1 j i, a.2)
def UU (U : Cf N → ℝ) (i j : Fin N) (l : List S6) := dl (l.map fun a => bv (ix i j a)) U
def YY (U : Cf N → ℝ) (i j : Fin N) (x) (c : Ix N) (a : S6) := if i ≠ j ∧ (c.1 = i ∨ c.1 = j) then 0 else dd (bv c) (dd (bv (ix i j a)) U) x
def env (U V : Cf N → ℝ) (f : ℕ → Fam) (i j : Fin N) (x : Cf N) : Env := fun v =>
  if 500 ≤ v then f ((v-500) % 2048) ((v-500) / 2048) (nq (ps x i - ps x j)) else
  if 400 ≤ v then ∑ c, YY U i j x c (r1 v) * YY U i j x c (r2 v) else
  if 10 ≤ v then UU U i j (lst v) x else
  if 4 ≤ v then 2 * (2 * qq * mm) - ∑ a, dd (bv (ix i j a)) (dd (bv (ix i j a)) V) x else
  if 3 ≤ v then if i = j then 1 else 0 else (ps x i - ps x j) (Fin.ofNat 3 v)
lemma UU_perm (u : T0 U) {l m} (h : l.Perm m) : UU U i j l = UU U i j m := by
  induction h with
  --> ⊢ UU U i j [] = UU U i j []
  | nil => rfl
  --> a : S6;  a✝ : l₁✝.Perm l₂✝;  h : UU U i j l₁✝ = UU U i j l₂✝
  --> ⊢ UU U i j (a :: l₁✝) = UU U i j (a :: l₂✝)
  | cons a _ h => exact congrArg (dd _) h
  --> a b : S6  ⊢ UU U i j (b :: a :: l) = UU U i j (a :: b :: l)
  | swap a b l => exact (u.dl _).comm ..
  --> a✝¹ : l₁✝.Perm l₂✝;  a✝ : l₂✝.Perm l₃✝;  a : UU U i j l₁✝ = UU U i j l₂✝
  --> b : UU U i j l₂✝ = UU U i j l₃✝  ⊢ UU U i j l₁✝ = UU U i j l₃✝
  | trans _ _ a b => exact a.trans b
@[simp] lemma env_x (a : Fin 3) : env U V f i j x a = (ps x i - ps x j) a := by fin_cases a <;> rfl
@[simp] lemma env_3 : env U V f i j x 3 = if i = j then 1 else 0 := rfl
lemma env_4 : env U V f i j x 4 = 2 * (2 * qq * mm) - ∑ a, dd (bv (ix i j a)) (dd (bv (ix i j a)) V) x := rfl
lemma env_f (h : k < 2048) (n) : env U V f i j x (fv k n) = f k n (nq (ps x i - ps x j)) := by
  unfold env fv; rw [if_pos (by omega)]; /-> ⊢ f ((500 + (2048 * n + k) - 500) % 2048) ((500 + (2048 * n + k) - 500) / 2048) (nq (ps x i - ps x j)) = f k n (nq (ps x i - ps x j)) -/ congr 1 <;> omega
lemma env_l {v} (a : 10 ≤ v) (b : v < 400) : env U V f i j x v = UU U i j (lst v) x := by rw [env, if_neg (by omega), if_neg (by omega), if_pos a]
lemma env_u (u : T0 U) (l) (h : l.length ≤ 3) : env U V f i j x (uv l) = UU U i j l x := by
  obtain ⟨a, b, c⟩ := uv_ok l h; /-> a : 10 ≤ uv l;  b : uv l < 400;  c : (lst (uv l)).Perm l -/ rw [env_l a b, UU_perm u c]
lemma env_r (a b) : env U V f i j x (rv a b) = ∑ c, YY U i j x c a * YY U i j x c b := by
  obtain ⟨p, q, c|c⟩ := rv_ok a b <;> simp [env, p, q.not_ge, c, mul_comm]
def u1 (a : S6) := X (uv [a])
def u2 (a b : S6) := X (uv [a,b])
def gp (a b : S6) := X (rv a b) + (.c 1 - X 3) * s6 fun c => u2 c a * u2 c b
lemma ev_u1 (u : T0 U) (a) : ev (env U V f i j x) (u1 a) = dd (bv (ix i j a)) U x := (ev_X ..).trans (env_u u _ (by simp))
lemma ev_u2 (u : T0 U) (a b) : ev (env U V f i j x) (u2 a b) = dd (bv (ix i j a)) (dd (bv (ix i j b)) U) x := (ev_X ..).trans (env_u u _ (by simp))
lemma sum_ix (h : i ≠ j) (g : Ix N → ℝ) : ∑ c, g c = (∑ c, if c.1 = i ∨ c.1 = j then 0 else g c) + ∑ a, g (ix i j a) := by
  rw [← sub_eq_iff_eq_add', ← sum_sub_distrib, Fintype.sum_prod_type, Fintype.sum_eq_add j i h.symm (by simp +contextual)]
  --> ⊢ ∑ y, (g (j, y) - if (j, y).1 = i ∨ (j, y).1 = j then 0 else g (j, y)) + ∑ y, (g (i, y) - if (i, y).1 = i ∨ (i, y).1 = j then 0 else g (i, y)) = ∑ a, g (ix i j a)
  simp [Fintype.sum_prod_type, ix]
lemma ev_gp (u : T0 U) (a b) : ev (env U V f i j x) (gp a b) = GG U (bv (ix i j a)) (bv (ix i j b)) x := by
  by_cases h : i = j
  --> h : i = j
  · simp [gp, env_r, YY, h, GG]
  --> h : ¬i = j
  rw [GG, sum_ix h]; /-> ⊢ ev (env U V f i j x) (gp a b) = (∑ c, if c.1 = i ∨ c.1 = j then 0 else dd (bv c) (dd (bv (ix i j a)) U) x * dd (bv c) (dd (bv (ix i j b)) U) x) + ∑ a_1, dd (bv (ix i j a_1)) (dd (bv (ix i j a)) U) x * dd (bv (ix i j a_1)) (dd (bv (ix i j b)) U) x -/ simp +contextual [gp, env_r, YY, h, ev_u2 u]
lemma t0_env (u : T0 U) (w : T0 V) (h : ∀ k, CB (f k)) (i j v) : T0 (env U V f i j · v) := by
  have := (lin2 i j (Fin.ofNat 3 v)).1
  --> this : T0 fun x => (fun x => ps x i - ps x j) x (Fin.ofNat 3 v)
  refine .ite _ ((lin2 i j).t0 (h _) _) (.ite _ (by unfold YY; fun_prop) (.ite _ (u.dl _) (.ite _ (by fun_prop) (.ite _ (.const _) this))))
lemma t0_ev (u : T0 U) (w : T0 V) (h : ∀ k, CB (f k)) (i j p) : T0 fun x => ev (env U V f i j x) p := by
  induction p with
  --> a : ℤ  ⊢ T0 fun x => ev (env U V f i j x) (Pl.c a)
  | c a => exact .const _
  --> v : ℕ;  q : Pl;  P : T0 fun x => ev (env U V f i j x) p;  Q : T0 fun x => ev (env U V f i j x) q
  --> ⊢ T0 fun x => ev (env U V f i j x) (Pl.n v p q)
  | n v p q P Q => exact (P.mul (t0_env u w h i j v)).add Q
def dv (a : S6) (v : ℕ) : Pl := if 500 ≤ v then .c (cond a.1 2 (-2)) * X a.2 * X (v+2048) else if 10 ≤ v then X (uv (a :: lst v)) else if v = a.2 then .c (cond a.1 (-1) 1) else .c 0
def oku (v : ℕ) : Bool := Nat.ble 10 v && Nat.ble v 58
def ok (v : ℕ) : Bool := Nat.ble v 2 || oku v || Nat.ble 500 v
lemma dd_ev (u : T0 U) (w : T0 V) (h : ∀ k, CB (f k)) {o d z} (e : ∀ v, o v = true → dd z (env U V f i j · v) x = ev (env U V f i j x) (d v)) {p : Pl} (a : p.all o = true) :
    dd z (fun x => ev (env U V f i j x) p) x = ev (env U V f i j x) (.der d p) := by
  induction p with
  --> a✝ : ℤ;  a : Pl.all o (Pl.c a✝) = true
  --> ⊢ dd z (fun x => ev (env U V f i j x) (Pl.c a✝)) x = ev (env U V f i j x) (Pl.der d (Pl.c a✝))
  | c a => simp [Pl.der]
  | n v p q P Q =>
    --> v : ℕ;  q : Pl
    --> P : Pl.all o p = true → dd z (fun x => ev (env U V f i j x) p) x = ev (env U V f i j x) (Pl.der d p)
    --> Q : Pl.all o q = true → dd z (fun x => ev (env U V f i j x) q) x = ev (env U V f i j x) (Pl.der d q)
    --> a : Pl.all o (Pl.n v p q) = true
    --> ⊢ dd z (fun x => ev (env U V f i j x) (Pl.n v p q)) x = ev (env U V f i j x) (Pl.der d (Pl.n v p q))
    obtain ⟨a, b, c⟩ := Pl.all_n a
    --> a : o v = true;  b : Pl.all o p = true;  c : Pl.all o q = true
    have t := t0_ev u w h i j; have s := t0_env u w h i j v
    --> t : ∀ (p : Pl), T0 fun x => ev (env U V f i j x) p;  s : T0 fun x => env U V f i j x v
    simp only [ev, dd_add ((t p).mul s).df (t q).df, dd_mul (t p).df s.df, ev_der, P b, Q c, e v a]
lemma dd_u (u : T0 U) (a v) (o : oku v = true) : dd (bv (ix i j a)) (env U V f i j · v) x = ev (env U V f i j x) (dv a v) := by
  simp [oku] at o
  --> o : 10 ≤ v ∧ v ≤ 58
  rw [dv, if_neg (by omega), if_pos o.1, ev_X, env_u u (a :: lst v) (Nat.succ_le_succ ((by decide : ∀ v ≤ 58, (lst v).length ≤ 2) v o.2))]
  --> ⊢ dd (bv (ix i j a)) (fun x => env U V f i j x v) x = UU U i j (a :: lst v) x
  simp only [env_l o.1 (by omega)]; /-> ⊢ dd (bv (ix i j a)) (fun x => UU U i j (lst v) x) x = UU U i j (a :: lst v) x -/ rfl
lemma bv_ix (n : i ≠ j) (a b) : (ps (bv (ix i j a)) i - ps (bv (ix i j a)) j) b = if b = a.2 then cond a.1 (-1) 1 else 0 := by
  rcases a with ⟨_|_, a⟩ <;> simp [ps, bv_apply, ix, n, n.symm, neg_ite]
lemma dd_env (u : T0 U) (h : ∀ k, CB (f k)) (n : i ≠ j) (a v) (o : ok v = true) : dd (bv (ix i j a)) (env U V f i j · v) x = ev (env U V f i j x) (dv a v) := by
  simp [ok] at o; rcases o with (o|o)|o
  --> o : v ≤ 2
  · lift v to Fin 3 using (by omega)
    --> v : Fin 3;  o : ↑v ≤ 2
    --> ⊢ dd (bv (ix i j a)) (fun x => env U V f i j x ↑v) x = ev (env U V f i j x) (dv a ↑v)
    simp only [env_x, (lin2 i j v).2, bv_ix n]
    --> ⊢ (if v = a.2 then bif a.1 then -1 else 1 else 0) = ev (env U V f i j x) (dv a ↑v)
    rw [dv, if_neg (show ¬ 500 ≤ v.1 by omega), if_neg (show ¬ 10 ≤ v.1 by omega)]
    --> ⊢ … = ev (env U V f i j x) (if ↑v = ↑a.2 then Pl.c (bif a.1 then -1 else 1) else Pl.c 0)
    cases a.1 <;> simp [apply_ite (ev _), Fin.ext_iff]
  --> o : oku v = true
  · exact dd_u u a v o
  --> o : 500 ≤ v
  simp only [dv, if_pos o, ev_mul, ev_X, env_x]
  --> ⊢ … = ev (env U V f i j x) (Pl.c (bif a.1 then 2 else -2)) * (ps x i - ps x j) a.2 * env U V f i j x (v + 2048)
  simp only [env, if_pos o, if_pos (show 500 ≤ v+2048 by omega), (lin2 i j).d (h _), bv_ix n, show v+2048-500 = v-500+2048 by omega]
  --> ⊢ (∑ x_1, (-2 * if x_1 = a.2 then bif a.1 then -1 else 1 else 0) * (ps x i - ps x j) x_1) * f ((v - 500) % 2048) ((v - 500) / 2048 + 1) (nq (ps x i - ps x j)) = … * f ((v - 500 + 2048) % 2048) ((v - 500 + 2048) / 2048) (nq (ps x i - ps x j))
  cases a.1 <;> simp
def ibp (a : S6) (w : Pl) := .der (dv a) w - .c 2 * u1 a * w
abbrev l3 (a : Fin 3) : S6 := (false,a)
abbrev r3 (a : Fin 3) : S6 := (true,a)
def tO (k : ℕ) (W : Fin 3 → Pl) := X 3 * X (fv k 0) * s3 fun a => ibp (l3 a) (W a)
def tI (W : S6 → Pl) := (.c 1 - X 3) * s6 fun a => ibp a (W a)
def eqn (w : Pl) (a b : S6) := .c 2 * w * gp a b - u2 a b * s6 fun c => ibp c (.der (dv c) w)
def SP (U V : Cf N → ℝ) (f) (p : Pl) (x) := ∑ i, ∑ j, ev (env U V f i j x) p
def HmP (x : Pl) (F : ℕ → Pl) : ℕ → ℕ → Pl
  | 0, n => F n
  | 1, n => .c (-2) * x * F (n+1)
  | m+2, n => .c (-2) * x * HmP x F (m+1) (n+1) + .c (-2 * (m+1)) * HmP x F m (n+1)
def DFP (k : ℕ) (a b c : ℕ) := HmP (X 0) (HmP (X 1) (HmP (X 2) (fun n => X (fv k n)) c) b) a 0
def frc (n : ℕ) (g : ℕ → Pl) : Pl := Nat.rec (.c 0) (fun m _ => g m) (Nat.add n 1)
def RP (k : ℕ) (α : Fin 3 → ℕ) := frc (α 0) fun a => frc (α 1) fun b => frc (α 2) fun c => DFP k a b c
lemma ev_Hm (e x F m n) : ev e (HmP x F m n) = Hm (ev e x) (fun n => ev e (F n)) m n := by
  induction m using Nat.twoStepInduction generalizing n <;> simp [Hm, HmP, *]
lemma ev_RP (h : k < 2048) (α) : ev (env U V f i j x) (RP k α) = RD α (f k) (ps x i - ps x j) := by
  change ev _ (DFP k (α 0) (α 1) (α 2)) = _
  --> ⊢ ev (env U V f i j x) (DFP k (α 0) (α 1) (α 2)) = RD α (f k) (ps x i - ps x j)
  simp only [DFP, ev_Hm, ev_X, env_f h]; /-> ⊢ Hm (env U V f i j x 0) (fun n => Hm (env U V f i j x 1) (fun n => Hm (env U V f i j x 2) (fun n => f k n (nq (ps x i - ps x j))) (α 2) n) (α 1) n) (α 0) 0 = RD α (f k) (ps x i - ps x j) -/ rfl
def wE (k : ℕ) (d : Bool) (a b : Fin 3) := cond d (X a * (X b * (.c 1 * X (fv k 2)))) (.c (if a = b then 1 else 0) * X (fv k 0))
def tE (k d) := (.c 1 - X 3) * s3 fun a => s3 fun b => eqn (wE k d a b) (l3 a) (r3 b) + .c 2 * wE k d a b * RP 1 (e2 a b)
def tL (k) := (.c 1 - X 3) * (s6 (fun a => eqn (X (fv k 0)) a a) - .c 2 * X (fv k 0) * (.c 2 * X (fv 14 0) - X 4))
section
variable {Us : ℕ → Cf N → ℝ} {E : ℝ} (A : AG V E Us) (hf : ∀ k, CB (f k))
def Gd (Us : ℕ → Cf N → ℝ) (V f p) := Nn Us fun k x => -SP (Us k) V f p x
lemma gd0 : Gd Us V f (.c 0) := .pos (by simp [SP])
include A
lemma AG.gd {p} (h : ∀ i j, Nn Us fun k x => -ev (env (Us k) V f i j x) p) : Gd Us V f p := by
  simp only [Gd, SP, ← sum_neg_distrib]; /-> ⊢ Nn Us fun k x => ∑ x_1, ∑ x_2, -ev (env (Us k) V f x_1 x_2 x) p -/ exact A.nsum fun i _ => A.nsum fun j _ => h i j
include hf
lemma gdO (hk : k < 2048) {W} (o : ∀ a, Pl.all oku (W a) = true) {c} (e : ∀ u, f k 0 u = c) : Gd Us V f (tO k W) := A.gd fun i j => by
  --> ⊢ Nn Us fun k_1 x => -ev (env (Us k_1) V f i j x) (tO k W)
  by_cases n : i = j; swap; /-> n : ¬i = j -/ exact .pos (by simp [tO, n])
  --> n : i = j
  have t k := t0_ev (A.s k).t A.v.1 hf i j
  --> t : ∀ (k : ℕ) (p : Pl), T0 fun x => ev (env (Us k) V f i j x) p
  refine (A.nsum (S := univ) fun a _ => A.nds (fun k => (T0.const c).mul (t k (W a))) (bv (ix i j (l3 a)))).mono fun m x => ?_
  --> m : ℕ;  x : Cf N
  --> ⊢ ∑ a, ds (Us m) (bv (ix i j (l3 a))) (fun x => c * ev (env (Us m) V f i j x) (W a)) x ≤ -ev (env (Us m) V f i j x) (tO k W)
  have u := (A.s m).t
  --> u : T0 (Us m)
  simp only [ds, dd_mul (T0.const c).df (t m _).df, dd_ev u A.v.1 hf (dd_u u _) (o _)]
  --> ⊢ ∑ a, (2 * (c * ev (env (Us m) V f i j x) (W a) * dd (bv (ix i j (l3 a))) (Us m) x) - (dd (bv (ix i j (l3 a))) (fun x => c) x * ev (env (Us m) V f i j x) (W a) + c * ev (env (Us m) V f i j x) (Pl.der (dv (l3 a)) (W a)))) ≤ -ev (env (Us m) V f i j x) (tO k W)
  simp [tO, if_pos n, ibp, ev_u1 u, env_f hk, e, Fin.sum_univ_three]; linarith
lemma gdI {W} (o : ∀ a, Pl.all ok (W a) = true) : Gd Us V f (tI W) := A.gd fun i j => by
  --> ⊢ Nn Us fun k x => -ev (env (Us k) V f i j x) (tI W)
  by_cases n : i = j; /-> n : i = j -/ exact .pos (by simp [tI, n])
  --> n : ¬i = j
  refine (A.nsum (S := univ) fun a _ => A.nds (fun k => t0_ev (A.s k).t A.v.1 hf i j (W a)) (bv (ix i j a))).mono fun m x => ?_
  --> m : ℕ;  x : Cf N
  --> ⊢ ∑ a, ds (Us m) (bv (ix i j a)) (fun x => ev (env (Us m) V f i j x) (W a)) x ≤ -ev (env (Us m) V f i j x) (tI W)
  have u := (A.s m).t
  --> u : T0 (Us m)
  simp only [ds, dd_ev u A.v.1 hf (dd_env u hf n _) (o _), mul_comm (ev _ _)]
  --> ⊢ ∑ a, (2 * (dd (bv (ix i j a)) (Us m) x * ev (env (Us m) V f i j x) (W a)) - ev (env (Us m) V f i j x) (Pl.der (dv a) (W a))) ≤ -ev (env (Us m) V f i j x) (tI W)
  simp [tI, n, ibp, ev_u1 u, mul_assoc]
abbrev okw (w : Pl) := w.all ok = true ∧ ∀ c, (Pl.der (dv c) w).all ok = true
lemma gd_eqn (n : i ≠ j) {w} (o : okw w) (g : V3 → ℝ) (e : ∀ U x, ev (env U V f i j x) w = g (ps x i - ps x j)) (h : Bs fun x => g (ps x i - ps x j)) (a b) :
    Nn Us fun m x => 2 * g (ps x i - ps x j) * dd (bv (ix i j a)) (dd (bv (ix i j b)) V) x - ev (env (Us m) V f i j x) (eqn w a b) := by
  refine (A.neq ((Bs.const 0).lin h (-1)) (ix i j a) (ix i j b)).mono fun m x => ?_
  --> m : ℕ;  x : Cf N
  --> ⊢ 2 * ((0 + -1 * g (ps x i - ps x j)) * (GG (Us m) (bv (ix i j a)) (bv (ix i j b)) x - …)) + Lop (Us m) (fun x => 0 + -1 * g (ps x i - ps x j)) x * dd (bv (ix i j a)) (dd (bv (ix i j b)) (Us m)) x ≤ 2 * g (ps x i - ps x j) * dd (bv (ix i j a)) (dd (bv (ix i j b)) V) x - …
  have u := (A.s m).t
  --> u : T0 (Us m)
  have z (c : Ix N) (hc : ¬(c.1 = i ∨ c.1 = j)) : dd (bv c) (fun x => g (ps x i - ps x j)) = fun _ => 0 := by
    ext x
    --> ⊢ dd (bv c) (fun x => g (ps x i - ps x j)) x = 0
    have this (t : ℝ) l (q : l ≠ c.1) : ps (x + t • bv c) l = ps x l := by ext; /-> x✝ : Fin 3  ⊢ ps (x + t • bv c) l x✝ = ps x l x✝ -/ simp [ps, bv, q]
    rw [dd, ← (h.1.df x).lineDeriv_eq_fderiv, lineDeriv]
    --> ⊢ deriv (fun t => g (ps (x + t • bv c) i - ps (x + t • bv c) j)) 0 = 0
    simp [fun t => this t i (by tauto), fun t => this t j (by tauto)]
  --> z : ∀ (c : Ix N), ¬(c.1 = i ∨ c.1 = j) → (dd (bv c) fun x => g (ps x i - ps x j)) = fun x => 0
  have d c p (o : p.all ok = true) := funext fun x => dd_ev (x := x) (p := p) u A.v.1 hf (dd_env u hf n c) o
  --> d : ∀ (c : S6) (p : Pl), Pl.all ok p = true → (dd (bv (ix i j c)) fun x => ev (env (Us m) V f i j x) p) = fun x => ev (env (Us m) V f i j x) (Pl.der (dv c) p)
  have l (g : Cf N → ℝ) (t : T0 g) : Lop (Us m) (fun x => 0 + -1 * g x) x = -Lop (Us m) g x := by
    simp (disch := tame) only [Lop, ds, zero_add, dd_mul, dd_const, zero_mul, ← sum_neg_distrib]; congr 1; ext; /-> x✝ : Ix N  ⊢ 2 * (-1 * dd (bv x✝) g x * dd (bv x✝) (Us m) x) - -1 * dd (bv x✝) (dd (bv x✝) g) x = -(2 * (dd (bv x✝) g x * dd (bv x✝) (Us m) x) - dd (bv x✝) (dd (bv x✝) g) x) -/ ring
  rw [l _ h.1, Lop, sum_ix n, sum_eq_zero fun c _ => ite_eq_left_iff.2 fun hc => by simp [z c hc, ds]]
  --> ⊢ … + -(0 + ∑ a, ds (Us m) (bv (ix i j a)) (dd (bv (ix i j a)) fun x => g (ps x i - ps x j)) x) * … ≤ …
  simp only [← e (Us m), ds, d _ _ o.1, d _ _ (o.2 _), mul_comm (ev _ _) (dd _ _ _)]
  --> ⊢ 2 * ((0 + -1 * ev (env (Us m) V f i j x) w) * …) + -(0 + ∑ a, (2 * (dd (bv (ix i j a)) (Us m) x * ev (env (Us m) V f i j x) (Pl.der (dv a) w)) - ev (env (Us m) V f i j x) (Pl.der (dv a) (Pl.der (dv a) w)))) * … ≤ 2 * ev (env (Us m) V f i j x) w * … - …
  simp [eqn, ibp, ev_u1 u, ev_u2 u, ev_gp u, mul_assoc]; linarith
lemma gdL (hk : k < 2048) (o : okw (X (fv k 0))) (e : ∀ u, f 14 0 u = 2 * qq * mm) : Gd Us V f (tL k) := A.gd fun i j => by
  --> ⊢ Nn Us fun k_1 x => -ev (env (Us k_1) V f i j x) (tL k)
  by_cases n : i = j; exact .pos (by simp [tL, n])
  --> n : ¬i = j
  refine (A.nsum (S := univ) fun a _ => gd_eqn A hf n o (fun x => f k 0 (nq x)) (by simp [env_f hk]) ((lin2 i j).bs (hf k)) a a).mono fun m x => ?_
  --> m : ℕ;  x : Cf N
  --> ⊢ ∑ a, (2 * f k 0 (nq (ps x i - ps x j)) * dd (bv (ix i j a)) (dd (bv (ix i j a)) V) x - ev (env (Us m) V f i j x) (eqn (X (fv k 0)) a a)) ≤ -ev (env (Us m) V f i j x) (tL k)
  simp [tL, n, env_f, hk, e, env_4, ← mul_sum]
lemma gdE (hk : k < 2048) {d} (o : ∀ a b, okw (wE k d a b)) (e : ∀ i j a b x, i ≠ j → dd (bv (i,a)) (dd (bv (j,b)) V) x = -RD (e2 a b) (f 1) (ps x i - ps x j)) : Gd Us V f (tE k d) := A.gd fun i j => by
  --> ⊢ Nn Us fun k_1 x => -ev (env (Us k_1) V f i j x) (tE k d)
  by_cases n : i = j; exact .pos (by simp [tE, n])
  --> n : ¬i = j
  have this a b : ∃ g : V3 → ℝ, (∀ U x, ev (env U V f i j x) (wE k d a b) = g (ps x i - ps x j)) ∧ Bs fun x => g (ps x i - ps x j) := by
    cases d
    --> o : ∀ (a b : Fin 3), okw (wE k false a b)
    --> ⊢ ∃ g, (∀ (U : Cf N → ℝ) (x : Cf N), ev (env U V f i j x) (wE k false a b) = g (ps x i - ps x j)) ∧ Bs fun x => g (ps x i - ps x j)
    · exact ⟨fun x => (if a = b then 1 else 0) * f k 0 (nq x), by simp [wE, env_f hk], Dg.bs (lin2 i j) (hf k) (.b _ _ _ le_rfl)⟩
    --> o : ∀ (a b : Fin 3), okw (wE k true a b)
    --> ⊢ ∃ g, (∀ (U : Cf N → ℝ) (x : Cf N), ev (env U V f i j x) (wE k true a b) = g (ps x i - ps x j)) ∧ Bs fun x => g (ps x i - ps x j)
    · exact ⟨fun x => x a * (x b * (1 * f k 2 (nq x))), by simp [wE, env_f hk], Dg.bs (lin2 i j) (hf k) (.x a (.x b (.b _ _ _ le_rfl)))⟩
  choose g p q using this
  --> g : Fin 3 → Fin 3 → V3 → ℝ
  --> p : ∀ (a b : Fin 3) (U : Cf N → ℝ) (x : Cf N), ev (env U V f i j x) (wE k d a b) = g a b (ps x i - ps x j)
  --> q : ∀ (a b : Fin 3), Bs fun x => g a b (ps x i - ps x j)
  refine (A.nsum (S := univ) fun a _ => A.nsum (S := univ) fun b _ => gd_eqn A hf n (o a b) _ (p a b) (q a b) (l3 a) (r3 b)).mono fun m x => ?_
  --> m : ℕ;  x : Cf N
  --> ⊢ ∑ a, ∑ a_1, (2 * g a a_1 (ps x i - ps x j) * dd (bv (ix i j (l3 a))) (dd (bv (ix i j (r3 a_1))) V) x - ev (env (Us m) V f i j x) (eqn (wE k d a a_1) (l3 a) (r3 a_1))) ≤ -ev (env (Us m) V f i j x) (tE k d)
  simp [tE, n, ix, e, p, ev_RP, sum_add_distrib]
end
inductive Kd | o | e (a : Fin 3) | w (a : Fin 3)
structure Ft where
  α : Fin 3 → ℕ
  kd : Kd
  c : ℤ
  p : List (Fin 3)
  a : List (Fin 3 × Fin 3)
def cfP (t : Ft) (s : Bool) : Pl := t.p.foldr (fun a r => u1 (s,a) * r) (t.a.foldr (fun a r => u2 (s,a.1) (s,a.2) * r) (.c t.c))
def cfR (U : Cf N → ℝ) (x : Cf N) (i : Fin N) (t : Ft) : ℝ := t.p.foldr (fun a r => dd (bv (i,a)) U x * r) (t.a.foldr (fun a r => dd (bv (i,a.1)) (dd (bv (i,a.2)) U) x * r) t.c)
lemma ev_cf (u : T0 U) (t s) : ev (env U V f i j x) (cfP t s) = cfR U x (cond s j i) t := by
  unfold cfP cfR; induction t.p; induction t.a
  --> ⊢ ev (env U V f i j x) (List.foldr (fun a r => u1 (s, a) * r) (List.foldr (fun a r => u2 (s, a.1) (s, a.2) * r) (Pl.c t.c) []) []) = List.foldr (fun a r => dd (bv (bif s then j else i, a)) U x * r) (List.foldr (fun a r => dd (bv (bif s then j else i, a.1)) (dd (bv (bif s then j else i, a.2)) U) x * r) ↑t.c []) []
  all_goals simp_all [ev_u1, ev_u2, ix]
def inn : Kd → Kd → Pl
  | .o, .o => .c 1
  | .e a, .e b => if a = b then X 3 else .c 0
  | .e a, .w b => u2 (l3 a) (r3 b)
  | .w a, .e b => u2 (r3 b) (l3 a)
  | .w a, .w b => gp (l3 a) (r3 b)
  | _, _ => .c 0
def vec (U : Cf N → ℝ) (x : Cf N) (i : Fin N) : Kd → Option (Ix N) → ℝ
  | .o, none => 1
  | .e a, some c => if c = (i,a) then 1 else 0
  | .w a, some c => dd (bv c) (dd (bv (i,a)) U) x
  | _, _ => 0
lemma ev_inn (u : T0 U) (a b) : ev (env U V f i j x) (inn a b) = ∑ c, vec U x i a c * vec U x j b c := by
  cases a <;> cases b <;> simp [inn, vec, ev_u2 u, ev_gp u, GG, ix, apply_ite (ev _)]; /-> a✝¹ a✝ : Fin 3  ⊢ (if a✝¹ = a✝ then if i = j then 1 else 0 else 0) = if j = i ∧ a✝ = a✝¹ then 1 else 0 -/ grind
def kp (k : ℕ) (s t : Fin 3 → Fin 3 → List Ft) : Pl := s3 fun a => s3 fun b => ls (s a b) fun u => ls (t a b) fun v =>
  cfP u false * cfP v true * .c ((-1) ^ (v.α 0 + v.α 1 + v.α 2)) * inn u.kd v.kd * RP k (u.α + v.α)
def feat (U : Cf N → ℝ) (x) (l : List Ft) (c) := SS (fun z : Fin N × Fin l.length => cfR U x z.1 l[z.2.1] * vec U x z.1 l[z.2.1].kd c) (fun z => l[z.2.1].α) fun z => ps x z.1
lemma RD_sum {J} (S : Finset J) (F : J → Fam) (α x) : RD α (fun n u => ∑ j ∈ S, F j n u) x = ∑ j ∈ S, RD α (F j) x :=
  DF_ind (fun L => L x (fun n => ∑ j ∈ S, F j n (nq x)) = ∑ j ∈ S, L x (F j · (nq x))) (by simp) (by simp +contextual [sum_add_distrib]) (by simp +contextual [mul_sum]) α
lemma RD_mul (c) (F : Fam) (α x) : RD α (fun n u => c * F n u) x = c * RD α F x :=
  DF_ind (fun L => L x (fun n => c * F n (nq x)) = c * L x (F · (nq x))) (by simp) (by simp +contextual [mul_add]) (by simp +contextual [mul_left_comm]) α
lemma SP_kp (u : T0 U) (hk : k < 2048) {J} (S : Finset J) (c T : J → ℝ) (p : ∀ j, 0 < T j) (e : f k = fun n u => ∑ j ∈ S, c j * (T j^3 * gs (T j^2) n u)) (s t) :
    SP U V f (kp k s t) x = ∑ z : Fin 3 × Fin 3 × Option (Ix N), ∑ j ∈ S, c j * bil (T j) (feat U x (s z.1 z.2.1) z.2.2) (feat U x (t z.1 z.2.1) z.2.2) := by
  simp only [SP, kp, feat, bil_SS _ _ _ (p _), ev_s3, ev_ls, ← Fin.sum_univ_fun_getElem, ev_mul, ev_cf u, ev_inn u, ev_RP hk, e, RD_sum, RD_mul, Fintype.sum_prod_type, mul_sum, sum_mul]
  simp only [sum_comm (s := (univ : Finset (Fin N))) (t := (univ : Finset (Fin 3)))]
  congr! 2
  --> x✝¹ : Fin 3;  a✝¹ : x✝¹ ∈ univ;  x✝ : Fin 3;  a✝ : x✝ ∈ univ  ⊢ (long)
  simp only [sum_comm (s := S), sum_comm (s := (univ : Finset (Option (Ix N)))) (t := (univ : Finset (Fin _)))]
  congr! 1; rw [sum_comm]; congr! 5; simp [sg]; /-> a✝⁷ : x✝⁷ ∈ univ;  a✝⁶ : x✝⁶ ∈ univ;  x✝⁵ : Fin N;  a✝⁵ : x✝⁵ ∈ univ;  x✝⁴ : Fin (s x✝⁷ x✝⁶).length;  a✝⁴ : x✝⁴ ∈ univ;  x✝³ : Fin N;  a✝³ : x✝³ ∈ univ;  x✝² : Fin (t x✝⁷ x✝⁶).length;  a✝² : x✝² ∈ univ;  x✝¹ : Option (Ix N);  x✝ : J;  a✝ : x✝ ∈ S  ⊢ (long) -/ ring
def tG (k : ℕ) (C : ℕ → Fin 3 → Fin 3 → List Ft) (s t : ℕ) := -(kp k (C s) (C t) + if s = t then .c 0 else kp k (C t) (C s))
lemma sum_rm (g : ℕ → ℝ) (n M) : ∑ i ∈ range (n*M), g i = ∑ s ∈ range n, ∑ m ∈ range M, g (s*M+m) := by
  induction n <;> simp [add_mul, sum_range_add, *]
lemma chan (u : T0 U) (n M : ℕ) (id : ℕ → ℕ → ℕ) (Q : ℕ → ℕ → ℝ) (sy : ∀ i j, Q i j = Q j i) (hQ : ∀ x : ℕ → ℝ, 0 ≤ ∑ i ∈ range (n*M), ∑ j ∈ range (n*M), x i * Q i j * x j)
    (b : ℕ → ℝ) (hb : ∀ i, 0 < b i) (e : ∀ s < n, ∀ t ≤ s, id s t < 2048 ∧ f (id s t) = fun n u => ∑ j ∈ range M ×ˢ range M, Q (s*M+j.1) (t*M+j.2) * (√(1/(b j.1+b j.2))^3 * gs (√(1/(b j.1+b j.2))^2) n u)) (C) :
    ∑ s ∈ range n, ∑ t ∈ range (s+1), SP U V f (tG (id s t) C s t) x ≤ 0 := by
  let F s (z : Fin 3 × Fin 3 × Option (Ix N)) := feat U x (C s z.1 z.2.1) z.2.2
  let K s t := ∑ z, ∑ j ∈ range M ×ˢ range M, Q (s*M+j.1) (t*M+j.2) * bil √(1/(b j.1+b j.2)) (F s z) (F t z)
  have ks s t : K s t = K t s := by
    simp only [K, sum_product]; congr! 1; rw [sum_comm]; congr! 2; /-> x✝² : Fin 3 × Fin 3 × Option (Ix N);  a✝² : x✝² ∈ univ;  a✝¹ : x✝¹ ∈ range M;  a✝ : x✝ ∈ range M  ⊢ Q (s * M + x✝) (t * M + x✝¹) * bil (√(1 / (b x✝ + b x✝¹))) (F s x✝²) (F t x✝²) = Q (t * M + x✝¹) (s * M + x✝) * bil (√(1 / (b x✝¹ + b x✝))) (F t x✝²) (F s x✝²) -/ rw [sy, bil_comm, add_comm (b _)]
  have h1 : ∀ m ≤ n, ∑ s ∈ range m, ∑ t ∈ range (s+1), SP U V f (tG (id s t) C s t) x = -∑ s ∈ range m, ∑ t ∈ range m, K s t := by
    intro m l; induction m with
    --> l : 0 ≤ n
    --> ⊢ ∑ s ∈ range 0, ∑ t ∈ range (s + 1), SP U V f (tG (id s t) C s t) x = -∑ s ∈ range 0, ∑ t ∈ range 0, K s t
    | zero => simp
    | succ s ih =>
      --> s : ℕ
      --> ih : s ≤ n → ∑ s ∈ range s, ∑ t ∈ range (s + 1), SP U V f (tG (id s t) C s t) x = -∑ s_1 ∈ range s, ∑ t ∈ range s, K s_1 t
      --> l : s + 1 ≤ n  ⊢ ∑ s ∈ range (s + 1), … = -∑ s_1 ∈ range (s + 1), ∑ t ∈ range (s + 1), K s_1 t
      have this t (h : t ≤ s) : SP U V f (tG (id s t) C s t) x = -(K s t + if s = t then 0 else K s t) := by
        have q := SP_kp (V := V) (x := x) u (e s l t h).1 _ _ _ (fun j : ℕ × ℕ => by have := hb j.1; have := hb j.2; positivity) (e s l t h).2
        --> q : ∀ (s_1 t_1 : Fin 3 → Fin 3 → List Ft), SP U V f (kp (id s t) s_1 t_1) x = ∑ z, ∑ j ∈ range M ×ˢ range M, Q (s * M + j.1) (t * M + j.2) * bil (√(1 / (b j.1 + b j.2))) (feat U x (s_1 z.1 z.2.1) z.2.2) (feat U x (t_1 z.1 z.2.1) z.2.2)
        have a : _ = K s t := q (C s) (C t)
        --> a : SP U V f (kp (id s t) (C s) (C t)) x = K s t
        have b : _ = K s t := (q (C t) (C s)).trans (by simp only [K, F, bil_comm])
        --> hb : ∀ (i : ℕ), 0 < b✝ i
        --> e : ∀ s < n, ∀ t ≤ s, id s t < 2048 ∧ f (id s t) = fun n u => ∑ j ∈ range M ×ˢ range M, Q (s * M + j.1) (t * M + j.2) * (√(1 / (b✝ j.1 + b✝ j.2)) ^ 3 * gs (√(1 / (b✝ j.1 + b✝ j.2)) ^ 2) n u)
        --> q : ∀ (s_1 t_1 : Fin 3 → Fin 3 → List Ft), SP U V f (kp (id s t) s_1 t_1) x = ∑ z, ∑ j ∈ range M ×ˢ range M, Q (s * M + j.1) (t * M + j.2) * bil (√(1 / (b✝ j.1 + b✝ j.2))) (feat U x (s_1 z.1 z.2.1) z.2.2) (feat U x (t_1 z.1 z.2.1) z.2.2)
        --> b : SP U V f (kp (id s t) (C t) (C s)) x = K s t
        simp only [SP] at a b
        --> a : ∑ i, ∑ j, ev (env U V f i j x) (kp (id s t) (C s) (C t)) = K s t
        --> b : ∑ i, ∑ j, ev (env U V f i j x) (kp (id s t) (C t) (C s)) = K s t
        simp only [SP, tG]; split_ifs <;> simp only [ev_neg, ev_add, sum_neg_distrib, sum_add_distrib, a, b]; /-> h✝ : s = t  ⊢ -(K s t + ∑ x_1, ∑ x_2, ev (env U V f x_1 x_2 x) (Pl.c 0)) = -(K s t + 0) -/ simp
      rw [sum_range_succ, ih (by omega), sum_range_succ, this s le_rfl, sum_congr rfl fun t h => (this t (mem_range.1 h).le).trans (by rw [if_neg (mem_range.1 h).ne'])]
      --> ⊢ -∑ s_1 ∈ range s, ∑ t ∈ range s, K s_1 t + (∑ t ∈ range s, -(K s t + K s t) + -(K s s + if s = s then 0 else K s s)) = …
      simp [sum_range_succ, sum_add_distrib, ks _ s]; /-> ⊢ … + (-∑ x ∈ range s, K s x + -∑ x ∈ range s, K s x + -K s s) = -K s s + -∑ x ∈ range s, K s x + (-∑ x ∈ range s, K s x + -∑ s_1 ∈ range s, ∑ t ∈ range s, K s_1 t) -/ ring
  rw [h1 n le_rfl, neg_nonpos]
  --> ⊢ 0 ≤ ∑ s ∈ range n, ∑ t ∈ range n, K s t
  simp only [K, sum_comm (s := range n) (t := univ)]
  --> ⊢ 0 ≤ ∑ y, ∑ x ∈ range n, ∑ x_1 ∈ range n, ∑ j ∈ range M ×ˢ range M, Q (x * M + j.1) (x_1 * M + j.2) * bil (√(1 / (b j.1 + b j.2))) (F x y) (F x_1 y)
  refine sum_nonneg fun z _ => (sos Q hQ (fun i => b (i%M)) (fun _ => hb _) (fun i => F (i/M) z) fun _ => pg_SS ..).trans_eq ?_
  --> z : Fin 3 × Fin 3 × Option (Ix N);  x✝ : z ∈ univ
  --> ⊢ ∑ i ∈ range (n * M), ∑ j ∈ range (n * M), Q i j * bil (√(1 / (b (i % M) + b (j % M)))) (F (i / M) z) (F (j / M) z) = ∑ x ∈ range n, ∑ x_1 ∈ range n, ∑ j ∈ range M ×ˢ range M, Q (x * M + j.1) (x_1 * M + j.2) * bil (√(1 / (b j.1 + b j.2))) (F x z) (F x_1 z)
  simp only [sum_rm, sum_product]; congr! 1; rw [sum_comm]; congr! 3 with t _ a p b q
  --> hb : ∀ (i : ℕ), 0 < b✝ i
  --> e : ∀ s < n, ∀ t ≤ s, id s t < 2048 ∧ f (id s t) = fun n u => ∑ j ∈ range M ×ˢ range M, Q (s * M + j.1) (t * M + j.2) * (√(1 / (b✝ j.1 + b✝ j.2)) ^ 3 * gs (√(1 / (b✝ j.1 + b✝ j.2)) ^ 2) n u)
  --> a✝¹ : x✝ ∈ range n;  t : ℕ;  a✝ : t ∈ range n;  a : ℕ;  p : a ∈ range M;  b : ℕ;  q : b ∈ range M
  --> ⊢ Q (x✝ * M + a) (t * M + b) * bil (√(1 / (b✝ ((x✝ * M + a) % M) + b✝ ((t * M + b) % M)))) (F ((x✝ * M + a) / M) z) (F ((t * M + b) / M) z) = Q (x✝ * M + a) (t * M + b) * bil (√(1 / (b✝ a + b✝ b))) (F x✝ z) (F t z)
  rw [mem_range] at p q
  --> p : a < M;  q : b < M
  simp [Nat.mod_eq_of_lt, p, q, mul_comm _ M, Nat.mul_add_div (Nat.zero_lt_of_lt p), Nat.div_eq_of_lt]
def trG := s3 fun a => gp (l3 a) (l3 a)
def pP := s3 fun a => u1 (l3 a) * u1 (l3 a)
def hP (k : ℕ) (s t : Bool) := s3 fun a => s3 fun b => u2 (s,a) (t,b) * RP k (e2 a b)
def tM (k : ℕ) : Pl := let F := X (fv k 0)
  [X 3 * (F * pP), -(X 3 * F), F, -(hP k false false + hP k true true), .c 2 * hP k false true,
   -s3 fun a => s3 fun b => s3 fun c => s3 fun d => u2 (l3 a) (l3 b) * u2 (r3 c) (r3 d) * RP k (e2 a b + e2 c d),
   X 3 * (F * trG), -(X 3 * (F * pP)), F * ((s3 fun a => s3 fun b => u2 (r3 b) (l3 a) * u2 (r3 b) (l3 a)) - X 3 * trG),
   X 3 * (F * trG), -((.c 1 - X 3) * F), -F, -F, -(X 3 * F)].getD k (.c 0)
def fM (S T : ℝ) (m : ℕ → ℝ) (k : ℕ) : Fam := fun n u =>
  if k = 10 then m k * qq * (-2 * S^3 * gs (S^2) n u) else if k = 1 ∨ k = 4 then m k * qq * Bo S n u else if k = 2 ∨ k = 3 then m k * qq * (Bo S n u - Bo T n u) else
  if k = 5 then m k * qq * Bo T n u else if k = 11 then m k * gs (T^2) n u else if k = 12 then m k * (T^5/2 * gs (T^2) n u - Bo T (n+2) u) else m k * gs 0 n u
def sA (U : Cf N → ℝ) (F) (s t : Bool) (x) := ∑ i, ∑ j, ∑ a, ∑ b, dd (bv (cond s j i,a)) (dd (bv (cond t j i,b)) U) x * RD (e2 a b) F (ps x i - ps x j)
def sAA (U : Cf N → ℝ) (F x) := ∑ i, ∑ j, ∑ a, ∑ b, ∑ c, ∑ d, dd (bv (i,a)) (dd (bv (i,b)) U) x * dd (bv (j,c)) (dd (bv (j,d)) U) x * RD (e2 a b + e2 c d) F (ps x i - ps x j)
def sB (U : Cf N → ℝ) (n F x) := ∑ i, ∑ a, ∑ b, dd (bv (i,a)) (dd (bv (i,b)) U) x * bg n (RD (e2 a b) F) (ps x i)
def s2 (g : V3 → ℝ) (x : Cf N) := ∑ i, ∑ j, g (ps x i - ps x j)
lemma sc3 (g : Fin 3 → Fin N → ℝ) : ∑ a, ∑ i, g a i = ∑ i, ∑ a, g a i := sum_comm
lemma quadr (U : Cf N → ℝ) (n T x) (a κ : ℝ) : 0 ≤ a^2 * Q0 (ps x) n (-1) (lr T) + a * κ * (sA U (Bo T) false false x + sA U (Bo T) true true x - 2 * sB U n (Bo T) x) + κ^2 * sAA U (Bo T) x := by
  have := QQ_Bo (J := Fin N × Option (Fin 3 × Fin 3)) (fun z => z.2.elim a fun c => κ * dd (bv (z.1,c.1)) (dd (bv (z.1,c.2)) U) x) (fun z => z.2.elim 0 fun c => e2 c.1 c.2) (fun z => ps x z.1) T n (-a)
  --> this : 0 ≤ QQ (fun z => z.2.elim a fun c => κ * dd (bv (z.1, c.1)) (dd (bv (z.1, c.2)) U) x) (fun z => z.2.elim 0 fun c => e2 c.1 c.2) (fun z => ps x z.1) n (-a) fun x => RD x (Bo T)
  have s a b : sg (e2 a b) = 1 := by fin_cases a <;> fin_cases b <;> simp [sg, e2]
  simp only [QQ, Fintype.sum_prod_type, Fintype.sum_option, Option.elim, s, show sg 0 = 1 by simp [sg], mul_one, add_zero, zero_add, sum_add_distrib, sc3 (N := N), show RD 0 (Bo T) = lr T from rfl] at this
  simp only [Q0, sA, sB, sAA, cond, mul_assoc, mul_left_comm (dd _ _ _) κ, mul_left_comm (dd _ _ _) a, ← mul_sum _ _ κ, ← mul_sum _ _ a] at this ⊢
  linarith
lemma sD_eq (U : Cf N → ℝ) (S T n x) : ∑ a, ∑ c, dd (bv a) (dd (bv c) U) x * dd (bv a) (dd (bv c) (Vs S T n)) x = qq * (sA U (Bo S) false false x - sB U n (Bo T) x - sA U (Bo S) false true x) := by
  simp only [Fintype.sum_prod_type, Vs_dd, mul_left_comm _ qq, ← mul_sum _ _ qq]; congr 1
  --> ⊢ ∑ i, ∑ i_1, ∑ i_2, ∑ i_3, dd (bv (i, i_1)) (dd (bv (i_2, i_3)) U) x * ((if i = i_2 then ∑ l, RD (e2 i_1 i_3) (Bo S) (ps x i - ps x l) - bg n (RD (e2 i_1 i_3) (Bo T)) (ps x i) else 0) - RD (e2 i_1 i_3) (Bo S) (ps x i - ps x i_2)) = … - sA U (Bo S) false true x
  simp [sA, sB, mul_sub, mul_sum, sc3 (N := N)]
lemma sum_tM (u : T0 U) {S T m} (p : 0 < S) (e : ∀ k < 15, f k = fM S T m k) : ∑ k ∈ range 15, SP U V f (tM k) x =
    (m 0 - m 7) * ∑ a, dd (bv a) U x ^ 2 - N * (m 1 * qq * lr S 0 + m 13) + m 2 * qq * (s2 (lr S) x - s2 (lr T) x)
    - m 3 * qq * (sA U (Bo S) false false x + sA U (Bo S) true true x - sA U (Bo T) false false x - sA U (Bo T) true true x) + 2 * m 4 * qq * sA U (Bo S) false true x
    - m 5 * qq * sAA U (Bo T) x + (m 6 + m 9) * ∑ a, GG U (bv a) (bv a) x - m 10 * qq * ∑ i, ∑ j, (1 - if i = j then 1 else 0) * ∑ a, RD (e2 a a) (Bo S) (ps x i - ps x j)
    - m 11 * s2 (ga (T^2)) x - m 12 * (T^5/2 * s2 (ga (T^2)) x - s2 (RD 0 fun n => Bo T (n+2)) x) := by
  have r a b x : RD (e2 a b) (fun n u => Bo S n u - Bo T n u) x = RD (e2 a b) (Bo S) x - RD (e2 a b) (Bo T) x := by simp only [RD2]; /-> ⊢ (4 * x a * x b * (Bo S 2 (nq x) - Bo T 2 (nq x)) - if a = b then 2 * (Bo S 1 (nq x) - Bo T 1 (nq x)) else 0) = (4 * x a * x b * Bo S 2 (nq x) - if a = b then 2 * Bo S 1 (nq x) else 0) - (4 * x a * x b * Bo T 2 (nq x) - if a = b then 2 * Bo T 1 (nq x) else 0) -/ split_ifs <;> ring
  have g0 u : gs 0 0 u = 1 := by simp [gs]
  unfold fM at e
  --> e : ∀ k < 15, f k = fun n u => if k = 10 then m k * qq * (-2 * S ^ 3 * gs (S ^ 2) n u) else if k = 1 ∨ k = 4 then m k * qq * Bo S n u else if k = 2 ∨ k = 3 then m k * qq * (Bo S n u - Bo T n u) else if k = 5 then m k * qq * Bo T n u else if k = 11 then m k * gs (T ^ 2) n u else if k = 12 then m k * (T ^ 5 / 2 * gs (T ^ 2) n u - Bo T (n + 2) u) else m k * gs 0 n u
  simp only [lap_Bo p]
  --> ⊢ ∑ k ∈ range 15, SP U V f (tM k) x = … - m 10 * qq * ∑ x_1, ∑ x_2, (1 - if x_1 = x_2 then 1 else 0) * (-2 * S ^ 3 * ga (S ^ 2) (ps x x_1 - ps x x_2)) - m 11 * s2 (ga (T ^ 2)) x - …
  simp only [sum_range_succ, sum_range_zero, tM, List.getD_cons_succ, List.getD_cons_zero, List.getD_nil, SP, pP, hP, trG, ev_mul, ev_add, ev_neg, ev_sub, ev_s3, ev_X, ev_c, env_3, env_f, ev_RP, ev_u1 u, ev_u2 u, ev_gp u, ix, cond, Nat.reduceLT, e,
    Nat.reduceEqDiff, or_false, or_true, if_true, if_false, RD_mul, g0, r, mul_left_comm _ (m _ * qq)]
  simp only [sum_neg_distrib, ← mul_sum _ _ (m _ * qq), mul_left_comm _ (m _ * qq), ← mul_sum _ _ (m _), ← mul_sum _ _ (T^5/2), ← mul_sum _ _ (2:ℝ), sum_add_distrib, sum_sub_distrib, mul_sub, ite_mul, one_mul, mul_one, zero_mul, sum_ite_eq, mem_univ, if_true,
    sub_self, sum_const, card_univ, Fintype.card_fin, nsmul_eq_mul, s2, sA, sAA, cond, lr, ← RDg, RD0, Fintype.sum_prod_type, GG, sc3 (N := N), sq (dd _ _ _), Int.cast_one, Int.cast_zero, Int.cast_ofNat, zero_add]
  ring
def MOK (S T : ℝ) (m : ℕ → ℝ) (L : ℝ) := 0 < T ∧ 2 * T ≤ S ∧ m 0 = 1 ∧ m 1 = 1 ∧ m 2 = 1 ∧ m 4 = m 3 ∧ m 10 = m 9 ∧ 0 < m 3 ∧ m 3 ^ 2 ≤ m 5 ∧ m 6 ^ 2 ≤ 4 * m 3 * m 7 ∧ 0 ≤ m 11 ∧ 0 ≤ m 12 ∧
  2 * L < m 13 - qq * (mm / (2 * T^2)) + (m 11 / T^3 - 2 * qq * m 9) * mm
lemma master {S T m L n E} {Us : ℕ → Cf N → ℝ} (A : AG (Vs S T n) E Us) (h : MOK S T m L) (e : ∀ k < 15, f k = fM S T m k) :
    Nn Us fun l x => ∑ a, dd (bv a) (Us l) x ^ 2 + 2 * Vs S T n x + qq * bb n (lr T) - N * (qq * lr S 0 + m 13) + (2 * qq * m 9 * T^3 - 2 * m 11) * ∑ i, bg n (ga (T^2)) (ps x i)
      + m 11 * bb n (ga (T^2)) - ∑ k ∈ range 15, SP (Us l) (Vs S T n) f (tM k) x := by
  obtain ⟨t, _, m0, m1, m2, m4, m10, m3, m5, m7, m11, m12, -⟩ := h
  --> t : 0 < T;  left✝ : 2 * T ≤ S;  m0 : m 0 = 1;  m1 : m 1 = 1;  m2 : m 2 = 1;  m4 : m 4 = m 3
  --> m10 : m 10 = m 9;  m3 : 0 < m 3;  m5 : m 3 ^ 2 ≤ m 5;  m7 : m 6 ^ 2 ≤ 4 * m 3 * m 7;  m11 : 0 ≤ m 11
  --> m12 : 0 ≤ m 12
  obtain ⟨α, m6⟩ : ∃ α, m 6 = 4 * m 3 * α := ⟨m 6 / (4 * m 3), by field_simp⟩
  replace m7 : 4 * m 3 * α^2 ≤ m 7 := le_of_mul_le_mul_left (by rw [m6] at m7; linarith) m3
  refine (A.nadd (A.nsum (S := univ) fun a _ => A.nforce (κ := 2 * m 3) (by positivity) α a) (A.nsum (S := univ) fun a _ => A.neq (.const (-(m 6 + m 9)/2)) a a)).mono fun l x => ?_
  --> l : ℕ;  x : Cf N
  --> ⊢ ∑ a, 2 * m 3 * (∑ c, dd (bv a) (dd (bv c) (Us l)) x * dd (bv a) (dd (bv c) (Vs S T n)) x - 2 * α * dd (bv a) (dd (bv a) (Vs S T n)) x + 2 * α ^ 2 * dd (bv a) (Us l) x ^ 2) + ∑ a, (2 * (-(m 6 + m 9) / 2 * (GG (Us l) (bv a) (bv a) x - dd (bv a) (dd (bv a) (Vs S T n)) x)) + Lop (Us l) (fun x => -(m 6 + m 9) / 2) x * dd (bv a) (dd (bv a) (Us l)) x) ≤ …
  simp only [Lop, ds, dd_const, zero_mul, mul_zero, sub_zero, sum_const_zero, add_zero, ← mul_sum, sum_add_distrib, sum_sub_distrib]
  rw [sum_tM (A.s l).t (by linarith) e, sD_eq, m0, m1, m2, m4, m6, m10]
  have h1 := sum_congr (s₁ := univ) rfl fun i _ => Vs_lap t S n i x
  --> h1 : ∑ i, ∑ a, dd (bv (i, a)) (dd (bv (i, a)) (Vs S T n)) x = ∑ i, qq * (∑ j, (1 - if i = j then 1 else 0) * ∑ a, RD (e2 a a) (Bo S) (ps x i - ps x j) + 2 * T ^ 3 * bg n (ga (T ^ 2)) (ps x i))
  --> ⊢ (long)
  rw [← Fintype.sum_prod_type', ← mul_sum, sum_add_distrib, ← mul_sum] at h1
  --> h1 : ∑ x_1, dd (bv (x_1.1, x_1.2)) (dd (bv (x_1.1, x_1.2)) (Vs S T n)) x = qq * (∑ x_1, ∑ j, (1 - if x_1 = j then 1 else 0) * ∑ a, RD (e2 a a) (Bo S) (ps x x_1 - ps x j) + 2 * T ^ 3 * ∑ i, bg n (ga (T ^ 2)) (ps x i))
  --> ⊢ (long)
  have h2 := quadr (Us l) n T x 1 (-m 3)
  --> h2 : 0 ≤ 1 ^ 2 * Q0 (ps x) n (-1) (lr T) + 1 * -m 3 * (sA (Us l) (Bo T) false false x + sA (Us l) (Bo T) true true x - 2 * sB (Us l) n (Bo T) x) + (-m 3) ^ 2 * sAA (Us l) (Bo T) x
  --> ⊢ (long)
  have h3 := mul_le_mul_of_nonneg_right m5 (quadr (Us l) n T x 0 1)
  --> h3 : m 3 ^ 2 * (0 ^ 2 * Q0 (ps x) n (-1) (lr T) + 0 * 1 * (sA (Us l) (Bo T) false false x + sA (Us l) (Bo T) true true x - 2 * sB (Us l) n (Bo T) x) + 1 ^ 2 * sAA (Us l) (Bo T) x) ≤ m 5 * (0 ^ 2 * Q0 (ps x) n (-1) (lr T) + 0 * 1 * (sA (Us l) (Bo T) false false x + sA (Us l) (Bo T) true true x - 2 * sB (Us l) n (Bo T) x) + 1 ^ 2 * sAA (Us l) (Bo T) x)
  --> ⊢ (long)
  have h4 := mul_le_mul_of_nonneg_right m7 (show 0 ≤ ∑ a, dd (bv a) (Us l) x ^ 2 by positivity)
  --> h4 : 4 * m 3 * α ^ 2 * ∑ a, dd (bv a) (Us l) x ^ 2 ≤ m 7 * ∑ a, dd (bv a) (Us l) x ^ 2  ⊢ (long)
  have h5 := QQ_pos 1 0 (ps x) t n (-1)
  --> h5 : 0 ≤ QQ 1 0 (ps x) n (-1) fun x => RD x (gs (T ^ 2))  ⊢ (long)
  have h6 := QQ_tail 1 0 (ps x) t n 0
  --> h6 : (QQ 1 0 (ps x) n 0 fun x => RD x fun n => Bo T (n + 2)) ≤ T ^ 5 / 2 * QQ 1 0 (ps x) n 0 fun x => RD x (gs (T ^ 2))
  --> ⊢ (long)
  have := qq0
  --> this : 0 < qq  ⊢ (long)
  simp only [QQ0, RDg, Q0, s2, Prod.mk.eta] at h1 h2 h5 h6 ⊢
  --> h2 : 0 ≤ 1 ^ 2 * (∑ i, ∑ j, lr T (ps x i - ps x j) + 2 * -1 * ∑ i, bg n (lr T) (ps x i) + (-1) ^ 2 * bb n (lr T)) + … + (-m 3) ^ 2 * sAA (Us l) (Bo T) x
  --> h1 : ∑ x_1, dd (bv x_1) (dd (bv x_1) (Vs S T n)) x = …
  --> h5 : 0 ≤ ∑ x_1, ∑ x_2, ga (T ^ 2) (ps x x_1 - ps x x_2) + 2 * -1 * ∑ x_1, bg n (ga (T ^ 2)) (ps x x_1) + (-1) ^ 2 * bb n (ga (T ^ 2))
  --> h6 : ∑ i, ∑ j, RD 0 (fun n => Bo T (n + 2)) (ps x i - ps x j) + 2 * 0 * ∑ i, bg n (RD 0 fun n => Bo T (n + 2)) (ps x i) + 0 ^ 2 * bb n (RD 0 fun n => Bo T (n + 2)) ≤ T ^ 5 / 2 * (∑ x_1, ∑ x_2, ga (T ^ 2) (ps x x_1 - ps x x_2) + 2 * 0 * ∑ x_1, bg n (ga (T ^ 2)) (ps x x_1) + 0 ^ 2 * bb n (ga (T ^ 2)))
  --> ⊢ (long)
  have h7 : sA (Us l) (Bo S) true true x = sA (Us l) (Bo S) false false x := by rw [sA, sum_comm, sA]; simp only [cond]; congr! 5; /-> x✝³ : Fin N;  a✝³ : x✝³ ∈ univ;  x✝² : Fin N;  a✝² : x✝² ∈ univ;  x✝¹ : Fin 3;  a✝¹ : x✝¹ ∈ univ;  x✝ : Fin 3;  a✝ : x✝ ∈ univ  ⊢ RD (e2 x✝¹ x✝) (Bo S) (ps x x✝² - ps x x✝³) = RD (e2 x✝¹ x✝) (Bo S) (ps x x✝³ - ps x x✝²) -/ exact RD2_comm ..
  rw [h7, Vs_eq]
  linear_combination m 9 * h1 + qq * h2 + qq * h3 + h4 + m 11 * h5 + m 12 * h6
theorem lower {S T m L} (h : MOK S T m L) (e : ∀ k < 15, f k = fM S T m k)
    (cert : ∀ N n E (Us : ℕ → Cf N → ℝ), AG (Vs S T n) E Us → Nn Us fun l x => ∑ k ∈ range 15, SP (Us l) (Vs S T n) f (tM k) x) : Claim L := by
  obtain ⟨pT, hS, -, -, -, -, -, -, -, -, m11, -, hL⟩ := id h
  --> pT : 0 < T;  hS : 2 * T ≤ S;  m11 : 0 ≤ m 11
  --> hL : 2 * L < m 13 - qq * (mm / (2 * T ^ 2)) + (m 11 / T ^ 3 - 2 * qq * m 9) * mm
  have pS : 0 < S := by linarith
  have q0 := qq0; have := mm0
  --> q0 : 0 < qq;  this : 0 < mm
  obtain ⟨c, hc⟩ : ∃ c, c * T^3 = 2 * m 11 - 2 * qq * m 9 * T^3 := ⟨_, div_mul_cancel₀ _ (by positivity)⟩
  set B := mm/(2*T^2) with hB
  obtain ⟨t, pt, l1, l2⟩ := ((ContinuousAt.eventually_lt (x₀ := (0:ℝ)) (f := fun t => (1 + |c| * t*4*(1+T^2)/qq) * (2*L + qq * (B+t)) + |c| * t*(4*(1+T^2)*(B+lr S 0) + (mm/2+1/2+T)))
    (g := fun _ => m 13 + (m 11 / T^3 - 2 * qq * m 9) * mm) (by fun_prop) (by fun_prop) (by simp; linarith)).and (ge_mem_nhds pT)).exists_gt
  --> t : ℝ;  pt : 0 < t
  --> l1 : (1 + |c| * t * 4 * (1 + T ^ 2) / qq) * (2 * L + qq * (B + t)) + |c| * t * (4 * (1 + T ^ 2) * (B + lr S 0) + (mm / 2 + 1 / 2 + T)) < m 13 + (m 11 / T ^ 3 - 2 * qq * m 9) * mm
  --> l2 : t ≤ T
  filter_upwards [inside pT hS pt l2, (pi_sr pT).bge (sub_lt_self _ pt)] with n ins bge ψ s
  --> n : ℕ
  --> ins : ∀ (N : ℕ) (x : Fin N → V3), ↑n ^ 3 * mm - T ^ 3 * ∑ i, bg n (ga (T ^ 2)) (x i) ≤ t * (4 * (1 + T ^ 2) * Q0 x n (-1) (lr S) + ↑n ^ 3 * (mm / 2 + 1 / 2 + T))
  --> bge : ↑n ^ 3 * (mm / (2 * T ^ 2) - t) ≤ bb n (sr T);  ψ : (Fin (n ^ 3) → Space) → ℝ
  --> s : IsState (n ^ 3) (n ^ 3 / 2) ψ  ⊢ ↑n ^ 3 * L ≤ energy (coulomb n) ψ
  have v := Vs_bs (N := n^3) S T n
  --> v : Bs (Vs S T n)
  obtain ⟨_, b⟩ := v.2 []
  --> b : ∀ (x : Cf (n ^ 3)), |dl [] (Vs S T n) x| ≤ w✝
  have uc : UniformContinuous (Vs (N := n^3) S T n) := by
    have p (i : Fin (n^3)) : UniformContinuous (ps · i) := (PiLp.uniformContinuous_ofLp 2 _).comp (Pi.uniformContinuous_proj _ i)
    rw [funext (Vs_eq S T n)]
    --> ⊢ UniformContinuous fun x => qq / 2 * ∑ i, ∑ j, lr S (ps x i - ps x j) + -qq * ∑ i, bg n (lr T) (ps x i)
    exact ((uniformContinuous_sum _ fun i _ => uniformContinuous_sum _ fun j _ => (lr_uc pS n).1.comp ((p i).sub (p j))).const_mul' _).add ((uniformContinuous_sum _ fun i _ => (lr_uc pT n).2.comp (p i)).const_mul' _)
  obtain ⟨E, hE, ex⟩ := approx v.1 b uc s
  --> E : ℝ;  hE : E ≤ energy (Vs S T n) ψ
  --> ex : ∀ ε > 0, ∃ U, St U ∧ (av U fun x => res (Vs S T n) U E x ^ 2) ≤ ε ^ 2
  choose Us a1 a2 using fun k : ℕ => ex (1/(k+1)) (by positivity)
  --> Us : ℕ → Cf (n ^ 3) → ℝ;  a1 : ∀ (k : ℕ), St (Us k)
  --> a2 : ∀ (k : ℕ), (av (Us k) fun x => res (Vs S T n) (Us k) E x ^ 2) ≤ (1 / (↑k + 1)) ^ 2
  have A : AG _ E Us := ⟨v, a1, a2⟩
  --> A : AG (Vs S T n) E Us
  have sle {g v} (p : PI g v) (x : Cf (n^3)) : ∑ i, bg n g (ps x i) ≤ n^3 * v := (sum_le_sum fun i _ => p.le ..).trans (by simp)
  have hQ (x : Cf (n^3)) : Q0 (ps x) n (-1) (lr S) ≤ 2 * Vs S T n x / qq + bb n (lr T) + n^3 * B := by
    have a : ∑ i, bg n (lr T) (ps x i) ≤ ∑ i, bg n (lr S) (ps x i) := sum_le_sum fun i _ =>
      integral_mono (ContinuousOn.integrableOn_compact bx_c (by fun_prop)) (ContinuousOn.integrableOn_compact bx_c (by fun_prop)) fun _ => Bo_mono (by linarith) ..
    have b := mul_left_cancel₀ q0.ne' ((bb_split pS n).symm.trans (bb_split pT n))
    --> b : bb n (lr S) + bb n (sr S) = bb n (lr T) + bb n (sr T)
    have c : 0 ≤ bb n (sr S) := integral_nonneg fun _ => (pi_sr pS).pos ..
    have d : bb n (sr T) ≤ n^3 * B := (pi_sr pT).ble n
    rw [Q0, Vs_eq]; field_simp; /-> ⊢ ∑ i, ∑ j, lr S (ps x i - ps x j) + -(2 * ∑ i, bg n (lr S) (ps x i)) + bb n (lr S) ≤ ∑ i, ∑ j, lr S (ps x i - ps x j) + -(2 * ∑ i, bg n (lr T) (ps x i)) + bb n (lr T) + ↑n ^ 3 * B -/ linarith only [a, b, c, d]
  have key : 0 ≤ (1 + |c| * t*4*(1+T^2)/qq) * (2*E + qq * bb n (lr T) - n^3 * (qq * lr S 0 + 2*L + qq * (B+t))) := by
    have fin {r : ℝ} (h : Nn Us fun _ _ => r) : 0 ≤ r := by
      obtain ⟨q, a, b, c⟩ := h
      --> h : MOK S T m L;  hc : c✝ * T ^ 3 = 2 * m 11 - 2 * qq * m 9 * T ^ 3
      --> l1 : (1 + |c✝| * t * 4 * (1 + T ^ 2) / qq) * (2 * L + qq * (B + t)) + |c✝| * t * … < …
      --> q : ℕ → Cf (n ^ 3) → ℝ;  a : ∀ (k : ℕ), T0 (q k)
      --> b : ∀ (k : ℕ) (x : Cf (n ^ 3)), q k x ≤ (fun x x_1 => r) k x
      --> c : Tendsto (fun k => av (Us k) (q k)) atTop (𝓝 0)
      exact le_of_tendsto' c fun k => ((a1 k).mono (b k)).trans_eq ((a1 k).const r)
    refine fin ((A.nadd (A.nadd (master A h e) (cert _ _ _ _ A)) (A.nen (1 + |c| * t*4*(1+T^2)/qq))).mono fun l x => ?_)
    --> l : ℕ;  x : Cf (n ^ 3)
    --> ⊢ ∑ a, dd (bv a) (Us l) x ^ 2 + 2 * Vs S T n x + qq * bb n (lr T) - ↑(n ^ 3) * (qq * lr S 0 + m 13) + (2 * qq * m 9 * T ^ 3 - 2 * m 11) * ∑ i, bg n (ga (T ^ 2)) (ps x i) + m 11 * bb n (ga (T ^ 2)) - ∑ k ∈ range 15, SP (Us l) (Vs S T n) f (tM k) x + ∑ k ∈ range 15, SP (Us l) (Vs S T n) f (tM k) x + … * (2 * E - 2 * Vs S T n x - ∑ a, dd (bv a) (Us l) x ^ 2) ≤ (1 + |c| * t * 4 * (1 + T ^ 2) / qq) * …
    have y := mul_le_mul_of_nonneg_right (le_abs_self c) (show 0 ≤ n^3 * mm - T^3 * ∑ i, bg n (ga (T^2)) (ps x i) by grw [sle (pi_ga pT)]; field_simp; /-> ⊢ 0 ≤ ↑n ^ 3 * mm * (1 - 1) -/ simp)
    --> y : c * (↑n ^ 3 * mm - T ^ 3 * ∑ i, bg n (ga (T ^ 2)) (ps x i)) ≤ |c| * (↑n ^ 3 * mm - T ^ 3 * ∑ i, bg n (ga (T ^ 2)) (ps x i))
    have p : 0 ≤ ∑ a, dd (bv a) (Us l) x ^ 2 := by positivity
    push_cast
    --> ⊢ … - ↑n ^ 3 * (qq * lr S 0 + m 13) + … + m 11 * bb n (ga (T ^ 2)) - … + … + … ≤ …
    linear_combination (norm := skip) y + |c| * ins _ (ps x) + |c| * t*4*(1+T^2) * hQ x + |c| * t*4*(1+T^2)/qq * p + m 11 * (pi_ga pT).ble n + n^3 * l1.le + (∑ i, bg n (ga (T^2)) (ps x i) - n^3*mm/T^3) * hc
    apply le_of_eq; field_simp; ring
  replace key := nonneg_of_mul_nonneg_right key (by positivity)
  --> key : 0 ≤ 2 * E + qq * bb n (lr T) - ↑n ^ 3 * (qq * lr S 0 + 2 * L + qq * (B + t))
  have c2 : Continuous (ψ · ^ 2) := s.1.continuous.pow 2
  have k2 : HasCompactSupport (ψ · ^ 2) := s.2.1.comp_left (g := (· ^ 2)) (by simp)
  have i1 : Integrable fun x => Vs S T n x * ψ x ^ 2 := (v.1.df.continuous.mul c2).integrable_of_hasCompactSupport k2.mul_left
  have i2 := (c2.integrable_of_hasCompactSupport (μ := volume) k2).const_mul (qq/2 * (bb n (lr T) - n^3 * (lr S 0 + B + t)))
  --> i2 : Integrable (fun x => qq / 2 * (bb n (lr T) - ↑n ^ 3 * (lr S 0 + B + t)) * ψ x ^ 2) volume
  have := integral_mono_ae (i1.fun_add i2) ((coulomb_loc n).integrable_smul_right_of_hasCompactSupport c2 k2) (ae_distinct.mono fun x d => by
    --> x : Cf (n ^ 3);  d : ∀ (i j : Fin (n ^ 3)), i ≠ j → ps x i - ps x j ≠ 0
    --> ⊢ (fun i => Vs S T n i * ψ i ^ 2 + qq / 2 * (bb n (lr T) - ↑n ^ 3 * (lr S 0 + B + t)) * ψ i ^ 2) x ≤ (fun x => coulomb n x • ψ x ^ 2) x
    simp only [← add_mul, smul_eq_mul]; gcongr
    --> ⊢ Vs S T n x + qq / 2 * (bb n (lr T) - ↑n ^ 3 * (lr S 0 + B + t)) ≤ coulomb n x
    have a i j : qq * lr S (ps x i - ps x j) - (if i = j then qq * lr S 0 else 0) ≤ if i = j then 0 else cl (ps x i - ps x j) := by
      split_ifs with h; simp [h]; grw [cl, split pS (d i j h), ← sr0]; /-> h : ¬i = j  ⊢ qq * lr S (ps x i - ps x j) - 0 ≤ qq * (lr S (ps x i - ps x j) + 0) -/ simp
    grw [coulomb_eq, ← sum_le_sum fun i _ => sum_le_sum fun j _ => a i j]
    --> ⊢ … ≤ (∑ i, ∑ i_1, (qq * lr S (ps x i - ps x i_1) - if i = i_1 then qq * lr S 0 else 0)) / 2 - ∑ i, bg n cl (ps x i) + bb n cl / 2
    simp [Vs_eq, bb_split pT, bg_split pT, ← mul_sum, sum_add_distrib]
    --> ⊢ qq / 2 * ∑ i, ∑ j, lr S (ps x i - ps x j) + -(qq * ∑ i, bg n (lr T) (ps x i)) + … ≤ (qq * ∑ i, ∑ i_1, lr S (ps x i - ps x i_1) - ↑n ^ 3 * (qq * lr S 0)) / 2 - qq * (∑ i, bg n (lr T) (ps x i) + ∑ x_1, bg n (sr T) (ps x x_1)) + qq * (bb n (lr T) + bb n (sr T)) / 2
    linear_combination qq * sle (pi_sr pT) x + qq/2 * bge - qq/2*n^3*hB)
  --> this : ∫ (x : Cf (n ^ 3)), Vs S T n x * ψ x ^ 2 + qq / 2 * (bb n (lr T) - ↑n ^ 3 * (lr S 0 + B + t)) * ψ x ^ 2 ≤ ∫ (x : Cf (n ^ 3)), coulomb n x • ψ x ^ 2
  simp only [integral_add i1 i2, integral_const_mul, s.2.2.2, smul_eq_mul] at this
  --> this : (∫ (a : Cf (n ^ 3)), Vs S T n a * ψ a ^ 2) + … * 1 ≤ ∫ (x : Cf (n ^ 3)), coulomb n x * ψ x ^ 2
  unfold energy at hE ⊢; /-> hE : E ≤ kinetic ψ + ∫ (x : Fin (n ^ 3) → Space), Vs S T n x * ψ x ^ 2  ⊢ ↑n ^ 3 * L ≤ kinetic ψ + ∫ (x : Fin (n ^ 3) → Space), coulomb n x * ψ x ^ 2 -/ linarith only [this, hE, key]
end W
end
noncomputable section
namespace W
open Real Finset Filter Topology
/-! ## Generated data: labels, vector fields and features -/
def z0 := Pl.c (.ofNat (nat_lit 0))
def labs : List (List (List Pl)) := [[[(Pl.c (Int.ofNat (nat_lit 1)))], [(Pl.n (nat_lit 16) (Pl.c (Int.negSucc (nat_lit 0))) (Pl.n (nat_lit 13) (Pl.c (Int.ofNat (nat_lit 1))) z0))], [(Pl.n (nat_lit 58) (Pl.c (Int.ofNat (nat_lit 1))) (Pl.n (nat_lit 34) (Pl.c (Int.ofNat (nat_lit 1))) z0))], [(Pl.n (nat_lit 50) (Pl.c (Int.ofNat (nat_lit 1))) (Pl.n (nat_lit 42) (Pl.c (Int.ofNat (nat_lit 1))) (Pl.n (nat_lit 26) (Pl.c (Int.ofNat (nat_lit 1))) (Pl.n (nat_lit 18) (Pl.c (Int.ofNat (nat_lit 1))) z0))))], [(Pl.n (nat_lit 55) (Pl.c (Int.ofNat (nat_lit 1))) z0)], [(Pl.n (nat_lit 47) (Pl.c (Int.ofNat (nat_l … (9129 more characters)
def W15 : List Pl := [(Pl.n (nat_lit 11) (Pl.c (Int.ofNat (nat_lit 1))) z0), (Pl.n (nat_lit 12) (Pl.c (Int.ofNat (nat_lit 1))) z0), (Pl.n (nat_lit 13) (Pl.c (Int.ofNat (nat_lit 1))) z0)]
def W16 : List Pl := [(Pl.n (nat_lit 13) (Pl.n (nat_lit 13) (Pl.n (nat_lit 11) (Pl.c (Int.ofNat (nat_lit 1))) z0) z0) (Pl.n (nat_lit 12) (Pl.n (nat_lit 12) (Pl.n (nat_lit 11) (Pl.c (Int.ofNat (nat_lit 1))) z0) z0) (Pl.n (nat_lit 11) (Pl.n (nat_lit 11) (Pl.n (nat_lit 11) (Pl.c (Int.ofNat (nat_lit 1))) z0) z0) z0))), (Pl.n (nat_lit 13) (Pl.n (nat_lit 13) (Pl.n (nat_lit 12) (Pl.c (Int.ofNat (nat_lit 1))) z0) z0) (Pl.n (nat_lit 12) (Pl.n (nat_lit 12) (Pl.n (nat_lit 12) (Pl.c (Int.ofNat (nat_lit 1))) z0) (Pl.n (nat_lit 11) (Pl.n (nat_lit 11) (Pl.c (Int.ofNat (nat_lit 1))) z0) z0)) z0)), (Pl.n (nat_lit 13) (Pl.n (nat_lit 13) (Pl.n (nat_lit 13) (Pl.c (Int.ofNat (nat_lit 1))) z0) (Pl.n (nat_lit 12) (Pl.n (nat_lit 12) (Pl.c (Int.ofNat (nat_lit 1))) z0) (Pl.n (nat_lit 11) (Pl.n (nat_lit 11) (Pl.c (Int.ofNat (nat_lit 1))) z0) z0))) z0)]
def W17 : List Pl := [(Pl.n (nat_lit 34) (Pl.n (nat_lit 11) (Pl.c (Int.negSucc (nat_lit 0))) z0) (Pl.n (nat_lit 32) (Pl.n (nat_lit 13) (Pl.c (Int.ofNat (nat_lit 1))) z0) (Pl.n (nat_lit 26) (Pl.n (nat_lit 11) (Pl.c (Int.negSucc (nat_lit 0))) z0) (Pl.n (nat_lit 25) (Pl.n (nat_lit 12) (Pl.c (Int.ofNat (nat_lit 1))) z0) z0)))), (Pl.n (nat_lit 34) (Pl.n (nat_lit 12) (Pl.c (Int.negSucc (nat_lit 0))) z0) (Pl.n (nat_lit 33) (Pl.n (nat_lit 13) (Pl.c (Int.ofNat (nat_lit 1))) z0) (Pl.n (nat_lit 25) (Pl.n (nat_lit 11) (Pl.c (Int.ofNat (nat_lit 1))) z0) (Pl.n (nat_lit 18) (Pl.n (nat_lit 12) (Pl.c (Int.negSucc (nat_lit 0))) z0) z0)))), (Pl.n (nat_lit 33) (Pl.n (nat_lit 12) (Pl.c (Int.ofNat (nat_lit 1))) z0) (Pl.n (nat_lit 32) (Pl.n (nat_lit 11) (Pl.c (Int.ofNat (nat_lit 1))) z0) (Pl.n (nat_lit 26) (Pl.n (nat_lit 13) (Pl.c (Int.negSucc (nat_lit 0))) z0) (Pl.n (nat_lit 18) (Pl.n (nat_lit 13) (Pl.c (Int.negSucc (nat_lit 0))) z0) z0))))]
def W23 : List Pl := [(Pl.n (nat_lit 0) (Pl.c (Int.ofNat (nat_lit 1))) z0), (Pl.n (nat_lit 1) (Pl.c (Int.ofNat (nat_lit 1))) z0), (Pl.n (nat_lit 2) (Pl.c (Int.ofNat (nat_lit 1))) z0), (Pl.n (nat_lit 0) (Pl.c (Int.negSucc (nat_lit 0))) z0), (Pl.n (nat_lit 1) (Pl.c (Int.negSucc (nat_lit 0))) z0), (Pl.n (nat_lit 2) (Pl.c (Int.negSucc (nat_lit 0))) z0)]
def W24 : List Pl := [(Pl.n (nat_lit 11) (Pl.c (Int.ofNat (nat_lit 1))) z0), (Pl.n (nat_lit 12) (Pl.c (Int.ofNat (nat_lit 1))) z0), (Pl.n (nat_lit 13) (Pl.c (Int.ofNat (nat_lit 1))) z0), (Pl.n (nat_lit 14) (Pl.c (Int.ofNat (nat_lit 1))) z0), (Pl.n (nat_lit 15) (Pl.c (Int.ofNat (nat_lit 1))) z0), (Pl.n (nat_lit 16) (Pl.c (Int.ofNat (nat_lit 1))) z0)]
def W25 : List Pl := [(Pl.n (nat_lit 14) (Pl.c (Int.ofNat (nat_lit 1))) z0), (Pl.n (nat_lit 15) (Pl.c (Int.ofNat (nat_lit 1))) z0), (Pl.n (nat_lit 16) (Pl.c (Int.ofNat (nat_lit 1))) z0), (Pl.n (nat_lit 11) (Pl.c (Int.ofNat (nat_lit 1))) z0), (Pl.n (nat_lit 12) (Pl.c (Int.ofNat (nat_lit 1))) z0), (Pl.n (nat_lit 13) (Pl.c (Int.ofNat (nat_lit 1))) z0)]
def W26 : List Pl := [(Pl.n (nat_lit 13) (Pl.n (nat_lit 2) (Pl.n (nat_lit 0) (Pl.c (Int.ofNat (nat_lit 1))) z0) z0) (Pl.n (nat_lit 12) (Pl.n (nat_lit 1) (Pl.n (nat_lit 0) (Pl.c (Int.ofNat (nat_lit 1))) z0) z0) (Pl.n (nat_lit 11) (Pl.n (nat_lit 0) (Pl.n (nat_lit 0) (Pl.c (Int.ofNat (nat_lit 1))) z0) z0) z0))), (Pl.n (nat_lit 13) (Pl.n (nat_lit 2) (Pl.n (nat_lit 1) (Pl.c (Int.ofNat (nat_lit 1))) z0) z0) (Pl.n (nat_lit 12) (Pl.n (nat_lit 1) (Pl.n (nat_lit 1) (Pl.c (Int.ofNat (nat_lit 1))) z0) z0) (Pl.n (nat_lit 11) (Pl.n (nat_lit 1) (Pl.n (nat_lit 0) (Pl.c (Int.ofNat (nat_lit 1))) z0) z0) z0))), (Pl.n (nat_lit 13) (Pl.n (nat_lit 2) (Pl.n (nat_lit 2) (Pl.c (Int.ofNat (nat_lit 1))) z0) z0) (Pl.n (nat_lit 12) (Pl.n (nat_lit 2) (Pl.n (nat_lit 1) (Pl.c (Int.ofNat (nat_lit 1))) z0) z0) (Pl.n (nat_lit 11) (Pl.n (nat_lit 2) (Pl.n (nat_lit 0) (Pl.c (Int.ofNat (nat_lit 1))) z0) z0) z0))), (Pl.n (nat_lit 16) (Pl.n (nat_lit 2) (Pl.n (nat_lit 0) (Pl.c (Int.ofNat (nat_lit 1))) z0) z0) (Pl.n (nat_lit 15) (Pl.n (nat_lit 1) (Pl.n (nat_lit 0) (Pl.c (Int.ofNat (nat_lit 1))) z0) z0) (Pl.n (nat_lit 14) (Pl.n (nat_lit 0) (Pl.n (nat_lit 0) (Pl.c (Int.ofNat (nat_lit 1))) z0) z0) z0))), (Pl.n (nat_lit 16) (Pl.n (nat_lit 2) (Pl.n (nat_lit 1) (Pl.c (Int.ofNat (nat_lit 1))) z0) z0) (Pl.n (nat_lit 15) (Pl.n (nat_lit 1) (Pl.n (nat_lit 1) (Pl.c (Int.ofNat (nat_lit 1))) z0) z0) (Pl.n (nat_lit 14) (Pl.n (nat_lit 1) (Pl.n (nat_lit 0) (Pl.c (Int.ofNat (nat_lit 1))) z0) z0) z0))), (Pl.n (nat_lit 16) (Pl.n (nat_lit 2) (Pl.n (nat_lit 2) (Pl.c (Int.ofNat (nat_lit 1))) z0) z0) (Pl.n (nat_lit 15) (Pl.n (nat_lit 2) (Pl.n (nat_lit 1) (Pl.c (Int.ofNat (nat_lit 1))) z0) z0) (Pl.n (nat_lit 14) (Pl.n (nat_lit 2) (Pl.n (nat_lit 0) (Pl.c (Int.ofNat (nat_lit 1))) z0) z0) z0)))]
def W27 : List Pl := [(Pl.n (nat_lit 16) (Pl.n (nat_lit 2) (Pl.n (nat_lit 0) (Pl.c (Int.ofNat (nat_lit 1))) z0) z0) (Pl.n (nat_lit 15) (Pl.n (nat_lit 1) (Pl.n (nat_lit 0) (Pl.c (Int.ofNat (nat_lit 1))) z0) z0) (Pl.n (nat_lit 14) (Pl.n (nat_lit 0) (Pl.n (nat_lit 0) (Pl.c (Int.ofNat (nat_lit 1))) z0) z0) z0))), (Pl.n (nat_lit 16) (Pl.n (nat_lit 2) (Pl.n (nat_lit 1) (Pl.c (Int.ofNat (nat_lit 1))) z0) z0) (Pl.n (nat_lit 15) (Pl.n (nat_lit 1) (Pl.n (nat_lit 1) (Pl.c (Int.ofNat (nat_lit 1))) z0) z0) (Pl.n (nat_lit 14) (Pl.n (nat_lit 1) (Pl.n (nat_lit 0) (Pl.c (Int.ofNat (nat_lit 1))) z0) z0) z0))), (Pl.n (nat_lit 16) (Pl.n (nat_lit 2) (Pl.n (nat_lit 2) (Pl.c (Int.ofNat (nat_lit 1))) z0) z0) (Pl.n (nat_lit 15) (Pl.n (nat_lit 2) (Pl.n (nat_lit 1) (Pl.c (Int.ofNat (nat_lit 1))) z0) z0) (Pl.n (nat_lit 14) (Pl.n (nat_lit 2) (Pl.n (nat_lit 0) (Pl.c (Int.ofNat (nat_lit 1))) z0) z0) z0))), (Pl.n (nat_lit 13) (Pl.n (nat_lit 2) (Pl.n (nat_lit 0) (Pl.c (Int.ofNat (nat_lit 1))) z0) z0) (Pl.n (nat_lit 12) (Pl.n (nat_lit 1) (Pl.n (nat_lit 0) (Pl.c (Int.ofNat (nat_lit 1))) z0) z0) (Pl.n (nat_lit 11) (Pl.n (nat_lit 0) (Pl.n (nat_lit 0) (Pl.c (Int.ofNat (nat_lit 1))) z0) z0) z0))), (Pl.n (nat_lit 13) (Pl.n (nat_lit 2) (Pl.n (nat_lit 1) (Pl.c (Int.ofNat (nat_lit 1))) z0) z0) (Pl.n (nat_lit 12) (Pl.n (nat_lit 1) (Pl.n (nat_lit 1) (Pl.c (Int.ofNat (nat_lit 1))) z0) z0) (Pl.n (nat_lit 11) (Pl.n (nat_lit 1) (Pl.n (nat_lit 0) (Pl.c (Int.ofNat (nat_lit 1))) z0) z0) z0))), (Pl.n (nat_lit 13) (Pl.n (nat_lit 2) (Pl.n (nat_lit 2) (Pl.c (Int.ofNat (nat_lit 1))) z0) z0) (Pl.n (nat_lit 12) (Pl.n (nat_lit 2) (Pl.n (nat_lit 1) (Pl.c (Int.ofNat (nat_lit 1))) z0) z0) (Pl.n (nat_lit 11) (Pl.n (nat_lit 2) (Pl.n (nat_lit 0) (Pl.c (Int.ofNat (nat_lit 1))) z0) z0) z0)))]
def W28 : List Pl := [(Pl.n (nat_lit 34) (Pl.n (nat_lit 0) (Pl.c (Int.ofNat (nat_lit 1))) z0) (Pl.n (nat_lit 32) (Pl.n (nat_lit 2) (Pl.c (Int.negSucc (nat_lit 0))) z0) (Pl.n (nat_lit 26) (Pl.n (nat_lit 0) (Pl.c (Int.ofNat (nat_lit 1))) z0) (Pl.n (nat_lit 25) (Pl.n (nat_lit 1) (Pl.c (Int.negSucc (nat_lit 0))) z0) z0)))), (Pl.n (nat_lit 34) (Pl.n (nat_lit 1) (Pl.c (Int.ofNat (nat_lit 1))) z0) (Pl.n (nat_lit 33) (Pl.n (nat_lit 2) (Pl.c (Int.negSucc (nat_lit 0))) z0) (Pl.n (nat_lit 25) (Pl.n (nat_lit 0) (Pl.c (Int.negSucc (nat_lit 0))) z0) (Pl.n (nat_lit 18) (Pl.n (nat_lit 1) (Pl.c (Int.ofNat (nat_lit 1))) z0) z0)))), (Pl.n (nat_lit 33) (Pl.n (nat_lit 1) (Pl.c (Int.negSucc (nat_lit 0))) z0) (Pl.n (nat_lit 32) (Pl.n (nat_lit 0) (Pl.c (Int.negSucc (nat_lit 0))) z0) (Pl.n (nat_lit 26) (Pl.n (nat_lit 2) (Pl.c (Int.ofNat (nat_lit 1))) z0) (Pl.n (nat_lit 18) (Pl.n (nat_lit 2) (Pl.c (Int.ofNat (nat_lit 1))) z0) z0)))), (Pl.n (nat_lit 58) (Pl.n (nat_lit 0) (Pl.c (Int.negSucc (nat_lit 0))) z0) (Pl.n (nat_lit 56) (Pl.n (nat_lit 2) (Pl.c (Int.ofNat (nat_lit 1))) z0) (Pl.n (nat_lit 50) (Pl.n (nat_lit 0) (Pl.c (Int.negSucc (nat_lit 0))) z0) (Pl.n (nat_lit 49) (Pl.n (nat_lit 1) (Pl.c (Int.ofNat (nat_lit 1))) z0) z0)))), (Pl.n (nat_lit 58) (Pl.n (nat_lit 1) (Pl.c (Int.negSucc (nat_lit 0))) z0) (Pl.n (nat_lit 57) (Pl.n (nat_lit 2) (Pl.c (Int.ofNat (nat_lit 1))) z0) (Pl.n (nat_lit 49) (Pl.n (nat_lit 0) (Pl.c (Int.ofNat (nat_lit 1))) z0) (Pl.n (nat_lit 42) (Pl.n (nat_lit 1) (Pl.c (Int.negSucc (nat_lit 0))) z0) z0)))), (Pl.n (nat_lit 57) (Pl.n (nat_lit 1) (Pl.c (Int.ofNat (nat_lit 1))) z0) (Pl.n (nat_lit 56) (Pl.n (nat_lit 0) (Pl.c (Int.ofNat (nat_lit 1))) z0) (Pl.n (nat_lit 50) (Pl.n (nat_lit 2) (Pl.c (Int.negSucc (nat_lit 0))) z0) (Pl.n (nat_lit 42) (Pl.n (nat_lit 2) (Pl.c (Int.negSucc (nat_lit 0))) z0) z0))))]
def W29 : List Pl := [(Pl.n (nat_lit 55) (Pl.n (nat_lit 0) (Pl.c (Int.ofNat (nat_lit 1))) z0) (Pl.n (nat_lit 47) (Pl.n (nat_lit 0) (Pl.c (Int.ofNat (nat_lit 1))) z0) (Pl.n (nat_lit 41) (Pl.n (nat_lit 2) (Pl.c (Int.negSucc (nat_lit 0))) z0) (Pl.n (nat_lit 40) (Pl.n (nat_lit 1) (Pl.c (Int.negSucc (nat_lit 0))) z0) z0)))), (Pl.n (nat_lit 55) (Pl.n (nat_lit 1) (Pl.c (Int.ofNat (nat_lit 1))) z0) (Pl.n (nat_lit 48) (Pl.n (nat_lit 2) (Pl.c (Int.negSucc (nat_lit 0))) z0) (Pl.n (nat_lit 46) (Pl.n (nat_lit 0) (Pl.c (Int.negSucc (nat_lit 0))) z0) (Pl.n (nat_lit 39) (Pl.n (nat_lit 1) (Pl.c (Int.ofNat (nat_lit 1))) z0) z0)))), (Pl.n (nat_lit 54) (Pl.n (nat_lit 1) (Pl.c (Int.negSucc (nat_lit 0))) z0) (Pl.n (nat_lit 53) (Pl.n (nat_lit 0) (Pl.c (Int.negSucc (nat_lit 0))) z0) (Pl.n (nat_lit 47) (Pl.n (nat_lit 2) (Pl.c (Int.ofNat (nat_lit 1))) z0) (Pl.n (nat_lit 39) (Pl.n (nat_lit 2) (Pl.c (Int.ofNat (nat_lit 1))) z0) z0)))), (Pl.n (nat_lit 55) (Pl.n (nat_lit 0) (Pl.c (Int.negSucc (nat_lit 0))) z0) (Pl.n (nat_lit 53) (Pl.n (nat_lit 2) (Pl.c (Int.ofNat (nat_lit 1))) z0) (Pl.n (nat_lit 47) (Pl.n (nat_lit 0) (Pl.c (Int.negSucc (nat_lit 0))) z0) (Pl.n (nat_lit 46) (Pl.n (nat_lit 1) (Pl.c (Int.ofNat (nat_lit 1))) z0) z0)))), (Pl.n (nat_lit 55) (Pl.n (nat_lit 1) (Pl.c (Int.negSucc (nat_lit 0))) z0) (Pl.n (nat_lit 54) (Pl.n (nat_lit 2) (Pl.c (Int.ofNat (nat_lit 1))) z0) (Pl.n (nat_lit 40) (Pl.n (nat_lit 0) (Pl.c (Int.ofNat (nat_lit 1))) z0) (Pl.n (nat_lit 39) (Pl.n (nat_lit 1) (Pl.c (Int.negSucc (nat_lit 0))) z0) z0)))), (Pl.n (nat_lit 48) (Pl.n (nat_lit 1) (Pl.c (Int.ofNat (nat_lit 1))) z0) (Pl.n (nat_lit 47) (Pl.n (nat_lit 2) (Pl.c (Int.negSucc (nat_lit 0))) z0) (Pl.n (nat_lit 41) (Pl.n (nat_lit 0) (Pl.c (Int.ofNat (nat_lit 1))) z0) (Pl.n (nat_lit 39) (Pl.n (nat_lit 2) (Pl.c (Int.negSucc (nat_lit 0))) z0) z0))))]
def W30 : List Pl := [(Pl.n (nat_lit 56) (Pl.n (nat_lit 2) (Pl.c (Int.ofNat (nat_lit 1))) z0) (Pl.n (nat_lit 55) (Pl.n (nat_lit 0) (Pl.c (Int.ofNat (nat_lit 1))) z0) (Pl.n (nat_lit 49) (Pl.n (nat_lit 1) (Pl.c (Int.ofNat (nat_lit 1))) z0) (Pl.n (nat_lit 47) (Pl.n (nat_lit 0) (Pl.c (Int.ofNat (nat_lit 1))) z0) (Pl.n (nat_lit 42) (Pl.n (nat_lit 0) (Pl.c (Int.ofNat (nat_lit 1))) z0) (Pl.n (nat_lit 39) (Pl.n (nat_lit 0) (Pl.c (Int.ofNat (nat_lit 1))) z0) z0)))))), (Pl.n (nat_lit 57) (Pl.n (nat_lit 2) (Pl.c (Int.ofNat (nat_lit 1))) z0) (Pl.n (nat_lit 55) (Pl.n (nat_lit 1) (Pl.c (Int.ofNat (nat_lit 1))) z0) (Pl.n (nat_lit 50) (Pl.n (nat_lit 1) (Pl.c (Int.ofNat (nat_lit 1))) z0) (Pl.n (nat_lit 49) (Pl.n (nat_lit 0) (Pl.c (Int.ofNat (nat_lit 1))) z0) (Pl.n (nat_lit 47) (Pl.n (nat_lit 1) (Pl.c (Int.ofNat (nat_lit 1))) z0) (Pl.n (nat_lit 39) (Pl.n (nat_lit 1) (Pl.c (Int.ofNat (nat_lit 1))) z0) z0)))))), (Pl.n (nat_lit 58) (Pl.n (nat_lit 2) (Pl.c (Int.ofNat (nat_lit 1))) z0) (Pl.n (nat_lit 57) (Pl.n (nat_lit 1) (Pl.c (Int.ofNat (nat_lit 1))) z0) (Pl.n (nat_lit 56) (Pl.n (nat_lit 0) (Pl.c (Int.ofNat (nat_lit 1))) z0) (Pl.n (nat_lit 55) (Pl.n (nat_lit 2) (Pl.c (Int.ofNat (nat_lit 1))) z0) (Pl.n (nat_lit 47) (Pl.n (nat_lit 2) (Pl.c (Int.ofNat (nat_lit 1))) z0) (Pl.n (nat_lit 39) (Pl.n (nat_lit 2) (Pl.c (Int.ofNat (nat_lit 1))) z0) z0)))))), (Pl.n (nat_lit 55) (Pl.n (nat_lit 0) (Pl.c (Int.negSucc (nat_lit 0))) z0) (Pl.n (nat_lit 47) (Pl.n (nat_lit 0) (Pl.c (Int.negSucc (nat_lit 0))) z0) (Pl.n (nat_lit 39) (Pl.n (nat_lit 0) (Pl.c (Int.negSucc (nat_lit 0))) z0) (Pl.n (nat_lit 32) (Pl.n (nat_lit 2) (Pl.c (Int.negSucc (nat_lit 0))) z0) (Pl.n (nat_lit 25) (Pl.n (nat_lit 1) (Pl.c (Int.negSucc (nat_lit 0))) z0) (Pl.n (nat_lit 18) (Pl.n (nat_lit 0) (Pl.c (Int.negSucc (nat_lit 0))) z0) z0)))))), (Pl.n (nat_lit 55) (Pl.n (nat_lit 1) (Pl.c (Int.negSucc (nat_lit 0))) z0) (Pl.n (nat_lit 47) (Pl.n (nat_lit 1) (Pl.c (Int.negSucc (nat_lit 0))) z0) (Pl.n (nat_lit 39) (Pl.n (nat_lit 1) (Pl.c (Int.negSucc (nat_lit 0))) z0) (Pl.n (nat_lit 33) (Pl.n (nat_lit 2) (Pl.c (Int.negSucc (nat_lit 0))) z0) (Pl.n (nat_lit 26) (Pl.n (nat_lit 1) (Pl.c (Int.negSucc (nat_lit 0))) z0) (Pl.n (nat_lit 25) (Pl.n (nat_lit 0) (Pl.c (Int.negSucc (nat_lit 0))) z0) z0)))))), (Pl.n (nat_lit 55) (Pl.n (nat_lit 2) (Pl.c (Int.negSucc (nat_lit 0))) z0) (Pl.n (nat_lit 47) (Pl.n (nat_lit 2) (Pl.c (Int.negSucc (nat_lit 0))) z0) (Pl.n (nat_lit 39) (Pl.n (nat_lit 2) (Pl.c (Int.negSucc (nat_lit 0))) z0) (Pl.n (nat_lit 34) (Pl.n (nat_lit 2) (Pl.c (Int.negSucc (nat_lit 0))) z0) (Pl.n (nat_lit 33) (Pl.n (nat_lit 1) (Pl.c (Int.negSucc (nat_lit 0))) z0) (Pl.n (nat_lit 32) (Pl.n (nat_lit 0) (Pl.c (Int.negSucc (nat_lit 0))) z0) z0))))))]
def W31 : List Pl := [(Pl.n (nat_lit 58) (Pl.n (nat_lit 0) (Pl.c (Int.ofNat (nat_lit 1))) z0) (Pl.n (nat_lit 53) (Pl.n (nat_lit 2) (Pl.c (Int.ofNat (nat_lit 1))) z0) (Pl.n (nat_lit 50) (Pl.n (nat_lit 0) (Pl.c (Int.ofNat (nat_lit 1))) z0) (Pl.n (nat_lit 46) (Pl.n (nat_lit 1) (Pl.c (Int.ofNat (nat_lit 1))) z0) (Pl.n (nat_lit 42) (Pl.n (nat_lit 0) (Pl.c (Int.ofNat (nat_lit 1))) z0) (Pl.n (nat_lit 39) (Pl.n (nat_lit 0) (Pl.c (Int.ofNat (nat_lit 1))) z0) z0)))))), (Pl.n (nat_lit 58) (Pl.n (nat_lit 1) (Pl.c (Int.ofNat (nat_lit 1))) z0) (Pl.n (nat_lit 54) (Pl.n (nat_lit 2) (Pl.c (Int.ofNat (nat_lit 1))) z0) (Pl.n (nat_lit 50) (Pl.n (nat_lit 1) (Pl.c (Int.ofNat (nat_lit 1))) z0) (Pl.n (nat_lit 47) (Pl.n (nat_lit 1) (Pl.c (Int.ofNat (nat_lit 1))) z0) (Pl.n (nat_lit 42) (Pl.n (nat_lit 1) (Pl.c (Int.ofNat (nat_lit 1))) z0) (Pl.n (nat_lit 40) (Pl.n (nat_lit 0) (Pl.c (Int.ofNat (nat_lit 1))) z0) z0)))))), (Pl.n (nat_lit 58) (Pl.n (nat_lit 2) (Pl.c (Int.ofNat (nat_lit 1))) z0) (Pl.n (nat_lit 55) (Pl.n (nat_lit 2) (Pl.c (Int.ofNat (nat_lit 1))) z0) (Pl.n (nat_lit 50) (Pl.n (nat_lit 2) (Pl.c (Int.ofNat (nat_lit 1))) z0) (Pl.n (nat_lit 48) (Pl.n (nat_lit 1) (Pl.c (Int.ofNat (nat_lit 1))) z0) (Pl.n (nat_lit 42) (Pl.n (nat_lit 2) (Pl.c (Int.ofNat (nat_lit 1))) z0) (Pl.n (nat_lit 41) (Pl.n (nat_lit 0) (Pl.c (Int.ofNat (nat_lit 1))) z0) z0)))))), (Pl.n (nat_lit 41) (Pl.n (nat_lit 2) (Pl.c (Int.negSucc (nat_lit 0))) z0) (Pl.n (nat_lit 40) (Pl.n (nat_lit 1) (Pl.c (Int.negSucc (nat_lit 0))) z0) (Pl.n (nat_lit 39) (Pl.n (nat_lit 0) (Pl.c (Int.negSucc (nat_lit 0))) z0) (Pl.n (nat_lit 34) (Pl.n (nat_lit 0) (Pl.c (Int.negSucc (nat_lit 0))) z0) (Pl.n (nat_lit 26) (Pl.n (nat_lit 0) (Pl.c (Int.negSucc (nat_lit 0))) z0) (Pl.n (nat_lit 18) (Pl.n (nat_lit 0) (Pl.c (Int.negSucc (nat_lit 0))) z0) z0)))))), (Pl.n (nat_lit 48) (Pl.n (nat_lit 2) (Pl.c (Int.negSucc (nat_lit 0))) z0) (Pl.n (nat_lit 47) (Pl.n (nat_lit 1) (Pl.c (Int.negSucc (nat_lit 0))) z0) (Pl.n (nat_lit 46) (Pl.n (nat_lit 0) (Pl.c (Int.negSucc (nat_lit 0))) z0) (Pl.n (nat_lit 34) (Pl.n (nat_lit 1) (Pl.c (Int.negSucc (nat_lit 0))) z0) (Pl.n (nat_lit 26) (Pl.n (nat_lit 1) (Pl.c (Int.negSucc (nat_lit 0))) z0) (Pl.n (nat_lit 18) (Pl.n (nat_lit 1) (Pl.c (Int.negSucc (nat_lit 0))) z0) z0)))))), (Pl.n (nat_lit 55) (Pl.n (nat_lit 2) (Pl.c (Int.negSucc (nat_lit 0))) z0) (Pl.n (nat_lit 54) (Pl.n (nat_lit 1) (Pl.c (Int.negSucc (nat_lit 0))) z0) (Pl.n (nat_lit 53) (Pl.n (nat_lit 0) (Pl.c (Int.negSucc (nat_lit 0))) z0) (Pl.n (nat_lit 34) (Pl.n (nat_lit 2) (Pl.c (Int.negSucc (nat_lit 0))) z0) (Pl.n (nat_lit 26) (Pl.n (nat_lit 2) (Pl.c (Int.negSucc (nat_lit 0))) z0) (Pl.n (nat_lit 18) (Pl.n (nat_lit 2) (Pl.c (Int.negSucc (nat_lit 0))) z0) z0))))))]
def W32 : List Pl := [(Pl.n (nat_lit 13) (Pl.n (nat_lit 13) (Pl.n (nat_lit 0) (Pl.c (Int.ofNat (nat_lit 1))) z0) z0) (Pl.n (nat_lit 12) (Pl.n (nat_lit 12) (Pl.n (nat_lit 0) (Pl.c (Int.ofNat (nat_lit 1))) z0) z0) (Pl.n (nat_lit 11) (Pl.n (nat_lit 11) (Pl.n (nat_lit 0) (Pl.c (Int.ofNat (nat_lit 1))) z0) z0) z0))), (Pl.n (nat_lit 13) (Pl.n (nat_lit 13) (Pl.n (nat_lit 1) (Pl.c (Int.ofNat (nat_lit 1))) z0) z0) (Pl.n (nat_lit 12) (Pl.n (nat_lit 12) (Pl.n (nat_lit 1) (Pl.c (Int.ofNat (nat_lit 1))) z0) z0) (Pl.n (nat_lit 11) (Pl.n (nat_lit 11) (Pl.n (nat_lit 1) (Pl.c (Int.ofNat (nat_lit 1))) z0) z0) z0))), (Pl.n (nat_lit 13) (Pl.n (nat_lit 13) (Pl.n (nat_lit 2) (Pl.c (Int.ofNat (nat_lit 1))) z0) z0) (Pl.n (nat_lit 12) (Pl.n (nat_lit 12) (Pl.n (nat_lit 2) (Pl.c (Int.ofNat (nat_lit 1))) z0) z0) (Pl.n (nat_lit 11) (Pl.n (nat_lit 11) (Pl.n (nat_lit 2) (Pl.c (Int.ofNat (nat_lit 1))) z0) z0) z0))), (Pl.n (nat_lit 16) (Pl.n (nat_lit 16) (Pl.n (nat_lit 0) (Pl.c (Int.negSucc (nat_lit 0))) z0) z0) (Pl.n (nat_lit 15) (Pl.n (nat_lit 15) (Pl.n (nat_lit 0) (Pl.c (Int.negSucc (nat_lit 0))) z0) z0) (Pl.n (nat_lit 14) (Pl.n (nat_lit 14) (Pl.n (nat_lit 0) (Pl.c (Int.negSucc (nat_lit 0))) z0) z0) z0))), (Pl.n (nat_lit 16) (Pl.n (nat_lit 16) (Pl.n (nat_lit 1) (Pl.c (Int.negSucc (nat_lit 0))) z0) z0) (Pl.n (nat_lit 15) (Pl.n (nat_lit 15) (Pl.n (nat_lit 1) (Pl.c (Int.negSucc (nat_lit 0))) z0) z0) (Pl.n (nat_lit 14) (Pl.n (nat_lit 14) (Pl.n (nat_lit 1) (Pl.c (Int.negSucc (nat_lit 0))) z0) z0) z0))), (Pl.n (nat_lit 16) (Pl.n (nat_lit 16) (Pl.n (nat_lit 2) (Pl.c (Int.negSucc (nat_lit 0))) z0) z0) (Pl.n (nat_lit 15) (Pl.n (nat_lit 15) (Pl.n (nat_lit 2) (Pl.c (Int.negSucc (nat_lit 0))) z0) z0) (Pl.n (nat_lit 14) (Pl.n (nat_lit 14) (Pl.n (nat_lit 2) (Pl.c (Int.negSucc (nat_lit 0))) z0) z0) z0)))]
def W33 : List Pl := [(Pl.n (nat_lit 16) (Pl.n (nat_lit 13) (Pl.n (nat_lit 0) (Pl.c (Int.ofNat (nat_lit 1))) z0) z0) (Pl.n (nat_lit 15) (Pl.n (nat_lit 12) (Pl.n (nat_lit 0) (Pl.c (Int.ofNat (nat_lit 1))) z0) z0) (Pl.n (nat_lit 14) (Pl.n (nat_lit 11) (Pl.n (nat_lit 0) (Pl.c (Int.ofNat (nat_lit 1))) z0) z0) z0))), (Pl.n (nat_lit 16) (Pl.n (nat_lit 13) (Pl.n (nat_lit 1) (Pl.c (Int.ofNat (nat_lit 1))) z0) z0) (Pl.n (nat_lit 15) (Pl.n (nat_lit 12) (Pl.n (nat_lit 1) (Pl.c (Int.ofNat (nat_lit 1))) z0) z0) (Pl.n (nat_lit 14) (Pl.n (nat_lit 11) (Pl.n (nat_lit 1) (Pl.c (Int.ofNat (nat_lit 1))) z0) z0) z0))), (Pl.n (nat_lit 16) (Pl.n (nat_lit 13) (Pl.n (nat_lit 2) (Pl.c (Int.ofNat (nat_lit 1))) z0) z0) (Pl.n (nat_lit 15) (Pl.n (nat_lit 12) (Pl.n (nat_lit 2) (Pl.c (Int.ofNat (nat_lit 1))) z0) z0) (Pl.n (nat_lit 14) (Pl.n (nat_lit 11) (Pl.n (nat_lit 2) (Pl.c (Int.ofNat (nat_lit 1))) z0) z0) z0))), (Pl.n (nat_lit 16) (Pl.n (nat_lit 13) (Pl.n (nat_lit 0) (Pl.c (Int.negSucc (nat_lit 0))) z0) z0) (Pl.n (nat_lit 15) (Pl.n (nat_lit 12) (Pl.n (nat_lit 0) (Pl.c (Int.negSucc (nat_lit 0))) z0) z0) (Pl.n (nat_lit 14) (Pl.n (nat_lit 11) (Pl.n (nat_lit 0) (Pl.c (Int.negSucc (nat_lit 0))) z0) z0) z0))), (Pl.n (nat_lit 16) (Pl.n (nat_lit 13) (Pl.n (nat_lit 1) (Pl.c (Int.negSucc (nat_lit 0))) z0) z0) (Pl.n (nat_lit 15) (Pl.n (nat_lit 12) (Pl.n (nat_lit 1) (Pl.c (Int.negSucc (nat_lit 0))) z0) z0) (Pl.n (nat_lit 14) (Pl.n (nat_lit 11) (Pl.n (nat_lit 1) (Pl.c (Int.negSucc (nat_lit 0))) z0) z0) z0))), (Pl.n (nat_lit 16) (Pl.n (nat_lit 13) (Pl.n (nat_lit 2) (Pl.c (Int.negSucc (nat_lit 0))) z0) z0) (Pl.n (nat_lit 15) (Pl.n (nat_lit 12) (Pl.n (nat_lit 2) (Pl.c (Int.negSucc (nat_lit 0))) z0) z0) (Pl.n (nat_lit 14) (Pl.n (nat_lit 11) (Pl.n (nat_lit 2) (Pl.c (Int.negSucc (nat_lit 0))) z0) z0) z0)))]
def W34 : List Pl := [(Pl.n (nat_lit 16) (Pl.n (nat_lit 16) (Pl.n (nat_lit 0) (Pl.c (Int.ofNat (nat_lit 1))) z0) z0) (Pl.n (nat_lit 15) (Pl.n (nat_lit 15) (Pl.n (nat_lit 0) (Pl.c (Int.ofNat (nat_lit 1))) z0) z0) (Pl.n (nat_lit 14) (Pl.n (nat_lit 14) (Pl.n (nat_lit 0) (Pl.c (Int.ofNat (nat_lit 1))) z0) z0) z0))), (Pl.n (nat_lit 16) (Pl.n (nat_lit 16) (Pl.n (nat_lit 1) (Pl.c (Int.ofNat (nat_lit 1))) z0) z0) (Pl.n (nat_lit 15) (Pl.n (nat_lit 15) (Pl.n (nat_lit 1) (Pl.c (Int.ofNat (nat_lit 1))) z0) z0) (Pl.n (nat_lit 14) (Pl.n (nat_lit 14) (Pl.n (nat_lit 1) (Pl.c (Int.ofNat (nat_lit 1))) z0) z0) z0))), (Pl.n (nat_lit 16) (Pl.n (nat_lit 16) (Pl.n (nat_lit 2) (Pl.c (Int.ofNat (nat_lit 1))) z0) z0) (Pl.n (nat_lit 15) (Pl.n (nat_lit 15) (Pl.n (nat_lit 2) (Pl.c (Int.ofNat (nat_lit 1))) z0) z0) (Pl.n (nat_lit 14) (Pl.n (nat_lit 14) (Pl.n (nat_lit 2) (Pl.c (Int.ofNat (nat_lit 1))) z0) z0) z0))), (Pl.n (nat_lit 13) (Pl.n (nat_lit 13) (Pl.n (nat_lit 0) (Pl.c (Int.negSucc (nat_lit 0))) z0) z0) (Pl.n (nat_lit 12) (Pl.n (nat_lit 12) (Pl.n (nat_lit 0) (Pl.c (Int.negSucc (nat_lit 0))) z0) z0) (Pl.n (nat_lit 11) (Pl.n (nat_lit 11) (Pl.n (nat_lit 0) (Pl.c (Int.negSucc (nat_lit 0))) z0) z0) z0))), (Pl.n (nat_lit 13) (Pl.n (nat_lit 13) (Pl.n (nat_lit 1) (Pl.c (Int.negSucc (nat_lit 0))) z0) z0) (Pl.n (nat_lit 12) (Pl.n (nat_lit 12) (Pl.n (nat_lit 1) (Pl.c (Int.negSucc (nat_lit 0))) z0) z0) (Pl.n (nat_lit 11) (Pl.n (nat_lit 11) (Pl.n (nat_lit 1) (Pl.c (Int.negSucc (nat_lit 0))) z0) z0) z0))), (Pl.n (nat_lit 13) (Pl.n (nat_lit 13) (Pl.n (nat_lit 2) (Pl.c (Int.negSucc (nat_lit 0))) z0) z0) (Pl.n (nat_lit 12) (Pl.n (nat_lit 12) (Pl.n (nat_lit 2) (Pl.c (Int.negSucc (nat_lit 0))) z0) z0) (Pl.n (nat_lit 11) (Pl.n (nat_lit 11) (Pl.n (nat_lit 2) (Pl.c (Int.negSucc (nat_lit 0))) z0) z0) z0)))]
def W35 : List Pl := [(Pl.n (nat_lit 58) (Pl.n (nat_lit 2) (Pl.n (nat_lit 2) (Pl.n (nat_lit 0) (Pl.c (Int.ofNat (nat_lit 1))) z0) z0) z0) (Pl.n (nat_lit 57) (Pl.n (nat_lit 2) (Pl.n (nat_lit 1) (Pl.n (nat_lit 0) (Pl.c (Int.ofNat (nat_lit 2))) z0) z0) z0) (Pl.n (nat_lit 56) (Pl.n (nat_lit 2) (Pl.n (nat_lit 0) (Pl.n (nat_lit 0) (Pl.c (Int.ofNat (nat_lit 2))) z0) z0) z0) (Pl.n (nat_lit 55) (Pl.n (nat_lit 2) (Pl.n (nat_lit 2) (Pl.n (nat_lit 0) (Pl.c (Int.ofNat (nat_lit 1))) z0) z0) z0) (Pl.n (nat_lit 54) (Pl.n (nat_lit 2) (Pl.n (nat_lit 1) (Pl.n (nat_lit 0) (Pl.c (Int.ofNat (nat_lit 1))) z0) z0) z0 … (10066 more characters)
def W36 : List Pl := [(Pl.n (nat_lit 13) (Pl.n (nat_lit 13) (Pl.n (nat_lit 2) (Pl.n (nat_lit 2) (Pl.n (nat_lit 0) (Pl.c (Int.ofNat (nat_lit 1))) z0) z0) z0) (Pl.n (nat_lit 12) (Pl.n (nat_lit 2) (Pl.n (nat_lit 1) (Pl.n (nat_lit 0) (Pl.c (Int.ofNat (nat_lit 2))) z0) z0) z0) (Pl.n (nat_lit 11) (Pl.n (nat_lit 2) (Pl.n (nat_lit 0) (Pl.n (nat_lit 0) (Pl.c (Int.ofNat (nat_lit 2))) z0) z0) z0) z0))) (Pl.n (nat_lit 12) (Pl.n (nat_lit 12) (Pl.n (nat_lit 1) (Pl.n (nat_lit 1) (Pl.n (nat_lit 0) (Pl.c (Int.ofNat (nat_lit 1))) z0) z0) z0) (Pl.n (nat_lit 11) (Pl.n (nat_lit 1) (Pl.n (nat_lit 0) (Pl.n (nat_lit  … (4108 more characters)
def W37 : List Pl := [(Pl.n (nat_lit 16) (Pl.n (nat_lit 13) (Pl.n (nat_lit 2) (Pl.n (nat_lit 2) (Pl.n (nat_lit 0) (Pl.c (Int.ofNat (nat_lit 1))) z0) z0) z0) (Pl.n (nat_lit 12) (Pl.n (nat_lit 2) (Pl.n (nat_lit 1) (Pl.n (nat_lit 0) (Pl.c (Int.ofNat (nat_lit 1))) z0) z0) z0) (Pl.n (nat_lit 11) (Pl.n (nat_lit 2) (Pl.n (nat_lit 0) (Pl.n (nat_lit 0) (Pl.c (Int.ofNat (nat_lit 1))) z0) z0) z0) z0))) (Pl.n (nat_lit 15) (Pl.n (nat_lit 13) (Pl.n (nat_lit 2) (Pl.n (nat_lit 1) (Pl.n (nat_lit 0) (Pl.c (Int.ofNat (nat_lit 1))) z0) z0) z0) (Pl.n (nat_lit 12) (Pl.n (nat_lit 1) (Pl.n (nat_lit 1) (Pl.n (nat_lit  … (6232 more characters)

-- Left out here: 13 repetitive declarations (W38, W39, W40, …, W50).
def W51 : List Pl := [(Pl.n (nat_lit 34) (Pl.n (nat_lit 13) (Pl.n (nat_lit 2) (Pl.n (nat_lit 0) (Pl.c (Int.ofNat (nat_lit 1))) z0) z0) (Pl.n (nat_lit 12) (Pl.n (nat_lit 1) (Pl.n (nat_lit 0) (Pl.c (Int.ofNat (nat_lit 1))) z0) z0) (Pl.n (nat_lit 11) (Pl.n (nat_lit 0) (Pl.n (nat_lit 0) (Pl.c (Int.ofNat (nat_lit 1))) z0) z0) z0))) (Pl.n (nat_lit 32) (Pl.n (nat_lit 13) (Pl.n (nat_lit 2) (Pl.n (nat_lit 2) (Pl.c (Int.negSucc (nat_lit 0))) z0) z0) (Pl.n (nat_lit 12) (Pl.n (nat_lit 2) (Pl.n (nat_lit 1) (Pl.c (Int.negSucc (nat_lit 0))) z0) z0) (Pl.n (nat_lit 11) (Pl.n (nat_lit 2) (Pl.n (nat_lit 0) (Pl.c … (6910 more characters)
def W52 : List Pl := [(Pl.n (nat_lit 34) (Pl.n (nat_lit 16) (Pl.n (nat_lit 2) (Pl.n (nat_lit 0) (Pl.c (Int.ofNat (nat_lit 1))) z0) z0) (Pl.n (nat_lit 15) (Pl.n (nat_lit 1) (Pl.n (nat_lit 0) (Pl.c (Int.ofNat (nat_lit 1))) z0) z0) (Pl.n (nat_lit 14) (Pl.n (nat_lit 0) (Pl.n (nat_lit 0) (Pl.c (Int.ofNat (nat_lit 1))) z0) z0) z0))) (Pl.n (nat_lit 32) (Pl.n (nat_lit 16) (Pl.n (nat_lit 2) (Pl.n (nat_lit 2) (Pl.c (Int.negSucc (nat_lit 0))) z0) z0) (Pl.n (nat_lit 15) (Pl.n (nat_lit 2) (Pl.n (nat_lit 1) (Pl.c (Int.negSucc (nat_lit 0))) z0) z0) (Pl.n (nat_lit 14) (Pl.n (nat_lit 2) (Pl.n (nat_lit 0) (Pl.c … (6910 more characters)
def W53 : List Pl := [(Pl.n (nat_lit 55) (Pl.n (nat_lit 13) (Pl.n (nat_lit 2) (Pl.n (nat_lit 0) (Pl.c (Int.ofNat (nat_lit 1))) z0) z0) (Pl.n (nat_lit 12) (Pl.n (nat_lit 1) (Pl.n (nat_lit 0) (Pl.c (Int.ofNat (nat_lit 1))) z0) z0) (Pl.n (nat_lit 11) (Pl.n (nat_lit 0) (Pl.n (nat_lit 0) (Pl.c (Int.ofNat (nat_lit 1))) z0) z0) z0))) (Pl.n (nat_lit 47) (Pl.n (nat_lit 13) (Pl.n (nat_lit 2) (Pl.n (nat_lit 0) (Pl.c (Int.ofNat (nat_lit 1))) z0) z0) (Pl.n (nat_lit 12) (Pl.n (nat_lit 1) (Pl.n (nat_lit 0) (Pl.c (Int.ofNat (nat_lit 1))) z0) z0) (Pl.n (nat_lit 11) (Pl.n (nat_lit 0) (Pl.n (nat_lit 0) (Pl.c (In … (6910 more characters)
def W54 : List Pl := [(Pl.n (nat_lit 55) (Pl.n (nat_lit 16) (Pl.n (nat_lit 2) (Pl.n (nat_lit 0) (Pl.c (Int.ofNat (nat_lit 1))) z0) z0) (Pl.n (nat_lit 15) (Pl.n (nat_lit 1) (Pl.n (nat_lit 0) (Pl.c (Int.ofNat (nat_lit 1))) z0) z0) (Pl.n (nat_lit 14) (Pl.n (nat_lit 0) (Pl.n (nat_lit 0) (Pl.c (Int.ofNat (nat_lit 1))) z0) z0) z0))) (Pl.n (nat_lit 47) (Pl.n (nat_lit 16) (Pl.n (nat_lit 2) (Pl.n (nat_lit 0) (Pl.c (Int.ofNat (nat_lit 1))) z0) z0) (Pl.n (nat_lit 15) (Pl.n (nat_lit 1) (Pl.n (nat_lit 0) (Pl.c (Int.ofNat (nat_lit 1))) z0) z0) (Pl.n (nat_lit 14) (Pl.n (nat_lit 0) (Pl.n (nat_lit 0) (Pl.c (In … (6910 more characters)
def W55 : List Pl := [(Pl.n (nat_lit 56) (Pl.n (nat_lit 16) (Pl.n (nat_lit 2) (Pl.n (nat_lit 2) (Pl.c (Int.negSucc (nat_lit 0))) z0) z0) (Pl.n (nat_lit 15) (Pl.n (nat_lit 2) (Pl.n (nat_lit 1) (Pl.c (Int.negSucc (nat_lit 0))) z0) z0) (Pl.n (nat_lit 14) (Pl.n (nat_lit 2) (Pl.n (nat_lit 0) (Pl.c (Int.negSucc (nat_lit 0))) z0) z0) z0))) (Pl.n (nat_lit 55) (Pl.n (nat_lit 13) (Pl.n (nat_lit 2) (Pl.n (nat_lit 0) (Pl.c (Int.ofNat (nat_lit 1))) z0) z0) (Pl.n (nat_lit 12) (Pl.n (nat_lit 1) (Pl.n (nat_lit 0) (Pl.c (Int.ofNat (nat_lit 1))) z0) z0) (Pl.n (nat_lit 11) (Pl.n (nat_lit 0) (Pl.n (nat_lit 0) (Pl … (10642 more characters)
def W56 : List Pl := [(Pl.n (nat_lit 58) (Pl.n (nat_lit 13) (Pl.n (nat_lit 2) (Pl.n (nat_lit 0) (Pl.c (Int.ofNat (nat_lit 1))) z0) z0) (Pl.n (nat_lit 12) (Pl.n (nat_lit 1) (Pl.n (nat_lit 0) (Pl.c (Int.ofNat (nat_lit 1))) z0) z0) (Pl.n (nat_lit 11) (Pl.n (nat_lit 0) (Pl.n (nat_lit 0) (Pl.c (Int.ofNat (nat_lit 1))) z0) z0) z0))) (Pl.n (nat_lit 53) (Pl.n (nat_lit 16) (Pl.n (nat_lit 2) (Pl.n (nat_lit 2) (Pl.c (Int.negSucc (nat_lit 0))) z0) z0) (Pl.n (nat_lit 15) (Pl.n (nat_lit 2) (Pl.n (nat_lit 1) (Pl.c (Int.negSucc (nat_lit 0))) z0) z0) (Pl.n (nat_lit 14) (Pl.n (nat_lit 2) (Pl.n (nat_lit 0) (Pl.c … (10642 more characters)
def W57 : List Pl := [(Pl.n (nat_lit 34) (Pl.n (nat_lit 13) (Pl.n (nat_lit 2) (Pl.n (nat_lit 0) (Pl.c (Int.ofNat (nat_lit 1))) z0) z0) (Pl.n (nat_lit 11) (Pl.n (nat_lit 2) (Pl.n (nat_lit 2) (Pl.c (Int.negSucc (nat_lit 0))) z0) z0) z0)) (Pl.n (nat_lit 33) (Pl.n (nat_lit 13) (Pl.n (nat_lit 1) (Pl.n (nat_lit 0) (Pl.c (Int.ofNat (nat_lit 1))) z0) z0) (Pl.n (nat_lit 12) (Pl.n (nat_lit 2) (Pl.n (nat_lit 0) (Pl.c (Int.ofNat (nat_lit 1))) z0) z0) (Pl.n (nat_lit 11) (Pl.n (nat_lit 2) (Pl.n (nat_lit 1) (Pl.c (Int.negSucc (nat_lit 1))) z0) z0) z0))) (Pl.n (nat_lit 32) (Pl.n (nat_lit 13) (Pl.n (nat_lit 0) … (6466 more characters)
def W58 : List Pl := [(Pl.n (nat_lit 34) (Pl.n (nat_lit 16) (Pl.n (nat_lit 2) (Pl.n (nat_lit 0) (Pl.c (Int.ofNat (nat_lit 1))) z0) z0) (Pl.n (nat_lit 14) (Pl.n (nat_lit 2) (Pl.n (nat_lit 2) (Pl.c (Int.negSucc (nat_lit 0))) z0) z0) z0)) (Pl.n (nat_lit 33) (Pl.n (nat_lit 16) (Pl.n (nat_lit 1) (Pl.n (nat_lit 0) (Pl.c (Int.ofNat (nat_lit 1))) z0) z0) (Pl.n (nat_lit 15) (Pl.n (nat_lit 2) (Pl.n (nat_lit 0) (Pl.c (Int.ofNat (nat_lit 1))) z0) z0) (Pl.n (nat_lit 14) (Pl.n (nat_lit 2) (Pl.n (nat_lit 1) (Pl.c (Int.negSucc (nat_lit 1))) z0) z0) z0))) (Pl.n (nat_lit 32) (Pl.n (nat_lit 16) (Pl.n (nat_lit 0) … (6466 more characters)
def W59 : List Pl := [(Pl.n (nat_lit 55) (Pl.n (nat_lit 13) (Pl.n (nat_lit 2) (Pl.n (nat_lit 0) (Pl.c (Int.ofNat (nat_lit 1))) z0) z0) (Pl.n (nat_lit 11) (Pl.n (nat_lit 2) (Pl.n (nat_lit 2) (Pl.c (Int.negSucc (nat_lit 0))) z0) z0) z0)) (Pl.n (nat_lit 54) (Pl.n (nat_lit 12) (Pl.n (nat_lit 2) (Pl.n (nat_lit 0) (Pl.c (Int.ofNat (nat_lit 1))) z0) z0) (Pl.n (nat_lit 11) (Pl.n (nat_lit 2) (Pl.n (nat_lit 1) (Pl.c (Int.negSucc (nat_lit 0))) z0) z0) z0)) (Pl.n (nat_lit 48) (Pl.n (nat_lit 13) (Pl.n (nat_lit 1) (Pl.n (nat_lit 0) (Pl.c (Int.ofNat (nat_lit 1))) z0) z0) (Pl.n (nat_lit 11) (Pl.n (nat_lit 2)  … (7186 more characters)
def W60 : List Pl := [(Pl.n (nat_lit 55) (Pl.n (nat_lit 16) (Pl.n (nat_lit 2) (Pl.n (nat_lit 0) (Pl.c (Int.ofNat (nat_lit 1))) z0) z0) (Pl.n (nat_lit 14) (Pl.n (nat_lit 2) (Pl.n (nat_lit 2) (Pl.c (Int.negSucc (nat_lit 0))) z0) z0) z0)) (Pl.n (nat_lit 54) (Pl.n (nat_lit 15) (Pl.n (nat_lit 2) (Pl.n (nat_lit 0) (Pl.c (Int.ofNat (nat_lit 1))) z0) z0) (Pl.n (nat_lit 14) (Pl.n (nat_lit 2) (Pl.n (nat_lit 1) (Pl.c (Int.negSucc (nat_lit 0))) z0) z0) z0)) (Pl.n (nat_lit 48) (Pl.n (nat_lit 16) (Pl.n (nat_lit 1) (Pl.n (nat_lit 0) (Pl.c (Int.ofNat (nat_lit 1))) z0) z0) (Pl.n (nat_lit 14) (Pl.n (nat_lit 2)  … (7186 more characters)
def W61 : List Pl := [(Pl.n (nat_lit 58) (Pl.n (nat_lit 11) (Pl.n (nat_lit 2) (Pl.n (nat_lit 2) (Pl.c (Int.negSucc (nat_lit 0))) z0) z0) z0) (Pl.n (nat_lit 57) (Pl.n (nat_lit 11) (Pl.n (nat_lit 2) (Pl.n (nat_lit 1) (Pl.c (Int.negSucc (nat_lit 1))) z0) z0) z0) (Pl.n (nat_lit 56) (Pl.n (nat_lit 11) (Pl.n (nat_lit 2) (Pl.n (nat_lit 0) (Pl.c (Int.negSucc (nat_lit 1))) z0) z0) z0) (Pl.n (nat_lit 55) (Pl.n (nat_lit 16) (Pl.n (nat_lit 2) (Pl.n (nat_lit 0) (Pl.c (Int.ofNat (nat_lit 1))) z0) z0) z0) (Pl.n (nat_lit 54) (Pl.n (nat_lit 16) (Pl.n (nat_lit 1) (Pl.n (nat_lit 0) (Pl.c (Int.ofNat (nat_lit 1))) … (10138 more characters)
def W62 : List Pl := [(Pl.n (nat_lit 13) (Pl.n (nat_lit 13) (Pl.n (nat_lit 13) (Pl.n (nat_lit 2) (Pl.n (nat_lit 0) (Pl.c (Int.ofNat (nat_lit 1))) z0) z0) (Pl.n (nat_lit 12) (Pl.n (nat_lit 1) (Pl.n (nat_lit 0) (Pl.c (Int.ofNat (nat_lit 1))) z0) z0) (Pl.n (nat_lit 11) (Pl.n (nat_lit 0) (Pl.n (nat_lit 0) (Pl.c (Int.ofNat (nat_lit 1))) z0) z0) z0))) (Pl.n (nat_lit 12) (Pl.n (nat_lit 12) (Pl.n (nat_lit 2) (Pl.n (nat_lit 0) (Pl.c (Int.ofNat (nat_lit 1))) z0) z0) z0) (Pl.n (nat_lit 11) (Pl.n (nat_lit 11) (Pl.n (nat_lit 2) (Pl.n (nat_lit 0) (Pl.c (Int.ofNat (nat_lit 1))) z0) z0) z0) z0))) (Pl.n (nat_l … (5818 more characters)
def W63 : List Pl := [(Pl.n (nat_lit 16) (Pl.n (nat_lit 13) (Pl.n (nat_lit 13) (Pl.n (nat_lit 2) (Pl.n (nat_lit 0) (Pl.c (Int.ofNat (nat_lit 1))) z0) z0) (Pl.n (nat_lit 12) (Pl.n (nat_lit 1) (Pl.n (nat_lit 0) (Pl.c (Int.ofNat (nat_lit 1))) z0) z0) (Pl.n (nat_lit 11) (Pl.n (nat_lit 0) (Pl.n (nat_lit 0) (Pl.c (Int.ofNat (nat_lit 1))) z0) z0) z0))) z0) (Pl.n (nat_lit 15) (Pl.n (nat_lit 13) (Pl.n (nat_lit 12) (Pl.n (nat_lit 2) (Pl.n (nat_lit 0) (Pl.c (Int.ofNat (nat_lit 1))) z0) z0) z0) (Pl.n (nat_lit 12) (Pl.n (nat_lit 12) (Pl.n (nat_lit 1) (Pl.n (nat_lit 0) (Pl.c (Int.ofNat (nat_lit 1))) z0) z0) … (5818 more characters)
def W64 : List Pl := [(Pl.n (nat_lit 16) (Pl.n (nat_lit 16) (Pl.n (nat_lit 13) (Pl.n (nat_lit 2) (Pl.n (nat_lit 0) (Pl.c (Int.ofNat (nat_lit 1))) z0) z0) (Pl.n (nat_lit 12) (Pl.n (nat_lit 1) (Pl.n (nat_lit 0) (Pl.c (Int.ofNat (nat_lit 1))) z0) z0) (Pl.n (nat_lit 11) (Pl.n (nat_lit 0) (Pl.n (nat_lit 0) (Pl.c (Int.ofNat (nat_lit 1))) z0) z0) z0))) z0) (Pl.n (nat_lit 15) (Pl.n (nat_lit 15) (Pl.n (nat_lit 13) (Pl.n (nat_lit 2) (Pl.n (nat_lit 0) (Pl.c (Int.ofNat (nat_lit 1))) z0) z0) (Pl.n (nat_lit 12) (Pl.n (nat_lit 1) (Pl.n (nat_lit 0) (Pl.c (Int.ofNat (nat_lit 1))) z0) z0) (Pl.n (nat_lit 11) (Pl … (5818 more characters)
def W65 : List Pl := [(Pl.n (nat_lit 16) (Pl.n (nat_lit 13) (Pl.n (nat_lit 13) (Pl.n (nat_lit 2) (Pl.n (nat_lit 0) (Pl.c (Int.ofNat (nat_lit 1))) z0) z0) z0) (Pl.n (nat_lit 12) (Pl.n (nat_lit 12) (Pl.n (nat_lit 2) (Pl.n (nat_lit 0) (Pl.c (Int.ofNat (nat_lit 1))) z0) z0) z0) (Pl.n (nat_lit 11) (Pl.n (nat_lit 11) (Pl.n (nat_lit 2) (Pl.n (nat_lit 0) (Pl.c (Int.ofNat (nat_lit 1))) z0) z0) z0) z0))) (Pl.n (nat_lit 15) (Pl.n (nat_lit 13) (Pl.n (nat_lit 13) (Pl.n (nat_lit 1) (Pl.n (nat_lit 0) (Pl.c (Int.ofNat (nat_lit 1))) z0) z0) z0) (Pl.n (nat_lit 12) (Pl.n (nat_lit 12) (Pl.n (nat_lit 1) (Pl.n (nat … (5818 more characters)
def W66 : List Pl := [(Pl.n (nat_lit 16) (Pl.n (nat_lit 16) (Pl.n (nat_lit 13) (Pl.n (nat_lit 2) (Pl.n (nat_lit 0) (Pl.c (Int.ofNat (nat_lit 1))) z0) z0) z0) (Pl.n (nat_lit 15) (Pl.n (nat_lit 13) (Pl.n (nat_lit 1) (Pl.n (nat_lit 0) (Pl.c (Int.ofNat (nat_lit 1))) z0) z0) (Pl.n (nat_lit 12) (Pl.n (nat_lit 2) (Pl.n (nat_lit 0) (Pl.c (Int.ofNat (nat_lit 1))) z0) z0) z0)) (Pl.n (nat_lit 14) (Pl.n (nat_lit 13) (Pl.n (nat_lit 0) (Pl.n (nat_lit 0) (Pl.c (Int.ofNat (nat_lit 1))) z0) z0) (Pl.n (nat_lit 11) (Pl.n (nat_lit 2) (Pl.n (nat_lit 0) (Pl.c (Int.ofNat (nat_lit 1))) z0) z0) z0)) z0))) (Pl.n (nat_l … (5818 more characters)
def W67 : List Pl := [(Pl.n (nat_lit 58) (Pl.n (nat_lit 16) (Pl.n (nat_lit 2) (Pl.n (nat_lit 2) (Pl.n (nat_lit 2) (Pl.n (nat_lit 0) (Pl.c (Int.negSucc (nat_lit 0))) z0) z0) z0) z0) (Pl.n (nat_lit 15) (Pl.n (nat_lit 2) (Pl.n (nat_lit 2) (Pl.n (nat_lit 1) (Pl.n (nat_lit 0) (Pl.c (Int.negSucc (nat_lit 0))) z0) z0) z0) z0) (Pl.n (nat_lit 14) (Pl.n (nat_lit 2) (Pl.n (nat_lit 2) (Pl.n (nat_lit 0) (Pl.n (nat_lit 0) (Pl.c (Int.negSucc (nat_lit 0))) z0) z0) z0) z0) z0))) (Pl.n (nat_lit 57) (Pl.n (nat_lit 16) (Pl.n (nat_lit 2) (Pl.n (nat_lit 2) (Pl.n (nat_lit 1) (Pl.n (nat_lit 0) (Pl.c (Int.negSucc (nat … (39262 more characters)
def W68 : List Pl := [(Pl.n (nat_lit 58) (Pl.n (nat_lit 13) (Pl.n (nat_lit 2) (Pl.n (nat_lit 2) (Pl.n (nat_lit 2) (Pl.n (nat_lit 0) (Pl.c (Int.negSucc (nat_lit 0))) z0) z0) z0) z0) (Pl.n (nat_lit 12) (Pl.n (nat_lit 2) (Pl.n (nat_lit 2) (Pl.n (nat_lit 1) (Pl.n (nat_lit 0) (Pl.c (Int.negSucc (nat_lit 0))) z0) z0) z0) z0) (Pl.n (nat_lit 11) (Pl.n (nat_lit 2) (Pl.n (nat_lit 2) (Pl.n (nat_lit 0) (Pl.n (nat_lit 0) (Pl.c (Int.negSucc (nat_lit 0))) z0) z0) z0) z0) z0))) (Pl.n (nat_lit 57) (Pl.n (nat_lit 13) (Pl.n (nat_lit 2) (Pl.n (nat_lit 2) (Pl.n (nat_lit 1) (Pl.n (nat_lit 0) (Pl.c (Int.negSucc (nat … (39262 more characters)
def W69 : List Pl := [(Pl.n (nat_lit 13) (Pl.n (nat_lit 13) (Pl.n (nat_lit 13) (Pl.n (nat_lit 2) (Pl.n (nat_lit 2) (Pl.n (nat_lit 2) (Pl.n (nat_lit 0) (Pl.c (Int.ofNat (nat_lit 1))) z0) z0) z0) z0) (Pl.n (nat_lit 12) (Pl.n (nat_lit 2) (Pl.n (nat_lit 2) (Pl.n (nat_lit 1) (Pl.n (nat_lit 0) (Pl.c (Int.ofNat (nat_lit 3))) z0) z0) z0) z0) (Pl.n (nat_lit 11) (Pl.n (nat_lit 2) (Pl.n (nat_lit 2) (Pl.n (nat_lit 0) (Pl.n (nat_lit 0) (Pl.c (Int.ofNat (nat_lit 3))) z0) z0) z0) z0) z0))) (Pl.n (nat_lit 12) (Pl.n (nat_lit 12) (Pl.n (nat_lit 2) (Pl.n (nat_lit 1) (Pl.n (nat_lit 1) (Pl.n (nat_lit 0) (Pl.c (Int … (9028 more characters)
def W70 : List Pl := [(Pl.n (nat_lit 16) (Pl.n (nat_lit 13) (Pl.n (nat_lit 13) (Pl.n (nat_lit 2) (Pl.n (nat_lit 2) (Pl.n (nat_lit 2) (Pl.n (nat_lit 0) (Pl.c (Int.ofNat (nat_lit 1))) z0) z0) z0) z0) (Pl.n (nat_lit 12) (Pl.n (nat_lit 2) (Pl.n (nat_lit 2) (Pl.n (nat_lit 1) (Pl.n (nat_lit 0) (Pl.c (Int.ofNat (nat_lit 2))) z0) z0) z0) z0) (Pl.n (nat_lit 11) (Pl.n (nat_lit 2) (Pl.n (nat_lit 2) (Pl.n (nat_lit 0) (Pl.n (nat_lit 0) (Pl.c (Int.ofNat (nat_lit 2))) z0) z0) z0) z0) z0))) (Pl.n (nat_lit 12) (Pl.n (nat_lit 12) (Pl.n (nat_lit 2) (Pl.n (nat_lit 1) (Pl.n (nat_lit 1) (Pl.n (nat_lit 0) (Pl.c (Int … (15907 more characters)
def W71 : List Pl := [(Pl.n (nat_lit 16) (Pl.n (nat_lit 16) (Pl.n (nat_lit 13) (Pl.n (nat_lit 2) (Pl.n (nat_lit 2) (Pl.n (nat_lit 2) (Pl.n (nat_lit 0) (Pl.c (Int.ofNat (nat_lit 1))) z0) z0) z0) z0) (Pl.n (nat_lit 12) (Pl.n (nat_lit 2) (Pl.n (nat_lit 2) (Pl.n (nat_lit 1) (Pl.n (nat_lit 0) (Pl.c (Int.ofNat (nat_lit 1))) z0) z0) z0) z0) (Pl.n (nat_lit 11) (Pl.n (nat_lit 2) (Pl.n (nat_lit 2) (Pl.n (nat_lit 0) (Pl.n (nat_lit 0) (Pl.c (Int.ofNat (nat_lit 1))) z0) z0) z0) z0) z0))) (Pl.n (nat_lit 15) (Pl.n (nat_lit 13) (Pl.n (nat_lit 2) (Pl.n (nat_lit 2) (Pl.n (nat_lit 1) (Pl.n (nat_lit 0) (Pl.c (Int … (15907 more characters)
def W18 : List Pl := [z0, z0, z0]
def W19 : List Pl := [z0, z0, z0]
def W72 : List Pl := [z0, z0, z0, z0, z0, z0]
def W73 : List Pl := [z0, z0, z0, z0, z0, z0]
def W74 : List Pl := [z0, z0, z0, z0, z0, z0]
def W75 : List Pl := [z0, z0, z0, z0, z0, z0]
def W76 : List Pl := [z0, z0, z0, z0, z0, z0]
def W77 : List Pl := [z0, z0, z0, z0, z0, z0]
def W78 : List Pl := [z0, z0, z0, z0, z0, z0]
def W79 : List Pl := [z0, z0, z0, z0, z0, z0]
def W80 : List Pl := [z0, z0, z0, z0, z0, z0]
def W81 : List Pl := [z0, z0, z0, z0, z0, z0]
def W82 : List Pl := [z0, z0, z0, z0, z0, z0]
def W83 : List Pl := [z0, z0, z0, z0, z0, z0]
def W84 : List Pl := [z0, z0, z0, z0, z0, z0]
def W85 : List Pl := [z0, z0, z0, z0, z0, z0]
def W86 : List Pl := [z0, z0, z0, z0, z0, z0]
def W87 : List Pl := [z0, z0, z0, z0, z0, z0]
def W88 : List Pl := [z0, z0, z0, z0, z0, z0]
def W89 : List Pl := [z0, z0, z0, z0, z0, z0]
def W90 : List Pl := [z0, z0, z0, z0, z0, z0]
def W91 : List Pl := [z0, z0, z0, z0, z0, z0]
def W92 : List Pl := [z0, z0, z0, z0, z0, z0]
def Ws : List (List Pl) := [[], [], [], [], [], [], [], [], [], [], [], [], [], [], [], W15, W16, W17, W18, W19, [], [], [], W23, W24, W25, W26, W27, W28, W29, W30, W31, W32, W33, W34, W35, W36, W37, W38, W39, W40, W41, W42, W43, W44, W45, W46, W47, W48, W49, W50, W51, W52, W53, W54, W55, W56, W57, W58, W59, W60, W61, W62, W63, W64, W65, W66, W67, W68, W69, W70, W71, W72, W73, W74, W75, W76, W77, W78, W79, W80, W81, W82, W83, W84, W85, W86, W87, W88, W89, W90, W91, W92, [], [], [], [], [], [], [], [], [], [], [], [], [], [], [], [], [], [], [], [], [], [], [], [], [], [], [], []]
def mi (a b c : ℕ) (k : Fin 3) : ℕ := cond (Nat.beq k 0) a (cond (Nat.beq k 1) b c)
def C0_0 : List (List Ft) := [[⟨mi 0 0 0, .o, 1, [], []⟩]]
def C0_1 : List (List Ft) := [[⟨mi 1 0 0, .o, 1, [0], []⟩, ⟨mi 0 1 0, .o, 1, [1], []⟩, ⟨mi 0 0 1, .o, 1, [2], []⟩]]
def C0_2 : List (List Ft) := [[⟨mi 0 0 0, .o, 1, [], [(0, 0)]⟩, ⟨mi 0 0 0, .o, 1, [], [(1, 1)]⟩, ⟨mi 0 0 0, .o, 1, [], [(2, 2)]⟩]]
def C0_3 : List (List Ft) := [[⟨mi 2 0 0, .o, 1, [], [(0, 0)]⟩, ⟨mi 1 1 0, .o, 2, [], [(0, 1)]⟩, ⟨mi 1 0 1, .o, 2, [], [(0, 2)]⟩, ⟨mi 0 2 0, .o, 1, [], [(1, 1)]⟩, ⟨mi 0 1 1, .o, 2, [], [(1, 2)]⟩, ⟨mi 0 0 2, .o, 1, [], [(2, 2)]⟩]]
def C0_4 : List (List Ft) := [[⟨mi 0 0 0, .o, 1, [0, 0], []⟩, ⟨mi 0 0 0, .o, 1, [1, 1], []⟩, ⟨mi 0 0 0, .o, 1, [2, 2], []⟩]]
def C0_5 : List (List Ft) := [[⟨mi 2 0 0, .o, 1, [0, 0], []⟩, ⟨mi 1 1 0, .o, 2, [0, 1], []⟩, ⟨mi 1 0 1, .o, 2, [0, 2], []⟩, ⟨mi 0 2 0, .o, 1, [1, 1], []⟩, ⟨mi 0 1 1, .o, 2, [1, 2], []⟩, ⟨mi 0 0 2, .o, 1, [2, 2], []⟩]]
def C1_0 : List (List Ft) := [[⟨mi 0 0 1, .o, -1, [1], []⟩, ⟨mi 0 1 0, .o, 1, [2], []⟩], [⟨mi 0 0 1, .o, 1, [0], []⟩, ⟨mi 1 0 0, .o, -1, [2], []⟩], [⟨mi 0 1 0, .o, -1, [0], []⟩, ⟨mi 1 0 0, .o, 1, [1], []⟩]]
def C1_1 : List (List Ft) := [[⟨mi 1 0 1, .o, -1, [], [(0, 1)]⟩, ⟨mi 1 1 0, .o, 1, [], [(0, 2)]⟩, ⟨mi 0 1 1, .o, -1, [], [(1, 1)]⟩, ⟨mi 0 1 1, .o, 1, [], [(2, 2)]⟩, ⟨mi 0 2 0, .o, 1, [], [(1, 2)]⟩, ⟨mi 0 0 2, .o, -1, [], [(1, 2)]⟩], [⟨mi 1 0 1, .o, 1, [], [(0, 0)]⟩, ⟨mi 1 0 1, .o, -1, [], [(2, 2)]⟩, ⟨mi 0 1 1, .o, 1, [], [(0, 1)]⟩, ⟨mi 2 0 0, .o, -1, [], [(0, 2)]⟩, ⟨mi 0 0 2, .o, 1, [], [(0, 2)]⟩, ⟨mi 1 1 0, .o, -1, [], [(1, 2)]⟩], [⟨mi 1 1 0, .o, -1, [], [(0, 0)]⟩, ⟨mi 1 1 0, .o, 1, [], [(1, 1)]⟩, ⟨mi 2 0 0, .o, 1, [], [(0, 1)]⟩, ⟨mi 0 2 0, .o, -1, [], [(0, 1)]⟩, ⟨mi 0 1 1, .o, -1, [], [(0, 2)]⟩, ⟨mi 1 0 1, .o, 1, [], [(1, 2)]⟩]]
def C1_2 : List (List Ft) := [[⟨mi 1 0 1, .o, -1, [0, 1], []⟩, ⟨mi 1 1 0, .o, 1, [0, 2], []⟩, ⟨mi 0 1 1, .o, -1, [1, 1], []⟩, ⟨mi 0 1 1, .o, 1, [2, 2], []⟩, ⟨mi 0 2 0, .o, 1, [1, 2], []⟩, ⟨mi 0 0 2, .o, -1, [1, 2], []⟩], [⟨mi 1 0 1, .o, 1, [0, 0], []⟩, ⟨mi 1 0 1, .o, -1, [2, 2], []⟩, ⟨mi 0 1 1, .o, 1, [0, 1], []⟩, ⟨mi 2 0 0, .o, -1, [0, 2], []⟩, ⟨mi 0 0 2, .o, 1, [0, 2], []⟩, ⟨mi 1 1 0, .o, -1, [1, 2], []⟩], [⟨mi 1 1 0, .o, -1, [0, 0], []⟩, ⟨mi 1 1 0, .o, 1, [1, 1], []⟩, ⟨mi 2 0 0, .o, 1, [0, 1], []⟩, ⟨mi 0 2 0, .o, -1, [0, 1], []⟩, ⟨mi 0 1 1, .o, -1, [0, 2], []⟩, ⟨mi 1 0 1, .o, 1, [1, 2], []⟩]]
def C2_0 : List (List Ft) := [[⟨mi 1 0 0, .o, 1, [], []⟩], [⟨mi 0 1 0, .o, 1, [], []⟩], [⟨mi 0 0 1, .o, 1, [], []⟩]]
def C2_1 : List (List Ft) := [[⟨mi 0 0 0, .o, 1, [0], []⟩], [⟨mi 0 0 0, .o, 1, [1], []⟩], [⟨mi 0 0 0, .o, 1, [2], []⟩]]
def C2_2 : List (List Ft) := [[⟨mi 1 0 0, .o, 1, [], [(0, 0)]⟩, ⟨mi 1 0 0, .o, 1, [], [(1, 1)]⟩, ⟨mi 1 0 0, .o, 1, [], [(2, 2)]⟩], [⟨mi 0 1 0, .o, 1, [], [(0, 0)]⟩, ⟨mi 0 1 0, .o, 1, [], [(1, 1)]⟩, ⟨mi 0 1 0, .o, 1, [], [(2, 2)]⟩], [⟨mi 0 0 1, .o, 1, [], [(0, 0)]⟩, ⟨mi 0 0 1, .o, 1, [], [(1, 1)]⟩, ⟨mi 0 0 1, .o, 1, [], [(2, 2)]⟩]]
def C2_3 : List (List Ft) := [[⟨mi 1 0 0, .o, 1, [], [(0, 0)]⟩, ⟨mi 0 1 0, .o, 1, [], [(0, 1)]⟩, ⟨mi 0 0 1, .o, 1, [], [(0, 2)]⟩], [⟨mi 1 0 0, .o, 1, [], [(0, 1)]⟩, ⟨mi 0 1 0, .o, 1, [], [(1, 1)]⟩, ⟨mi 0 0 1, .o, 1, [], [(1, 2)]⟩], [⟨mi 1 0 0, .o, 1, [], [(0, 2)]⟩, ⟨mi 0 1 0, .o, 1, [], [(1, 2)]⟩, ⟨mi 0 0 1, .o, 1, [], [(2, 2)]⟩]]
def C2_4 : List (List Ft) := [[⟨mi 1 0 0, .o, 1, [0, 0], []⟩, ⟨mi 1 0 0, .o, 1, [1, 1], []⟩, ⟨mi 1 0 0, .o, 1, [2, 2], []⟩], [⟨mi 0 1 0, .o, 1, [0, 0], []⟩, ⟨mi 0 1 0, .o, 1, [1, 1], []⟩, ⟨mi 0 1 0, .o, 1, [2, 2], []⟩], [⟨mi 0 0 1, .o, 1, [0, 0], []⟩, ⟨mi 0 0 1, .o, 1, [1, 1], []⟩, ⟨mi 0 0 1, .o, 1, [2, 2], []⟩]]
def C2_5 : List (List Ft) := [[⟨mi 1 0 0, .o, 1, [0, 0], []⟩, ⟨mi 0 1 0, .o, 1, [0, 1], []⟩, ⟨mi 0 0 1, .o, 1, [0, 2], []⟩], [⟨mi 1 0 0, .o, 1, [0, 1], []⟩, ⟨mi 0 1 0, .o, 1, [1, 1], []⟩, ⟨mi 0 0 1, .o, 1, [1, 2], []⟩], [⟨mi 1 0 0, .o, 1, [0, 2], []⟩, ⟨mi 0 1 0, .o, 1, [1, 2], []⟩, ⟨mi 0 0 1, .o, 1, [2, 2], []⟩]]
def C3_0 : List (List Ft) := [[⟨mi 1 0 0, .w 0, 1, [], []⟩, ⟨mi 0 1 0, .w 1, 1, [], []⟩, ⟨mi 0 0 1, .w 2, 1, [], []⟩]]
def C3_1 : List (List Ft) := [[⟨mi 1 0 0, .e 0, 1, [], []⟩, ⟨mi 0 1 0, .e 1, 1, [], []⟩, ⟨mi 0 0 1, .e 2, 1, [], []⟩]]
def C3_2 : List (List Ft) := [[⟨mi 0 0 0, .e 0, 1, [0], []⟩, ⟨mi 0 0 0, .e 1, 1, [1], []⟩, ⟨mi 0 0 0, .e 2, 1, [2], []⟩]]
def C3_3 : List (List Ft) := [[⟨mi 2 0 0, .e 0, 1, [0], []⟩, ⟨mi 1 1 0, .e 1, 1, [0], []⟩, ⟨mi 1 0 1, .e 2, 1, [0], []⟩, ⟨mi 1 1 0, .e 0, 1, [1], []⟩, ⟨mi 0 2 0, .e 1, 1, [1], []⟩, ⟨mi 0 1 1, .e 2, 1, [1], []⟩, ⟨mi 1 0 1, .e 0, 1, [2], []⟩, ⟨mi 0 1 1, .e 1, 1, [2], []⟩, ⟨mi 0 0 2, .e 2, 1, [2], []⟩]]
def C3_4 : List (List Ft) := [[⟨mi 1 0 0, .e 0, 1, [], [(0, 0)]⟩, ⟨mi 1 0 0, .e 0, 1, [], [(1, 1)]⟩, ⟨mi 1 0 0, .e 0, 1, [], [(2, 2)]⟩, ⟨mi 0 1 0, .e 1, 1, [], [(0, 0)]⟩, ⟨mi 0 1 0, .e 1, 1, [], [(1, 1)]⟩, ⟨mi 0 1 0, .e 1, 1, [], [(2, 2)]⟩, ⟨mi 0 0 1, .e 2, 1, [], [(0, 0)]⟩, ⟨mi 0 0 1, .e 2, 1, [], [(1, 1)]⟩, ⟨mi 0 0 1, .e 2, 1, [], [(2, 2)]⟩]]
def C3_5 : List (List Ft) := [[⟨mi 1 0 0, .e 0, 1, [], [(0, 0)]⟩, ⟨mi 1 0 0, .e 1, 1, [], [(0, 1)]⟩, ⟨mi 0 1 0, .e 0, 1, [], [(0, 1)]⟩, ⟨mi 1 0 0, .e 2, 1, [], [(0, 2)]⟩, ⟨mi 0 0 1, .e 0, 1, [], [(0, 2)]⟩, ⟨mi 0 1 0, .e 1, 1, [], [(1, 1)]⟩, ⟨mi 0 1 0, .e 2, 1, [], [(1, 2)]⟩, ⟨mi 0 0 1, .e 1, 1, [], [(1, 2)]⟩, ⟨mi 0 0 1, .e 2, 1, [], [(2, 2)]⟩]]
def C3_6 : List (List Ft) := [[⟨mi 3 0 0, .e 0, 1, [], [(0, 0)]⟩, ⟨mi 2 1 0, .e 1, 1, [], [(0, 0)]⟩, ⟨mi 2 0 1, .e 2, 1, [], [(0, 0)]⟩, ⟨mi 2 1 0, .e 0, 2, [], [(0, 1)]⟩, ⟨mi 1 2 0, .e 1, 2, [], [(0, 1)]⟩, ⟨mi 1 1 1, .e 2, 2, [], [(0, 1)]⟩, ⟨mi 2 0 1, .e 0, 2, [], [(0, 2)]⟩, ⟨mi 1 1 1, .e 1, 2, [], [(0, 2)]⟩, ⟨mi 1 0 2, .e 2, 2, [], [(0, 2)]⟩, ⟨mi 1 2 0, .e 0, 1, [], [(1, 1)]⟩, ⟨mi 0 3 0, .e 1, 1, [], [(1, 1)]⟩, ⟨mi 0 2 1, .e 2, 1, [], [(1, 1)]⟩, ⟨mi 1 1 1, .e 0, 2, [], [(1, 2)]⟩, ⟨mi 0 2 1, .e 1, 2, [], [(1, 2)]⟩, ⟨mi 0 1 2, .e 2, 2, [], [(1, 2)]⟩, ⟨mi 1 0 2, .e 0, 1, [], [(2, 2)]⟩, ⟨mi 0 1 2, .e 1, 1, [], [(2, 2)]⟩, ⟨mi 0 0 3, .e 2, 1, [], [(2, 2)]⟩]]
def C4_0 : List (List Ft) := [[⟨mi 0 0 0, .o, 2, [], [(0, 0)]⟩, ⟨mi 0 0 0, .o, -1, [], [(1, 1)]⟩, ⟨mi 0 0 0, .o, -1, [], [(2, 2)]⟩], [⟨mi 0 0 0, .o, 3, [], [(0, 1)]⟩], [⟨mi 0 0 0, .o, 3, [], [(0, 2)]⟩], [⟨mi 0 0 0, .o, 3, [], [(0, 1)]⟩], [⟨mi 0 0 0, .o, -1, [], [(0, 0)]⟩, ⟨mi 0 0 0, .o, 2, [], [(1, 1)]⟩, ⟨mi 0 0 0, .o, -1, [], [(2, 2)]⟩], [⟨mi 0 0 0, .o, 3, [], [(1, 2)]⟩], [⟨mi 0 0 0, .o, 3, [], [(0, 2)]⟩], [⟨mi 0 0 0, .o, 3, [], [(1, 2)]⟩], [⟨mi 0 0 0, .o, -1, [], [(0, 0)]⟩, ⟨mi 0 0 0, .o, -1, [], [(1, 1)]⟩, ⟨mi 0 0 0, .o, 2, [], [(2, 2)]⟩]]
def C4_1 : List (List Ft) := [[⟨mi 0 0 0, .o, 2, [0, 0], []⟩, ⟨mi 0 0 0, .o, -1, [1, 1], []⟩, ⟨mi 0 0 0, .o, -1, [2, 2], []⟩], [⟨mi 0 0 0, .o, 3, [0, 1], []⟩], [⟨mi 0 0 0, .o, 3, [0, 2], []⟩], [⟨mi 0 0 0, .o, 3, [0, 1], []⟩], [⟨mi 0 0 0, .o, -1, [0, 0], []⟩, ⟨mi 0 0 0, .o, 2, [1, 1], []⟩, ⟨mi 0 0 0, .o, -1, [2, 2], []⟩], [⟨mi 0 0 0, .o, 3, [1, 2], []⟩], [⟨mi 0 0 0, .o, 3, [0, 2], []⟩], [⟨mi 0 0 0, .o, 3, [1, 2], []⟩], [⟨mi 0 0 0, .o, -1, [0, 0], []⟩, ⟨mi 0 0 0, .o, -1, [1, 1], []⟩, ⟨mi 0 0 0, .o, 2, [2, 2], []⟩]]
def C4_2 : List (List Ft) := [[⟨mi 2 0 0, .o, 2, [], []⟩, ⟨mi 0 2 0, .o, -1, [], []⟩, ⟨mi 0 0 2, .o, -1, [], []⟩], [⟨mi 1 1 0, .o, 3, [], []⟩], [⟨mi 1 0 1, .o, 3, [], []⟩], [⟨mi 1 1 0, .o, 3, [], []⟩], [⟨mi 2 0 0, .o, -1, [], []⟩, ⟨mi 0 2 0, .o, 2, [], []⟩, ⟨mi 0 0 2, .o, -1, [], []⟩], [⟨mi 0 1 1, .o, 3, [], []⟩], [⟨mi 1 0 1, .o, 3, [], []⟩], [⟨mi 0 1 1, .o, 3, [], []⟩], [⟨mi 2 0 0, .o, -1, [], []⟩, ⟨mi 0 2 0, .o, -1, [], []⟩, ⟨mi 0 0 2, .o, 2, [], []⟩]]
def C4_3 : List (List Ft) := [[⟨mi 1 0 0, .o, 4, [0], []⟩, ⟨mi 0 1 0, .o, -2, [1], []⟩, ⟨mi 0 0 1, .o, -2, [2], []⟩], [⟨mi 0 1 0, .o, 3, [0], []⟩, ⟨mi 1 0 0, .o, 3, [1], []⟩], [⟨mi 0 0 1, .o, 3, [0], []⟩, ⟨mi 1 0 0, .o, 3, [2], []⟩], [⟨mi 0 1 0, .o, 3, [0], []⟩, ⟨mi 1 0 0, .o, 3, [1], []⟩], [⟨mi 1 0 0, .o, -2, [0], []⟩, ⟨mi 0 1 0, .o, 4, [1], []⟩, ⟨mi 0 0 1, .o, -2, [2], []⟩], [⟨mi 0 0 1, .o, 3, [1], []⟩, ⟨mi 0 1 0, .o, 3, [2], []⟩], [⟨mi 0 0 1, .o, 3, [0], []⟩, ⟨mi 1 0 0, .o, 3, [2], []⟩], [⟨mi 0 0 1, .o, 3, [1], []⟩, ⟨mi 0 1 0, .o, 3, [2], []⟩], [⟨mi 1 0 0, .o, -2, [0], []⟩, ⟨mi 0 1 0, .o, -2, [1], []⟩, ⟨mi 0 0 1, .o, 4, [2], []⟩]]
def Cs : List (List (List (List Ft))) := [[C0_0, C0_1, C0_2, C0_3, C0_4, C0_5], [C1_0, C1_1, C1_2], [C2_0, C2_1, C2_2, C2_3, C2_4, C2_5], [C3_0, C3_1, C3_2, C3_3, C3_4, C3_5, C3_6], [C4_0, C4_1, C4_2, C4_3]]
def off (k : ℕ) : ℕ := 0x5b25b25b25b25b25b25b25…(117 characters)… (a table of numbers)
end W
end
noncomputable section
namespace W
open Real Finset Filter Topology
/-! ## From the algebra to matrix inequalities -/
open Pl (X)
open Numerics (fld rk rc row NR NK NH ns dim psd mat fn)
def Wd (k a : ℕ) := (Ws.getD k []).getD a z0
def term (k : ℕ) : Pl := if 121 ≤ k then (if k % 11 ≤ k % 121 / 11 ∧ k % 121 / 11 < ns (k/121-1) then
    tG k (fun s a b => ((Cs.getD (k/121-1) []).getD s []).getD (3*a+b) []) (k%121/11) (k%11) else .c 0) else
  if k < 15 then tM k else if k < 20 then tO k (Wd k ·) else if k < 22 then tE k (k == 21) else if k = 22 then tL 22 else tI fun a => X (fv k 0) * Wd k (cd a - 1)
def rq (a : Fin 3) (s : ℤ) := X (rv (l3 a) (l3 a)) + .c (s*s) * X (rv (r3 a) (r3 a)) + .c (2*s) * X (rv (l3 a) (r3 a))
def sp (g : ℕ) := if g = 7 then rq 2 1 else if g = 8 then rq 2 (-1) else if g = 9 then rq 0 1 + rq 1 1 else if g = 10 then rq 0 (-1) + rq 1 (-1) else if g = 11 then X 4 else if g = 15 then rq 0 0 + rq 1 0 + rq 2 0 else .c 0
def lab (g a c : ℕ) := ((labs.getD g []).getD a []).getD c z0
def II (g a b : ℕ) := sp g + ls (List.range 9) fun c => lab g a c * lab g b c
def rowP (i : ℕ) : Pl := X (fv (rk i) (fld i 4)) * ((if fld i 5 = 0 ∧ fld i 6 = 0 then .c 1 else X (fv (fld i 5) (fld i 6))) *
  (Nat.rec (motive := fun _ => Pl) (.cc ((row i / 549755813888 : ℕ) - 16777216)) (fun _ r => X 2 * r) (fld i 3) * frc (fld i 0) fun g => frc (fld i 1) fun a => frc (fld i 2) fun b => II g a b))
def rowsP (lo n k : ℕ) := ls (List.range (off (k+1) - off k)) fun j => frc (off k + j) fun i => if lo ≤ fld i 0 ∧ fld i 0 < lo + n then rowP i else .c 0
def diag (v : ℕ) : Pl := if v < 3 then .c 0 else if v = 3 then .c 1 else if v < 10 ∨ 500 ≤ v then X v else if v < 400 then X (uv ((lst v).map (l3 ·.2))) else X (rv (l3 (r1 v).2) (l3 (r2 v).2))
def Ck (k : ℕ) : Prop := Inv (term k) ∧ Peq (.c 288 * .sub axis (term k)) (rowsP 0 12 k) ∧ Peq (.c 288 * .sub diag (term k)) (rowsP 12 4 k) ∧ off k ≤ off (k+1)
instance (k) : Decidable (Ck k) := by unfold Ck; /-> ⊢ Decidable (Inv (term k) ∧ Peq (Pl.c 288 * Pl.sub axis (term k)) (rowsP 0 12 k) ∧ Peq (Pl.c 288 * Pl.sub diag (term k)) (rowsP 12 4 k) ∧ off k ≤ off (k + 1)) -/ infer_instance
end W
end
noncomputable section
namespace W
open Real Finset Filter Topology
set_option Elab.async false
lemma ck0 : Ck 0 := by decide +kernel

-- Left out here: 178 repetitive declarations (ck1, ck2, ck3, …, ck641).
def used : List ℕ := [0, 1, 2, 3, 4, 5, 6, 7, 8, 9, 10, 11, 12, 13, 14, 15, … (162 more numbers) …, 641]
lemma ckU : ∀ k ∈ used, Ck k := List.forall_iff_forall_mem.1 ⟨ck0, ck1, ck2, ck3, ck4, ck5, ck6, ck7, ck8, ck9, ck10, ck11, ck12, ck13, ck14, ck15, ck16, ck17, ck18, ck19, ck20, ck21, ck22, ck23, ck24, ck25, ck26, ck27, ck28, ck29, ck30, ck31, ck32, ck33, ck34, ck35, ck36, ck37, ck38, ck39, ck40, ck41, ck42, ck43, ck44, ck45, ck46, ck47, ck48, ck49, ck50, ck51, ck52, ck53, ck54, ck55, ck56, ck57, ck58, ck59, ck60, ck61, ck62, ck63, ck64, ck65, ck66, ck67, ck68, ck69, ck70, ck71, ck72, ck73, ck74, ck75, ck76, ck77, ck78, ck79, ck80, ck81, ck82, ck83, ck84, ck85, ck86, ck87, ck88, ck89, ck90, ck91, ck92, ck121, ck132, ck133, ck143, ck144, ck145, ck154, ck155, ck156, ck157, ck165, ck166, ck167, ck168, ck169, ck176, ck177, ck178, ck179, ck180, ck181, ck242, ck253, ck254, ck264, ck265, ck266, ck363, ck374, ck375, ck385, ck386, ck387, ck396, ck397, ck398, ck399, ck407, ck408, ck409, ck410, ck411, ck418, ck419, ck420, ck421, ck422, ck423, ck484, ck495, ck496, ck506, ck507, ck508, ck517, ck518, ck519, ck520, ck528, ck529, ck530, ck531, ck532, ck539, ck540, ck541, ck542, ck543, ck544, ck550, ck551, ck552, ck553, ck554, ck555, ck556, ck605, ck616, ck617, ck627, ck628, ck629, ck638, ck639, ck640, ck641⟩
lemma ckV : (List.range Numerics.NK).all (fun k => used.any (Nat.beq k) || decide (Ck k)) = true := by decide +kernel
lemma ckAll (k) (h : k < Numerics.NK) : Ck k := by
  rcases Bool.or_eq_true_iff.1 (List.all_eq_true.1 ckV k (List.mem_range.2 h)) with h | h
  --> h : used.any k.beq = true
  · exact ckU k (by simpa using h)
  --> h : decide (Ck k) = true
  · exact of_decide_eq_true h
end W
end
noncomputable section
namespace W
open Real Finset Filter Topology
open Numerics (fld rk rc row NR NK NH ns dim psd mat fn atom coef na ea par bon M Xm tw bl)
lemma row_ok : (List.range NR).all (fun i => fld i 1 < dim (fld i 0) ∧ fld i 2 < dim (fld i 0)) = true := by decide +kernel
lemma lsum (n) (f : ℕ → ℝ) : ((List.range n).map f).sum = ∑ i ∈ range n, f i := rfl
lemma II_pos {e} (h : Adm e) {n Q} (p : psd n Q) (g) : 0 ≤ ∑ a ∈ range n, ∑ b ∈ range n, Q a b * ev e (II g a b) := by
  obtain ⟨h4, N, Y, y⟩ := h
  --> h4 : 0 ≤ e 4;  N : ℕ;  Y : Ix N → S6 → ℝ;  y : ∀ (a b : S6), e (rv a b) = ∑ c, Y c a * Y c b
  have r a s : 0 ≤ ev e (rq a s) := by
    simp [rq, y, mul_sum, ← sum_add_distrib]; /-> ⊢ 0 ≤ ∑ x, (Y x (l3 a) * Y x (l3 a) + ↑s * ↑s * (Y x (r3 a) * Y x (r3 a)) + 2 * ↑s * (Y x (l3 a) * Y x (r3 a))) -/ exact sum_nonneg fun c _ => by linarith [sq_nonneg (Y c (l3 a) + s * Y c (r3 a))]
  have s : 0 ≤ ev e (sp g) := by unfold sp; /-> ⊢ 0 ≤ ev e (if g = 7 then rq 2 1 else if g = 8 then rq 2 (-1) else if g = 9 then rq 0 1 + rq 1 1 else if g = 10 then rq 0 (-1) + rq 1 (-1) else if g = 11 then Pl.X 4 else if g = 15 then rq 0 0 + rq 1 0 + rq 2 0 else Pl.c 0) -/ split_ifs <;> simp [add_nonneg, r, h4]
  refine (add_nonneg (mul_nonneg s (p fun _ => 1)) (sum_nonneg (s := range 9) fun c _ => p fun a => ev e (lab g a c))).trans_eq ?_
  --> ⊢ ev e (sp g) * ∑ i ∈ range n, ∑ j ∈ range n, 1 * Q i j * 1 + ∑ i ∈ range 9, ∑ i_1 ∈ range n, ∑ j ∈ range n, ev e (lab g i_1 i) * Q i_1 j * ev e (lab g j i) = …
  simp only [II, ev_add, ev_ls, lsum, ev_mul, mul_add, mul_sum, sum_add_distrib]
  --> ⊢ ∑ x ∈ range n, ∑ i ∈ range n, ev e (sp g) * (1 * Q x i * 1) + … = ∑ x ∈ range n, ∑ x_1 ∈ range n, Q x x_1 * ev e (sp g) + ∑ x ∈ range n, ∑ x_1 ∈ range n, ∑ i ∈ range 9, Q x x_1 * (ev e (lab g x i) * ev e (lab g x_1 i))
  congr 1; congr! 2; /-> a✝¹ : x✝¹ ∈ range n;  a✝ : x✝ ∈ range n  ⊢ ev e (sp g) * (1 * Q x✝¹ x✝ * 1) = Q x✝¹ x✝ * ev e (sp g) -/ ring
  --> ⊢ ∑ i ∈ range 9, ∑ i_1 ∈ range n, ∑ j ∈ range n, ev e (lab g i_1 i) * Q i_1 j * ev e (lab g j i) = ∑ x ∈ range n, ∑ x_1 ∈ range n, ∑ i ∈ range 9, Q x x_1 * (ev e (lab g x i) * ev e (lab g x_1 i))
  rw [sum_comm]; congr! 1; rw [sum_comm]; congr! 2; /-> a✝² : x✝² ∈ range n;  a✝¹ : x✝¹ ∈ range n;  a✝ : x✝ ∈ range 9  ⊢ ev e (lab g x✝² x✝) * Q x✝² x✝¹ * ev e (lab g x✝¹ x✝) = Q x✝² x✝¹ * (ev e (lab g x✝² x✝) * ev e (lab g x✝¹ x✝)) -/ ring
lemma rows_pos (ck : ∀ k < NK, Ck k) {e} (h : Adm e) (f0 : ∀ u, fn 0 0 u = 1) (hf : ∀ k < 2048, ∀ n, e (fv k n) = fn k n (e 2 ^ 2)) (lo n)
    (p : ∀ g < n, psd (dim (lo+g)) (mat (e 2) (lo+g))) : 0 ≤ ∑ k ∈ range NK, ev e (rowsP lo n k) := by
  have h1 : ∀ K ≤ NK, ∑ k ∈ range K, ev e (rowsP lo n k) = ∑ i ∈ range (off K), ∑ g ∈ Ico lo (lo+n), if fld i 0 = g then ev e (rowP i) else 0 := by
    intro K l; induction K with
    --> l : 0 ≤ NK  ⊢ ∑ k ∈ range 0, ev e (rowsP lo n k) = ∑ i ∈ range (off 0), …
    | zero => simp [show off 0 = 0 by decide +kernel]
    | succ K ih =>
      --> K : ℕ
      --> ih : K ≤ NK → ∑ k ∈ range K, ev e (rowsP lo n k) = ∑ i ∈ range (off K), ∑ g ∈ Ico lo (lo + n), if fld i 0 = g then ev e (rowP i) else 0
      --> l : K + 1 ≤ NK  ⊢ ∑ k ∈ range (K + 1), ev e (rowsP lo n k) = ∑ i ∈ range (off (K + 1)), …
      rw [sum_range_succ, ih (by omega), ← Nat.add_sub_cancel' (ck K l).2.2.2, sum_range_add, rowsP, ev_ls, lsum]
      --> ⊢ (∑ i ∈ range (off K), …) + ∑ i ∈ range (off (K + 1) - off K), ev e (frc (off K + i) fun i => if lo ≤ fld i 0 ∧ fld i 0 < lo + n then rowP i else Pl.c 0) = (∑ x ∈ range (off K), ∑ g ∈ Ico lo (lo + n), if fld x 0 = g then ev e (rowP x) else 0) + ∑ x ∈ range (off (K + 1) - off K), ∑ g ∈ Ico lo (lo + n), if fld (off K + x) 0 = g then ev e (rowP (off K + x)) else 0
      simp [frc, apply_ite (ev e)]
  have h2 i : ev e (rowP i) = rc i * (fn (rk i) (fld i 4) (e 2^2) * (fn (fld i 5) (fld i 6) (e 2^2) * e 2 ^ fld i 3)) * ev e (II (fld i 0) (fld i 1) (fld i 2)) := by
    have a p n : ev e (Nat.rec (motive := fun _ => Pl) p (fun _ r => .X 2 * r) n) = ev e p * e 2^n := by induction n <;> simp [*]; /-> h1 : ∀ K ≤ NK, ∑ k ∈ range K, ev e (rowsP lo n k) = ∑ i ∈ range (off K), ∑ g ∈ Ico lo (lo + n), …;  a✝ : ev e (Nat.rec p (fun x r => Pl.X 2 * r) n✝) = ev e p * e 2 ^ n✝  ⊢ e 2 * (ev e p * e 2 ^ n✝) = ev e p * e 2 ^ (n✝ + 1) -/ ring
    have b n g : frc n g = g n := rfl
    simp only [rowP, ev_mul, a, b, apply_ite (ev e), ev_X, hf (rk i) (by unfold rk; omega), hf (fld i 5) (by unfold fld; omega), Pl.cc_eq, ev_c, rc, Int.cast_sub, Int.cast_natCast]
    --> ⊢ fn (rk i) (fld i 4) (e 2 ^ 2) * ((if fld i 5 = 0 ∧ fld i 6 = 0 then ↑1 else fn (fld i 5) (fld i 6) (e 2 ^ 2)) * ((↑(row i / 549755813888) - ↑16777216) * e 2 ^ fld i 3 * …)) = (↑(row i / 549755813888) - 16777216) * (fn (rk i) (fld i 4) (e 2 ^ 2) * (fn (fld i 5) (fld i 6) (e 2 ^ 2) * e 2 ^ fld i 3)) * ev e (II (fld i 0) (fld i 1) (fld i 2))
    split_ifs with h; rw [h.1, h.2, f0]
    --> h : fld i 5 = 0 ∧ fld i 6 = 0
    --> ⊢ fn (rk i) (fld i 4) (e 2 ^ 2) * (↑1 * …) = … * (fn (rk i) (fld i 4) (e 2 ^ 2) * (1 * e 2 ^ fld i 3)) * …
    all_goals push_cast; ring
  rw [h1 _ le_rfl, show off NK = NR by decide +kernel, sum_comm, sum_Ico_eq_sum_range]
  --> ⊢ 0 ≤ ∑ k ∈ range (lo + n - lo), ∑ x ∈ range NR, if fld x 0 = lo + k then ev e (rowP x) else 0
  refine sum_nonneg fun g m => (II_pos h (p g (by simpa using m)) (lo+g)).trans_eq ?_
  --> g : ℕ;  m : g ∈ range (lo + n - lo)
  --> ⊢ ∑ a ∈ range (dim (lo + g)), ∑ b ∈ range (dim (lo + g)), mat (e 2) (lo + g) a b * ev e (II (lo + g) a b) = ∑ x ∈ range NR, if fld x 0 = lo + g then ev e (rowP x) else 0
  simp only [mat, sum_mul, sum_comm (t := range NR)]; congr! 1 with i m
  --> i : ℕ;  m : i ∈ range NR
  --> ⊢ ∑ x ∈ range (dim (lo + g)), ∑ x_1 ∈ range (dim (lo + g)), (if fld i 0 = lo + g ∧ fld i 1 = x ∧ fld i 2 = x_1 then rc i * (fn (rk i) (fld i 4) (e 2 ^ 2) * (fn (fld i 5) (fld i 6) (e 2 ^ 2) * e 2 ^ fld i 3)) else 0) * ev e (II (lo + g) x x_1) = if fld i 0 = lo + g then ev e (rowP i) else 0
  have := of_decide_eq_true (List.all_eq_true.1 row_ok i m)
  --> this : fld i 1 < dim (fld i 0) ∧ fld i 2 < dim (fld i 0)
  split_ifs with z
  --> z : fld i 0 = lo + g  ⊢ … = ev e (rowP i)
  · simp [← z, ite_and, this, h2]
  --> z : ¬fld i 0 = lo + g
  --> ⊢ ∑ x ∈ range (dim (lo + g)), ∑ x_1 ∈ range (dim (lo + g)), (if fld i 0 = lo + g ∧ fld i 1 = x ∧ fld i 2 = x_1 then rc i * (fn (rk i) (fld i 4) (e 2 ^ 2) * (fn (fld i 5) (fld i 6) (e 2 ^ 2) * e 2 ^ fld i 3)) else 0) * ev e (II (lo + g) x x_1) = 0
  · simp [z]
lemma bon_eq {T} (h : 0 < T) : bon T = Bo T := by
  ext n u
  --> n : ℕ;  u : ℝ  ⊢ bon T n u = Bo T n u
  have := intervalIntegral.smul_integral_comp_mul_left (fun t => gs (t^2) n u) T (a := 0) (b := 1)
  --> this : T • ∫ (x : ℝ) in 0..1, gs ((T * x) ^ 2) n u = ∫ (x : ℝ) in T * 0..T * 1, gs (x ^ 2) n u
  rw [mul_zero, mul_one] at this
  --> this : T • ∫ (x : ℝ) in 0..1, gs ((T * x) ^ 2) n u = ∫ (x : ℝ) in 0..T, gs (x ^ 2) n u
  rw [Bo, integral_Icc_eq_integral_Ioc, ← intervalIntegral.integral_of_le h.le, ← this]
  --> ⊢ bon T n u = T • ∫ (x : ℝ) in 0..1, gs ((T * x) ^ 2) n u
  simp only [bon, Numerics.boys, smul_eq_mul, ← intervalIntegral.integral_const_mul, gs]; congr 1; ext; /-> ⊢ T ^ (2 * n + 1) * (x✝ ^ (2 * n) * rexp (-(T ^ 2 * u) * x✝ ^ 2)) = T * (((T * x✝) ^ 2) ^ n * rexp (-(T * x✝) ^ 2 * u)) -/ ring_nf
section
variable (pT : 0 < par 1) (hS : par 1 ≤ par 0)
include pT hS
lemma atom_eq (m) : atom m = if m = 1 then fun n u => Bo (par 0) n u - Bo (par 1) n u else if m = 2 ∨ m = 3 then fun n => Bo (par 1) (n+2*(m-2)) else gs (ea m) := by
  unfold atom; rw [bon_eq pT, bon_eq (pT.trans_le hS)]; /-> ⊢ (fun n u => if m = 1 then Bo (par 0) n u - Bo (par 1) n u else if m = 2 ∨ m = 3 then Bo (par 1) (n + 2 * (m - 2)) u else Numerics.gsn (ea m) n u) = … -/ split_ifs <;> rfl
lemma cp_atom (m) : CP (atom m) := by
  rw [atom_eq pT hS]; split_ifs
  --> h✝ : m = 1  ⊢ CP fun n u => Bo (par 0) n u - Bo (par 1) n u
  · exact ⟨fun n u => (((cp_Bo _).1 n u).sub ((cp_Bo _).1 n u)).congr_deriv (by ring), fun n u => sub_nonneg.2 (Bo_mono hS n u)⟩
  --> h✝¹ : ¬m = 1;  h✝ : m = 2 ∨ m = 3  ⊢ CP fun n => Bo (par 1) (n + 2 * (m - 2))
  · exact ⟨fun n u => ((cp_Bo _).1 _ u).congr_deriv (by ring_nf), fun n u => (cp_Bo _).2 ..⟩
  --> h✝¹ : ¬m = 1;  h✝ : ¬(m = 2 ∨ m = 3)  ⊢ CP (gs (ea m))
  · exact cp_gs (by unfold ea; /-> ⊢ 0 ≤ if m < 4 then 0 else if m = 4 then par 1 ^ 2 else if m = 5 then par 0 ^ 2 else if m < 64 then rexp (-Numerics.bil m) else tw ((m - 64) / M) ((m - 64) % M) ^ 2 -/ split_ifs <;> positivity)
lemma cb_fn (k) : CB (fn k) := by
  refine ⟨fun n u => (HasDerivAt.fun_sum fun m _ => ((cp_atom pT hS m).1 n u).const_mul _).congr_deriv (by simp [fn]), fun n => ?_⟩
  --> n : ℕ  ⊢ ∃ C, ∀ u ≥ 0, (1 + u) ^ n * |fn k n u| ≤ C
  choose C c using fun m => (cp_atom pT hS m).cb.2 n
  --> C : ℕ → ℝ;  c : ∀ (m : ℕ), ∀ u ≥ 0, (1 + u) ^ n * |atom m n u| ≤ C m
  refine ⟨∑ m ∈ range (na k), |coef k m| * C m, fun u p => ?_⟩
  --> u : ℝ;  p : u ≥ 0  ⊢ (1 + u) ^ n * |fn k n u| ≤ ∑ m ∈ range (na k), |coef k m| * C m
  grw [fn, abs_sum_le_sum_abs, mul_sum]; refine sum_le_sum fun m _ => ?_
  --> m : ℕ;  x✝ : m ∈ range (na k)  ⊢ (1 + u) ^ n * |coef k m * atom m n u| ≤ |coef k m| * C m
  grw [abs_mul, mul_left_comm, c m u p]
lemma fn_eq (k) (h : k < 20) : fn k = fM (par 0) (par 1) Numerics.mk k := by
  ext n u
  --> n : ℕ;  u : ℝ  ⊢ fn k n u = fM (par 0) (par 1) Numerics.mk k n u
  simp only [fn, na, coef, if_pos h, sum_range_succ, atom_eq pT hS, fM, show Numerics.qn = qq from rfl]
  interval_cases k <;> simp [ea] <;> ring
lemma cert_pt (ck : ∀ k < NK, Ck k) (p0 : ∀ g < 4, psd (dim (12+g)) (mat 0 (12+g))) (p1 : ∀ r ≥ 0, ∀ g < 12, psd (dim g) (mat r g)) {N U} (u : T0 (N := N) U) (n i j x) :
    0 ≤ ∑ k ∈ range NK, ev (env U (Vs (par 0) (par 1) n) fn i j x) (term k) := by
  have f0 u : fn 0 0 u = 1 := by simp [fn_eq pT hS, fM, gs, Numerics.mk]
  have ad : Adm (env U (Vs (par 0) (par 1) n) fn i j x) := ⟨by
    --> ⊢ 0 ≤ env U (Vs (par 0) (par 1) n) fn i j x 4
    have v i := Vs_le (pT.trans_le hS) pT n i x
    --> v : ∀ (i : Fin N), ∑ a, dd (bv (i, a)) (dd (bv (i, a)) (Vs (par 0) (par 1) n)) x ≤ 2 * qq * mm
    simp [env_4, Fintype.sum_prod_type, ix]; linarith [v i, v j], _, _, env_r⟩
  generalize Vs (N := N) (par 0) (par 1) n = V at *
  --> V : Cf N → ℝ;  ad : Adm (env U V fn i j x)  ⊢ 0 ≤ ∑ k ∈ range NK, ev (env U V fn i j x) (term k)
  refine nonneg_of_mul_nonneg_right ?_ (show (0:ℝ) < 288 by norm_num); rw [mul_sum]
  --> ⊢ 0 ≤ ∑ i_1 ∈ range NK, 288 * ev (env U V fn i j x) (term i_1)
  by_cases h : i = j
  --> h : i = j
  · subst h
    --> ad : Adm (env U V fn i i x)  ⊢ 0 ≤ ∑ i_1 ∈ range NK, 288 * ev (env U V fn i i x) (term i_1)
    have z : env U V fn i i x 2 = 0 := sub_self _
    refine (rows_pos ck ad f0 (fun k l n => by simp [env_f l, z, nq]) 12 4 (by rwa [z])).trans_eq (sum_congr rfl fun k m => ?_)
    --> k : ℕ;  m : k ∈ range NK
    --> ⊢ ev (env U V fn i i x) (rowsP 12 4 k) = 288 * ev (env U V fn i i x) (term k)
    rw [← (ck k (mem_range.1 m)).2.2.1.ev, ev_mul, ev_subst, ev_c, Int.cast_ofNat]; congr 2; ext v
    --> v : ℕ  ⊢ ev (env U V fn i i x) (diag v) = env U V fn i i x v
    unfold diag; split_ifs with a b c d
    --> a : v < 3  ⊢ ev (env U V fn i i x) (Pl.c 0) = env U V fn i i x v
    · simpa using (env_x (i := i) (j := i) ⟨v,a⟩).symm
    --> a : ¬v < 3;  b : v = 3  ⊢ ev (env U V fn i i x) (Pl.c 1) = env U V fn i i x v
    · simp [b]
    --> a : ¬v < 3;  b : ¬v = 3;  c : v < 10 ∨ 500 ≤ v  ⊢ ev (env U V fn i i x) (Pl.X v) = env U V fn i i x v
    · simp
    --> a : ¬v < 3;  b : ¬v = 3;  c : ¬(v < 10 ∨ 500 ≤ v);  d : v < 400
    --> ⊢ ev (env U V fn i i x) (Pl.X (uv (List.map (fun x => l3 x.2) (lst v)))) = env U V fn i i x v
    · rw [ev_X, env_u u _ (by rw [lst, List.length_map, List.length_map]; exact List.length_filter_le ..), env_l (by omega) d]; /-> ⊢ UU U i i (List.map (fun x => l3 x.2) (lst v)) x = UU U i i (lst v) x -/ simp [UU, ix, Function.comp_def]
    --> a : ¬v < 3;  b : ¬v = 3;  c : ¬(v < 10 ∨ 500 ≤ v);  d : ¬v < 400
    --> ⊢ ev (env U V fn i i x) (Pl.X (rv (l3 (r1 v).2) (l3 (r2 v).2))) = env U V fn i i x v
    · rw [ev_X, env_r, env, if_neg (by omega), if_pos (by omega)]; /-> ⊢ ∑ c, YY U i i x c (l3 (r1 v).2) * YY U i i x c (l3 (r2 v).2) = ∑ c, YY U i i x c (r1 v) * YY U i i x c (r2 v) -/ simp [YY, ix]
  --> h : ¬i = j
  obtain ⟨e, a, b, c, d⟩ := to_axis _ ad (by simp [h])
  --> e : Env;  a : Adm e
  --> b : e 2 = √(env U V fn i j x 0 ^ 2 + env U V fn i j x 1 ^ 2 + env U V fn i j x 2 ^ 2)
  --> c : ∀ v ≥ 500, e v = env U V fn i j x v
  --> d : ∀ (p : Pl), Inv p → ev e (Pl.sub axis p) = ev (env U V fn i j x) p
  replace b : e 2 = √(nq (ps x i - ps x j)) := by rw [b, nq, Fin.sum_univ_three]; /-> ⊢ √(env U V fn i j x 0 ^ 2 + env U V fn i j x 1 ^ 2 + env U V fn i j x 2 ^ 2) = √((ps x i - ps x j) 0 ^ 2 + (ps x i - ps x j) 1 ^ 2 + (ps x i - ps x j) 2 ^ 2) -/ rfl
  refine (rows_pos ck a f0 (fun k l n => by rw [c _ (by simp [fv]), env_f l, b, sq_sqrt (nq0 _)]) 0 12 (by simpa [b] using p1 _ (sqrt_nonneg _))).trans_eq (sum_congr rfl fun k m => ?_)
  --> k : ℕ;  m : k ∈ range NK  ⊢ ev e (rowsP 0 12 k) = 288 * ev (env U V fn i j x) (term k)
  have := ck k (mem_range.1 m)
  --> this : Ck k
  rw [← this.2.1.ev, ev_mul, d _ this.1]; /-> ⊢ ev e (Pl.c 288) * ev (env U V fn i j x) (term k) = 288 * ev (env U V fn i j x) (term k) -/ simp
omit pT hS in lemma side_ok : (∀ k < 20, ∀ a : Fin 3, (Wd k a).all oku = true) ∧ (∀ k < 22, 20 ≤ k → ∀ a b, okw (wE k (k == 21) a b)) ∧ okw (.X (fv 22 0)) ∧
    (∀ k < 121, ∀ a, (Pl.X (fv k 0) * Wd k (cd a - 1)).all ok = true) ∧ NH < 15 ∧ ∀ h < NH, ns h ≤ 11 := by
  refine ⟨?_, ?_, ?_, ?_, ?_, ?_⟩ <;> decide +kernel
lemma cert (pX : ∀ h < NH, psd (ns h * M) (Xm h)) {N n E Us} (A : AG (Vs (N := N) (par 0) (par 1) n) E Us)
    (pt : ∀ l i j x, 0 ≤ ∑ k ∈ range NK, ev (env (Us l) (Vs (par 0) (par 1) n) fn i j x) (term k)) : Nn Us fun l x => ∑ k ∈ range 15, SP (Us l) (Vs (par 0) (par 1) n) fn (tM k) x := by
  obtain ⟨o1, o2, o3, o4, o5, o6⟩ := side_ok
  --> o1 : ∀ k < 20, ∀ (a : Fin 3), Pl.all oku (Wd k ↑a) = true
  --> o2 : ∀ k < 22, 20 ≤ k → ∀ (a b : Fin 3), okw (wE k (k == 21) a b);  o3 : okw (Pl.X (fv 22 0))
  --> o4 : ∀ k < 121, ∀ (a : S6), Pl.all ok (Pl.X (fv k 0) * Wd k (cd a - 1)) = true;  o5 : NH < 15
  --> o6 : ∀ h < NH, ns h ≤ 11
  have hf := cb_fn pT hS
  --> hf : ∀ (k : ℕ), CB (fn k)
  have h1 : ∀ k ∈ Ico 15 121, Gd Us (Vs (par 0) (par 1) n) fn (term k) := fun k m => by
    --> k : ℕ;  m : k ∈ Ico 15 121  ⊢ Gd Us (Vs (par 0) (par 1) n) fn (term k)
    rw [mem_Ico] at m
    --> m : 15 ≤ k ∧ k < 121
    rw [term, if_neg (by omega), if_neg (by omega)]; split_ifs with a b c
    --> a : k < 20  ⊢ Gd Us (Vs (par 0) (par 1) n) fn (tO k fun x => Wd k ↑x)
    · exact gdO A hf (by omega) (o1 k a) (c := Numerics.mk k) fun u => by rw [fn_eq pT hS k a]; have := m.1; /-> u : ℝ;  this : 15 ≤ k  ⊢ fM (par 0) (par 1) Numerics.mk k 0 u = Numerics.mk k -/ interval_cases k <;> simp [fM, gs]
    --> a : ¬k < 20;  b : k < 22  ⊢ Gd Us (Vs (par 0) (par 1) n) fn (tE k (k == 21))
    · exact gdE A hf (by omega) (o2 k b (by omega)) fun i j a b x n => by rw [fn_eq pT hS 1 (by omega)]; unfold fM; /-> A : AG (Vs (par 0) (par 1) n✝) E Us;  pt : ∀ (l : ℕ) (i j : Fin N) (x : Cf N), 0 ≤ ∑ k ∈ range NK, ev (env (Us l) (Vs (par 0) (par 1) n✝) fn i j x) (term k);  i j : Fin N;  a b : Fin 3;  x : Cf N;  n : i ≠ j  ⊢ (long) -/ simp [Vs_dd, n, RD_mul, Numerics.mk]
    --> a : ¬k < 20;  b : ¬k < 22;  c : k = 22  ⊢ Gd Us (Vs (par 0) (par 1) n) fn (tL 22)
    · exact gdL A hf (by omega) o3 fun u => by simp [fn_eq pT hS, fM, gs, Numerics.mk]; /-> u : ℝ  ⊢ 2 * Numerics.qn * Numerics.mn = 2 * qq * mm -/ rfl
    --> a : ¬k < 20;  b : ¬k < 22;  c : ¬k = 22
    --> ⊢ Gd Us (Vs (par 0) (par 1) n) fn (tI fun a => Pl.X (fv k 0) * Wd k (cd a - 1))
    · exact gdI A hf (o4 k m.2)
  refine (A.nsum h1).mono fun l x => ?_
  --> l : ℕ;  x : Cf N  ⊢ ∑ a ∈ Ico 15 121, -SP (Us l) (Vs (par 0) (par 1) n) fn (term a) x ≤ …
  generalize Vs (N := N) (par 0) (par 1) n = V at *
  --> V : Cf N → ℝ;  A : AG V E Us
  --> pt : ∀ (l : ℕ) (i j : Fin N) (x : Cf N), 0 ≤ ∑ k ∈ range NK, ev (env (Us l) V fn i j x) (term k)
  --> h1 : ∀ k ∈ Ico 15 121, Gd Us V fn (term k)
  --> ⊢ ∑ a ∈ Ico 15 121, -SP (Us l) V fn (term a) x ≤ ∑ k ∈ range 15, SP (Us l) V fn (tM k) x
  have h2 : 0 ≤ ∑ k ∈ range NK, SP (Us l) V fn (term k) x := by
    simp only [SP, sum_comm (s := range NK)]; /-> ⊢ 0 ≤ ∑ x_1, ∑ y, ∑ x_2 ∈ range NK, ev (env (Us l) V fn x_1 y x) (term x_2) -/ exact sum_nonneg fun i _ => sum_nonneg fun j _ => pt ..
  have h3 : ∑ k ∈ range 15, SP (Us l) V fn (term k) x = ∑ k ∈ range 15, SP (Us l) V fn (tM k) x := sum_congr rfl fun k m => by
    --> k : ℕ;  m : k ∈ range 15  ⊢ SP (Us l) V fn (term k) x = SP (Us l) V fn (tM k) x
    rw [mem_range] at m; /-> m : k < 15 -/ rw [term, if_neg (by omega), if_pos m]
  rw [NK, sum_rm, sum_range_succ'] at h2
  --> h2 : 0 ≤ ∑ k ∈ range NH, ∑ m ∈ range 121, SP (Us l) V fn (term ((k + 1) * 121 + m)) x + ∑ m ∈ range 121, SP (Us l) V fn (term (0 * 121 + m)) x
  simp only [zero_mul, zero_add] at h2
  --> h2 : 0 ≤ … + ∑ x_1 ∈ range 121, SP (Us l) V fn (term x_1) x
  rw [← sum_range_add_sum_Ico _ (show 15 ≤ 121 by omega), h3] at h2
  --> h2 : 0 ≤ … + (∑ k ∈ range 15, SP (Us l) V fn (tM k) x + ∑ k ∈ Ico 15 121, SP (Us l) V fn (term k) x)
  suffices ∑ h ∈ range NH, ∑ m ∈ range 121, SP (Us l) V fn (term ((h+1)*121+m)) x ≤ 0 by rw [sum_neg_distrib]; /-> this : ∑ h ∈ range NH, ∑ m ∈ range 121, SP (Us l) V fn (term ((h + 1) * 121 + m)) x ≤ 0  ⊢ -∑ x_1 ∈ Ico 15 121, SP (Us l) V fn (term x_1) x ≤ ∑ k ∈ range 15, SP (Us l) V fn (tM k) x -/ linarith
  refine sum_nonpos fun h m => ?_
  --> h : ℕ;  m : h ∈ range NH
  rw [mem_range] at m; have := o6 h m
  --> m : h < NH;  this : ns h ≤ 11
  have ar s t (_ : s < 11) (_ : t < 11) k (_ : (h+1)*121+(s*11+t) = k) : k % 11 = t ∧ k % 121 / 11 = s ∧ k/121-1 = h ∧ 121 ≤ k ∧ ¬ k < 20 ∧ ¬ k < 121 := by omega
  refine le_trans (le_of_eq ?_) (chan (V := V) (f := fn) (x := x) (A.s l).t (ns h) M (fun s t => (h+1)*121+(s*11+t)) (Xm h) (by simp [Xm, max_comm, min_comm]) (pX h m) (fun i => exp (bl i)) (fun _ => exp_pos _)
    (fun s p t q => ⟨by omega, ?_⟩) fun s a b => ((Cs.getD h []).getD s []).getD (3*a+b) [])
  --> ⊢ … = ∑ s ∈ range (ns h), ∑ t ∈ range (s + 1), SP (Us l) V fn (tG ((h + 1) * 121 + (s * 11 + t)) (fun s a b => ((Cs.getD h []).getD s []).getD (3 * ↑a + ↑b) []) s t) x
  · have cut n (l : n ≤ 11) (g : ℕ → ℝ) : ∑ i ∈ range n, g i = ∑ i ∈ range 11, if i < n then g i else 0 := by rw [← sum_filter]; congr 1; ext; simp; /-> ⊢ a✝ < n → a✝ < 11 -/ omega
    rw [sum_rm _ 11 11, cut _ this]; refine sum_congr rfl fun s p => ?_
    --> s : ℕ;  p : s ∈ range 11
    --> ⊢ ∑ m ∈ range 11, SP (Us l) V fn (term ((h + 1) * 121 + (s * 11 + m))) x = if s < ns h then … else 0
    rw [mem_range] at p
    --> p : s < 11
    rw [cut (s+1) p, ite_sum_zero]; refine sum_congr rfl fun t q => ?_
    --> t : ℕ;  q : t ∈ range 11
    --> ⊢ SP (Us l) V fn (term ((h + 1) * 121 + (s * 11 + t))) x = if s < ns h then if t < s + 1 then … else 0 else 0
    generalize z : (h+1)*121+(s*11+t) = k
    --> k : ℕ;  z : (h + 1) * 121 + (s * 11 + t) = k
    --> ⊢ SP (Us l) V fn (term k) x = if s < ns h then if t < s + 1 then SP (Us l) V fn (tG k … s t) x else 0 else 0
    simp only [term, ar s t p (mem_range.1 q) k z, if_true]; /-> ⊢ SP (Us l) V fn (if t ≤ s ∧ s < ns h then tG k … s t else Pl.c 0) x = if s < ns h then if t < s + 1 then SP (Us l) V fn (tG k (fun s a b => ((Cs.getD h []).getD s []).getD (3 * ↑a + ↑b) []) s t) x else 0 else 0 -/ split_ifs <;> first | omega | simp [SP]
  --> s : ℕ;  p : s < ns h;  t : ℕ;  q : t ≤ s
  --> ⊢ fn ((h + 1) * 121 + (s * 11 + t)) = fun n u => ∑ j ∈ range M ×ˢ range M, Xm h (s * M + j.1) (t * M + j.2) * (√(1 / (rexp (bl j.1) + rexp (bl j.2))) ^ 3 * gs (√(1 / (rexp (bl j.1) + rexp (bl j.2))) ^ 2) n u)
  generalize z : (h+1)*121+(s*11+t) = k
  --> k : ℕ;  z : (h + 1) * 121 + (s * 11 + t) = k
  --> ⊢ fn k = fun n u => ∑ j ∈ range M ×ˢ range M, Xm h (s * M + j.1) (t * M + j.2) * (√(1 / (rexp (bl j.1) + rexp (bl j.2))) ^ 3 * gs (√(1 / (rexp (bl j.1) + rexp (bl j.2))) ^ 2) n u)
  ext n u
  --> u : ℝ  ⊢ fn k n u = …
  simp only [fn, na, coef, ar s t (by omega) (by omega) k z, p, q, if_false, and_self, if_true]
  --> ⊢ ∑ x ∈ range (64 + M * M), (if x < 64 then 0 else Xm h (s * M + (x - 64) / M) (t * M + (x - 64) % M) * tw ((x - 64) / M) ((x - 64) % M) ^ 3) * atom x n u = …
  rw [sum_range_add, sum_eq_zero (by simp +contextual), zero_add, sum_rm, sum_product]; congr! 2 with a p b q
  --> a : ℕ;  p : a ∈ range M;  b : ℕ;  q : b ∈ range M
  --> ⊢ (if 64 + (a * M + b) < 64 then 0 else Xm h (s * M + (64 + (a * M + b) - 64) / M) (t * M + (64 + (a * M + b) - 64) % M) * tw ((64 + (a * M + b) - 64) / M) ((64 + (a * M + b) - 64) % M) ^ 3) * atom (64 + (a * M + b)) n u = Xm h (s * M + (a, b).1) (t * M + (a, b).2) * (√(1 / (rexp (bl (a, b).1) + rexp (bl (a, b).2))) ^ 3 * gs (√(1 / (rexp (bl (a, b).1) + rexp (bl (a, b).2))) ^ 2) n u)
  rw [mem_range] at q
  --> q : b < M
  rw [atom_eq pT hS, if_neg (by omega), if_neg (by omega), if_neg (by omega), ea, if_neg (by omega), if_neg (by omega), if_neg (by omega), if_neg (by omega)]
  --> ⊢ … * gs (tw ((64 + (a * M + b) - 64) / M) ((64 + (a * M + b) - 64) % M) ^ 2) n u = …
  simp only [Nat.add_sub_cancel_left, mul_comm a M, Nat.mul_add_div (Nat.zero_lt_of_lt q), Nat.div_eq_of_lt q, Nat.mul_add_mod, Nat.mod_eq_of_lt q, add_zero, tw, mul_assoc]
end
end W
end
noncomputable section
namespace W
open Real Finset Filter Topology
/-! ## Soundness of the Taylor-model check -/
open Numerics (fld rk rc NR dim psd mat fn atom coef na ea par D quad base pw rg fac fd fe fT f4 cT eT dT horner fine RR aok arad frad rex wl eI mrad NI scl)
lemma CP.taylor {F} (h : CP F) (u) (m n : ℕ) {v} (l : u ≤ v) : |F n v - ∑ j ∈ range m, F (n+j) u * ((u-v)^j / j.factorial)| ≤ F (n+m) u * ((v-u)^m / m.factorial) := by
  induction m generalizing n v with
  --> ⊢ |F n v - ∑ j ∈ range 0, …| ≤ F (n + 0) u * ((v - u) ^ 0 / ↑(Nat.factorial 0))
  | zero => simpa [abs_of_nonneg (h.2 ..)] using h.anti n l
  | succ m ih =>
    --> ih : ∀ (n : ℕ) {v : ℝ}, u ≤ v → |F n v - ∑ j ∈ range m, F (n + j) u * ((u - v) ^ j / ↑j.factorial)| ≤ F (n + m) u * ((v - u) ^ m / ↑m.factorial)
    --> ⊢ |F n v - ∑ j ∈ range (m + 1), …| ≤ F (n + (m + 1)) u * ((v - u) ^ (m + 1) / ↑(m + 1).factorial)
    have d v : HasDerivAt (fun v => F n v - ∑ j ∈ range (m+1), F (n+j) u * ((u-v)^j / j.factorial)) (-(F (n+1) v - ∑ j ∈ range m, F (n+1+j) u * ((u-v)^j / j.factorial))) v := by
      refine ((h.1 n v).sub (HasDerivAt.fun_sum fun j _ => ((((hasDerivAt_id' v).const_sub u).fun_pow j).div_const _).const_mul _)).congr_deriv ?_
      --> ⊢ -1 * F (n + 1) v - ∑ i ∈ range (m + 1), F (n + i) u * (↑i * (u - v) ^ (i - 1) * -1 / ↑i.factorial) = -…
      rw [sum_range_succ', neg_sub', ← sum_neg_distrib]; simp only [Nat.cast_zero, zero_mul, zero_div, mul_zero, add_zero, neg_one_mul]
      --> ⊢ -F (n + 1) v - ∑ k ∈ range m, F (n + (k + 1)) u * (↑(k + 1) * (u - v) ^ (k + 1 - 1) * -1 / ↑(k + 1).factorial) = -F (n + 1) v - ∑ x ∈ range m, -(F (n + 1 + x) u * ((u - v) ^ x / ↑x.factorial))
      congr! 2 with j; simp [Nat.factorial_succ, add_assoc, add_comm 1]; /-> j : ℕ;  a✝ : j ∈ range m  ⊢ F (n + (j + 1)) u * (-((↑j + 1) * (u - v) ^ j) / ((↑j + 1) * ↑j.factorial)) = -(F (n + (j + 1)) u * ((u - v) ^ j / ↑j.factorial)) -/ field_simp
    refine image_norm_le_of_norm_deriv_right_le_deriv_boundary (fun v _ => (d v).continuousAt.continuousWithinAt) (fun v _ => (d v).hasDerivWithinAt) (B := fun v => F (n+(m+1)) u * ((v-u)^(m+1) / (m+1).factorial)) (by simp [sum_range_succ'])
      (fun v => ((((hasDerivAt_id' v).sub_const u).fun_pow _).div_const _).const_mul _) (fun v m => ?_) ⟨l, le_rfl⟩
    --> ih : ∀ (n : ℕ) {v : ℝ}, u ≤ v → |F n v - ∑ j ∈ range m✝, …| ≤ F (n + m✝) u * ((v - u) ^ m✝ / ↑m✝.factorial)
    --> l : u ≤ v✝
    --> d : ∀ (v : ℝ), HasDerivAt (fun v => F n v - ∑ j ∈ range (m✝ + 1), …) (-(F (n + 1) v - ∑ j ∈ range m✝, …)) v
    --> m : v ∈ Set.Ico u v✝
    --> ⊢ ‖-(F (n + 1) v - ∑ j ∈ range m✝, F (n + 1 + j) u * ((u - v) ^ j / ↑j.factorial))‖ ≤ F (n + (m✝ + 1)) u * (↑(m✝ + 1) * (v - u) ^ (m✝ + 1 - 1) * 1 / ↑(m✝ + 1).factorial)
    grw [norm_neg, norm_eq_abs, ih _ m.1]; simp [Nat.factorial_succ, add_assoc, add_comm 1]; field_simp; /-> ⊢ F (n + (m✝ + 1)) u * (v - u) ^ m✝ ≤ F (n + (m✝ + 1)) u * (v - u) ^ m✝ -/ rfl
lemma ball_sum {α} {S : Finset α} {x m r : α → ℝ} (h : ∀ a ∈ S, |x a - m a| ≤ r a) : |∑ a ∈ S, x a - ∑ a ∈ S, m a| ≤ ∑ a ∈ S, r a := by
  grw [← sum_sub_distrib, abs_sum_le_sum_abs, sum_le_sum h]
lemma ball_smul {x m r : ℝ} (c) (h : |x - m| ≤ r) : |c * x - c * m| ≤ |c| * r := by grw [← mul_sub, abs_mul, h]
lemma ball_mul {x m r y n s : ℝ} (h : |x - m| ≤ r) (k : |y - n| ≤ s) : |x * y - m * n| ≤ mrad m r n s := by
  have := (abs_nonneg _).trans k
  --> this : 0 ≤ s
  grw [mrad, ← h, ← k, show x*y-m*n = m*(y-n)+(x-m)*(n+(y-n)) by ring, abs_add_le, abs_mul, abs_mul, abs_add_le]
def TM (d y : ℝ) (p : ℕ → ℝ) := |y - ∑ l ∈ range D, p l * d^l| ≤ p D
section
variable {d y z : ℝ} {p q : ℕ → ℝ}
lemma TM.add (h : TM d y p) (k : TM d z q) : TM d (y+z) fun l => p l + q l := by
  unfold TM at *; simp only [add_mul, sum_add_distrib]; /-> h : |y - ∑ l ∈ range D, p l * d ^ l| ≤ p D;  k : |z - ∑ l ∈ range D, q l * d ^ l| ≤ q D  ⊢ |y + z - (∑ x ∈ range D, p x * d ^ x + ∑ x ∈ range D, q x * d ^ x)| ≤ p D + q D -/ grw [add_sub_add_comm, abs_add_le, h, k]
lemma TM.sum {n} {y : ℕ → ℝ} {p : ℕ → ℕ → ℝ} (h : ∀ i, TM d (y i) (p i)) : TM d (∑ i ∈ range n, y i) fun l => ∑ i ∈ range n, p i l := by
  simp only [TM, sum_mul]; rw [sum_comm]; /-> ⊢ |∑ i ∈ range n, y i - ∑ y ∈ range n, ∑ x ∈ range D, p y x * d ^ x| ≤ ∑ i ∈ range n, p i D -/ exact ball_sum fun i _ => h i
lemma TM.smul (h : TM d y p) (c) : TM d (c*y) fun l => if l < D then c * p l else |c| * p l := by
  rw [TM, sum_congr rfl fun l m => by rw [if_pos (mem_range.1 m), mul_assoc], ← mul_sum]; /-> ⊢ |c * y - c * ∑ i ∈ range D, p i * d ^ i| ≤ if D < D then c * p D else |c| * p D -/ simpa using ball_smul c h
lemma TM.quad (a b c) : TM d (a + b*d + c*d^2) (quad a b c) := by
  simp [TM, D, sum_range_succ', Numerics.quad]; /-> ⊢ a + b * d + c * d ^ 2 - (c * d ^ 2 + b * d + a) = 0 -/ ring
lemma TM.mul (hd : |d| ≤ 1) (h : TM d y p) (k : TM d z q) : TM d (y*z) fun l => if l < D then ∑ x ∈ range (l+1), p x * q (l-x) else ∑ x ∈ range (D+1), |p x| * ∑ y ∈ range (x+1), |q (D-x+y)| := by
  have ex {y p} (h : TM d y p) : ∃ a : ℕ → ℝ, y = ∑ l ∈ range (D+1), a l ∧ (∀ l, |a l| ≤ |p l|) ∧ ∀ l < D, a l = p l * d^l := by
    refine ⟨fun l => if l = D then y - ∑ l ∈ range D, p l * d^l else p l * d^l, ?_, fun l => ?_, fun l m => if_neg m.ne⟩
    --> ⊢ y = ∑ l ∈ range (D + 1), (fun l => if l = D then y - ∑ l ∈ range D, p l * d ^ l else p l * d ^ l) l
    · rw [sum_range_succ, sum_congr rfl fun l m => if_neg (mem_range.1 m).ne]; /-> ⊢ y = ∑ x ∈ range D, p x * d ^ x + if D = D then y - ∑ l ∈ range D, p l * d ^ l else p D * d ^ D -/ simp
    --> l : ℕ  ⊢ |(fun l => if l = D then y - ∑ l ∈ range D, p l * d ^ l else p l * d ^ l) l| ≤ |p l|
    dsimp only; split_ifs with e; /-> e : l = D  ⊢ |y - ∑ l ∈ range D, p l * d ^ l| ≤ |p l| -/ exact e ▸ h.trans (le_abs_self _)
    --> e : ¬l = D  ⊢ |p l * d ^ l| ≤ |p l|
    grw [abs_mul, abs_pow, hd]; /-> ⊢ |p l| * 1 ^ l ≤ |p l| -/ simp
  obtain ⟨a, rfl, a1, a2⟩ := ex h; obtain ⟨b, rfl, b1, b2⟩ := ex k
  --> a : ℕ → ℝ;  h : TM d (∑ l ∈ range (D + 1), a l) p;  a1 : ∀ (l : ℕ), |a l| ≤ |p l|
  --> a2 : ∀ l < D, a l = p l * d ^ l;  b : ℕ → ℝ;  k : TM d (∑ l ∈ range (D + 1), b l) q
  --> b1 : ∀ (l : ℕ), |b l| ≤ |q l|;  b2 : ∀ l < D, b l = q l * d ^ l
  --> ⊢ TM d ((∑ l ∈ range (D + 1), a l) * ∑ l ∈ range (D + 1), b l) …
  rw [TM, if_neg (by omega), sum_congr (s₁ := range D) (g := fun l => ∑ x ∈ range (l+1), a x * b (l-x)) rfl fun l m => by
    --> l : ℕ;  m : l ∈ range D  ⊢ (if l < D then … else …) * d ^ l = ∑ x ∈ range (l + 1), a x * b (l - x)
    rw [mem_range] at m; rw [if_pos m, sum_mul]; congr! 1 with x n
    --> m : l < D;  x : ℕ;  n : x ∈ range (l + 1)  ⊢ p x * q (l - x) * d ^ l = a x * b (l - x)
    rw [mem_range] at n; /-> n : x < l + 1 -/ rw [a2, b2, mul_mul_mul_comm, ← pow_add, Nat.add_sub_cancel'] <;> omega]
  --> ⊢ |(∑ l ∈ range (D + 1), a l) * ∑ l ∈ range (D + 1), b l - ∑ l ∈ range D, ∑ x ∈ range (l + 1), a x * b (l - x)| ≤ …
  rw [sum_range_diag_flip D fun x y => a x * b y, show ∑ x ∈ range D, ∑ y ∈ range (D-x), a x * b y = ∑ x ∈ range (D+1), a x * ∑ y ∈ range (D-x), b y by simp [sum_range_succ, mul_sum], sum_mul]
  --> ⊢ |∑ i ∈ range (D + 1), a i * ∑ l ∈ range (D + 1), b l - ∑ x ∈ range (D + 1), a x * ∑ y ∈ range (D - x), b y| ≤ …
  refine ball_sum fun x m => ?_
  --> x : ℕ;  m : x ∈ range (D + 1)
  --> ⊢ |a x * ∑ l ∈ range (D + 1), b l - a x * ∑ y ∈ range (D - x), b y| ≤ …
  rw [mem_range] at m
  --> m : x < D + 1
  grw [show D+1 = D-x+(x+1) by omega, sum_range_add, ← mul_sub, add_sub_cancel_left, abs_mul, abs_sum_le_sum_abs, a1, sum_le_sum fun _ _ => b1 _]
lemma TM.pw (hd : |d| ≤ 1) {c z} (h : TM d y (base c z)) (j) : TM d (y^j) (pw c z j) := by
  induction j with
  --> ⊢ TM d (y ^ 0) (Numerics.pw c z 0)
  | zero => convert TM.quad 1 0 0 using 1; simp; ext; rw [Numerics.pw]; /-> ⊢ (if 0 = 0 then Numerics.quad 1 0 0 x✝ else if x✝ < D then ∑ x ∈ range (x✝ + 1), base c z x * Numerics.pw c z (0 - 1) (x✝ - x) else ∑ x ∈ range (D + 1), |base c z x| * ∑ y ∈ range (x + 1), |Numerics.pw c z (0 - 1) (D - x + y)|) = Numerics.quad 1 0 0 x✝ -/ rfl
  --> ih : TM d (y ^ j) (Numerics.pw c z j)  ⊢ TM d (y ^ (j + 1)) (Numerics.pw c z (j + 1))
  | succ j ih => convert h.mul hd ih using 1; ring; ext; rw [Numerics.pw, if_neg j.succ_ne_zero]; /-> ⊢ (if x✝ < D then ∑ x ∈ range (x✝ + 1), base c z x * Numerics.pw c z (j + 1 - 1) (x✝ - x) else ∑ x ∈ range (D + 1), |base c z x| * ∑ y ∈ range (x + 1), |Numerics.pw c z (j + 1 - 1) (D - x + y)|) = if x✝ < D then ∑ x ∈ range (x✝ + 1), base c z x * Numerics.pw c z j (x✝ - x) else ∑ x ∈ range (D + 1), |base c z x| * ∑ y ∈ range (x + 1), |Numerics.pw c z j (D - x + y)| -/ rfl
lemma dom {n} {Q Q0 E : ℕ → ℕ → ℝ} {s : ℕ → ℝ} (p : psd n fun a b => Q0 a b - if a = b then ∑ z ∈ range n, (E a z + E z a)/2 * exp (s a - s z) else 0)
    (h : ∀ a < n, ∀ b < n, |Q a b - Q0 a b| ≤ E a b) : psd n Q := fun x => by
  have h1 : ∑ a ∈ range n, ∑ b ∈ range n, (x a * Q0 a b * x b - x a * (E a b/2 * exp (s a - s b)) * x a - x b * (E a b/2 * exp (s b - s a)) * x b) ≤ ∑ a ∈ range n, ∑ b ∈ range n, x a * Q a b * x b := by
    refine sum_le_sum fun a i => sum_le_sum fun b j => ?_
    --> a : ℕ;  i : a ∈ range n;  b : ℕ;  j : b ∈ range n  ⊢ … - … ≤ x a * Q a b * x b
    obtain ⟨u, v⟩ := abs_le.1 (h a (mem_range.1 i) b (mem_range.1 j))
    --> u : -E a b ≤ Q a b - Q0 a b;  v : Q a b - Q0 a b ≤ E a b
    rw [← neg_sub (s a), exp_neg]; have := exp_pos (s a - s b); generalize exp _ = t at *
    --> t : ℝ;  this : 0 < t
    --> ⊢ x a * Q0 a b * x b - x a * (E a b / 2 * t) * x a - x b * (E a b / 2 * t⁻¹) * x b ≤ x a * Q a b * x b
    field_simp; /-> ⊢ x a * t * (Q0 a b * x b * 2 - x a * E a b * t) - x b ^ 2 * E a b ≤ x a * x b * 2 * t * Q a b -/ linarith [mul_le_mul_of_nonneg_left u (sq_nonneg (t * x a + x b)), mul_le_mul_of_nonneg_left v (sq_nonneg (t * x a - x b))]
  refine (p x).trans (le_trans (le_of_eq ?_) h1)
  --> ⊢ ∑ i ∈ range n, ∑ j ∈ range n, x i * (fun a b => Q0 a b - if a = b then ∑ z ∈ range n, (E a z + E z a) / 2 * rexp (s a - s z) else 0) i j * x j = ∑ a ∈ range n, ∑ b ∈ range n, (x a * Q0 a b * x b - x a * (E a b / 2 * rexp (s a - s b)) * x a - x b * (E a b / 2 * rexp (s b - s a)) * x b)
  simp only [mul_sub, sub_mul, sum_sub_distrib]; rw [sub_sub]; congr 1
  --> ⊢ ∑ x_1 ∈ range n, ∑ x_2 ∈ range n, (x x_1 * if x_1 = x_2 then ∑ z ∈ range n, (E x_1 z + E z x_1) / 2 * rexp (s x_1 - s z) else 0) * x x_2 = ∑ x_1 ∈ range n, ∑ x_2 ∈ range n, x x_1 * (E x_1 x_2 / 2 * rexp (s x_1 - s x_2)) * x x_1 + ∑ x_1 ∈ range n, ∑ x_2 ∈ range n, x x_2 * (E x_1 x_2 / 2 * rexp (s x_2 - s x_1)) * x x_2
  conv_rhs => rhs; rw [sum_comm]
  --> ⊢ … = … + ∑ y ∈ range n, ∑ x_1 ∈ range n, x y * (E x_1 y / 2 * rexp (s y - s x_1)) * x y
  rw [← sum_add_distrib]; congr! 1 with a m
  --> a : ℕ;  m : a ∈ range n
  --> ⊢ ∑ x_1 ∈ range n, (x a * if a = x_1 then ∑ z ∈ range n, (E a z + E z a) / 2 * rexp (s a - s z) else 0) * x x_1 = ∑ x_1 ∈ range n, x a * (E a x_1 / 2 * rexp (s a - s x_1)) * x a + ∑ x_1 ∈ range n, x a * (E x_1 a / 2 * rexp (s a - s x_1)) * x a
  simp [mem_range.1 m, add_div, add_mul, mul_add, sum_add_distrib, mul_sum, sum_mul]
lemma pow_lin (hd : |d| ≤ 1) (hy : |y| ≤ 1) (l : ℕ) : |d^l + (y-d) * (l * d^(l-1)) - y^l| ≤ l * (l-1)/2 * |y-d|^2 := by
  induction l with
  --> ⊢ |d ^ 0 + (y - d) * (↑0 * d ^ (0 - 1)) - y ^ 0| ≤ ↑0 * (↑0 - 1) / 2 * |y - d| ^ 2
  | zero => simp
  | succ l ih =>
    --> ih : |d ^ l + (y - d) * (↑l * d ^ (l - 1)) - y ^ l| ≤ ↑l * (↑l - 1) / 2 * |y - d| ^ 2
    --> ⊢ |d ^ (l + 1) + (y - d) * (↑(l + 1) * d ^ (l + 1 - 1)) - y ^ (l + 1)| ≤ ↑(l + 1) * (↑(l + 1) - 1) / 2 * |y - d| ^ 2
    have : d^(l+1) + (y-d) * ((l+1:ℕ) * d^(l+1-1)) - y^(l+1) = y * (d^l + (y-d) * (l * d^(l-1)) - y^l) - l * d^(l-1) * (y-d)^2 := by cases l <;> simp; /-> ih : |d ^ (n✝ + 1) + (y - d) * (↑(n✝ + 1) * d ^ (n✝ + 1 - 1)) - y ^ (n✝ + 1)| ≤ ↑(n✝ + 1) * (↑(n✝ + 1) - 1) / 2 * |y - d| ^ 2  ⊢ d ^ (n✝ + 1 + 1) + (y - d) * ((↑n✝ + 1 + 1) * d ^ (n✝ + 1)) - y ^ (n✝ + 1 + 1) = y * (d ^ (n✝ + 1) + (y - d) * ((↑n✝ + 1) * d ^ n✝) - y ^ (n✝ + 1)) - (↑n✝ + 1) * d ^ n✝ * (y - d) ^ 2 -/ ring
    grw [this, abs_sub, abs_mul, hy, ih, abs_mul, abs_mul, abs_pow, hd]; simp; /-> ⊢ ↑l * (↑l - 1) / 2 * (y - d) ^ 2 + ↑l * (y - d) ^ 2 ≤ (↑l + 1) * ↑l / 2 * (y - d) ^ 2 -/ linarith
lemma horner_eq (c g a b y n l) : horner c g a b y n l = ∑ j ∈ range n, cT c g a b (l+j) * y^j := by
  induction n generalizing l with
  --> ⊢ horner c g a b y 0 l = ∑ j ∈ range 0, cT c g a b (l + j) * y ^ j
  | zero => rw [horner]; /-> ⊢ (if 0 = 0 then 0 else cT c g a b l + y * horner c g a b y (0 - 1) (l + 1)) = … -/ simp
  --> ih : ∀ (l : ℕ), horner c g a b y n l = ∑ j ∈ range n, cT c g a b (l + j) * y ^ j
  --> ⊢ horner c g a b y (n + 1) l = ∑ j ∈ range (n + 1), cT c g a b (l + j) * y ^ j
  | succ n ih => rw [horner, sum_range_succ', add_comm]; simp [ih, mul_sum]; /-> ⊢ cT c g a b l + ∑ i ∈ range n, y * (cT c g a b (l + 1 + i) * y ^ i) = ∑ k ∈ range n, cT c g a b (l + (k + 1)) * y ^ (k + 1) + cT c g a b l -/ ring_nf
lemma find_cell (g : ℕ → ℝ) {r} (n) (a : g 0 ≤ r) (b : r < g n) : ∃ c < n, g c ≤ r ∧ r ≤ g (c+1) := by
  induction n with
  | zero => linarith
  | succ n ih => rcases lt_or_ge r (g n) with h | h; exact (ih h).imp fun c k => ⟨by omega, k.2⟩; exact ⟨n, by omega, h, b.le⟩
lemma decay {R r a : ℝ} {e : ℕ} (p : 0 < R) (l : R ≤ r) (h : e ≤ 4 * (a * R^2)) : √r^e * exp (-a * r^2) ≤ √R^e * exp (-a * R^2) := by
  have : √r ≤ √R * exp ((r^2-R^2)/(4*R^2)) := by
    grw [sqrt_le_left (by positivity), mul_pow, sq_sqrt p.le, ← exp_nat_mul, ← add_one_le_exp]; push_cast; field_simp; /-> ⊢ r * R * 4 ≤ 2 * (r ^ 2 - R ^ 2) + R ^ 2 * 4 -/ linarith [sq_nonneg (r-R)]
  have : 0 ≤ r^2-R^2 := by nlinarith
  grw [‹√r ≤ _›, mul_pow, ← exp_nat_mul, h, mul_assoc, ← exp_add]; gcongr; field_simp; /-> ⊢ a * (r ^ 2 - R ^ 2 + -r ^ 2) ≤ -(a * R ^ 2) -/ linarith
lemma decay_gs {R r a : ℝ} {e : ℕ} (p : 0 < R) (l : R ≤ r) (h : e ≤ 4 * (a * R^2)) (n) : √r^e * gs a n (r^2) ≤ √R^e * gs a n (R^2) := by
  have : 0 ≤ a := nonneg_of_mul_nonneg_left (by linarith [e.cast_nonneg (α := ℝ)]) (pow_pos p 2)
  simp only [gs, mul_left_comm _ (a^n)]; /-> ⊢ a ^ n * (√r ^ e * rexp (-a * r ^ 2)) ≤ a ^ n * (√R ^ e * rexp (-a * R ^ 2)) -/ grw [decay p l h]
lemma Bo_sub {T S} (p : 0 ≤ T) (l : T ≤ S) (n u) : Bo S n u - Bo T n u = ∫ t in T..S, gs (t^2) n u := by
  simp only [Bo, integral_Icc_eq_integral_Ioc, ← intervalIntegral.integral_of_le p, ← intervalIntegral.integral_of_le (p.trans l)]
  --> ⊢ (∫ (t : ℝ) in 0..S, gs (t ^ 2) n u) - ∫ (t : ℝ) in 0..T, gs (t ^ 2) n u = ∫ (t : ℝ) in T..S, gs (t ^ 2) n u
  apply intervalIntegral.integral_interval_sub_left <;> exact Continuous.intervalIntegrable (by unfold gs; fun_prop) ..
lemma Bo_far {T S : ℝ} (p : 0 < T) (l : T ≤ S) {n : ℕ} (h : n + 1 ≤ T^2) : Bo S n 1 - Bo T n 1 ≤ gs (T^2) (n+1) 1 / T := by
  have ps := p.trans_le l
  --> ps : 0 < S
  have z : 0 ∉ Set.uIcc T S := by simp [l, p.not_ge]
  grw [Bo_sub p.le l, intervalIntegral.integral_mono_on l (Continuous.intervalIntegrable (by unfold gs; fun_prop) ..) ((intervalIntegral.intervalIntegrable_zpow (n := -2) (.inr z)).const_mul (gs (T^2) (n+1) 1)) (f := fun t => gs (t^2) n 1) fun t m => by
    --> t : ℝ;  m : t ∈ Set.Icc T S  ⊢ gs (t ^ 2) n 1 ≤ gs (T ^ 2) (n + 1) 1 * t ^ (-2)
    have pt := p.trans_le m.1
    --> pt : 0 < t
    have := decay (a := 1) (e := 2*(2*(n+1))) p m.1 (by push_cast; /-> ⊢ 2 * (2 * (↑n + 1)) ≤ 4 * (1 * T ^ 2) -/ linarith)
    --> this : √t ^ (2 * (2 * (n + 1))) * rexp (-1 * t ^ 2) ≤ √T ^ (2 * (2 * (n + 1))) * rexp (-1 * T ^ 2)
    simp [pow_mul, p.le, pt.le] at this
    --> this : (t ^ 2) ^ (n + 1) * rexp (-t ^ 2) ≤ (T ^ 2) ^ (n + 1) * rexp (-T ^ 2)
    simp only [gs, mul_one]; grw [← this, pow_succ _ n]; field_simp; /-> ⊢ 1 ≤ 1 -/ rfl]
  --> ⊢ ∫ (u : ℝ) in T..S, gs (T ^ 2) (n + 1) 1 * u ^ (-2) ≤ gs (T ^ 2) (n + 1) 1 / T
  rw [intervalIntegral.integral_const_mul, integral_zpow (.inr ⟨by omega, z⟩), div_eq_mul_inv _ T]
  --> ⊢ gs (T ^ 2) (n + 1) 1 * ((S ^ (-2 + 1) - T ^ (-2 + 1)) / (↑(-2) + 1)) ≤ gs (T ^ 2) (n + 1) 1 * T⁻¹
  gcongr; unfold gs; /-> ⊢ 0 ≤ (T ^ 2) ^ (n + 1) * rexp (-T ^ 2 * 1) -/ positivity
  --> ⊢ (S ^ (-2 + 1) - T ^ (-2 + 1)) / (↑(-2) + 1) ≤ T⁻¹
  norm_num; /-> ⊢ (S⁻¹ - T⁻¹) / -1 ≤ T⁻¹ -/ linarith [inv_pos.2 ps]
variable (pT : 0 < par 1) (hS : par 1 ≤ par 0)
include pT hS
lemma tm_fn {c} (a : 0 ≤ rg c) (b : rg c < rg (c+1)) (d0 : 0 ≤ d) (d1 : d ≤ 1) (k n) : TM d (fn k n ((rg c + (rg (c+1) - rg c) * d)^2)) (fT c k n) := by
  have h := TM.pw (c := c) (z := 0) (abs_le.2 ⟨by linarith, d1⟩) (TM.quad _ _ _)
  --> h : ∀ (j : ℕ), TM d ((0 + 2 * rg c / (rg c + rg (c + 1)) * d + (rg (c + 1) - rg c) / (rg c + rg (c + 1)) * d ^ 2) ^ j) (pw c 0 j)
  set w := 0 + 2 * rg c / (rg c + rg (c+1)) * d + (rg (c+1) - rg c) / (rg c + rg (c+1)) * d^2 with hw
  have : 0 < rg c + rg (c+1) := by linarith
  have e : rg c^2 - (rg c + (rg (c+1) - rg c) * d)^2 = (rg c^2 - rg (c+1)^2) * w := by rw [hw]; field_simp; /-> ⊢ (rg c ^ 2 - …) * (rg c + rg (c + 1)) = (rg c ^ 2 - rg (c + 1) ^ 2) * (0 * (rg c + rg (c + 1)) + rg c * d * 2 + (rg (c + 1) - rg c) * d ^ 2) -/ ring
  have l1 : rg c^2 ≤ (rg c + (rg (c+1) - rg c) * d)^2 := by gcongr; /-> ⊢ rg c ≤ rg c + (rg (c + 1) - rg c) * d -/ nlinarith
  have l2 : (rg c + (rg (c+1) - rg c) * d)^2 ≤ rg (c+1)^2 := by gcongr <;> nlinarith
  generalize (rg c + (rg (c+1) - rg c) * d)^2 = v at *
  --> v : ℝ;  e : rg c ^ 2 - v = (rg c ^ 2 - rg (c + 1) ^ 2) * w;  l1 : rg c ^ 2 ≤ v
  --> l2 : v ≤ rg (c + 1) ^ 2  ⊢ TM d (fn k n v) (fT c k n)
  rw [← add_sub_cancel (∑ j ∈ range D, fd c k (n+j) * fac c j * w^j) (fn k n v)]
  --> ⊢ TM d (∑ j ∈ range D, fd c k (n + j) * fac c j * w ^ j + (fn k n v - ∑ j ∈ range D, fd c k (n + j) * fac c j * w ^ j)) (fT c k n)
  refine .add (.sum fun j => (h j).smul _) ?_
  --> ⊢ TM d … fun l => if l < D then 0 else fe c k n * |fac c D|
  rw [TM, if_neg (by omega), sum_eq_zero (f := fun l => ite _ _ _ * _) (by simp +contextual), sub_zero]
  --> ⊢ |fn k n v - ∑ j ∈ range D, fd c k (n + j) * fac c j * w ^ j| ≤ fe c k n * |fac c D|
  simp only [fd, fe, fn, sum_mul, Numerics.atT, mul_assoc]; rw [sum_comm]
  --> ⊢ |∑ m ∈ range (na k), coef k m * atom m n v - ∑ y ∈ range (na k), ∑ x ∈ range D, coef k y * (atom y (n + x) (rg c ^ 2) * (fac c x * w ^ x))| ≤ ∑ x ∈ range (na k), |coef k x| * (atom x (n + D) (rg c ^ 2) * |fac c D|)
  refine ball_sum fun m _ => ?_
  --> m : ℕ;  x✝ : m ∈ range (na k)
  --> ⊢ |coef k m * atom m n v - ∑ x ∈ range D, coef k m * (atom m (n + x) (rg c ^ 2) * (fac c x * w ^ x))| ≤ |coef k m| * (atom m (n + D) (rg c ^ 2) * |fac c D|)
  rw [← mul_sum]; apply ball_smul
  --> ⊢ |atom m n v - ∑ i ∈ range D, atom m (n + i) (rg c ^ 2) * (fac c i * w ^ i)| ≤ atom m (n + D) (rg c ^ 2) * |fac c D|
  simp only [fac, div_mul_eq_mul_div, ← mul_pow, ← e]
  --> ⊢ |atom m n v - ∑ x ∈ range D, atom m (n + x) (rg c ^ 2) * ((rg c ^ 2 - v) ^ x / ↑x.factorial)| ≤ atom m (n + D) (rg c ^ 2) * |(rg c ^ 2 - rg (c + 1) ^ 2) ^ D / ↑D.factorial|
  have := (cp_atom pT hS m).2 (n+D) (rg c^2); have := sub_nonneg.2 l1
  --> this✝ : 0 ≤ atom m (n + D) (rg c ^ 2);  this : 0 ≤ v - rg c ^ 2
  grw [(cp_atom pT hS m).taylor _ _ _ l1, abs_div, abs_pow, Nat.abs_cast, abs_sub_comm]; gcongr
  --> ⊢ v - rg c ^ 2 ≤ |rg (c + 1) ^ 2 - rg c ^ 2|
  exact le_trans (by linarith) (le_abs_self _)
lemma mat_cell {c g r} (a : 0 ≤ rg c) (b : rg c < rg (c+1)) (l : rg c ≤ r ∧ r ≤ rg (c+1)) (f : 0 < fine c)
    (p : ∀ i < fine c + 1, psd (dim g) fun a b => horner c g a b (i / fine c) D 0 - if a = b then dT c g a else 0) : psd (dim g) (mat r g) := fun x => by
  obtain ⟨d, d0, d1, e⟩ : ∃ d, 0 ≤ d ∧ d ≤ 1 ∧ rg c + (rg (c+1) - rg c) * d = r := by
    have := sub_pos.2 b
    --> this : 0 < rg (c + 1) - rg c
    refine ⟨(r - rg c)/(rg (c+1) - rg c), ?_, ?_, ?_⟩ <;> field_simp <;> linarith
  have hd : |d| ≤ 1 := abs_le.2 ⟨by linarith, d1⟩
  have t := e ▸ tm_fn pT hS a b d0 d1
  --> t : ∀ (k n : ℕ), TM d (fn k n (r ^ 2)) (fT c k n)
  have tr : TM d r (quad (rg c) (rg (c+1) - rg c) 0) := by simpa [e] using TM.quad (d := d) (rg c) (rg (c+1) - rg c) 0
  have m a b (h : a < dim g ∧ b < dim g) : TM d (mat r g a b) (cT c g a b) := by
    unfold cT; simp only [if_pos h]; refine .sum fun i => ?_
    --> i : ℕ
    --> ⊢ TM d (if fld i 0 = g ∧ fld i 1 = a ∧ fld i 2 = b then rc i * (fn (rk i) (fld i 4) (r ^ 2) * (fn (fld i 5) (fld i 6) (r ^ 2) * r ^ fld i 3)) else 0) fun l => if fld i 0 = g ∧ fld i 1 = a ∧ fld i 2 = b then if l < D then rc i * f4 c i l else |rc i| * f4 c i l else 0
    split_ifs; swap; /-> h✝ : ¬(fld i 0 = g ∧ fld i 1 = a ∧ fld i 2 = b)  ⊢ TM d 0 fun l => 0 -/ simp [TM]
    --> h✝ : fld i 0 = g ∧ fld i 1 = a ∧ fld i 2 = b  ⊢ TM d (rc i * …) fun l => …
    exact ((t _ _).mul hd ((t _ _).mul hd (TM.pw (z := 1) hd tr _))).smul _
  let Q a b := ∑ l ∈ range D, cT c g a b l * (l * d^(l-1))
  have f' : (0:ℝ) < fine c := by positivity
  obtain ⟨i, i1, i2, i3⟩ : ∃ i ≤ fine c, |i - d * fine c| ≤ 1 ∧ (i - d * fine c) * ∑ a ∈ range (dim g), ∑ b ∈ range (dim g), x a * Q a b * x b ≤ 0 := by
    have u : 0 ≤ d * fine c := by positivity
    have v : d * fine c ≤ fine c := by grw [d1, one_mul]
    generalize d * fine c = y at *; generalize ∑ a ∈ range (dim g), ∑ b ∈ range (dim g), x a * Q a b * x b = z
    --> y : ℝ;  u : 0 ≤ y;  v : y ≤ ↑(fine c);  z : ℝ  ⊢ ∃ i ≤ fine c, |↑i - y| ≤ 1 ∧ (↑i - y) * z ≤ 0
    have := Nat.floor_le u; have := Nat.lt_floor_add_one y; have := Nat.le_ceil y; have := Nat.ceil_lt_add_one u
    --> this✝² : ↑⌊y⌋₊ ≤ y;  this✝¹ : y < ↑⌊y⌋₊ + 1;  this✝ : y ≤ ↑⌈y⌉₊;  this : ↑⌈y⌉₊ < y + 1
    rcases le_total z 0 with h | h
    --> h : z ≤ 0
    · exact ⟨⌈y⌉₊, Nat.ceil_le.2 v, abs_le.2 ⟨by linarith, by linarith⟩, by nlinarith⟩
    --> h : 0 ≤ z
    · exact ⟨⌊y⌋₊, Nat.floor_le_of_le v, abs_le.2 ⟨by linarith, by linarith⟩, by nlinarith⟩
  have ey : i / fine c - d = (i - d * fine c) / fine c := by field_simp
  refine (dom (Q := fun a b => mat r g a b + (i / fine c - d) * Q a b) (E := eT c g) (s := scl c g) (p i (by omega)) (fun a u b v => ?_) x).trans ?_
  --> a : ℕ;  u : a < dim g;  b : ℕ;  v : b < dim g
  --> ⊢ |mat r g a b + (↑i / ↑(fine c) - d) * Q a b - horner c g a b (↑i / ↑(fine c)) D 0| ≤ eT c g a b
  · refine le_trans (le_trans (le_of_eq ?_) (abs_add_le _ _)) (add_le_add (m a b ⟨u,v⟩) (ball_sum fun l _ => ball_smul _ ((pow_lin (y := i / fine c) hd (by simpa [abs_div, div_le_one f']) l).trans ?_)))
    --> ⊢ … = |mat r g a b - ∑ l ∈ range D, cT c g a b l * d ^ l + (∑ a_1 ∈ range D, cT c g a b a_1 * (d ^ a_1 + (↑i / ↑(fine c) - d) * (↑a_1 * d ^ (a_1 - 1))) - ∑ a_1 ∈ range D, cT c g a b a_1 * (↑i / ↑(fine c)) ^ a_1)|
    · simp only [horner_eq, zero_add, mul_add, sum_add_distrib, Q, mul_sum, mul_left_comm (_ - d)]; congr 1; /-> ⊢ mat r g a b + ∑ x ∈ range D, cT c g a b x * (↑x * ((↑i / ↑(fine c) - d) * d ^ (x - 1))) - ∑ x ∈ range D, cT c g a b x * (↑i / ↑(fine c)) ^ x = … + (∑ l ∈ range D, cT c g a b l * d ^ l + ∑ x ∈ range D, cT c g a b x * (↑x * ((↑i / ↑(fine c) - d) * d ^ (x - 1))) - ∑ x ∈ range D, cT c g a b x * (↑i / ↑(fine c)) ^ x) -/ ring
    --> l : ℕ;  x✝ : l ∈ range D
    --> ⊢ ↑l * (↑l - 1) / 2 * |↑i / ↑(fine c) - d| ^ 2 ≤ ↑l * (↑l - 1) / 2 * (1 / ↑(fine c)) ^ 2
    gcongr; cases l <;> simp; /-> l : rg c ≤ r ∧ r ≤ rg (c + 1);  x✝ : n✝ + 1 ∈ range D  ⊢ 0 ≤ (↑n✝ + 1) * ↑n✝ / 2 -/ positivity
    --> ⊢ |↑i / ↑(fine c) - d| ≤ 1 / ↑(fine c)
    grw [ey, abs_div, i2, abs_of_pos f']
  --> ⊢ ∑ i_1 ∈ range (dim g), ∑ j ∈ range (dim g), x i_1 * (fun a b => mat r g a b + (↑i / ↑(fine c) - d) * Q a b) i_1 j * x j ≤ …
  simp only [mul_add, add_mul, sum_add_distrib, mul_left_comm (x _), mul_assoc (_ - d), ← mul_sum]
  --> ⊢ ∑ x_1 ∈ range (dim g), ∑ x_2 ∈ range (dim g), x x_1 * mat r g x_1 x_2 * x x_2 + (↑i / ↑(fine c) - d) * ∑ i ∈ range (dim g), ∑ i_1 ∈ range (dim g), x i * Q i i_1 * x i_1 ≤ ∑ x_1 ∈ range (dim g), ∑ x_2 ∈ range (dim g), x x_1 * mat r g x_1 x_2 * x x_2
  grw [ey, div_mul_eq_mul_div, i3]; /-> ⊢ … + 0 / ↑(fine c) ≤ … -/ simp
lemma atom_far {r m n e} (p : 0 < RR) (l : RR ≤ r) (h : aok m n e = 1) : |√r^e * atom m n (r^2) - √RR^e * atom m n (RR^2)| ≤ arad m n e := by
  have pr := p.trans_le l
  --> pr : 0 < r
  have z r : 0 ≤ √r^e * atom m n (r^2) := mul_nonneg (by positivity) ((cp_atom pT hS m).2 ..)
  have z1 := z r; have z2 := z RR; clear z
  --> z1 : 0 ≤ √r ^ e * atom m n (r ^ 2);  z2 : 0 ≤ √RR ^ e * atom m n (RR ^ 2)
  have w {a b : ℝ} (h : 0 ≤ a) (k : a ≤ b) : |a - b| ≤ b := abs_le.2 ⟨by linarith, by linarith⟩
  replace h := (one_ne_zero.ite_eq_left_iff).1 h
  --> h : if m = 1 then ↑e ≤ 4 * (par 1 ^ 2 * RR ^ 2) else if m = 2 ∨ m = 3 then e ≤ 4 * (n + 2 * (m - 2)) + 2 ∧ ↑(n + 2 * (m - 2)) + 1 ≤ (par 1 * RR) ^ 2 else ↑e ≤ 4 * (ea m * RR ^ 2)
  unfold arad; rw [atom_eq pT hS] at *
  --> z1 : 0 ≤ √r ^ e * (if m = 1 then fun n u => Bo (par 0) n u - Bo (par 1) n u else if m = 2 ∨ m = 3 then fun n => Bo (par 1) (n + 2 * (m - 2)) else gs (ea m)) n (r ^ 2)
  --> z2 : 0 ≤ √RR ^ e * (if m = 1 then fun n u => Bo (par 0) n u - Bo (par 1) n u else if m = 2 ∨ m = 3 then fun n => Bo (par 1) (n + 2 * (m - 2)) else gs (ea m)) n (RR ^ 2)
  --> ⊢ (long)
  by_cases m0 : m = 0
  --> m0 : m = 0  ⊢ (long)
  · simp [m0, ea] at h; /-> h : e = 0  ⊢ (long) -/ simp [m0, h, gs, ea]
  --> m0 : ¬m = 0  ⊢ (long)
  by_cases m1 : m = 1
  --> m1 : m = 1  ⊢ (long)
  · subst m1; refine w z1 ?_
    --> z1 : 0 ≤ √r ^ e * (if 1 = 1 then … else if 1 = 2 ∨ 1 = 3 then fun n => Bo (par 1) (n + 2 * (1 - 2)) else gs (ea 1)) n (r ^ 2)
    --> z2 : 0 ≤ √RR ^ e * (if 1 = 1 then … else if 1 = 2 ∨ 1 = 3 then fun n => Bo (par 1) (n + 2 * (1 - 2)) else gs (ea 1)) n (RR ^ 2)
    --> h : if 1 = 1 then ↑e ≤ 4 * (par 1 ^ 2 * RR ^ 2) else if 1 = 2 ∨ 1 = 3 then e ≤ 4 * (n + 2 * (1 - 2)) + 2 ∧ ↑(n + 2 * (1 - 2)) + 1 ≤ (par 1 * RR) ^ 2 else ↑e ≤ 4 * (ea 1 * RR ^ 2)
    --> m0 : ¬1 = 0
    --> ⊢ √r ^ e * (if 1 = 1 then fun n u => Bo (par 0) n u - Bo (par 1) n u else if 1 = 2 ∨ 1 = 3 then fun n => Bo (par 1) (n + 2 * (1 - 2)) else gs (ea 1)) n (r ^ 2) ≤ √RR ^ e * (if 1 = 1 then fun n u => Bo (par 0) n u - Bo (par 1) n u else if 1 = 2 ∨ 1 = 3 then fun n => Bo (par 1) (n + 2 * (1 - 2)) else gs (ea 1)) n (RR ^ 2)
    simp only [if_true, Bo_sub pT.le hS, ← intervalIntegral.integral_const_mul] at h ⊢
    --> h : ↑e ≤ 4 * (par 1 ^ 2 * RR ^ 2)
    --> ⊢ ∫ (x : ℝ) in par 1..par 0, √r ^ e * gs (x ^ 2) n (r ^ 2) ≤ ∫ (x : ℝ) in par 1..par 0, √RR ^ e * gs (x ^ 2) n (RR ^ 2)
    exact intervalIntegral.integral_mono_on hS (Continuous.intervalIntegrable (by unfold gs; fun_prop) ..) (Continuous.intervalIntegrable (by unfold gs; fun_prop) ..) fun t m => decay_gs p l (by grw [h, m.1]) n
  --> m1 : ¬m = 1  ⊢ (long)
  by_cases m2 : m = 2 ∨ m = 3 <;> simp only [m0, m1, m2, if_true, if_false] at h z1 z2 ⊢; swap
  --> m2 : ¬(m = 2 ∨ m = 3);  h : ↑e ≤ 4 * (ea m * RR ^ 2);  z1 : 0 ≤ √r ^ e * gs (ea m) n (r ^ 2)
  --> z2 : 0 ≤ √RR ^ e * gs (ea m) n (RR ^ 2)
  --> ⊢ |√r ^ e * gs (ea m) n (r ^ 2) - √RR ^ e * gs (ea m) n (RR ^ 2)| ≤ √RR ^ e * gs (ea m) n (RR ^ 2)
  · exact w z1 (decay_gs p l h n)
  --> m2 : m = 2 ∨ m = 3;  h : e ≤ 4 * (n + 2 * (m - 2)) + 2 ∧ ↑(n + 2 * (m - 2)) + 1 ≤ (par 1 * RR) ^ 2
  --> z1 : 0 ≤ √r ^ e * Bo (par 1) (n + 2 * (m - 2)) (r ^ 2)
  --> z2 : 0 ≤ √RR ^ e * Bo (par 1) (n + 2 * (m - 2)) (RR ^ 2)
  --> ⊢ |√r ^ e * Bo (par 1) (n + 2 * (m - 2)) (r ^ 2) - √RR ^ e * Bo (par 1) (n + 2 * (m - 2)) (RR ^ 2)| ≤ √RR ^ e * (Numerics.gsn ((par 1 * RR) ^ 2) (n + 2 * (m - 2) + 1) 1 / (par 1 * RR) / RR ^ (2 * (n + 2 * (m - 2)) + 1) + if e = 4 * (n + 2 * (m - 2)) + 2 then 0 else Bo (par 1) (n + 2 * (m - 2)) (RR ^ 2))
  generalize n + 2*(m-2) = k at *
  --> k : ℕ;  h : e ≤ 4 * k + 2 ∧ ↑k + 1 ≤ (par 1 * RR) ^ 2;  z1 : 0 ≤ √r ^ e * Bo (par 1) k (r ^ 2)
  --> z2 : 0 ≤ √RR ^ e * Bo (par 1) k (RR ^ 2)
  --> ⊢ |√r ^ e * Bo (par 1) k (r ^ 2) - √RR ^ e * Bo (par 1) k (RR ^ 2)| ≤ √RR ^ e * (Numerics.gsn ((par 1 * RR) ^ 2) (k + 1) 1 / (par 1 * RR) / RR ^ (2 * k + 1) + if e = 4 * k + 2 then 0 else Bo (par 1) k (RR ^ 2))
  have sc {r} (p : 0 < r) : Bo (par 1) k (r^2) = Bo (par 1 * r) k 1 / r^(2*k+1) := by
    rw [← bon_eq pT, ← bon_eq (mul_pos pT p)]; simp [Numerics.bon, mul_pow]; /-> ⊢ par 1 ^ (2 * k + 1) * Numerics.boys k (par 1 ^ 2 * r ^ 2) = par 1 ^ (2 * k + 1) * r ^ (2 * k + 1) * Numerics.boys k (par 1 ^ 2 * r ^ 2) / r ^ (2 * k + 1) -/ field_simp
  obtain ⟨j, ej⟩ := Nat.exists_eq_add_of_le h.1
  --> j : ℕ;  ej : 4 * k + 2 = e + j
  have pw {r} (p : 0 < r) (a) : √r^e * (a / r^(2*k+1)) = a / √r^j := by
    rw [show r^(2*k+1) = √r^(e+j) by rw [← ej, show 4*k+2 = 2*(2*k+1) by ring, pow_mul, sq_sqrt p.le], pow_add]; /-> ⊢ √r ^ e * (a / (√r ^ e * √r ^ j)) = a / √r ^ j -/ field_simp
  have l' := mul_le_mul_of_nonneg_left l pT.le
  --> l' : par 1 * RR ≤ par 1 * r
  have b1 := Bo_far (mul_pos pT p) l' h.2
  --> b1 : Bo (par 1 * r) k 1 - Bo (par 1 * RR) k 1 ≤ gs ((par 1 * RR) ^ 2) (k + 1) 1 / (par 1 * RR)
  have b2 := sub_nonneg.2 (Bo_mono l' k 1)
  --> b2 : 0 ≤ Bo (par 1 * r) k 1 - Bo (par 1 * RR) k 1
  generalize hg : gs _ _ _ / _ = t at b1; rw [show Numerics.gsn = gs from rfl, hg]
  --> t : ℝ;  hg : gs ((par 1 * RR) ^ 2) (k + 1) 1 / (par 1 * RR) = t
  --> b1 : Bo (par 1 * r) k 1 - Bo (par 1 * RR) k 1 ≤ t  ⊢ … ≤ √RR ^ e * (t / RR ^ (2 * k + 1) + …)
  split_ifs with c <;> simp only [mul_add, sc p, sc pr, pw p, pw pr] at z1 z2 ⊢
  --> c : e = 4 * k + 2;  z1 : 0 ≤ Bo (par 1 * r) k 1 / √r ^ j;  z2 : 0 ≤ Bo (par 1 * RR) k 1 / √RR ^ j
  --> ⊢ |Bo (par 1 * r) k 1 / √r ^ j - Bo (par 1 * RR) k 1 / √RR ^ j| ≤ t / √RR ^ j + √RR ^ e * 0
  · simpa [show j = 0 by omega, abs_of_nonneg b2] using b1
  --> c : ¬e = 4 * k + 2;  z1 : 0 ≤ Bo (par 1 * r) k 1 / √r ^ j;  z2 : 0 ≤ Bo (par 1 * RR) k 1 / √RR ^ j
  --> ⊢ |Bo (par 1 * r) k 1 / √r ^ j - Bo (par 1 * RR) k 1 / √RR ^ j| ≤ t / √RR ^ j + Bo (par 1 * RR) k 1 / √RR ^ j
  have t0 := b2.trans b1
  --> t0 : 0 ≤ t
  have : 0 ≤ t / √RR^j := by positivity
  have := (cp_Bo (par 1 * RR)).2 k 1
  --> this : 0 ≤ Bo (par 1 * RR) k 1
  have : Bo (par 1 * r) k 1 / √r^j ≤ (t + Bo (par 1 * RR) k 1) / √RR^j := by gcongr; /-> ⊢ Bo (par 1 * r) k 1 ≤ t + Bo (par 1 * RR) k 1 -/ linarith
  rw [add_div] at this; /-> this : Bo (par 1 * r) k 1 / √r ^ j ≤ t / √RR ^ j + Bo (par 1 * RR) k 1 / √RR ^ j -/ exact abs_le.2 ⟨by linarith, by linarith⟩
lemma mat_far {r g} (p : 0 < RR) (l : RR ≤ r) (hg : g < 12)
    (h : ∀ i < NR, 12 ≤ fld i 0 ∨ (∀ m < na (rk i), coef (rk i) m = 0 ∨ aok m (fld i 4) (rex i) = 1) ∧ ∀ m < na (fld i 5), coef (fld i 5) m = 0 ∨ aok m (fld i 6) 0 = 1)
    (q : psd (dim g) fun a b => √RR^wl (g*10+a) * √RR^wl (g*10+b) * mat RR g a b - if a = b then ∑ z ∈ range (dim g), (eI g a z + eI g z a)/2 * exp (scl NI g a - scl NI g z) else 0) : psd (dim g) (mat r g) := fun x => by
  have pr := p.trans_le l
  --> pr : 0 < r
  have f {k n e} (h : ∀ m < na k, coef k m = 0 ∨ aok m n e = 1) : |√r^e * fn k n (r^2) - √RR^e * fn k n (RR^2)| ≤ frad k n e := by
    simp only [fn, mul_sum, mul_left_comm (_^e)]; refine ball_sum fun m i => ?_
    --> m : ℕ;  i : m ∈ range (na k)
    --> ⊢ |coef k m * (√r ^ e * atom m n (r ^ 2)) - coef k m * (√RR ^ e * atom m n (RR ^ 2))| ≤ |coef k m| * arad m n e
    rcases h m (mem_range.1 i) with h | h; simp [h]; /-> h : aok m n e = 1 -/ exact ball_smul _ (atom_far pT hS p l h)
  refine (dom (Q := fun a b => √r^wl (g*10+a) * √r^wl (g*10+b) * mat r g a b) q (fun a _ b _ => ?_) fun a => x a / √r^wl (g*10+a)).trans_eq (by congr! 2; /-> a✝¹ : x✝¹ ∈ range (dim g);  a✝ : x✝ ∈ range (dim g)  ⊢ x x✝¹ / √r ^ wl (g * 10 + x✝¹) * (fun a b => √r ^ wl (g * 10 + a) * √r ^ wl (g * 10 + b) * mat r g a b) x✝¹ x✝ * (x x✝ / √r ^ wl (g * 10 + x✝)) = x x✝¹ * mat r g x✝¹ x✝ * x x✝ -/ field_simp)
  --> a : ℕ;  x✝¹ : a < dim g;  b : ℕ;  x✝ : b < dim g
  --> ⊢ |√r ^ wl (g * 10 + a) * √r ^ wl (g * 10 + b) * mat r g a b - √RR ^ wl (g * 10 + a) * √RR ^ wl (g * 10 + b) * mat RR g a b| ≤ eI g a b
  simp only [mat, mul_sum]; refine ball_sum fun i m => ?_
  --> i : ℕ;  m : i ∈ range NR  ⊢ (long)
  split_ifs with c; swap; /-> c : ¬(fld i 0 = g ∧ fld i 1 = a ∧ fld i 2 = b)  ⊢ |√r ^ wl (g * 10 + a) * √r ^ wl (g * 10 + b) * 0 - √RR ^ wl (g * 10 + a) * √RR ^ wl (g * 10 + b) * 0| ≤ 0 -/ simp
  --> c : fld i 0 = g ∧ fld i 1 = a ∧ fld i 2 = b
  --> ⊢ |… * (rc i * (fn (rk i) (fld i 4) (r ^ 2) * (fn (fld i 5) (fld i 6) (r ^ 2) * r ^ fld i 3))) - … * (rc i * (fn (rk i) (fld i 4) (RR ^ 2) * (fn (fld i 5) (fld i 6) (RR ^ 2) * RR ^ fld i 3)))| ≤ mrad (√RR ^ rex i * fn (rk i) (fld i 4) (RR ^ 2)) (frad (rk i) (fld i 4) (rex i)) (fn (fld i 5) (fld i 6) (RR ^ 2)) (frad (fld i 5) (fld i 6) 0) * |rc i|
  obtain ⟨rfl, rfl, rfl⟩ := c
  --> hg : fld i 0 < 12
  --> q : psd (dim (fld i 0)) fun a b => √RR ^ wl (fld i 0 * 10 + a) * √RR ^ wl (fld i 0 * 10 + b) * mat RR (fld i 0) a b - if a = b then ∑ z ∈ range (dim (fld i 0)), (eI (fld i 0) a z + eI (fld i 0) z a) / 2 * rexp (scl NI (fld i 0) a - scl NI (fld i 0) z) else 0
  --> x✝¹ : fld i 1 < dim (fld i 0);  x✝ : fld i 2 < dim (fld i 0)
  --> ⊢ |√r ^ wl (fld i 0 * 10 + fld i 1) * √r ^ wl (fld i 0 * 10 + fld i 2) * … - √RR ^ wl (fld i 0 * 10 + fld i 1) * √RR ^ wl (fld i 0 * 10 + fld i 2) * …| ≤ …
  obtain ⟨u, v⟩ := (h i (mem_range.1 m)).resolve_left (by omega)
  --> u : ∀ m < na (rk i), coef (rk i) m = 0 ∨ aok m (fld i 4) (rex i) = 1
  --> v : ∀ m < na (fld i 5), coef (fld i 5) m = 0 ∨ aok m (fld i 6) 0 = 1
  have := ball_smul (rc i) (ball_mul (f u) (f v))
  --> this : |rc i * (√r ^ rex i * fn (rk i) (fld i 4) (r ^ 2) * (√r ^ 0 * fn (fld i 5) (fld i 6) (r ^ 2))) - rc i * (√RR ^ rex i * fn (rk i) (fld i 4) (RR ^ 2) * (√RR ^ 0 * fn (fld i 5) (fld i 6) (RR ^ 2)))| ≤ |rc i| * mrad (√RR ^ rex i * fn (rk i) (fld i 4) (RR ^ 2)) (frad (rk i) (fld i 4) (rex i)) (√RR ^ 0 * fn (fld i 5) (fld i 6) (RR ^ 2)) (frad (fld i 5) (fld i 6) 0)
  simp only [pow_zero, one_mul, mul_comm |rc i|] at this
  --> this : |rc i * (… * fn (fld i 5) (fld i 6) (r ^ 2)) - rc i * (… * fn (fld i 5) (fld i 6) (RR ^ 2))| ≤ mrad … (frad (rk i) (fld i 4) (rex i)) (fn (fld i 5) (fld i 6) (RR ^ 2)) (frad (fld i 5) (fld i 6) 0) * |rc i|
  refine le_trans (le_of_eq ?_) this
  --> ⊢ … = |rc i * (√r ^ rex i * fn (rk i) (fld i 4) (r ^ 2) * fn (fld i 5) (fld i 6) (r ^ 2)) - rc i * (√RR ^ rex i * fn (rk i) (fld i 4) (RR ^ 2) * fn (fld i 5) (fld i 6) (RR ^ 2))|
  simp only [rex, pow_add, pow_mul, sq_sqrt p.le, sq_sqrt pr.le]; congr 1; /-> ⊢ … = rc i * (r ^ fld i 3 * √r ^ wl (fld i 0 * 10 + fld i 1) * √r ^ wl (fld i 0 * 10 + fld i 2) * fn (rk i) (fld i 4) (r ^ 2) * fn (fld i 5) (fld i 6) (r ^ 2)) - rc i * (RR ^ fld i 3 * √RR ^ wl (fld i 0 * 10 + fld i 1) * √RR ^ wl (fld i 0 * 10 + fld i 2) * fn (rk i) (fld i 4) (RR ^ 2) * fn (fld i 5) (fld i 6) (RR ^ 2)) -/ ring
end
end W
end
noncomputable section
namespace W
open Real Finset Filter Topology
/-! ## Gaussian measures -/
open Matrix ProbabilityTheory
abbrev γ : Measure ℝ := gaussianReal 0 1
def ei (x : ℝ) : ℂ := Complex.exp (x * .I)
@[simp] lemma ei_norm (x) : ‖ei x‖ = 1 := by simp [ei]
@[fun_prop] lemma ei_c : Continuous ei := by unfold ei; fun_prop
lemma ei_add (x y) : ei (x+y) = ei x * ei y := by simp [ei, add_mul, Complex.exp_add]
lemma ei_sum {α} (S : Finset α) (f : α → ℝ) : ei (∑ a ∈ S, f a) = ∏ a ∈ S, ei (f a) := by simp [ei, Finset.sum_mul, Complex.exp_sum]
lemma ibd {X E} [MeasurableSpace X] [NormedAddCommGroup E] [MeasurableSpace E] [BorelSpace E] [SecondCountableTopology E] {μ : Measure X} [IsFiniteMeasure μ] {f : X → E} {C} (b : ∀ x, ‖f x‖ ≤ C) (m : Measurable f := by fun_prop) : Integrable f μ :=
  .of_bound m.aestronglyMeasurable C (.of_forall b)
lemma γ_exp (c : ℝ) : ∫ x, exp (c * x) ∂γ = exp (c^2/2) := by simpa [mgf] using congrFun (mgf_fun_id_gaussianReal (μ := 0) (v := 1)) c
lemma γ_ei (c : ℝ) : ∫ x, ei (c * x) ∂γ = exp (-c^2/2) := by simpa [charFun_apply_real, ei, neg_div] using charFun_gaussianReal (μ := 0) (v := 1) c
variable {ι κ : Type} [Fintype ι] [Fintype κ] [DecidableEq ι] {μ ν : Measure (ι → ℝ)} {C : Matrix ι ι ℝ}
def qf (C : Matrix ι ι ℝ) (k : ι → ℝ) := k ⬝ᵥ C *ᵥ k
@[fun_prop] lemma qf_c : Continuous (qf C) := by unfold qf; /-> ⊢ Continuous fun k => k ⬝ᵥ C *ᵥ k -/ fun_prop
lemma qf_conj (L : Matrix κ ι ℝ) (k) : qf (L * C * Lᵀ) k = qf C (k ᵥ* L) := by rw [qf, ← mulVec_mulVec, ← mulVec_mulVec, dotProduct_mulVec, mulVec_transpose, qf]
structure Gs (μ : Measure (ι → ℝ)) (C : Matrix ι ι ℝ) : Prop where
  p : IsProbabilityMeasure μ
  c : ∀ k, ∫ u, ei (k ⬝ᵥ u) ∂μ = exp (-qf C k/2)
lemma imap {X Y E} [TopologicalSpace X] [MeasurableSpace X] [BorelSpace X] [TopologicalSpace Y] [MeasurableSpace Y] [BorelSpace Y] [NormedAddCommGroup E] [NormedSpace ℝ E] [SecondCountableTopology E]
    {μ : Measure X} {p : X → Y} {f : Y → E} (a : Continuous p) (b : Continuous f) : ∫ y, f y ∂μ.map p = ∫ x, f (p x) ∂μ := integral_map a.aemeasurable b.aestronglyMeasurable
lemma Gs.map (h : Gs μ C) (L : Matrix κ ι ℝ) : Gs (μ.map (L *ᵥ ·)) (L * C * Lᵀ) :=
  have := h.p
  ⟨Measure.isProbabilityMeasure_map (Continuous.aemeasurable (by fun_prop)), fun k => by rw [imap (by fun_prop) (by fun_prop)]; /-> ⊢ ∫ (x : ι → ℝ), ei (k ⬝ᵥ L *ᵥ x) ∂μ = ↑(rexp (-qf (L * C * Lᵀ) k / 2)) -/ simp only [dotProduct_mulVec, h.c, qf_conj]⟩
lemma Gs.sel (h : Gs μ C) (e : κ → ι) (s : κ → ℝ) : Gs (μ.map fun u a => s a * u (e a)) (of fun a b => C (e a) (e b) * s a * s b) := by
  convert h.map (of fun a => Pi.single (e a) (s a)) using 1
  --> ⊢ Measure.map (fun u a => s a * u (e a)) μ = Measure.map (fun x => (of fun a => Pi.single (e a) (s a)) *ᵥ x) μ
  · congr 1; ext; /-> x✝¹ : ι → ℝ;  x✝ : κ  ⊢ s x✝ * x✝¹ (e x✝) = ((of fun a => Pi.single (e a) (s a)) *ᵥ x✝¹) x✝ -/ simp [mulVec, dotProduct, Pi.single_apply]
  --> ⊢ … = (of fun a => Pi.single (e a) (s a)) * C * (of fun a => Pi.single (e a) (s a))ᵀ
  · ext; /-> i✝ j✝ : κ  ⊢ of (fun a b => C (e a) (e b) * s a * s b) i✝ j✝ = (… * …) i✝ j✝ -/ simp [Matrix.mul_apply, Pi.single_apply, mul_comm]
lemma Gs.uniq (h : Gs μ C) (k : Gs ν C) : μ = ν := by
  have := h.p; have := k.p
  --> this✝ : IsProbabilityMeasure μ;  this : IsProbabilityMeasure ν
  refine Measure.ext_of_charFunDual (funext fun L => ?_)
  --> L : StrongDual ℝ (ι → ℝ)  ⊢ charFunDual μ L = charFunDual ν L
  obtain ⟨v, e⟩ : ∃ v, ∀ u, L u = v ⬝ᵥ u := ⟨_, fun u => (L.toLinearMap.pi_apply_eq_sum_univ u).trans (dotProduct_comm u _)⟩
  simp only [charFunDual_apply, e]; /-> ⊢ ∫ (v_1 : ι → ℝ), Complex.exp (↑(v ⬝ᵥ v_1) * Complex.I) ∂μ = ∫ (v_1 : ι → ℝ), Complex.exp (↑(v ⬝ᵥ v_1) * Complex.I) ∂ν -/ exact (h.c v).trans (k.c v).symm
lemma gs_pi : Gs (.pi fun _ : ι => γ) 1 := ⟨inferInstance, fun k => by
  --> ⊢ (∫ (u : ι → ℝ), ei (k ⬝ᵥ u) ∂Measure.pi fun x => γ) = ↑(rexp (-qf 1 k / 2))
  simp only [qf, one_mulVec, dotProduct, ei_sum]; rw [integral_fintype_prod_eq_prod fun i x => ei (k i * x)]
  --> ⊢ ∏ i, ∫ (x : ℝ), ei (k i * x) ∂γ = ↑(rexp ((-∑ x, k x * k x) / 2))
  simp only [γ_ei, ← Complex.ofReal_prod, ← exp_sum, ← sum_div, sq, sum_neg_distrib]⟩
lemma Gs.pos (h : Gs μ C) (k) : 0 ≤ qf C k := by
  have := h.p
  --> this : IsProbabilityMeasure μ
  have := norm_integral_le_integral_norm (μ := μ) fun u => ei (k ⬝ᵥ u)
  --> this : ‖∫ (a : ι → ℝ), ei (k ⬝ᵥ a) ∂μ‖ ≤ ∫ (a : ι → ℝ), ‖ei (k ⬝ᵥ a)‖ ∂μ
  rw [h.c, Complex.norm_real] at this; simp at this; /-> this : -qf C k / 2 ≤ 0 -/ linarith
lemma Gs.lin (h : Gs μ C) (k) : μ.map (k ⬝ᵥ ·) = gaussianReal 0 (qf C k).toNNReal := by
  have := h.p
  --> this : IsProbabilityMeasure μ
  refine Measure.ext_of_charFun (funext fun t => ?_)
  --> t : ℝ  ⊢ charFun (Measure.map (fun x => k ⬝ᵥ x) μ) t = charFun (gaussianReal 0 (qf C k).toNNReal) t
  rw [charFun_gaussianReal, charFun_apply_real, imap (by fun_prop) (by fun_prop), Real.coe_toNNReal _ (h.pos k)]
  --> ⊢ ∫ (x : ι → ℝ), Complex.exp (↑t * ↑(k ⬝ᵥ x) * Complex.I) ∂μ = Complex.exp (↑t * ↑0 * Complex.I - ↑(qf C k) * ↑t ^ 2 / 2)
  have := h.c (t • k); simp [ei, qf, mulVec_smul] at this; simp [this, qf]; /-> this : ∫ (u : ι → ℝ), Complex.exp (↑t * ↑(k ⬝ᵥ u) * Complex.I) ∂μ = Complex.exp (-(↑t * (↑t * ↑(k ⬝ᵥ C *ᵥ k))) / 2)  ⊢ Complex.exp (-(↑t * (↑t * ↑(k ⬝ᵥ C *ᵥ k))) / 2) = Complex.exp (-(↑(k ⬝ᵥ C *ᵥ k) * ↑t ^ 2 / 2)) -/ ring_nf
lemma Gs.one (h : Gs μ C) {k} {f : ℝ → ℝ} (i : Integrable f (gaussianReal 0 (qf C k).toNNReal)) : Integrable (fun u => f (k ⬝ᵥ u)) μ ∧ ∫ u, f (k ⬝ᵥ u) ∂μ = ∫ x, f x ∂gaussianReal 0 (qf C k).toNNReal := by
  have m : Continuous (k ⬝ᵥ ·) := by fun_prop
  rw [← h.lin] at *; /-> i : Integrable f (Measure.map (fun x => k ⬝ᵥ x) μ)  ⊢ Integrable (fun u => f (k ⬝ᵥ u)) μ ∧ ∫ (u : ι → ℝ), f (k ⬝ᵥ u) ∂μ = ∫ (x : ℝ), f x ∂Measure.map (fun x => k ⬝ᵥ x) μ -/ exact ⟨i.comp_measurable m.measurable, (integral_map m.aemeasurable i.1).symm⟩
lemma Gs.mgf (h : Gs μ C) (k c) : Integrable (fun u => exp (c * k ⬝ᵥ u)) μ ∧ ∫ u, exp (c * k ⬝ᵥ u) ∂μ = exp (qf C k * c^2/2) :=
  (h.one (integrable_exp_mul_gaussianReal c)).imp id fun e => e.trans ((congrFun mgf_fun_id_gaussianReal c).trans (by simp [h.pos]))
lemma Gs.sq (h : Gs μ C) (k c) : Integrable (fun u => (c + k ⬝ᵥ u)^2) μ ∧ ∫ u, (c + k ⬝ᵥ u)^2 ∂μ = c^2 + qf C k := by
  have m : MemLp (fun x => x) 2 (gaussianReal 0 (qf C k).toNNReal) := memLp_id_gaussianReal 2
  have n : MemLp (fun x => c + x) _ _ := (memLp_const c).add m
  --> n : MemLp (fun x => c + x) 2 (gaussianReal 0 (qf C k).toNNReal)
  refine (h.one n.integrable_sq).imp id fun e => e.trans ?_
  --> e : ∫ (u : ι → ℝ), (c + k ⬝ᵥ u) ^ 2 ∂μ = ∫ (x : ℝ), (c + x) ^ 2 ∂gaussianReal 0 (qf C k).toNNReal
  --> ⊢ ∫ (x : ℝ), (c + x) ^ 2 ∂gaussianReal 0 (qf C k).toNNReal = c ^ 2 + qf C k
  have := variance_eq_sub n
  --> this : Var[fun x => c + x; gaussianReal 0 (qf C k).toNNReal] = ∫ (x : ℝ), ((fun x => c + x) ^ 2) x ∂gaussianReal 0 (qf C k).toNNReal - (∫ (x : ℝ), c + x ∂gaussianReal 0 (qf C k).toNNReal) ^ 2
  rw [variance_const_add m.1, integral_add (integrable_const _) (m.integrable (by simp))] at this
  --> this : Var[fun x => x; gaussianReal 0 (qf C k).toNNReal] = … - (∫ (a : ℝ), c ∂gaussianReal 0 (qf C k).toNNReal + ∫ (a : ℝ), a ∂gaussianReal 0 (qf C k).toNNReal) ^ 2
  simp [h.pos] at this; /-> this : qf C k = ∫ (x : ℝ), (c + x) ^ 2 ∂gaussianReal 0 (qf C k).toNNReal - c ^ 2 -/ linarith
lemma Gs.law (h : Gs μ C) {j} (d : C j j = 1) (s : ∀ i, C i j = C j i) : μ = (γ.prod μ).map fun z => z.2 + (z.1 - z.2 j) • C j := by
  have := h.p
  --> this : IsProbabilityMeasure μ
  have c : Continuous fun z : ℝ × (ι → ℝ) => z.2 + (z.1 - z.2 j) • C j := by fun_prop
  exact h.uniq ⟨Measure.isProbabilityMeasure_map (μ := γ.prod μ) c.aemeasurable, fun k => by
    --> k : ι → ℝ  ⊢ ∫ (u : ι → ℝ), ei (k ⬝ᵥ u) ∂… = ↑(rexp (-qf C k / 2))
    have e x u : k ⬝ᵥ (u + (x - u j) • C j) = k ⬝ᵥ C j * x + (k - Pi.single j (k ⬝ᵥ C j)) ⬝ᵥ u := by simp; /-> ⊢ k ⬝ᵥ u + (x - u j) * k ⬝ᵥ C j = k ⬝ᵥ C j * x + (k ⬝ᵥ u - k ⬝ᵥ C j * u j) -/ ring
    rw [imap c (by fun_prop)]; simp only [e, ei_add]
    --> ⊢ ∫ (x : ℝ × (ι → ℝ)), ei (k ⬝ᵥ C j * x.1) * ei ((k - Pi.single j (k ⬝ᵥ C j)) ⬝ᵥ x.2) ∂γ.prod μ = ↑(rexp (-qf C k / 2))
    rw [integral_prod_mul (fun x => ei (_ * x)) fun u => ei (_ ⬝ᵥ u), γ_ei, h.c, ← Complex.ofReal_mul, ← exp_add]
    --> ⊢ ↑(rexp (-(k ⬝ᵥ C j) ^ 2 / 2 + -qf C (k - Pi.single j (k ⬝ᵥ C j)) / 2)) = ↑(rexp (-qf C k / 2))
    congr 2; simp [qf, mulVec_sub, d, show C.col j = C j from funext s, show (C *ᵥ k) j = k ⬝ᵥ C j from dotProduct_comm ..]; /-> ⊢ -(k ⬝ᵥ C j) ^ 2 / 2 + (k ⬝ᵥ C j * k ⬝ᵥ C j - k ⬝ᵥ C *ᵥ k) / 2 = -(k ⬝ᵥ C *ᵥ k) / 2 -/ ring⟩
lemma Gs.cond (h : Gs μ C) {j} (d : C j j = 1) (s : ∀ i, C i j = C j i) {f : (ι → ℝ) → ℝ} (i : Integrable f μ) : ∫ u, f u ∂μ = ∫ x, ∫ u, f (u + (x - u j) • C j) ∂μ ∂γ := by
  have := h.p; have e := h.law d s
  --> this : IsProbabilityMeasure μ;  e : μ = Measure.map (fun z => z.2 + (z.1 - z.2 j) • C j) (γ.prod μ)
  have c : Continuous fun z : ℝ × (ι → ℝ) => z.2 + (z.1 - z.2 j) • C j := by fun_prop
  rw [e] at i; conv_lhs => rw [e, integral_map c.aemeasurable i.1]
  --> i : Integrable f (Measure.map (fun z => z.2 + (z.1 - z.2 j) • C j) (γ.prod μ))
  --> ⊢ ∫ (x : ℝ × (ι → ℝ)), f (x.2 + (x.1 - x.2 j) • C j) ∂γ.prod μ = …
  exact integral_prod _ (i.comp_measurable c.measurable)
lemma lin_cov {E} [NormedAddCommGroup E] [NormedSpace ℝ E] [SecondCountableTopology E] (h : C.det ≠ 0) {f : (ι → ℝ) → E} (c : Continuous f) : ∫ u, f (C *ᵥ u) = |C.det|⁻¹ • ∫ u, f u := by
  refine (imap (toLin' C).continuous_of_finiteDimensional c).symm.trans ?_
  --> ⊢ ∫ (y : ι → ℝ), f y ∂Measure.map ⇑(toLin' C) ℙ = |C.det|⁻¹ • ∫ (u : ι → ℝ), f u
  simp [map_matrix_volume_pi_eq_smul_volume_pi h]
open MatrixOrder in
lemma gauss_ft (h : C.PosDef) (b) : ∫ u, exp (-qf C u/2) * ei (b ⬝ᵥ u) = (√(2*π)^Fintype.card ι / √C.det * exp (-qf C⁻¹ b/2) : ℝ) := by
  obtain ⟨B, (rfl : C = Bᵀ * B)⟩ := CStarAlgebra.nonneg_iff_eq_star_mul_self.1 h.posSemidef.nonneg
  --> B : Matrix ι ι ℝ;  h : (Bᵀ * B).PosDef
  --> ⊢ ∫ (u : ι → ℝ), ↑(rexp (-qf (Bᵀ * B) u / 2)) * ei (b ⬝ᵥ u) = ↑(√(2 * π) ^ Fintype.card ι / √(Bᵀ * B).det * rexp (-qf (Bᵀ * B)⁻¹ b / 2))
  have d : B.det ≠ 0 := by simpa using h.det_pos
  have e1 u : qf (Bᵀ * B) u = (B *ᵥ u) ⬝ᵥ B *ᵥ u := by simpa [qf, vecMul_transpose] using qf_conj (C := 1) Bᵀ u
  have e2 u : b ⬝ᵥ u = (b ᵥ* B⁻¹) ⬝ᵥ B *ᵥ u := by simp [dotProduct_mulVec, d]
  have e3 : qf (Bᵀ * B)⁻¹ b = (b ᵥ* B⁻¹) ⬝ᵥ b ᵥ* B⁻¹ := by simpa [qf, Matrix.mul_inv_rev, transpose_nonsing_inv] using qf_conj (C := 1) B⁻¹ b
  simp only [e1, e2, e3]; generalize b ᵥ* B⁻¹ = k
  --> k : ι → ℝ
  --> ⊢ ∫ (u : ι → ℝ), ↑(rexp (-(B *ᵥ u ⬝ᵥ B *ᵥ u) / 2)) * ei (k ⬝ᵥ B *ᵥ u) = ↑(… * rexp (-(k ⬝ᵥ k) / 2))
  rw [lin_cov d (f := fun u => exp (-(u ⬝ᵥ u)/2) * ei (k ⬝ᵥ u)) (by fun_prop)]
  --> ⊢ |B.det|⁻¹ • ∫ (u : ι → ℝ), ↑(rexp (-(u ⬝ᵥ u) / 2)) * ei (k ⬝ᵥ u) = …
  simp only [dotProduct, ei_sum, ← sum_neg_distrib, sum_div, exp_sum, Complex.ofReal_prod, ← prod_mul_distrib]
  --> ⊢ |B.det|⁻¹ • ∫ (u : ι → ℝ), ∏ x, ↑(rexp (-(u x * u x) / 2)) * ei (k x * u x) = ↑(… * ∏ x, rexp (-(k x * k x) / 2))
  have e c : ∫ x, exp (-(x*x)/2) * ei (c*x) = √(2*π) * exp (-(c*c)/2) := by
    rw [← sq, ← γ_ei, integral_gaussianReal_eq_integral_smul one_ne_zero, ← integral_const_mul]; congr 1; ext
    --> ⊢ ↑(rexp (-(x✝ * x✝) / 2)) * ei (c * x✝) = ↑√(2 * π) * gaussianPDFReal 0 1 x✝ • ei (c * x✝)
    rw [Complex.real_smul, ← mul_assoc, ← Complex.ofReal_mul]; congr 2; simp [gaussianPDFReal]; /-> ⊢ rexp (-(x✝ * x✝) / 2) = √2 * √π * ((√π)⁻¹ * (√2)⁻¹ * rexp (-x✝ ^ 2 / 2)) -/ field_simp
  rw [integral_fintype_prod_volume_eq_prod fun i x => exp (-(x*x)/2) * ei (k i*x)]
  --> ⊢ |B.det|⁻¹ • ∏ i, ∫ (x : ℝ), ↑(rexp (-(x * x) / 2)) * ei (k i * x) = …
  simp only [e, prod_mul_distrib]; simp [sqrt_mul_self_eq_abs]; /-> ⊢ (↑|B.det|)⁻¹ * ((↑√2 * ↑√π) ^ Fintype.card ι * ∏ x, Complex.exp (-(↑(k x) * ↑(k x)) / 2)) = (↑√2 * ↑√π) ^ Fintype.card ι / ↑|B.det| * ∏ x, Complex.exp (-(↑(k x) * ↑(k x)) / 2) -/ ring
def dens (C : Matrix ι ι ℝ) (u) := exp (-qf C⁻¹ u/2) / (√(2*π)^Fintype.card ι * √C.det)
def dm (C : Matrix ι ι ℝ) := volume.withDensity fun u => .ofReal (dens C u)
@[fun_prop] lemma dens_c : Continuous (dens C) := by unfold dens; /-> ⊢ Continuous fun u => rexp (-qf C⁻¹ u / 2) / (√(2 * π) ^ Fintype.card ι * √C.det) -/ fun_prop
lemma dm_int {E} [NormedAddCommGroup E] [NormedSpace ℝ E] (f : _ → E) : ∫ u, f u ∂dm C = ∫ u, dens C u • f u := by
  rw [dm, integral_withDensity_eq_integral_toReal_smul (by fun_prop) (by simp)]
  --> ⊢ ∫ (x : ι → ℝ), (ENNReal.ofReal (dens C x)).toReal • f x = ∫ (u : ι → ℝ), dens C u • f u
  congr! 3; /-> x✝ : ι → ℝ  ⊢ (ENNReal.ofReal (dens C x✝)).toReal = dens C x✝ -/ exact ENNReal.toReal_ofReal (by unfold dens; /-> ⊢ 0 ≤ rexp (-qf C⁻¹ x✝ / 2) / (√(2 * π) ^ Fintype.card ι * √C.det) -/ positivity)
lemma gs_dm (h : C.PosDef) : Gs (dm C) C := by
  have := h.det_pos
  --> this : 0 < C.det
  have e k : ∫ u, ei (k ⬝ᵥ u) ∂dm C = exp (-qf C k/2) := by
    simp only [dm_int, dens, Complex.real_smul, Complex.ofReal_div, div_mul_eq_mul_div, integral_div]
    --> ⊢ (∫ (a : ι → ℝ), ↑(rexp (-qf C⁻¹ a / 2)) * ei (k ⬝ᵥ a)) / ↑(√(2 * π) ^ Fintype.card ι * √C.det) = ↑(rexp (-qf C k / 2))
    rw [gauss_ft h.inv, ← Complex.ofReal_div]; congr 1; simp [this.ne']; /-> ⊢ (√2 * √π) ^ Fintype.card ι * √C.det * rexp (-qf C k / 2) / ((√2 * √π) ^ Fintype.card ι * √C.det) = rexp (-qf C k / 2) -/ field_simp
  exact ⟨isProbabilityMeasure_iff_real.2 (by simpa [ei, qf] using e 0), e⟩
def Gf (a : ℝ) (M : Matrix (Fin 3) (Fin 3) ℝ) (y : V3) := exp (-(a * qf M⁻¹ y)) / √M.det
lemma ga_ft {a} (p : 0 ≤ a) (y) : (ga a y : ℂ) = ∫ k, ei ((√(2*a) • y) ⬝ᵥ k) ∂dm 1 := by
  rw [(gs_dm .one).c, ga]; congr 2
  --> ⊢ -a * nq y = -qf 1 (√(2 * a) • y) / 2
  simp only [qf, one_mulVec, smul_dotProduct, dotProduct_smul, smul_smul, mul_self_sqrt (show 0 ≤ 2*a by positivity)]; simp only [nq, dotProduct, sq, smul_eq_mul]; /-> ⊢ -a * ∑ x, y x * y x = -(2 * a * ∑ i, y i * y i) / 2 -/ ring
lemma Gs.ga (h : Gs μ C) {a} (p : 0 ≤ a) (L y) : ∫ u, ga a (y + L *ᵥ u) ∂μ = Gf a (1 + (2*a) • (L * (2⁻¹:ℝ) • (C + Cᵀ) * Lᵀ)) y := by
  have := h.p
  --> this : IsProbabilityMeasure μ
  have s := mul_self_sqrt (show 0 ≤ 2*a by positivity)
  --> s : √(2 * a) * √(2 * a) = 2 * a
  have := (gs_dm (ι := Fin 3) .one).p
  --> this : IsProbabilityMeasure (dm 1)
  set M := 1 + (2*a) • (L * (2⁻¹:ℝ) • (C + Cᵀ) * Lᵀ)
  --> ⊢ ∫ (u : ι → ℝ), W.ga a (y + L *ᵥ u) ∂μ = Gf a M y
  have q k : qf M k = k ⬝ᵥ k + 2*a * qf C (k ᵥ* L) := by
    rw [qf, add_mulVec, dotProduct_add, smul_mulVec, dotProduct_smul, one_mulVec, ← qf, qf_conj]; congr 2
    --> ⊢ qf (2⁻¹ • (C + Cᵀ)) (k ᵥ* L) = qf C (k ᵥ* L)
    generalize k ᵥ* L = v; simp [qf, add_mulVec, smul_mulVec, mulVec_transpose, dotProduct_mulVec, dotProduct_comm v (v ᵥ* C)]; /-> v : ι → ℝ  ⊢ 2⁻¹ * v ᵥ* C ⬝ᵥ v + 2⁻¹ * v ᵥ* C ⬝ᵥ v = v ᵥ* C ⬝ᵥ v -/ ring
  have pd : M.PosDef := .of_dotProduct_mulVec_pos (by simp [IsHermitian, M, Matrix.mul_assoc, add_comm]) fun k z => by
    --> k : Fin 3 → ℝ;  z : k ≠ 0  ⊢ 0 < star k ⬝ᵥ M *ᵥ k
    refine lt_of_lt_of_eq ?_ (q k).symm
    --> ⊢ 0 < k ⬝ᵥ k + 2 * a * qf C (k ᵥ* L)
    have := h.pos (k ᵥ* L); have : 0 < k ⬝ᵥ k := dotProduct_star_self_pos_iff.2 z
    positivity
  apply Complex.ofReal_injective
  --> ⊢ ↑(∫ (u : ι → ℝ), W.ga a (y + L *ᵥ u) ∂μ) = ↑(Gf a M y)
  rw [← integral_complex_ofReal]; simp only [ga_ft p]
  --> ⊢ ∫ (x : ι → ℝ), ∫ (k : Fin 3 → ℝ), ei (√(2 * a) • (y + L *ᵥ x) ⬝ᵥ k) ∂dm 1 ∂μ = ↑(Gf a M y)
  rw [integral_integral_swap (ibd (fun _ => (ei_norm _).le) (Continuous.measurable (by fun_prop))), dm_int]
  --> ⊢ ∫ (u : Fin 3 → ℝ), dens 1 u • ∫ (x : ι → ℝ), ei (√(2 * a) • (y + L *ᵥ x) ⬝ᵥ u) ∂μ = ↑(Gf a M y)
  generalize √(2*a) = r at *
  --> r : ℝ;  s : r * r = 2 * a
  --> ⊢ ∫ (u : Fin 3 → ℝ), dens 1 u • ∫ (x : ι → ℝ), ei (r • (y + L *ᵥ x) ⬝ᵥ u) ∂μ = ↑(Gf a M y)
  have e k : dens 1 k • ∫ u, ei ((r • (y + L *ᵥ u)) ⬝ᵥ k) ∂μ = exp (-qf M k/2) * ei ((r • y) ⬝ᵥ k) / (√(2*π)^3 : ℝ) := by
    have this u : (r • (y + L *ᵥ u)) ⬝ᵥ k = (r • y) ⬝ᵥ k + (r • k ᵥ* L) ⬝ᵥ u := by simp [← dotProduct_mulVec, dotProduct_comm k]
    simp only [this, ei_add, integral_const_mul, h.c, q, ← s]
    --> ⊢ dens 1 k • (ei (r • y ⬝ᵥ k) * ↑(rexp (-qf C (r • k ᵥ* L) / 2))) = ↑(rexp (-(k ⬝ᵥ k + r * r * qf C (k ᵥ* L)) / 2)) * ei (r • y ⬝ᵥ k) / ↑(√(2 * π) ^ 3)
    simp [dens, qf, mulVec_smul, add_div, exp_add]; /-> ⊢ Complex.exp (-↑(k ⬝ᵥ k) / 2) / (↑√2 * ↑√π) ^ 3 * (ei (r * y ⬝ᵥ k) * Complex.exp (-(↑r * (↑r * ↑(k ᵥ* L ⬝ᵥ C *ᵥ k ᵥ* L))) / 2)) = Complex.exp (-(↑r * ↑r * ↑(k ᵥ* L ⬝ᵥ C *ᵥ k ᵥ* L)) / 2) * Complex.exp (-↑(k ⬝ᵥ k) / 2) * ei (r * y ⬝ᵥ k) / (↑√2 * ↑√π) ^ 3 -/ ring_nf
  simp only [e, integral_div, gauss_ft pd, ← Complex.ofReal_div]; congr 1
  --> ⊢ √(2 * π) ^ Fintype.card (Fin 3) / √M.det * rexp (-qf M⁻¹ (r • y) / 2) / √(2 * π) ^ 3 = Gf a M y
  simp only [Gf, qf, mulVec_smul, smul_dotProduct, dotProduct_smul, smul_eq_mul, ← mul_assoc, s, Fintype.card_fin]; /-> ⊢ √(2 * π) ^ 3 / √M.det * rexp (-(2 * a * y ⬝ᵥ M⁻¹ *ᵥ y) / 2) / √(2 * π) ^ 3 = rexp (-(a * y ⬝ᵥ M⁻¹ *ᵥ y)) / √M.det -/ field_simp
lemma Gs.gaS (h : Gs μ C) (s : Cᵀ = C) {a} (p : 0 ≤ a) (L y) : ∫ u, W.ga a (y + L *ᵥ u) ∂μ = Gf a (1 + (2*a) • (L * C * Lᵀ)) y := by
  rw [h.ga p, s, show (2⁻¹:ℝ) • (C+C) = C by module]
lemma ga_nle {a} (p : 0 ≤ a) (y) : ‖ga a y‖ ≤ 1 := (norm_of_nonneg (ga_pos ..).le).trans_le (ga_le p y)
lemma Gs.gaC (h : Gs μ C) (s : Cᵀ = C) {j} (d : C j j = 1) {a} (p : 0 ≤ a) (L) {M} (m : M = 1 + (2*a) • (L * C * Lᵀ - vecMulVec (L *ᵥ C j) (L *ᵥ C j))) :
    (∀ y, ‖Gf a M y‖ ≤ 1) ∧ ∀ g : ℝ → V3, Continuous g → ∫ u, W.ga a (g (u j) + L *ᵥ u) ∂μ = ∫ x, Gf a M (g x + x • L *ᵥ C j) ∂γ := by
  have := h.p
  --> this : IsProbabilityMeasure μ
  have s' i : C i j = C j i := congrFun₂ s j i
  have c : C.col j = C j := funext s'
  have e y : ∫ u, W.ga a (y + (L - vecMulVec (L *ᵥ C j) (Pi.single j 1)) *ᵥ u) ∂μ = Gf a M y := by
    rw [h.gaS s p, m]; congr 3
    --> ⊢ … * C * (L - vecMulVec (L *ᵥ C j) (Pi.single j 1))ᵀ = L * C * Lᵀ - vecMulVec (L *ᵥ C j) (L *ᵥ C j)
    have z : (L * C - vecMulVec (L *ᵥ C j) (C j)) *ᵥ Pi.single j 1 = 0 := by rw [sub_mulVec, ← mulVec_mulVec, mulVec_single_one C, c, vecMulVec_mulVec]; /-> ⊢ L *ᵥ C j - MulOpposite.op (C j ⬝ᵥ Pi.single j 1) • L *ᵥ C j = 0 -/ simp [d]
    simp [Matrix.sub_mul, Matrix.mul_sub, vecMulVec_mul, mul_vecMulVec, Matrix.row, -mulVec_single, z, vecMul_transpose]
  refine ⟨fun y => by rw [← e]; exact (norm_integral_le_of_norm_le_const (.of_forall fun _ => ga_nle p _)).trans (by simp), fun g c => ?_⟩
  --> g : ℝ → V3;  c : Continuous g
  rw [h.cond d s' (ibd (fun _ => ga_nle p _) (Continuous.measurable (by fun_prop)))]
  --> ⊢ ∫ (x : ℝ), ∫ (u : ι → ℝ), W.ga a (g ((u + (x - u j) • C j) j) + L *ᵥ (u + (x - u j) • C j)) ∂μ ∂γ = …
  simp only [← e]; congr! 5; simp [d, mulVec_add, mulVec_smul, sub_mulVec, vecMulVec_mulVec]; /-> x✝ : ι → ℝ  ⊢ g x✝¹ + (L *ᵥ x✝ + (x✝¹ - x✝ j) • L *ᵥ C j) = g x✝¹ + x✝¹ • L *ᵥ C j + (L *ᵥ x✝ - x✝ j • L *ᵥ C j) -/ module
lemma ei_mixed (S : Finset ι) (t : ι → ℝ) : ‖ei (∑ i ∈ S, t i) - 1 - ∑ i ∈ S, (ei (t i) - 1)‖ ≤ ((∑ i ∈ S, |t i|)^2 - ∑ i ∈ S, |t i|^2)/2 := by
  have b x : ‖ei x - 1‖ ≤ |x| := by rw [ei, mul_comm]; /-> ⊢ ‖Complex.exp (Complex.I * ↑x) - 1‖ ≤ |x| -/ exact norm_exp_I_mul_ofReal_sub_one_le
  induction S using Finset.cons_induction with
  --> ⊢ ‖ei (∑ i ∈ ∅, t i) - 1 - ∑ i ∈ ∅, (ei (t i) - 1)‖ ≤ ((∑ i ∈ ∅, |t i|) ^ 2 - ∑ i ∈ ∅, |t i| ^ 2) / 2
  | empty => simp [ei]
  | cons a S _ ih =>
    --> a : ι;  h✝ : a ∉ S
    --> ih : ‖ei (∑ i ∈ S, t i) - 1 - ∑ i ∈ S, (ei (t i) - 1)‖ ≤ ((∑ i ∈ S, |t i|) ^ 2 - ∑ i ∈ S, |t i| ^ 2) / 2
    --> ⊢ ‖ei (∑ i ∈ cons a S h✝, t i) - 1 - ∑ i ∈ cons a S h✝, (ei (t i) - 1)‖ ≤ ((∑ i ∈ cons a S h✝, |t i|) ^ 2 - ∑ i ∈ cons a S h✝, |t i| ^ 2) / 2
    simp only [sum_cons, ei_add]
    --> ⊢ ‖ei (t a) * ei (∑ i ∈ S, t i) - 1 - (ei (t a) - 1 + ∑ i ∈ S, (ei (t i) - 1))‖ ≤ ((|t a| + ∑ i ∈ S, |t i|) ^ 2 - (|t a| ^ 2 + ∑ i ∈ S, |t i| ^ 2)) / 2
    grw [show ∀ a b c : ℂ, a*b-1-(a-1+c) = (a-1)*(b-1)+(b-1-c) by intros; ring, norm_add_le, norm_mul, ih, b, b, abs_sum_le_sum_abs]; /-> ⊢ |t a| * ∑ i ∈ S, |t i| + ((∑ i ∈ S, |t i|) ^ 2 - ∑ i ∈ S, |t i| ^ 2) / 2 ≤ … -/ linarith
lemma ga_mixed {a} (p : 0 ≤ a) (y : V3) (c : ι → Fin 3) (d : ι → ℝ) :
    |ga a (y + ∑ i, Pi.single (c i) (d i)) - ga a y - ∑ i, (ga a (y + Pi.single (c i) (d i)) - ga a y)| ≤ ∑ i, ∑ j ∈ univ.erase i, a * (|d i| * |d j|) := by
  have g := gs_dm (ι := Fin 3) .one; have := g.p
  --> g : Gs (dm 1) 1;  this : IsProbabilityMeasure (dm 1)
  have i (y : V3) : Integrable (fun k => ei (y ⬝ᵥ k)) (dm 1) := ibd (fun _ => (ei_norm _).le) (Continuous.measurable (by fun_prop))
  have m (c : Fin 3) : Integrable (· c ^ 2) (dm 1) ∧ ∫ k, k c ^ 2 ∂dm 1 = 1 := by simpa [qf] using g.sq (Pi.single c 1) 0
  have m1 c := (m c).1
  --> m1 : ∀ (c : Fin 3), Integrable (fun x => x c ^ 2) (dm 1)
  have s := mul_self_sqrt (show 0 ≤ 2*a by positivity)
  --> s : √(2 * a) * √(2 * a) = 2 * a
  rw [← norm_eq_abs, ← Complex.norm_real]; push_cast only [Complex.ofReal_sub, Complex.ofReal_sum, ga_ft p]
  --> ⊢ ‖∫ (k : Fin 3 → ℝ), ei (√(2 * a) • (y + ∑ i, Pi.single (c i) (d i)) ⬝ᵥ k) ∂dm 1 - ∫ (k : Fin 3 → ℝ), ei (√(2 * a) • y ⬝ᵥ k) ∂dm 1 - ∑ x, (∫ (k : Fin 3 → ℝ), ei (√(2 * a) • (y + Pi.single (c x) (d x)) ⬝ᵥ k) ∂dm 1 - ∫ (k : Fin 3 → ℝ), ei (√(2 * a) • y ⬝ᵥ k) ∂dm 1)‖ ≤ …
  generalize √(2*a) = r at *
  --> r : ℝ;  s : r * r = 2 * a
  --> ⊢ ‖∫ (k : Fin 3 → ℝ), ei (r • (y + ∑ i, Pi.single (c i) (d i)) ⬝ᵥ k) ∂dm 1 - ∫ (k : Fin 3 → ℝ), ei (r • y ⬝ᵥ k) ∂dm 1 - ∑ x, (∫ (k : Fin 3 → ℝ), ei (r • (y + Pi.single (c x) (d x)) ⬝ᵥ k) ∂dm 1 - ∫ (k : Fin 3 → ℝ), ei (r • y ⬝ᵥ k) ∂dm 1)‖ ≤ …
  simp only [← integral_sub (i _) (i _)]
  --> ⊢ ‖∫ (a : Fin 3 → ℝ), ei (… ⬝ᵥ a) - ei (r • y ⬝ᵥ a) ∂dm 1 - ∑ x, ∫ (a : Fin 3 → ℝ), ei (r • (y + Pi.single (c x) (d x)) ⬝ᵥ a) - ei (r • y ⬝ᵥ a) ∂dm 1‖ ≤ …
  have i2 (y z : V3) : Integrable (fun k => ei (y ⬝ᵥ k) - ei (z ⬝ᵥ k)) (dm 1) := (i y).sub (i z)
  rw [← integral_finsetSum _ fun _ _ => i2 _ _, ← integral_sub (i2 _ _) (integrable_finsetSum _ fun _ _ => i2 _ _)]
  --> ⊢ ‖∫ (a : Fin 3 → ℝ), … - ∑ i, (ei (r • (y + Pi.single (c i) (d i)) ⬝ᵥ a) - ei (r • y ⬝ᵥ a)) ∂dm 1‖ ≤ …
  have i3 i j := (((m1 (c i)).fun_add (m1 (c j))).div_const 2).const_mul (a * (|d i| * |d j|))
  --> i3 : ∀ (i j : ι), Integrable (fun x => a * (|d i| * |d j|) * ((x (c i) ^ 2 + x (c j) ^ 2) / 2)) (dm 1)
  have i4 i := integrable_finsetSum (univ.erase i) fun j _ => i3 i j
  --> i4 : ∀ (i : ι), Integrable (fun a_1 => ∑ i_1 ∈ univ.erase i, a * (|d i| * |d i_1|) * ((a_1 (c i) ^ 2 + a_1 (c i_1) ^ 2) / 2)) (dm 1)
  refine (norm_integral_le_of_norm_le (integrable_finsetSum univ fun i _ => i4 i) (.of_forall fun k => ?_)).trans ?_
  --> k : Fin 3 → ℝ
  --> ⊢ ‖ei (… ⬝ᵥ k) - ei (r • y ⬝ᵥ k) - ∑ i, (ei (r • (y + Pi.single (c i) (d i)) ⬝ᵥ k) - ei (r • y ⬝ᵥ k))‖ ≤ ∑ i, ∑ i_1 ∈ univ.erase i, a * (|d i| * |d i_1|) * ((k (c i) ^ 2 + k (c i_1) ^ 2) / 2)
  · refine le_trans (le_of_eq ?_) ((ei_mixed univ fun i => r * (d i * k (c i))).trans ?_)
    --> ⊢ … = ‖ei (∑ i, r * (d i * k (c i))) - 1 - ∑ i, (ei (r * (d i * k (c i))) - 1)‖
    · simp only [smul_dotProduct, add_dotProduct, sum_dotProduct, single_dotProduct, smul_eq_mul, mul_add, ei_add, ← mul_sub_one, ← Finset.mul_sum, ← mul_sub, norm_mul, ei_norm, one_mul]
    --> ⊢ ((∑ i, |r * (d i * k (c i))|) ^ 2 - ∑ i, |r * (d i * k (c i))| ^ 2) / 2 ≤ …
    rw [sq, sum_mul_sum, ← sum_sub_distrib, sum_div]; refine sum_le_sum fun i _ => ?_
    --> i : ι;  x✝ : i ∈ univ
    --> ⊢ (∑ j, |r * (d i * k (c i))| * |r * (d j * k (c j))| - |r * (d i * k (c i))| ^ 2) / 2 ≤ …
    rw [sq, ← sum_erase_add _ _ (mem_univ i), add_sub_cancel_right, sum_div]; refine sum_le_sum fun j _ => ?_
    --> j : ι;  x✝ : j ∈ univ.erase i
    --> ⊢ |r * (d i * k (c i))| * |r * (d j * k (c j))| / 2 ≤ a * (|d i| * |d j|) * ((k (c i) ^ 2 + k (c j) ^ 2) / 2)
    simp only [abs_mul, ← sq_abs (k _), show a = |r|^2/2 by simp [sq, s]]
    --> ⊢ |r| * (|d i| * |k (c i)|) * (|r| * (|d j| * |k (c j)|)) / 2 ≤ |r| ^ 2 / 2 * (|d i| * |d j|) * ((|k (c i)| ^ 2 + |k (c j)| ^ 2) / 2)
    linarith [show 0 ≤ |r|^2 * |d i| * |d j| * (|k (c i)| - |k (c j)|)^2 by positivity]
  --> ⊢ ∫ (x : Fin 3 → ℝ), ∑ i, ∑ i_1 ∈ univ.erase i, a * (|d i| * |d i_1|) * ((x (c i) ^ 2 + x (c i_1) ^ 2) / 2) ∂dm 1 ≤ …
  simp only [integral_finsetSum _ fun i _ => i4 i, integral_finsetSum _ fun j _ => i3 _ j, integral_const_mul, integral_div, integral_add (m1 _) (m1 _), (m _).2, add_self_div_two, mul_one, le_rfl]
end W
end
noncomputable section
namespace W
open Real Finset Filter Topology
/-! ## The trial state -/
open Matrix ProbabilityTheory
/-- A smooth increasing change of variable, with its first two derivatives. -/
structure Sq (s p q : ℝ → ℝ) : Prop where
  sm : ContDiff ℝ (⊤ : ℕ∞) s
  d : ∀ x, HasDerivAt s (p x) x
  dd : ∀ x, HasDerivAt p (q x) x
  pos : ∀ x, 0 < p x
variable {s p q : ℝ → ℝ} {ι : Type} [Fintype ι] [DecidableEq ι] {N : ℕ}
lemma Sq.mono (h : Sq s p q) : StrictMono s := strictMono_of_hasDerivAt_pos h.d h.pos
lemma Sq.smp (h : Sq s p q) : ContDiff ℝ (⊤ : ℕ∞) p := deriv_eq h.d ▸ h.sm.iterate_deriv 1
lemma Sq.cq (h : Sq s p q) : Continuous q := deriv_eq h.dd ▸ (h.smp.iterate_deriv 1).continuous
lemma Sq.cov (h : Sq s p q) (g : (ι → ℝ) → ℝ) : (∫ x in Set.range fun (u : ι → ℝ) a => s (u a), g x = ∫ u : ι → ℝ, (∏ a, p (u a)) * g fun a => s (u a)) ∧
    (Integrable g → Integrable fun u : ι → ℝ => (∏ a, p (u a)) * g fun a => s (u a)) := by
  have d (u : ι → ℝ) (_ : u ∈ Set.univ) := (hasFDerivAt_pi.2 fun a => HasFDerivAt.comp (f := fun u : ι → ℝ => u a) u (h.d (u a)).hasFDerivAt (hasFDerivAt_apply (𝕜 := ℝ) a u)).hasFDerivWithinAt (s := .univ)
  --> d : ∀ u ∈ Set.univ, HasFDerivWithinAt (fun x i => (s ∘ fun u => u i) x) (ContinuousLinearMap.pi fun a => ContinuousLinearMap.toSpanSingleton ℝ (p (u a)) ∘SL ContinuousLinearMap.proj a) Set.univ u
  have i := (h.mono.injective.comp_left (α := ι)).injOn (s := .univ)
  --> i : Set.InjOn (fun x => s ∘ x) Set.univ
  have a := integral_image_eq_integral_abs_det_fderiv_smul volume .univ d i g
  --> a : ∫ (x : ι → ℝ) in (fun x i => (s ∘ fun u => u i) x) '' Set.univ, g x = ∫ (x : ι → ℝ) in Set.univ, |(ContinuousLinearMap.pi fun a => ContinuousLinearMap.toSpanSingleton ℝ (p (x a)) ∘SL ContinuousLinearMap.proj a).det| • g fun i => (s ∘ fun u => u i) x
  have b := integrableOn_image_iff_integrableOn_abs_det_fderiv_smul volume .univ d i g
  --> b : IntegrableOn g ((fun x i => (s ∘ fun u => u i) x) '' Set.univ) ℙ ↔ IntegrableOn (fun x => |(ContinuousLinearMap.pi fun a => ContinuousLinearMap.toSpanSingleton ℝ (p (x a)) ∘SL ContinuousLinearMap.proj a).det| • g fun i => (s ∘ fun u => u i) x) Set.univ ℙ
  simp only [ContinuousLinearMap.det_pi] at a b
  --> a : … = ∫ (x : ι → ℝ) in Set.univ, |∏ i, (ContinuousLinearMap.toSpanSingleton ℝ (p (x i))).det| • g fun i => (s ∘ fun u => u i) x
  --> b : … ↔ IntegrableOn (fun x => |∏ i, (ContinuousLinearMap.toSpanSingleton ℝ (p (x i))).det| • g fun i => (s ∘ fun u => u i) x) Set.univ ℙ
  simp [abs_prod, abs_of_pos (h.pos _)] at a b
  --> a : ∫ (x : ι → ℝ) in Set.range fun a i => s (a i), g x = ∫ (x : ι → ℝ), (∏ x_1, p (x x_1)) * g fun i => s (x i)
  --> b : IntegrableOn g (Set.range fun a i => s (a i)) ℙ ↔ Integrable (fun x => (∏ x_1, p (x x_1)) * g fun i => s (x i)) ℙ
  exact ⟨a, fun i => b.1 i.integrableOn⟩
def pd (a : ι) (f : (ι → ℝ) → ℝ) (x : ι → ℝ) := fderiv ℝ f x (Pi.single a 1)
lemma pd_at {f : (ι → ℝ) → ℝ} (h : ContDiff ℝ (⊤ : ℕ∞) f) (a x) : HasDerivAt (fun t => f (Function.update x a t)) (pd a f x) (x a) :=
  (h.differentiable (by simp) x).hasFDerivAt.comp_hasDerivAt_of_eq _ (hasDerivAt_update ..) (by simp)
lemma Sq.push (h : Sq s p q) {f : (ι → ℝ) → ℝ} (c : ContDiff ℝ (⊤ : ℕ∞) f) (k : HasCompactSupport f) : ∃ g : (ι → ℝ) → ℝ,
    ContDiff ℝ (⊤ : ℕ∞) g ∧ HasCompactSupport g ∧ tsupport g ⊆ Set.range (fun (u : ι → ℝ) a => s (u a)) ∧ ∀ u, (g fun a => s (u a)) = f u := by
  classical
  have cs := h.sm.continuous
  --> cs : Continuous s
  have o : IsOpenEmbedding s := .of_continuous_injective_isOpenMap cs h.mono.injective (isOpenMap_of_hasStrictDerivAt (fun x => h.sm.contDiffAt.hasStrictDerivAt' (h.d x) (by simp)) fun x => (h.pos x).ne')
  obtain ⟨t, t1, t2⟩ : ∃ t : ℝ → ℝ, (∀ x, t (s x) = x) ∧ ∀ x, ContDiffAt ℝ (⊤ : ℕ∞) t (s x) :=
    ⟨(o.toOpenPartialHomeomorph s).symm, fun x => o.toOpenPartialHomeomorph_left_inv, fun x => OpenPartialHomeomorph.contDiffAt_symm_deriv _ (h.pos _).ne' (by simp) (h.d _) h.sm.contDiffAt⟩
  set S := fun (u : ι → ℝ) a => s (u a)
  --> ⊢ ∃ g, ContDiff ℝ (↑⊤) g ∧ HasCompactSupport g ∧ tsupport g ⊆ Set.range S ∧ …
  let g := (Set.range S).indicator fun x => f fun a => t (x a)
  have e u : g (S u) = f u := (Set.indicator_of_mem (by simp) _).trans (by simp [S, t1])
  have K := k.image (show Continuous S by fun_prop)
  --> K : IsCompact (S '' tsupport f)
  have b : tsupport g ⊆ S '' tsupport f := closure_minimal (fun x z => by
    --> x : ι → ℝ;  z : x ∈ Function.support g  ⊢ x ∈ S '' tsupport f
    obtain ⟨u, rfl⟩ := Set.mem_of_indicator_ne_zero z
    --> u : ι → ℝ;  z : S u ∈ Function.support g  ⊢ S u ∈ S '' tsupport f
    exact ⟨u, subset_closure (by simpa [e] using z), rfl⟩) K.isClosed
  have b' := b.trans (Set.image_subset_range _ _)
  --> b' : tsupport g ⊆ Set.range S
  refine ⟨g, contDiff_iff_contDiffAt.2 fun x => ?_, K.of_isClosed_subset isClosed_closure b, b', e⟩
  --> x : ι → ℝ  ⊢ ContDiffAt ℝ (↑⊤) g x
  by_cases m : x ∈ tsupport g; swap
  --> m : x ∉ tsupport g
  · exact contDiffAt_const.congr_of_eventuallyEq (notMem_tsupport_iff_eventuallyEq.1 m)
  --> m : x ∈ tsupport g
  obtain ⟨u, rfl⟩ := b' m
  --> u : ι → ℝ;  m : S u ∈ tsupport g  ⊢ ContDiffAt ℝ (↑⊤) g (S u)
  have : IsOpen (Set.range S) := (IsOpenEmbedding.piMap fun _ : ι => o).isOpen_range
  exact (c.comp_contDiffAt _ (contDiffAt_pi.2 fun a => (t2 (u a)).comp (S u) (contDiffAt_apply ℝ ℝ a (S u)))).congr_of_eventuallyEq ((this.eventually_mem (by simp)).mono fun x m => Set.indicator_of_mem m _)
def Low (V : (ι → ℝ) → ℝ) := ∀ g : (ι → ℝ) → ℝ, ContDiff ℝ (⊤ : ℕ∞) g → HasCompactSupport g → tsupport g ⊆ Set.range (fun (u : ι → ℝ) a => s (u a)) → 0 ≤ ∫ x, (∑ a, pd a g x ^ 2)/2 + V x * g x^2
lemma Sq.cut (h : Sq s p q) {C : Matrix ι ι ℝ} (P : C.PosDef) {V} (l : Low (s := s) V) {f : (ι → ℝ) → ℝ} (c : ContDiff ℝ (⊤ : ℕ∞) f) (k : HasCompactSupport f) :
    0 ≤ ∫ u, (∑ a, (pd a f u * (1/p (u a)) - f u / 2 * (((C⁻¹ *ᵥ u) a + q (u a)/p (u a))/p (u a)))^2)/2 + V (fun a => s (u a)) * f u^2 ∂dm C := by
  let G u := -(qf C⁻¹ u/2 + ∑ a, log (p (u a)))/2
  have lp := h.smp.log fun x => (h.pos x).ne'
  --> lp : ContDiff ℝ ↑⊤ fun x => log (p x)
  have cG : ContDiff ℝ (⊤ : ℕ∞) G := .div_const (.neg (.add (by unfold qf mulVec dotProduct; fun_prop) (.sum fun a _ => lp.comp (contDiff_apply ℝ ℝ a)))) _
  obtain ⟨g, g1, g2, g3, e⟩ := h.push (c.mul cG.exp) k.mul_right
  --> g : (ι → ℝ) → ℝ;  g1 : ContDiff ℝ (↑⊤) g;  g2 : HasCompactSupport g
  --> g3 : tsupport g ⊆ Set.range fun u a => s (u a)
  --> e : ∀ (u : ι → ℝ), (g fun a => s (u a)) = f u * rexp (G u)
  have d u a : pd a g (fun a => s (u a)) = (pd a f u * (1/p (u a)) - f u / 2 * (((C⁻¹ *ᵥ u) a + q (u a)/p (u a))/p (u a))) * exp (G u) := by
    have up := hasDerivAt_pi.1 (hasDerivAt_update u a (u a))
    --> up : ∀ (i : ι), HasDerivAt (fun x => Function.update u a x i) (Pi.single a 1 i) (u a)
    have dG : HasDerivAt (fun t => G (Function.update u a t)) (-((C⁻¹ *ᵥ u) a + q (u a)/p (u a))/2) (u a) := by
      refine .div_const (.fun_neg (.fun_add (((HasDerivAt.fun_sum fun i _ => (up i).fun_mul (.fun_sum fun j _ => (up j).const_mul _)).div_const _).congr_deriv ?_) ((HasDerivAt.fun_sum fun i _ => ((h.dd _).comp _ (up i)).log (h.pos _).ne').congr_deriv ?_))) _
      --> ⊢ (∑ i, (Pi.single a 1 i * ∑ i_1, C⁻¹ i i_1 * Function.update u a (u a) i_1 + Function.update u a (u a) i * ∑ i_1, C⁻¹ i i_1 * Pi.single a 1 i_1)) / 2 = (C⁻¹ *ᵥ u) a
      · have this i : C⁻¹ i a = C⁻¹ a i := P.inv.1.apply a i
        simp [Pi.single_apply, sum_add_distrib, this, mul_comm (u _), mulVec, dotProduct]
      --> ⊢ ∑ i, q (Function.update u a (u a) i) * Pi.single a 1 i / (p ∘ fun x => Function.update u a x i) (u a) = q (u a) / p (u a)
      · simp [Pi.single_apply, ite_div]
    have := (((pd_at g1 a fun a => s (u a)).comp (u a) (h.d _)).congr_of_eventuallyEq (.of_forall fun t => (e _).symm.trans (congrArg g (Function.comp_update s u a t)))).unique ((pd_at c a u).fun_mul dG.exp)
    --> this : (pd a g fun a => s (u a)) * p (u a) = pd a f u * rexp (G (Function.update u a (u a))) + f (Function.update u a (u a)) * (rexp (G (Function.update u a (u a))) * (-((C⁻¹ *ᵥ u) a + q (u a) / p (u a)) / 2))
    rw [eq_div_of_mul_eq (h.pos _).ne' this, Function.update_eq_self]; /-> ⊢ (pd a f u * rexp (G u) + f u * (rexp (G u) * (-((C⁻¹ *ᵥ u) a + q (u a) / p (u a)) / 2))) / p (u a) = … -/ ring
  have := l g g1 g2 g3
  --> this : 0 ≤ ∫ (x : ι → ℝ), (∑ a, pd a g x ^ 2) / 2 + V x * g x ^ 2
  rw [← setIntegral_eq_integral_of_forall_compl_eq_zero fun x (m : x ∉ Set.range _) => by
    --> x : ι → ℝ;  m : x ∉ Set.range ?m.854  ⊢ (∑ a, pd a g x ^ 2) / 2 + V x * g x ^ 2 = 0
    replace m := mt (@g3 x) m; simp [pd, fderiv_of_notMem_tsupport ℝ m, image_eq_zero_of_notMem_tsupport m], (h.cov _).1] at this
  --> this : 0 ≤ ∫ (u : ι → ℝ), (∏ a, p (u a)) * ((∑ a, (pd a g fun a => s (u a)) ^ 2) / 2 + (V fun a => s (u a)) * (g fun a => s (u a)) ^ 2)
  simp only [dm_int, dens, smul_eq_mul, div_mul_eq_mul_div (exp _), integral_div]
  --> ⊢ 0 ≤ (∫ (a : ι → ℝ), rexp (-qf C⁻¹ a / 2) * ((∑ a_1, (pd a_1 f a * (1 / p (a a_1)) - f a / 2 * (((C⁻¹ *ᵥ a) a_1 + q (a a_1) / p (a a_1)) / p (a a_1))) ^ 2) / 2 + (V fun a_1 => s (a a_1)) * f a ^ 2)) / (√(2 * π) ^ Fintype.card ι * √C.det)
  refine div_nonneg (this.trans_eq ?_) (by positivity); congr 1; ext u
  --> u : ι → ℝ
  --> ⊢ (∏ a, p (u a)) * ((∑ a, (pd a g fun a => s (u a)) ^ 2) / 2 + (V fun a => s (u a)) * (g fun a => s (u a)) ^ 2) = rexp (-qf C⁻¹ u / 2) * ((∑ a, (pd a f u * (1 / p (u a)) - f u / 2 * (((C⁻¹ *ᵥ u) a + q (u a) / p (u a)) / p (u a))) ^ 2) / 2 + (V fun a => s (u a)) * f u ^ 2)
  have : exp (-qf C⁻¹ u/2) = (∏ a, exp (log (p (u a)))) * exp (G u)^2 := by rw [← exp_sum, sq, ← exp_add, ← exp_add]; congr 1; /-> ⊢ -qf C⁻¹ u / 2 = ∑ x, log (p (u x)) + (G u + G u) -/ ring
  simp only [this, exp_log (h.pos _), d, e, mul_pow, ← Finset.sum_mul]; /-> ⊢ (∏ a, p (u a)) * ((∑ i, (pd i f u * (1 / p (u i)) - f u / 2 * (((C⁻¹ *ᵥ u) i + q (u i) / p (u i)) / p (u i))) ^ 2) * rexp (G u) ^ 2 / 2 + (V fun a => s (u a)) * (f u ^ 2 * rexp (G u) ^ 2)) = (∏ a, p (u a)) * rexp (G u) ^ 2 * … -/ ring
lemma Sq.uncut (h : Sq s p q) {C : Matrix ι ι ℝ} (P : C.PosDef) {V} (l : Low (s := s) V) (i0 : Integrable (fun u => V fun a => s (u a)) (dm C))
    (i1 : ∀ a, Integrable (fun u => (1/p (u a))^2) (dm C)) (i2 : ∀ a, Integrable (fun u => (((C⁻¹ *ᵥ u) a + q (u a)/p (u a))/p (u a))^2) (dm C)) :
    0 ≤ (∑ a, ∫ u, (((C⁻¹ *ᵥ u) a + q (u a)/p (u a))/p (u a))^2 ∂dm C)/8 + ∫ u, V (fun a => s (u a)) ∂dm C := by
  let b : ContDiffBump (0 : ι → ℝ) := ⟨1, 2, one_pos, one_lt_two⟩
  have c : ContDiff ℝ (⊤ : ℕ∞) b := b.contDiff
  have c1 := c.continuous_fderiv (by simp); have := c.continuous; have := h.smp.continuous; have := h.cq
  --> c1 : Continuous (fderiv ℝ ↑b);  this✝¹ : Continuous ↑b;  this✝ : Continuous p;  this : Continuous q
  obtain ⟨B, hB⟩ := c1.bounded_above_of_compact_support (b.hasCompactSupport.fderiv ℝ)
  --> B : ℝ;  hB : ∀ (x : ι → ℝ), ‖fderiv ℝ (↑b) x‖ ≤ B
  let F (t : ℝ) u := (∑ a, (t * pd a b (t • u) * (1/p (u a)) - b (t • u) / 2 * (((C⁻¹ *ᵥ u) a + q (u a)/p (u a))/p (u a)))^2)/2 + V (fun a => s (u a)) * b (t • u)^2
  have c2 a : Continuous (pd a b) := c1.clm_apply continuous_const
  have : ContinuousAt (fun t => ∫ u, F t u ∂dm C) 0 := by
    refine continuousAt_of_dominated (.of_forall fun t => .add (Measurable.aestronglyMeasurable (by unfold mulVec dotProduct; fun_prop)) (i0.1.mul (Continuous.aestronglyMeasurable (by fun_prop)))) ?_
      (((integrable_finsetSum univ fun a _ => (((i1 a).const_mul ((1*B)^2)).fun_add ((i2 a).const_mul ((1/2)^2))).const_mul 2).div_const 2).fun_add (i0.abs.mul_const (1^2))) (.of_forall fun u => Continuous.continuousAt (by fun_prop))
    --> ⊢ ∀ᶠ (x : ℝ) in 𝓝 0, ∀ᵐ (a : ι → ℝ) ∂dm C, ‖F x a‖ ≤ (∑ i, 2 * ((1 * B) ^ 2 * (1 / p (a i)) ^ 2 + (1 / 2) ^ 2 * (((C⁻¹ *ᵥ a) i + q (a i) / p (a i)) / p (a i)) ^ 2)) / 2 + |V fun a_1 => s (a a_1)| * 1 ^ 2
    filter_upwards [eventually_abs_sub_lt 0 one_pos] with t ht
    --> t : ℝ;  ht : |t - 0| < 1  ⊢ ∀ᵐ (a : ι → ℝ) ∂dm C, ‖F t a‖ ≤ …
    refine .of_forall fun u => (abs_add_le _ _).trans ?_
    --> u : ι → ℝ
    --> ⊢ |(∑ a, (t * pd a (↑b) (t • u) * (1 / p (u a)) - ↑b (t • u) / 2 * (((C⁻¹ *ᵥ u) a + q (u a) / p (u a)) / p (u a))) ^ 2) / 2| + |(V fun a => s (u a)) * ↑b (t • u) ^ 2| ≤ (∑ i, 2 * ((1 * B) ^ 2 * (1 / p (u i)) ^ 2 + (1 / 2) ^ 2 * (((C⁻¹ *ᵥ u) i + q (u i) / p (u i)) / p (u i)) ^ 2)) / 2 + |V fun a => s (u a)| * 1 ^ 2
    have := b.nonneg' (t • u); have : b (t • u) ≤ 1 := b.le_one
    rw [abs_of_nonneg (by positivity), abs_mul, abs_sq]; gcongr with a
    --> a : ι;  a✝ : a ∈ univ
    --> ⊢ … ≤ 2 * ((1 * B) ^ 2 * (1 / p (u a)) ^ 2 + (1 / 2) ^ 2 * (((C⁻¹ *ᵥ u) a + q (u a) / p (u a)) / p (u a)) ^ 2)
    grw [sub_eq_add_neg, add_sq_le, neg_sq, mul_pow, mul_pow (_/2), ← sq_abs (t * _), abs_mul]; gcongr
    --> ⊢ |t| ≤ 1
    · simpa using ht.le
    --> ⊢ |pd a (↑b) (t • u)| ≤ B
    simpa [Pi.norm_single, pd] using ContinuousLinearMap.le_of_opNorm_le _ (hB (t • u)) (Pi.single a 1)
  refine (ge_of_tendsto (this.mono_left (nhdsWithin_le_nhds (s := .Ioi 0))) (eventually_nhdsWithin_of_forall fun t m => ?_)).trans_eq ?_
  --> t : ℝ;  m : t ∈ Set.Ioi 0  ⊢ 0 ≤ ∫ (u : ι → ℝ), F t u ∂dm C
  · have := h.cut P l (f := fun u => b (t • u)) (c.comp (by fun_prop)) (b.hasCompactSupport.comp_smul (ne_of_gt m))
    --> this : 0 ≤ ∫ (u : ι → ℝ), (∑ a, (pd a (fun u => ↑b (t • u)) u * (1 / p (u a)) - ↑b (t • u) / 2 * (((C⁻¹ *ᵥ u) a + q (u a) / p (u a)) / p (u a))) ^ 2) / 2 + (V fun a => s (u a)) * ↑b (t • u) ^ 2 ∂dm C
    simp only [pd, fderiv_comp_smul] at this; /-> this : 0 ≤ ∫ (u : ι → ℝ), (∑ x, ((t • fderiv ℝ (↑b) (t • u)) (Pi.single x 1) * (1 / p (u x)) - ↑b (t • u) / 2 * (((C⁻¹ *ᵥ u) x + q (u x) / p (u x)) / p (u x))) ^ 2) / 2 + … ∂dm C -/ exact this
  --> ⊢ (fun t => ∫ (u : ι → ℝ), F t u ∂dm C) 0 = …
  rw [← integral_finsetSum _ fun a _ => i2 a, ← integral_div, ← integral_add ((integrable_finsetSum _ fun a _ => i2 a).div_const _) i0]
  --> ⊢ … = ∫ (a : ι → ℝ), (∑ i, (((C⁻¹ *ᵥ a) i + q (a i) / p (a i)) / p (a i)) ^ 2) / 8 + V fun a_1 => s (a a_1) ∂dm C
  dsimp only; congr 1; ext u
  --> u : ι → ℝ
  --> ⊢ F 0 u = (∑ i, (((C⁻¹ *ᵥ u) i + q (u i) / p (u i)) / p (u i)) ^ 2) / 8 + V fun a => s (u a)
  simp [F, b.one_of_mem_closedBall (Metric.mem_closedBall_self zero_le_one), mul_pow, ← Finset.mul_sum]; /-> ⊢ ((2 ^ 2)⁻¹ * ∑ i, …) / 2 = (∑ i, (((C⁻¹ *ᵥ u) i + q (u i) / p (u i)) / p (u i)) ^ 2) / 8 -/ ring
def dE (V f : Cf N → ℝ) (x) := (∑ a, dd (bv a) f x ^ 2)/2 + V x * f x^2
lemma Cc.i2 {f V : Cf N → ℝ} (h : Cc f) (v : LocallyIntegrable V) : Integrable fun x => V x * f x^2 :=
  v.integrable_smul_right_of_hasCompactSupport (h.1.continuous.pow 2) (h.2.comp_left (g := (· ^ 2)) (by simp))
lemma Cc.i1 {f : Cf N → ℝ} (h : Cc f) : Integrable fun x => f x^2 := by simpa using h.i2 (locallyIntegrable_const 1)
lemma Cc.ik {f : Cf N → ℝ} (h : Cc f) : Integrable fun x => (∑ a, dd (bv a) f x ^ 2)/2 := (integrable_finsetSum _ fun _ _ => (h.d _).i1).div_const _
lemma unnorm {V f : Cf N → ℝ} (v : LocallyIntegrable V) {up e} (l : ∀ ψ, IsState N up ψ → e ≤ energy V ψ) (h : Cc f)
    (a : ∀ i j : Fin N, i ≠ j → (i.1 < up ↔ j.1 < up) → ∀ x, f (x ∘ Equiv.swap i j) = -f x) : 0 ≤ ∫ x, dE (V · - e) f x := by
  by_cases! z : ∀ x, f x = 0
  --> z : ∀ (x : Cf N), f x = 0
  · simp [dE, funext z]
  --> z : ∃ x, f x ≠ 0
  have M : 0 < ∫ x, f x^2 := integral_pos_of_integrable_nonneg_nonzero (h.1.continuous.pow 2) h.i1 (fun _ => sq_nonneg _) (pow_ne_zero _ z.choose_spec)
  obtain ⟨c, hc⟩ : ∃ c, c^2 = (∫ x, f x^2)⁻¹ := ⟨_, sq_sqrt (by positivity)⟩
  have := l (fun x => c * f x) ⟨contDiff_const.mul h.1, h.2.mul_left, fun i j p q x => by simp [a i j p q], by simp [mul_pow, integral_const_mul, hc, M.ne']⟩
  --> this : e ≤ energy V fun x => c * f x
  change e ≤ 1/2 * (∫ x, ∑ i, ∑ k, dd (bv (i,k)) _ x^2) + _ at this
  --> this : e ≤ (1 / 2 * ∫ (x : Cf N), ∑ i, ∑ k, dd (bv (i, k)) (fun x => c * f x) x ^ 2) + ∫ (x : Fin N → Space), V x * (fun x => c * f x) x ^ 2
  simp only [dd_mul (differentiable_const c) (h.tm 0).df, dd_const, zero_mul, zero_add, mul_pow, ← Finset.mul_sum, mul_left_comm (V _), integral_const_mul, hc] at this
  --> this : e ≤ 1 / 2 * ((∫ (x : Cf N), f x ^ 2)⁻¹ * ∫ (a : Cf N), ∑ i, ∑ i_1, dd (bv (i, i_1)) f a ^ 2) + (∫ (x : Cf N), f x ^ 2)⁻¹ * ∫ (a : Fin N → Space), V a * f a ^ 2
  simp only [dE, sub_mul, ← add_sub_assoc]
  --> ⊢ 0 ≤ ∫ (x : Cf N), (∑ a, dd (bv a) f x ^ 2) / 2 + V x * f x ^ 2 - e * f x ^ 2
  rw [integral_sub (h.ik.fun_add (h.i2 v)) (h.i1.const_mul _), integral_add h.ik (h.i2 v), integral_div, integral_const_mul]
  --> ⊢ 0 ≤ ((∫ (a : Cf N), ∑ a_1, dd (bv a_1) f a ^ 2) / 2 + ∫ (a : Cf N), V a * f a ^ 2) - e * ∫ (a : Cf N), f a ^ 2
  rw [mul_left_comm, ← mul_add, le_inv_mul_iff₀ M] at this
  --> this : (∫ (x : Cf N), f x ^ 2) * e ≤ (1 / 2 * …) + …
  simp only [Fintype.sum_prod_type]; /-> ⊢ 0 ≤ ((∫ (a : Cf N), ∑ x, ∑ y, dd (bv (x, y)) f a ^ 2) / 2 + ∫ (a : Cf N), V a * f a ^ 2) - e * ∫ (a : Cf N), f a ^ 2 -/ linarith
lemma antisym {V f : Cf N → ℝ} (v : LocallyIntegrable V) (sy : ∀ (σ : Equiv.Perm (Fin N)) x, V (x ∘ σ) = V x) {up e} (l : ∀ ψ, IsState N up ψ → e ≤ energy V ψ) (h : Cc f)
    (dj : ∀ x ∈ tsupport f, ∀ y ∈ tsupport f, ∀ i j : Fin N, (i.1 < up ↔ j.1 < up) → x i = y j → i = j) : 0 ≤ ∫ x, dE (V · - e) f x := by
  let G : Finset (Equiv.Perm (Fin N)) := {σ | ∀ i, (σ i).1 < up ↔ i.1 < up}
  let P (σ : Equiv.Perm (Fin N)) : Cf N ≃L[ℝ] Cf N := (LinearEquiv.funCongrLeft ℝ Space σ).toContinuousLinearEquiv
  let c (σ : Equiv.Perm (Fin N)) : ℝ := σ.sign.1
  have c2 σ : c σ^2 = 1 := by rcases Int.units_eq_one_or σ.sign with h | h <;> simp [c, h]
  have cc σ : Cc fun x => c σ * f (P σ x) := ⟨contDiff_const.mul (h.1.comp (P σ).contDiff), (h.2.comp_homeomorph (P σ).toHomeomorph).mul_left⟩
  have key := unnorm v l (f := fun x => ∑ σ ∈ G, c σ * f (P σ x)) ⟨.sum fun σ _ => (cc σ).1, by
    --> ⊢ HasCompactSupport fun x => ∑ σ ∈ G, c σ * f ((P σ) x)
    rw [← sum_fn]; exact sum_induction _ _ (fun _ _ => .add) .zero fun σ _ => (cc σ).2⟩ fun i j n q x => by
    --> i j : Fin N;  n : i ≠ j;  q : ↑i < up ↔ ↑j < up;  x : Fin N → Space
    --> ⊢ ∑ σ ∈ G, c σ * f ((P σ) (x ∘ ⇑(Equiv.swap i j))) = -∑ σ ∈ G, c σ * f ((P σ) x)
    have this k : (Equiv.swap i j k).1 < up ↔ k.1 < up := by grind
    rw [← sum_neg_distrib]
    --> ⊢ ∑ σ ∈ G, c σ * f ((P σ) (x ∘ ⇑(Equiv.swap i j))) = ∑ x_1 ∈ G, -(c x_1 * f ((P x_1) x))
    exact sum_equiv (.mulLeft (.swap i j)) (by simp [G, this]) fun σ _ => by simp [c, n]; /-> σ : Equiv.Perm (Fin N);  x✝ : σ ∈ G  ⊢ f ((P σ) (x ∘ ⇑(Equiv.swap i j))) = f ((P (Equiv.swap i j * σ)) x) -/ rfl
  --> key : 0 ≤ ∫ (x : Cf N), dE (fun x => V x - e) (fun x => ∑ σ ∈ G, c σ * f ((P σ) x)) x
  have d σ a x : dd (bv a) (fun x => c σ * f (P σ x)) x = c σ * dd (bv (σ.symm a.1, a.2)) f (P σ x) := by
    refine (congrArg (· (bv a)) ((((h.tm 0).df _).hasFDerivAt.comp x (P σ).hasFDerivAt).const_mul (c σ)).fderiv).trans ?_
    --> ⊢ (c σ • fderiv ℝ f ((P σ) x) ∘SL ↑(P σ)) (bv a) = c σ * dd (bv ((Equiv.symm σ) a.1, a.2)) f ((P σ) x)
    change _ * dd (bv a ∘ σ) f _ = _; congr 2; ext1; /-> x✝ : Fin N  ⊢ (bv a ∘ ⇑σ) x✝ = bv ((Equiv.symm σ) a.1, a.2) x✝ -/ simp [bv, Pi.single_apply, Equiv.eq_symm_apply]
  have s x (g : _ → ℝ) (z : ∀ σ, P σ x ∉ tsupport f → g σ = 0) : (∑ σ ∈ G, c σ * g σ)^2 = ∑ σ ∈ G, g σ^2 := by
    rw [sq, sum_mul_sum]; refine sum_congr rfl fun σ m => (sum_eq_single_of_mem σ m fun τ k n => ?_).trans (by linear_combination g σ^2 * c2 σ)
    --> σ : Equiv.Perm (Fin N);  m : σ ∈ G;  τ : Equiv.Perm (Fin N);  k : τ ∈ G;  n : τ ≠ σ
    --> ⊢ c σ * g σ * (c τ * g τ) = 0
    by_cases a : P σ x ∈ tsupport f; swap; /-> a : (P σ) x ∉ tsupport f -/ simp [z σ a]
    --> a : (P σ) x ∈ tsupport f
    by_cases b : P τ x ∈ tsupport f; swap; /-> b : (P τ) x ∉ tsupport f -/ simp [z τ b]
    --> b : (P τ) x ∈ tsupport f
    simp only [G, mem_filter_univ] at m k
    --> m : ∀ (i : Fin N), ↑(σ i) < up ↔ ↑i < up;  k : ∀ (i : Fin N), ↑(τ i) < up ↔ ↑i < up
    exact (n (Equiv.ext fun i => σ.symm_apply_eq.1 (dj _ a _ b _ i (by rw [← m, ← k i]; simp) (congrArg x (by simp))))).elim
  have e1 x : dE (V · - e) (fun x => ∑ σ ∈ G, c σ * f (P σ x)) x = ∑ σ ∈ G, dE (V · - e) f (P σ x) := by
    simp only [dE, dd_sum _ fun σ => ((cc σ).tm 0).df, d]
    --> ⊢ (∑ x_1, (∑ x_2 ∈ G, c x_2 * dd (bv ((Equiv.symm x_2) x_1.1, x_1.2)) f ((P x_2) x)) ^ 2) / 2 + (V x - e) * (∑ σ ∈ G, c σ * f ((P σ) x)) ^ 2 = ∑ σ ∈ G, ((∑ a, dd (bv a) f ((P σ) x) ^ 2) / 2 + (V ((P σ) x) - e) * f ((P σ) x) ^ 2)
    rw [s x _ fun _ => image_eq_zero_of_notMem_tsupport, sum_congr rfl fun a _ => s x _ fun σ m => by simp [dd, fderiv_of_notMem_tsupport ℝ m], sum_comm, sum_div, Finset.mul_sum, ← sum_add_distrib]
    --> ⊢ ∑ x_1 ∈ G, ((∑ x_2, dd (bv ((Equiv.symm x_1) x_2.1, x_2.2)) f ((P x_1) x) ^ 2) / 2 + (V x - e) * f ((P x_1) x) ^ 2) = …
    refine sum_congr rfl fun σ _ => ?_
    --> σ : Equiv.Perm (Fin N);  x✝ : σ ∈ G
    --> ⊢ (∑ x_1, dd (bv ((Equiv.symm σ) x_1.1, x_1.2)) f ((P σ) x) ^ 2) / 2 + (V x - e) * f ((P σ) x) ^ 2 = … + (V ((P σ) x) - e) * f ((P σ) x) ^ 2
    rw [← sy σ]; congr 2; /-> ⊢ ∑ x_1, dd (bv ((Equiv.symm σ) x_1.1, x_1.2)) f ((P σ) x) ^ 2 = ∑ a, dd (bv a) f ((P σ) x) ^ 2 -/ exact Fintype.sum_equiv (σ.symm.prodCongr (.refl _)) _ _ fun _ => rfl
  have mp σ : MeasurePreserving (P σ) := volume_preserving_arrowCongr' σ.symm (.refl Space) (.id _)
  have me σ : MeasurableEmbedding (P σ) := (P σ).toHomeomorph.measurableEmbedding
  have i : Integrable (dE (V · - e) f) := h.ik.add (h.i2 (v.sub (locallyIntegrable_const e)))
  simp only [e1] at key
  --> key : 0 ≤ ∫ (x : Cf N), ∑ σ ∈ G, dE (fun x => V x - e) f ((P σ) x)
  rw [integral_finsetSum _ fun σ _ => by exact (mp σ).integrable_comp_of_integrable i] at key
  --> key : 0 ≤ ∑ i ∈ G, ∫ (a : Cf N), dE (fun x => V x - e) f ((P i) a)
  simp only [fun σ => (mp σ).integral_comp (me σ) (dE (V · - e) f), sum_const, nsmul_eq_mul] at key
  --> key : 0 ≤ ↑(#G) * ∫ (y : Cf N), dE (fun x => V x - e) f y ∂ℙ
  exact nonneg_of_mul_nonneg_right key (mod_cast card_pos.2 ⟨1, by simp [G]⟩)
def place (R : Fin N → V3) (x : Ix N → ℝ) : Cf N := fun i => .toLp 2 fun k => R i k + x (i,k)
lemma low_of {n up e} (l : ∀ ψ, IsState N up ψ → e ≤ energy (coulomb n) ψ) (R : Fin N → V3)
    (dj : ∀ (i j : Fin N) (u v : V3), (i.1 < up ↔ j.1 < up) → (∀ k, R i k + s (u k) = R j k + s (v k)) → i = j) : Low (s := s) fun x => coulomb n (place R x) - e := fun g c k b => by
  --> ⊢ 0 ≤ ∫ (x : Ix N → ℝ), (∑ a, pd a g x ^ 2) / 2 + (fun x => coulomb n (place R x) - e) x * g x ^ 2
  let F : Cf N ≃L[ℝ] (Ix N → ℝ) := LinearEquiv.toContinuousLinearEquiv {
    toFun := fun x a => x a.1 a.2, invFun := fun x i => .toLp 2 fun k => x (i,k), map_add' := fun _ _ => rfl, map_smul' := fun _ _ => rfl }
  let H := F.toHomeomorph.trans (.subRight fun a => R a.1 a.2)
  have H1 x : place R (H x) = x := by ext i k; /-> i : Fin N;  k : Fin 3  ⊢ (place R (H x) i).ofLp k = (x i).ofLp k -/ exact add_sub_cancel (R i k) (x i k)
  have := antisym (coulomb_loc n) (fun σ x => by
    --> σ : Equiv.Perm (Fin N);  x : Fin N → Space  ⊢ coulomb n (x ∘ ⇑σ) = coulomb n x
    have e i : ps (x ∘ σ) i = ps x (σ i) := rfl
    simp only [coulomb_eq, e]; rw [Equiv.sum_comp σ fun i => bg n cl (ps x i), add_left_inj, sub_left_inj, div_left_inj' two_ne_zero]
    --> ⊢ (∑ x_1, ∑ x_2, if x_1 = x_2 then 0 else cl (ps x (σ x_1) - ps x (σ x_2))) = ∑ i, ∑ j, if i = j then 0 else cl (ps x i - ps x j)
    exact Fintype.sum_equiv σ _ _ fun i => Fintype.sum_equiv σ _ _ fun j => by simp only [σ.injective.eq_iff]) l (f := g ∘ H) ⟨c.comp (show ContDiff ℝ (⊤ : ℕ∞) fun x => F x - fun a : Ix N => R a.1 a.2 from F.contDiff.sub contDiff_const), k.comp_homeomorph H⟩ fun x p y q i j z w => by
    --> x : Cf N;  p : x ∈ tsupport (g ∘ ⇑H);  y : Cf N;  q : y ∈ tsupport (g ∘ ⇑H);  i j : Fin N
    --> z : ↑i < up ↔ ↑j < up;  w : x i = y j  ⊢ i = j
    rw [tsupport_comp_eq_preimage] at p q
    --> p : x ∈ ⇑H ⁻¹' tsupport g;  q : y ∈ ⇑H ⁻¹' tsupport g
    obtain ⟨u, p⟩ := b p; obtain ⟨v, q⟩ := b q
    --> u : Ix N → ℝ;  p : (fun u a => s (u a)) u = H x;  v : Ix N → ℝ;  q : (fun u a => s (u a)) v = H y
    rw [← H1 x, ← H1 y, ← p, ← q] at w
    --> w : place R ((fun u a => s (u a)) u) i = place R ((fun u a => s (u a)) v) j
    exact dj i j (fun k => u (i,k)) (fun k => v (j,k)) z fun k => congrArg (· k) w
  --> this : 0 ≤ ∫ (x : Cf N), dE (fun x => coulomb n x - e) (g ∘ ⇑H) x
  have d a x : dd (bv a) (g ∘ H) x = pd a g (H x) := by
    refine (congrArg (· (bv a)) ((c.differentiable (by simp) (H x)).hasFDerivAt.comp x (show HasFDerivAt H F.toContinuousLinearMap x from F.hasFDerivAt.sub_const fun a : Ix N => R a.1 a.2)).fderiv).trans (congrArg (fderiv ℝ g (H x)) ?_)
    --> ⊢ ↑↑F (bv a) = Pi.single a 1
    ext b; /-> b : Ix N  ⊢ ↑↑F (bv a) b = Pi.single a 1 b -/ exact (bv_apply a b.1 b.2).trans (by simp [Pi.single_apply])
  obtain ⟨G, hG⟩ : ∃ G : _ → ℝ, ∀ x, G x = (∑ a, pd a g x^2)/2 + (coulomb n (place R x) - e) * g x^2 := ⟨_, fun _ => rfl⟩
  --> G : (Ix N → ℝ) → ℝ
  --> hG : ∀ (x : Ix N → ℝ), G x = (∑ a, pd a g x ^ 2) / 2 + (coulomb n (place R x) - e) * g x ^ 2
  replace this : 0 ≤ ∫ x, G (H x) := by simpa only [hG, dE, d, H1, Function.comp_apply] using this
  simp only [← hG]
  --> ⊢ 0 ≤ ∫ (x : Ix N → ℝ), G x
  have me : MeasurableEmbedding F := F.toHomeomorph.measurableEmbedding
  replace this := this.trans_eq (me.integral_map (μ := volume) fun x => G (x - fun a : Ix N => R a.1 a.2)).symm
  --> this : 0 ≤ ∫ (y : Ix N → ℝ), G (y - fun a => R a.1 a.2) ∂Measure.map ⇑F ℙ
  rw [Measure.isAddLeftInvariant_eq_smul (volume.map F) volume] at this
  --> this : 0 ≤ ∫ (y : Ix N → ℝ), G (y - fun a => R a.1 a.2) ∂(Measure.map ⇑F ℙ).addHaarScalarFactor ℙ • ℙ
  rw [integral_smul_nnreal_measure, integral_sub_right_eq_self] at this
  --> this : 0 ≤ (Measure.map ⇑F ℙ).addHaarScalarFactor ℙ • ∫ (x : Ix N → ℝ), G x ∂ℙ
  exact nonneg_of_mul_nonneg_right this (NNReal.coe_pos.2 (Measure.addHaarScalarFactor_pos_of_isAddHaarMeasure (volume.map F) volume))
end W
end
noncomputable section
namespace W
open Real Finset Filter Topology
/-! ## The squeeze, and one-dimensional quadrature -/
open Numerics (sig mu wall Ta Tb Cq be0 KK NF NL hs xf ee pp hh dlt sd cub sdd cdf df dp kcell kball Wt nd nc tl wm cosb slp mx4 cell single mrad)
def sz (x : ℝ) := x - dlt x
lemma ee0 (x) : 0 < ee x := by unfold ee; /-> ⊢ 0 < 4 * rexp (2 * mu * (x - wall)) -/ positivity
lemma ee_eq (x) : ee x = ee 0 * exp (2*mu*x) := by simp only [ee, mul_assoc, ← exp_add]; /-> ⊢ 4 * rexp (2 * (mu * (x - wall))) = 4 * rexp (2 * (mu * (0 - wall)) + 2 * (mu * x)) -/ ring_nf
lemma ww_d (x) : HasDerivAt (fun x => √(1+ee x)) (mu * (√(1+ee x)^2-1)/√(1+ee x)) x := by
  have p : 0 < 1 + ee x := by linarith [ee0 x]
  refine ((((((hasDerivAt_id' x).sub_const _).const_mul _).exp.const_mul _).const_add _).sqrt p.ne').congr_deriv ?_
  --> ⊢ 4 * (rexp (2 * mu * (x - wall)) * (2 * mu * 1)) / (2 * √(1 + 4 * rexp (2 * mu * (x - wall)))) = mu * (√(1 + ee x) ^ 2 - 1) / √(1 + ee x)
  rw [sq_sqrt p.le, ee]; /-> ⊢ … = mu * (1 + 4 * rexp (2 * mu * (x - wall)) - 1) / √(1 + 4 * rexp (2 * mu * (x - wall))) -/ ring
lemma sd_d (x) : HasDerivAt sd (sdd x) x := by
  have d x : HasDerivAt pp (mu * cub (pp x)) x := have := ee0 x; ((hasDerivAt_const _ _).div (ww_d x) (by positivity)).congr_deriv (by unfold cub pp; field_simp; /-> this : 0 < ee x  ⊢ 0 * √(1 + ee x) ^ 2 - mu * (√(1 + ee x) ^ 2 - 1) = mu * (1 - √(1 + ee x) ^ 2) -/ ring)
  exact (((d x).add ((d _).comp x (hasDerivAt_neg x))).sub_const _).congr_deriv (by rw [sdd]; /-> ⊢ mu * cub (pp x) + mu * cub (pp (-x)) * -1 = mu * (cub (pp x) - cub (pp (-x))) -/ ring)
@[fun_prop] lemma dlt_sm : ContDiff ℝ (⊤ : ℕ∞) dlt := by unfold dlt hh ee; /-> ⊢ ContDiff ℝ ↑⊤ fun x => log ((1 + √(1 + 4 * rexp (2 * mu * (x - wall)))) / 2) / mu - log ((1 + √(1 + 4 * rexp (2 * mu * (-x - wall)))) / 2) / mu -/ fun_prop (disch := intros; positivity)
@[fun_prop] lemma dlt_c : Continuous dlt := dlt_sm.continuous
@[fun_prop] lemma sz_c : Continuous sz := by unfold sz; /-> ⊢ Continuous fun x => x - dlt x -/ fun_prop
@[simp] lemma dlt_neg (x) : dlt (-x) = -dlt x := by simp [dlt]
@[simp] lemma sz_neg (x) : sz (-x) = -sz x := by simp [sz]; /-> ⊢ -x + dlt x = dlt x - x -/ ring
@[simp] lemma sd_neg (x) : sd (-x) = sd x := by simp [sd, add_comm]
@[simp] lemma sdd_neg (x) : sdd (-x) = -sdd x := by simp [sdd]; /-> ⊢ mu * (cub (pp (-x)) - cub (pp x)) = -(mu * (cub (pp x) - cub (pp (-x)))) -/ ring
lemma pp_bd (x) : 0 < pp x ∧ pp x ≤ 1 ∧ 1/(1+ee x) ≤ pp x := by
  have := ee0 x; unfold pp
  --> this : 0 < ee x  ⊢ 0 < 1 / √(1 + ee x) ∧ 1 / √(1 + ee x) ≤ 1 ∧ 1 / (1 + ee x) ≤ 1 / √(1 + ee x)
  exact ⟨by positivity, div_le_one_of_le₀ (by simpa using this.le) (by positivity), by gcongr; /-> ⊢ √(1 + ee x) ≤ 1 + ee x -/ rw [sqrt_le_left] <;> nlinarith⟩
lemma xf0 (j) : 0 ≤ xf j := by unfold xf; /-> ⊢ 0 ≤ ↑j / 32768 -/ positivity
lemma xf_mono : Monotone xf := fun _ _ _ => by unfold xf; /-> ⊢ ↑x✝² / 32768 ≤ ↑x✝¹ / 32768 -/ gcongr
lemma γ_neg : MeasurePreserving (fun x : ℝ => -x) γ γ := ⟨by fun_prop, by simp [ProbabilityTheory.gaussianReal_map_neg]⟩
lemma γ_ineg (f : ℝ → ℝ) : ∫ x, f (-x) ∂γ = ∫ x, f x ∂γ := γ_neg.integral_comp measurableEmbedding_neg f
lemma γ_ie (c : ℝ) : Integrable (fun x => exp (c*x)) γ := ProbabilityTheory.integrable_exp_mul_gaussianReal c
lemma γ_cell (j c) : ∫ _ in xf j..xf (j+1), c ∂γ = c * (cdf (j+1) - cdf j) := by
  have e j : ∫ _ in 0..xf j, c ∂γ = c * cdf j := by
    have := intervalIntegral.inv_smul_integral_comp_div (fun t => exp (-t^2)) √2 (a := 0) (b := xf j)
    --> this : (√2)⁻¹ • ∫ (x : ℝ) in 0..xf j, rexp (-(x / √2) ^ 2) = ∫ (x : ℝ) in 0 / √2..xf j / √2, rexp (-x ^ 2)
    rw [zero_div] at this
    --> this : (√2)⁻¹ • ∫ (x : ℝ) in 0..xf j, rexp (-(x / √2) ^ 2) = ∫ (x : ℝ) in 0..xf j / √2, rexp (-x ^ 2)
    rw [cdf, Numerics.erf, ← this, intervalIntegral.integral_of_le (xf0 j), intervalIntegral.integral_of_le (xf0 j), setIntegral_const, Measure.real, ProbabilityTheory.gaussianReal_apply_eq_integral _ one_ne_zero,
      ENNReal.toReal_ofReal (integral_nonneg fun _ => ProbabilityTheory.gaussianPDFReal_nonneg ..)]
    --> ⊢ (∫ (x : ℝ) in Set.Ioc 0 (xf j), ProbabilityTheory.gaussianPDFReal 0 1 x) • c = c * ((2 / √π * (√2)⁻¹ • ∫ (x : ℝ) in Set.Ioc 0 (xf j), rexp (-(x / √2) ^ 2) ∂volume) / 2)
    simp [ProbabilityTheory.gaussianPDFReal, integral_const_mul, div_pow, neg_div]; /-> ⊢ ((√π)⁻¹ * (√2)⁻¹ * ∫ (a : ℝ) in Set.Ioc 0 (xf j), rexp (-(a ^ 2 / 2))) * c = c * (2 / √π * ((√2)⁻¹ * ∫ (x : ℝ) in Set.Ioc 0 (xf j), rexp (-(x ^ 2 / 2)) ∂volume) / 2) -/ ring
  --> e : ∀ (j : ℕ), ∫ (x : ℝ) in 0..xf j, c ∂γ = c * cdf j
  rw [mul_sub, ← e, ← e, intervalIntegral.integral_interval_sub_left] <;> simp
lemma quadr1 {f w : ℝ → ℝ} (i : Integrable f γ) (c : Continuous w) (t B : ℕ → ℝ) (K) {C} (p : 0 ≤ C) (t0 : t 0 = 0) (m : ∀ k < K, t k ≤ t (k+1))
    (b : ∀ k < K, ∀ x ∈ Set.Icc (t k) (t (k+1)), f x + f (-x) ≤ B k * w x) (tl : ∀ x ≥ t K, f x + f (-x) ≤ C * exp (t K * (x - t K))) :
    ∫ x, f x ∂γ ≤ (∑ k ∈ range K, B k * ∫ x in t k..t (k+1), w x ∂γ) + C * exp (-t K^2/2) := by
  have j : Integrable (fun x => f (-x)) γ := γ_neg.integrable_comp_of_integrable i
  have k := i.fun_add j
  --> k : Integrable (fun i => f i + f (-i)) γ
  have := ProbabilityTheory.noAtoms_gaussianReal (μ := 0) one_ne_zero
  --> this : NullSingletonClass (ProbabilityTheory.gaussianReal 0 1)
  have e : ∫ x, f x ∂γ = ∫ x in Set.Ioi (t 0), f x + f (-x) ∂γ := by
    rw [t0, integral_add i.integrableOn j.integrableOn, ← integral_add_compl (measurableSet_Ici (a := 0)) i, integral_Ici_eq_integral_Ioi, ← γ_neg.setIntegral_preimage_emb measurableEmbedding_neg f _ᶜ]; /-> ⊢ ∫ (t : ℝ) in Set.Ioi 0, f t ∂γ + ∫ (x : ℝ) in (fun x => -x) ⁻¹' (Set.Ici 0)ᶜ, f (-x) ∂γ = ∫ (a : ℝ) in Set.Ioi 0, f a ∂γ + ∫ (a : ℝ) in Set.Ioi 0, f (-a) ∂γ -/ simp
  rw [e, ← intervalIntegral.integral_interval_add_Ioi (b := t K) k.integrableOn k.integrableOn, ← intervalIntegral.sum_integral_adjacent_intervals fun _ _ => k.intervalIntegrable]
  --> ⊢ ∑ k ∈ range K, ∫ (x : ℝ) in t k..t (k + 1), f x + f (-x) ∂γ + ∫ (x : ℝ) in Set.Ioi (t K), f x + f (-x) ∂γ ≤ …
  refine add_le_add (sum_le_sum fun a h => ?_) ?_
  --> a : ℕ;  h : a ∈ range K
  --> ⊢ ∫ (x : ℝ) in t a..t (a + 1), f x + f (-x) ∂γ ≤ B a * ∫ (x : ℝ) in t a..t (a + 1), w x ∂γ
  · rw [mem_range] at h; rw [← intervalIntegral.integral_const_mul]
    --> h : a < K  ⊢ ∫ (x : ℝ) in t a..t (a + 1), f x + f (-x) ∂γ ≤ ∫ (x : ℝ) in t a..t (a + 1), B a * w x ∂γ
    exact intervalIntegral.integral_mono_on (m a h) k.intervalIntegrable ((c.const_mul _).intervalIntegrable ..) (b a h)
  --> ⊢ ∫ (x : ℝ) in Set.Ioi (t K), f x + f (-x) ∂γ ≤ C * rexp (-t K ^ 2 / 2)
  simp only [mul_sub, exp_sub] at tl
  --> tl : ∀ x ≥ t K, f x + f (-x) ≤ C * (rexp (t K * x) / rexp (t K * t K))
  have l := ((γ_ie (t K)).div_const (exp (t K * t K))).const_mul C
  --> l : Integrable (fun x => C * (rexp (t K * x) / rexp (t K * t K))) γ
  grw [setIntegral_mono_on k.integrableOn l.integrableOn measurableSet_Ioi fun x h => tl x (le_of_lt h), setIntegral_le_integral l (.of_forall fun _ => by positivity), integral_const_mul, integral_div, γ_exp, ← exp_sub]
  --> ⊢ C * rexp (t K ^ 2 / 2 - t K * t K) ≤ C * rexp (-t K ^ 2 / 2)
  gcongr; /-> ⊢ t K ^ 2 / 2 - t K * t K ≤ -t K ^ 2 / 2 -/ linarith
lemma sgn_max {a b x : ℝ} (h : a ≤ x) (k : x ≤ b) (c) : c*x ≤ max (c*a) (c*b) := by
  rcases le_total c 0 with p | p; exact le_max_of_le_left (by nlinarith); exact le_max_of_le_right (by nlinarith)
lemma mx4_le {a b x c d y z : ℝ} (h : a ≤ x) (k : x ≤ b) (l : c ≤ y) (m : y ≤ d) : y * (z*x) ≤ mx4 (z*a) (z*b) c d := by
  grw [mul_comm, sgn_max l m]; simp only [mul_comm (z*x), mx4, ← mul_assoc]; /-> ⊢ max (c * z * x) (d * z * x) ≤ max (max (c * z * a) (c * z * b)) (max (d * z * a) (d * z * b)) -/ exact max_le_max (sgn_max h k _) (sgn_max h k _)
lemma slp_ge {d} (p : 0 < d) (y) : y ≤ slp d y := by rw [slp, le_div_iff₀ p]; /-> ⊢ y * d ≤ rexp (d * y) - 1 -/ linarith [add_one_le_exp (d*y)]
lemma slp_mono {d e y z} (p : 0 < d) (h : d ≤ e) (k : y ≤ z) : slp d y ≤ slp e z := by
  have := (convexOn_exp.comp_linearMap (.mulRight ℝ z)).secant_mono (a := 0) trivial trivial trivial p.ne' (p.trans_le h).ne' h
  --> this : ((rexp ∘ ⇑(LinearMap.mulRight ℝ z)) d - (rexp ∘ ⇑(LinearMap.mulRight ℝ z)) 0) / (d - 0) ≤ ((rexp ∘ ⇑(LinearMap.mulRight ℝ z)) e - (rexp ∘ ⇑(LinearMap.mulRight ℝ z)) 0) / (e - 0)
  unfold slp; grw [k]; /-> ⊢ (rexp (d * z) - 1) / d ≤ (rexp (e * z) - 1) / e -/ simpa using this
def gk (x : ℝ) := ((x + sdd x/sd x)^2 + (KK-1)) / sd x^2
section
variable (F : Facts)
include F
lemma sig0 : 0 < sig := F.2.2.2.2.2.2.1.1
lemma mu0 : 0 < mu := F.2.2.2.2.2.2.1.2.1
lemma dlt_d (x) : HasDerivAt dlt (1 - sd x) x := by
  have := mu0 F
  --> this : 0 < mu
  have d x : HasDerivAt hh (1 - pp x) x := have := ee0 x; (((((ww_d x).const_add 1).div_const 2).log (by positivity)).div_const _).congr_deriv (by unfold pp; field_simp; /-> this : 0 < ee x  ⊢ √(1 + ee x) ^ 2 - 1 = (1 + √(1 + ee x)) * (√(1 + ee x) - 1) -/ ring)
  exact ((d x).sub ((d _).comp x (hasDerivAt_neg x))).congr_deriv (by rw [sd]; /-> ⊢ 1 - pp x - (1 - pp (-x)) * -1 = 1 - (pp x + pp (-x) - 1) -/ ring)
lemma sd_ge (x) : 1/(3*exp (2*mu*|x|)) ≤ sd x := by
  wlog p : 0 ≤ x generalizing x; /-> this : ∀ (x : ℝ), 0 ≤ x → 1 / (3 * rexp (2 * mu * |x|)) ≤ sd x;  p : ¬0 ≤ x -/ simpa using this (-x) (by linarith)
  --> p : 0 ≤ x
  have := mu0 F; have := ee0 0; have c := F.2.2.2.2.2.2.1.2.2.1
  --> this✝ : 0 < mu;  this : 0 < ee 0;  c : ee 0 ≤ 1 / 2
  have : 1 ≤ exp (2*mu*x) := one_le_exp (by positivity)
  grw [sd, ← (pp_bd x).2.2, ← (pp_bd (-x)).2.2, ee_eq x, ee_eq (-x), c, mul_neg, exp_neg, abs_of_nonneg p]
  --> ⊢ 1 / (3 * rexp (2 * mu * x)) ≤ 1 / (1 + 1 / 2 * rexp (2 * mu * x)) + 1 / (1 + 1 / 2 * (rexp (2 * mu * x))⁻¹) - 1
  generalize exp _ = E at *; field_simp; /-> E : ℝ;  this : 1 ≤ E  ⊢ (2 + E) * (E * 2 + 1) ≤ 3 * E * (2 * (E * 2 + 1 + E * (2 + E)) - (2 + E) * (E * 2 + 1)) -/ nlinarith
lemma sz_sq : Sq sz sd sdd := ⟨contDiff_id.sub dlt_sm, fun x => ((hasDerivAt_id x).sub (dlt_d F x)).congr_deriv (by simp), sd_d, fun x => lt_of_lt_of_le (by positivity) (sd_ge F x)⟩
lemma dlt_mono : Monotone dlt := monotone_of_hasDerivAt_nonneg (dlt_d F) fun x => by simp [sd]; /-> ⊢ pp x + pp (-x) ≤ 1 + 1 -/ linarith [pp_bd x, pp_bd (-x)]
lemma dlt0 {x} (p : 0 ≤ x) : 0 ≤ dlt x := le_trans (by simp [dlt]) (dlt_mono F p)
lemma sz0 {x} (p : 0 ≤ x) : 0 ≤ sz x := le_trans (by simp [sz, dlt]) ((sz_sq F).mono.monotone p)
lemma hh_bd (x) : 0 ≤ hh x ∧ x - wall ≤ hh x ∧ hh x ≤ ee 0/(4*mu) * exp (2*mu*x) := by
  have m := mu0 F; have p := ee0 x
  --> m : 0 < mu;  p : 0 < ee x
  have a : 1 ≤ √(1+ee x) := by simpa using p.le
  have b : 2*exp ((x-wall)*mu) ≤ √(1+ee x) := le_sqrt_of_sq_le (by rw [mul_pow, ← exp_nat_mul, ee]; ring_nf; /-> ⊢ rexp (x * mu * 2 - wall * mu * 2) * 4 ≤ 1 + rexp (x * mu * 2 - wall * mu * 2) * 4 -/ simp)
  have c : √(1+ee x) ≤ 1+ee x/2 := sqrt_one_add_le (by linarith)
  rw [hh, le_div_iff₀ m, le_div_iff₀ m, le_log_iff_exp_le (by positivity), le_log_iff_exp_le (by positivity), div_mul_eq_mul_div, ← ee_eq]
  --> ⊢ rexp (0 * mu) ≤ (1 + √(1 + ee x)) / 2 ∧ rexp ((x - wall) * mu) ≤ (1 + √(1 + ee x)) / 2 ∧ log ((1 + √(1 + ee x)) / 2) / mu ≤ ee x / (4 * mu)
  refine ⟨by simp; linarith, by linarith, ?_⟩
  --> ⊢ log ((1 + √(1 + ee x)) / 2) / mu ≤ ee x / (4 * mu)
  grw [log_le_sub_one_of_pos (by positivity), c]; apply le_of_eq; /-> ⊢ ((1 + (1 + ee x / 2)) / 2 - 1) / mu = ee x / (4 * mu) -/ ring
lemma dlt_bd (x) : |dlt x| ≤ ee 0/(4*mu) * (exp (2*mu*x) + exp (2*mu * -x)) := by
  rw [dlt, abs_le]; /-> ⊢ -(ee 0 / (4 * mu) * …) ≤ hh x - hh (-x) ∧ hh x - hh (-x) ≤ ee 0 / (4 * mu) * (rexp (2 * mu * x) + rexp (2 * mu * -x)) -/ constructor <;> linarith [hh_bd F x, hh_bd F (-x)]
lemma sz_bd (x) : |sz x| ≤ wall := by
  suffices ∀ x, sz x ≤ wall from abs_le'.2 ⟨this x, by simpa using this (-x)⟩
  intro x
  refine (ge_of_tendsto (((tendsto_exp_atBot.comp (tendsto_neg_atTop_atBot.const_mul_atBot (mul_pos two_pos (mu0 F)))).const_mul (ee 0/(4*mu))).const_add wall) ((eventually_ge_atTop x).mono fun y l => ((sz_sq F).mono.monotone l).trans ?_)).trans (by simp)
  --> y : ℝ;  l : x ≤ y  ⊢ sz y ≤ wall + ee 0 / (4 * mu) * (rexp ∘ fun x => 2 * mu * -x) y
  simp only [sz, dlt, Function.comp]; /-> ⊢ y - (hh y - hh (-y)) ≤ wall + ee 0 / (4 * mu) * rexp (2 * mu * -y) -/ linarith [hh_bd F y, hh_bd F (-y)]
lemma sd_cell {j x} (m : x ∈ Set.Icc (xf j) (xf (j+1))) : |sd x - sd (xf j)| ≤ dp j ∧ |sdd x - sdd (xf j)| ≤ mu * (2*dp j) := by
  have p := mu0 F
  --> p : 0 < mu
  have a {x y} (l : x ≤ y) : pp y ≤ pp x := by unfold pp ee; /-> ⊢ 1 / √(1 + 4 * rexp (2 * mu * (y - wall))) ≤ 1 / √(1 + 4 * rexp (2 * mu * (x - wall))) -/ gcongr
  have b {x y} (l : x ≤ y) : |cub (pp x) - cub (pp y)| ≤ 2*(pp x - pp y) := by
    obtain ⟨_,_,-⟩ := pp_bd x; obtain ⟨_,_,-⟩ := pp_bd y; have := sub_nonneg.2 (a l)
    --> left✝³ : 0 < pp x;  left✝² : pp x ≤ 1;  left✝¹ : 0 < pp y;  left✝ : pp y ≤ 1;  this : 0 ≤ pp x - pp y
    rw [show ∀ a b, cub a - cub b = (a*a+a*b+b*b-1)*(a-b) by unfold cub; intros; ring, abs_mul, abs_of_nonneg this]
    --> ⊢ |pp x * pp x + pp x * pp y + pp y * pp y - 1| * (pp x - pp y) ≤ 2 * (pp x - pp y)
    gcongr; rw [abs_le]; /-> ⊢ -2 ≤ pp x * pp x + pp x * pp y + pp y * pp y - 1 ∧ pp x * pp x + pp x * pp y + pp y * pp y - 1 ≤ 2 -/ constructor <;> nlinarith
  have n := neg_le_neg m.1; have o := neg_le_neg m.2
  --> n : -x ≤ -xf j;  o : -xf (j + 1) ≤ -x
  rw [sdd, sdd, ← mul_sub, abs_mul, abs_of_pos p, mul_le_mul_iff_right₀ p, sd, sd, dp]
  --> ⊢ |pp x + pp (-x) - 1 - (pp (xf j) + pp (-xf j) - 1)| ≤ pp (xf j) - pp (xf (j + 1)) + (pp (-xf (j + 1)) - pp (-xf j)) ∧ |cub (pp x) - cub (pp (-x)) - (cub (pp (xf j)) - cub (pp (-xf j)))| ≤ 2 * (pp (xf j) - pp (xf (j + 1)) + (pp (-xf (j + 1)) - pp (-xf j)))
  constructor <;> rw [abs_le] <;> constructor <;> linarith only [a m.1, a m.2, a n, a o, abs_le.1 (b m.1), abs_le.1 (b n)]
lemma sd_sing {β} (l : be0 ≤ β) (x) : exp (-β * (x^2 - sz x^2)) ≤ Cq * sd x := by
  wlog p : 0 ≤ x generalizing x; /-> this : ∀ (x : ℝ), 0 ≤ x → rexp (-β * (x ^ 2 - sz x ^ 2)) ≤ Cq * sd x;  p : ¬0 ≤ x -/ simpa using this (-x) (by linarith)
  --> p : 0 ≤ x
  obtain ⟨-, m, -, -, -, -, -, c, b, -, -, t1, t2⟩ := F.2.2.2.2.2.2.1
  --> m : 0 < mu;  c : 1 ≤ Cq;  b : 0 < be0;  t1 : mu ≤ be0 * xf NF
  --> t2 : 2 * mu * xf NF + 2 ≤ be0 * (xf NF ^ 2 - wall ^ 2)
  have d := dlt0 F p; have s : 0 ≤ x - dlt x := sz0 F p
  --> d : 0 ≤ dlt x
  have : 0 ≤ x^2 - sz x^2 := by rw [sz]; /-> ⊢ 0 ≤ x ^ 2 - (x - dlt x) ^ 2 -/ nlinarith only [d, s]
  grw [← l]
  --> ⊢ rexp (-be0 * (x ^ 2 - sz x ^ 2)) ≤ Cq * sd x
  rcases lt_or_ge x (xf NF) with h | h
  --> h : x < xf NF
  · obtain ⟨j, a, k⟩ := find_cell xf NF (by simpa [xf]) h
    --> j : ℕ;  a : j < NF;  k : xf j ≤ x ∧ x ≤ xf (j + 1)
    refine le_trans ?_ ((F.2.2.2.2.2.2.2.2.1 j a).trans (by gcongr; /-> ⊢ sd (xf j) - dp j ≤ sd x -/ linarith [abs_le.1 (sd_cell F k).1]))
    --> ⊢ rexp (-be0 * (x ^ 2 - sz x ^ 2)) ≤ rexp (-be0 * (df j * (2 * xf j - df j)))
    simp only [neg_mul, sz, df]; gcongr; /-> ⊢ dlt (xf j) * (2 * xf j - dlt (xf j)) ≤ x ^ 2 - (x - dlt x) ^ 2 -/ nlinarith only [dlt_mono F k.1, dlt0 F (xf0 j), k.1, s]
  --> h : xf NF ≤ x
  have w := sq_le_sq.2 ((sz_bd F x).trans (le_abs_self _))
  --> w : sz x ^ 2 ≤ wall ^ 2
  have : (3:ℝ) ≤ exp 2 := by linarith [add_one_le_exp 2]
  grw [← sd_ge F, ← c, this, ← exp_add, one_mul, one_div, ← exp_neg, abs_of_nonneg p, exp_le_exp]
  --> ⊢ -be0 * (x ^ 2 - sz x ^ 2) ≤ -(2 + 2 * mu * x)
  linarith [mul_le_mul_of_nonneg_left w b.le, mul_le_mul_of_nonneg_left t1 (sub_nonneg.2 h), mul_nonneg b.le (sq_nonneg (x - xf NF))]
lemma gk_bd (x) : (1/sd x)^2 ≤ 9 * exp (4*mu*|x|) ∧ 0 ≤ gk x ∧ gk x ≤ 9*((1+3*mu)^2+KK) * exp ((8*mu+2)*|x|) := by
  obtain ⟨-, m, -, -, -, -, -, -, -, k, -⟩ := F.2.2.2.2.2.2.1
  --> m : 0 < mu;  k : 1 ≤ KK
  have k' := sub_nonneg.2 k; have p := (sz_sq F).pos x
  --> k' : 0 ≤ KK - 1;  p : 0 < sd x
  have a : (1/sd x)^2 ≤ 9 * exp (4*mu*|x|) := by grw [← sd_ge F, one_div_one_div, mul_pow, ← exp_nat_mul]; apply le_of_eq; /-> ⊢ 3 ^ 2 * rexp (↑2 * (2 * mu * |x|)) = 9 * rexp (4 * mu * |x|) -/ ring_nf
  have c x : -1 ≤ cub (pp x) ∧ cub (pp x) ≤ 0 := by obtain ⟨a,b,-⟩ := pp_bd x; unfold cub; /-> a : 0 < pp x;  b : pp x ≤ 1  ⊢ -1 ≤ pp x ^ 3 - pp x ∧ pp x ^ 3 - pp x ≤ 0 -/ constructor <;> linarith [pow_pos a 3, pow_le_of_le_one a.le b three_ne_zero]
  have d : |cub (pp x) - cub (pp (-x))| ≤ 1 := by rw [abs_le]; /-> ⊢ -1 ≤ cub (pp x) - cub (pp (-x)) ∧ cub (pp x) - cub (pp (-x)) ≤ 1 -/ constructor <;> linarith [c x, c (-x)]
  have e : |x + sdd x/sd x| ≤ (1+3*mu) * exp ((2*mu+1)*|x|) := by
    grw [abs_add_le, abs_div, sdd, abs_mul, d, abs_of_pos p, ← sd_ge F, abs_of_pos m, add_mul]
    --> ⊢ |x| + mu * 1 / (1 / (3 * rexp (2 * mu * |x|))) ≤ 1 * rexp ((2 * mu + 1) * |x|) + 3 * mu * rexp ((2 * mu + 1) * |x|)
    refine add_le_add (by nlinarith only [add_one_le_exp ((2*mu+1)*|x|), m, abs_nonneg x]) ?_
    --> ⊢ mu * 1 / (1 / (3 * rexp (2 * mu * |x|))) ≤ 3 * mu * rexp ((2 * mu + 1) * |x|)
    field_simp; gcongr exp ?_; /-> ⊢ mu * 2 * |x| ≤ |x| * (mu * 2 + 1) -/ linarith [abs_nonneg x]
  have f : KK-1 ≤ KK * exp ((2*mu+1)*|x|)^2 := by grw [← one_le_exp (by positivity)]; /-> ⊢ KK - 1 ≤ KK * 1 ^ 2 -/ simp
  refine ⟨a, by unfold gk; positivity, ?_⟩
  --> ⊢ gk x ≤ 9 * ((1 + 3 * mu) ^ 2 + KK) * rexp ((8 * mu + 2) * |x|)
  grw [gk, div_eq_mul_one_div, ← one_div_pow, a, ← sq_abs, e, f, mul_pow, ← add_mul, mul_mul_mul_comm, ← exp_nat_mul, ← exp_add]; apply le_of_eq; /-> ⊢ ((1 + 3 * mu) ^ 2 + KK) * 9 * rexp (↑2 * ((2 * mu + 1) * |x|) + 4 * mu * |x|) = … -/ ring_nf
lemma gk_int : Integrable (fun x => (1/sd x)^2) γ ∧ Integrable gk γ := by
  have := (sz_sq F).smp.continuous; have := (sz_sq F).cq
  --> this✝ : Continuous sd;  this : Continuous sdd
  have i c := ProbabilityTheory.integrable_exp_mul_abs (γ_ie c) (γ_ie _)
  --> i : ∀ (c : ℝ), Integrable (fun ω => rexp (c * |ω|)) γ
  exact ⟨((i _).const_mul _).mono' (Measurable.aestronglyMeasurable (by fun_prop)) (.of_forall fun x => (norm_of_nonneg (sq_nonneg _)).trans_le (gk_bd F x).1),
    ((i _).const_mul _).mono' (Measurable.aestronglyMeasurable (by unfold gk; fun_prop)) (.of_forall fun x => (norm_of_nonneg (gk_bd F x).2.1).trans_le (gk_bd F x).2.2)⟩
lemma gk_le : 3/(8*sig^2) * ∫ x, gk x ∂γ ≤ Numerics.kin := by
  obtain ⟨-, m, -, -, -, -, -, c, -, k, t, -⟩ := F.2.2.2.2.2.2.1
  --> m : 0 < mu;  c : 1 ≤ Cq;  k : 1 ≤ KK;  t : 8 * mu + 2 ≤ xf NF
  have i : Integrable (· ^ 2) γ := (ProbabilityTheory.memLp_id_gaussianReal 2).integrable_sq
  have v : ∫ x, x^2 ∂γ = 1 := by simpa [ProbabilityTheory.variance_eq_integral aemeasurable_id', -ProbabilityTheory.variance_fun_id_gaussianReal] using ProbabilityTheory.variance_fun_id_gaussianReal (μ := 0) (v := 1)
  have j := i.fun_add (integrable_const (KK-1))
  --> j : Integrable (fun i => i ^ 2 + (KK - 1)) γ
  have e x : gk (-x) = gk x := by simp [gk]; /-> ⊢ ((-x + -sdd x / sd x) ^ 2 + (KK - 1)) / sd x ^ 2 = ((x + sdd x / sd x) ^ 2 + (KK - 1)) / sd x ^ 2 -/ ring
  have := quadr1 (f := fun x => gk x - (x^2+(KK-1))) ((gk_int F).2.sub j) (continuous_const (y := 2)) xf kcell NF (C := 2*(9*((1+3*mu)^2+KK) * exp ((8*mu+2)*xf NF))) (by positivity) (by simp [xf]) (fun _ _ => xf_mono (by simp)) (fun j l x h => by
    --> j : ℕ;  l : j < NF;  x : ℝ;  h : x ∈ Set.Icc (xf j) (xf (j + 1))
    --> ⊢ gk x - (x ^ 2 + (KK - 1)) + (gk (-x) - ((-x) ^ 2 + (KK - 1))) ≤ kcell j * 2
    obtain ⟨a, b⟩ := sd_cell F h
    --> a : |sd x - sd (xf j)| ≤ dp j;  b : |sdd x - sdd (xf j)| ≤ mu * (2 * dp j)
    have p := pos_of_mul_pos_right ((exp_pos _).trans_le (F.2.2.2.2.2.2.2.2.1 j l)) (by linarith)
    --> p : 0 < sd (xf j) - dp j
    have p1 := (sz_sq F).pos x; have p2 := (sz_sq F).pos (xf j)
    --> p1 : 0 < sd x;  p2 : 0 < sd (xf j)
    have v : |1/sd x - 1/sd (xf j)| ≤ 1/(sd (xf j) - dp j) - 1/sd (xf j) := by
      rw [div_sub_div _ _ p1.ne' p2.ne', div_sub_div _ _ p.ne' p2.ne', abs_div, abs_sub_comm, abs_of_pos (mul_pos p1 p2)]
      --> ⊢ |sd x * 1 - 1 * sd (xf j)| / (sd x * sd (xf j)) ≤ (1 * sd (xf j) - (sd (xf j) - dp j) * 1) / ((sd (xf j) - dp j) * sd (xf j))
      simp only [one_mul, mul_one]; /-> ⊢ |sd x - sd (xf j)| / (sd x * sd (xf j)) ≤ (sd (xf j) - (sd (xf j) - dp j)) / ((sd (xf j) - dp j) * sd (xf j)) -/ gcongr <;> linarith [abs_le.1 a]
    have u : |x - xf j| ≤ xf 1 := by simp [xf, abs_le] at h ⊢; /-> h : ↑j / 32768 ≤ x ∧ x ≤ (↑j + 1) / 32768  ⊢ ↑j / 32768 ≤ x + 32768⁻¹ ∧ x ≤ 32768⁻¹ + ↑j / 32768 -/ constructor <;> linarith only [h]
    have n := ball_mul b v; have w := ball_mul v v
    --> n : |sdd x * (1 / sd x) - sdd (xf j) * (1 / sd (xf j))| ≤ mrad (sdd (xf j)) (mu * (2 * dp j)) (1 / sd (xf j)) (1 / (sd (xf j) - dp j) - 1 / sd (xf j))
    --> w : |1 / sd x * (1 / sd x) - 1 / sd (xf j) * (1 / sd (xf j))| ≤ mrad (1 / sd (xf j)) (1 / (sd (xf j) - dp j) - 1 / sd (xf j)) (1 / sd (xf j)) (1 / (sd (xf j) - dp j) - 1 / sd (xf j))
    have ad {a b c d e f : ℝ} (h : |a-b| ≤ c) (k : |d-e| ≤ f) : |a+d-(b+e)| ≤ c+f := by grw [add_sub_add_comm, abs_add_le, h, k]
    have h1 := le_of_abs_le (ball_mul ((add_sub_add_right_eq_sub _ _ (KK-1)).symm ▸ ball_mul u u) ((sub_sub_sub_cancel_right _ _ (1:ℝ)).symm ▸ w))
    --> h1 : (x * x + (KK - 1)) * (1 / sd x * (1 / sd x) - 1) - (xf j * xf j + (KK - 1)) * (1 / sd (xf j) * (1 / sd (xf j)) - 1) ≤ mrad (xf j * xf j + (KK - 1)) (mrad (xf j) (xf 1) (xf j) (xf 1)) (1 / sd (xf j) * (1 / sd (xf j)) - 1) (mrad (1 / sd (xf j)) (1 / (sd (xf j) - dp j) - 1 / sd (xf j)) (1 / sd (xf j)) (1 / (sd (xf j) - dp j) - 1 / sd (xf j)))
    have h2 := le_of_abs_le (ball_mul (ball_mul n (ad (ball_smul 2 u) n)) w)
    rw [abs_two] at h2; rw [e, gk, kcell, kball]; linear_combination 2*h1+2*h2) fun x l => by
    --> x : ℝ;  l : x ≥ xf NF
    --> ⊢ gk x - (x ^ 2 + (KK - 1)) + (gk (-x) - ((-x) ^ 2 + (KK - 1))) ≤ 2 * (9 * ((1 + 3 * mu) ^ 2 + KK) * rexp ((8 * mu + 2) * xf NF)) * rexp (xf NF * (x - xf NF))
    have : (8*mu+2)*x ≤ (8*mu+2)*xf NF + xf NF*(x - xf NF) := by nlinarith only [t, l]
    grw [e, (gk_bd F x).2.2, abs_of_nonneg ((xf0 _).trans l), this, exp_add]; /-> ⊢ 9 * ((1 + 3 * mu) ^ 2 + KK) * (rexp ((8 * mu + 2) * xf NF) * rexp (xf NF * (x - xf NF))) - (x ^ 2 + (KK - 1)) + (9 * ((1 + 3 * mu) ^ 2 + KK) * (rexp ((8 * mu + 2) * xf NF) * rexp (xf NF * (x - xf NF))) - ((-x) ^ 2 + (KK - 1))) ≤ … -/ linarith [sq_nonneg x]
  --> this : ∫ (x : ℝ), gk x - (x ^ 2 + (KK - 1)) ∂γ ≤ ∑ k ∈ range NF, kcell k * ∫ (x : ℝ) in xf k..xf (k + 1), 2 ∂γ + 2 * (9 * ((1 + 3 * mu) ^ 2 + KK) * rexp ((8 * mu + 2) * xf NF)) * rexp (-xf NF ^ 2 / 2)
  simp only [integral_sub (gk_int F).2 j, integral_add i (integrable_const _), v, γ_cell, integral_const, probReal_univ, one_smul] at this
  --> this : ∫ (a : ℝ), gk a ∂γ - (1 + (KK - 1)) ≤ ∑ x ∈ range NF, kcell x * (2 * (cdf (x + 1) - cdf x)) + …
  rw [Numerics.kin]; gcongr; /-> ⊢ ∫ (x : ℝ), gk x ∂γ ≤ KK + (∑ j ∈ range NF, kcell j * (2 * (cdf (j + 1) - cdf j)) + 2 * (9 * ((1 + 3 * mu) ^ 2 + KK) * rexp ((8 * mu + 2) * xf NF)) * rexp (-xf NF ^ 2 / 2)) -/ linarith only [this]
lemma quadr2 {f : ℝ → ℝ} (c : Continuous f) (b : ∀ x, ‖f x‖ ≤ 2) {l} (h : l < NL) (B : ℕ → ℝ)
    (k : ∀ k < nc l, ∀ x ∈ Set.Icc (xf (nd l k)) (xf (nd l (k+1))), f x + f (-x) ≤ B k * dlt x) : ∫ x, f x ∂γ ≤ ∑ k ∈ range (nc l), wm l k (B k) + tl l := by
  obtain ⟨z, m⟩ := F.2.2.2.2.2.2.2.2.2.1.2 l h
  --> z : nd l 0 = 0;  m : ∀ k < nc l, nd l k ≤ nd l (k + 1) ∧ 0 < df (nd l (k + 1))
  refine (quadr1 (ibd b) dlt_c (fun k => xf (nd l k)) B _ zero_le_four (by simp [xf, z]) (fun k l => xf_mono (m k l).1) k fun x l => ?_).trans (add_le_add (sum_le_sum fun k a => ?_) le_rfl)
  --> h : l✝ < NL
  --> k : ∀ k < nc l✝, ∀ x ∈ Set.Icc (xf (nd l✝ k)) (xf (nd l✝ (k + 1))), f x + f (-x) ≤ B k * dlt x
  --> z : nd l✝ 0 = 0;  m : ∀ k < nc l✝, nd l✝ k ≤ nd l✝ (k + 1) ∧ 0 < df (nd l✝ (k + 1));  x : ℝ
  --> l : x ≥ xf (nd l✝ (nc l✝))  ⊢ f x + f (-x) ≤ 4 * rexp (xf (nd l✝ (nc l✝)) * (x - xf (nd l✝ (nc l✝))))
  · linarith [le_of_abs_le (b x), le_of_abs_le (b (-x)), one_le_exp (mul_nonneg (xf0 (nd ‹ℕ› (nc ‹ℕ›))) (sub_nonneg.2 l))]
  --> k : ℕ;  a : k ∈ range (nc l)
  --> ⊢ B k * ∫ (x : ℝ) in xf (nd l k)..xf (nd l (k + 1)), dlt x ∂γ ≤ wm l k (B k)
  have := intervalIntegral.sum_integral_adjacent_intervals_Ico (a := xf) (μ := γ) (m k (mem_range.1 a)).1 fun _ _ => dlt_c.intervalIntegrable _ _
  --> this : ∑ k ∈ Ico (nd l k) (nd l (k + 1)), ∫ (x : ℝ) in xf k..xf (k + 1), dlt x ∂γ = ∫ (x : ℝ) in xf (nd l k)..xf (nd l (k + 1)), dlt x ∂γ
  rw [← this, sum_Ico_eq_sum_range]
  --> ⊢ B k * ∑ k_1 ∈ range (nd l (k + 1) - nd l k), ∫ (x : ℝ) in xf (nd l k + k_1)..xf (nd l k + k_1 + 1), dlt x ∂γ ≤ wm l k (B k)
  apply sgn_max <;> refine sum_le_sum fun j _ => ?_ <;> rw [← γ_cell] <;>
    refine intervalIntegral.integral_mono_on (xf_mono (by simp)) (Continuous.intervalIntegrable (by fun_prop) ..) (Continuous.intervalIntegrable (by fun_prop) ..) fun x m => dlt_mono F ?_
  --> j : ℕ;  x✝ : j ∈ range (nd l (k + 1) - nd l k);  x : ℝ
  --> m : x ∈ Set.Icc (xf (nd l k + j)) (xf (nd l k + j + 1))  ⊢ xf (nd l k + j + 0) ≤ x
  exacts [m.1, m.2]
lemma cos_le {z} (h : |z| = 1) (w) : z * ∫ x, cos (w * sz x) ∂γ ≤ cosb (NL-1) z w := by
  have e : ∫ x, cos (w*x) ∂γ = exp (-w^2/2) := by
    rw [← Complex.ofReal_re (exp _), ← γ_ei, ← RCLike.re_to_complex, ← integral_re (ibd fun _ => (ei_norm _).le)]; /-> ⊢ ∫ (x : ℝ), cos (w * x) ∂γ = ∫ (x : ℝ), RCLike.re (ei (w * x)) ∂γ -/ simp only [ei, RCLike.re_to_complex, Complex.exp_ofReal_mul_I_re]
  rw [cosb, ← sub_le_iff_le_add', ← e, ← mul_sub, ← integral_sub (ibd fun _ => abs_cos_le_one _) (ibd fun _ => abs_cos_le_one _), ← integral_const_mul]
  --> ⊢ ∫ (a : ℝ), z * (cos (w * sz a) - cos (w * a)) ∂γ ≤ ∑ k ∈ range (nc (NL - 1)), wm (NL - 1) k (2 * (z * w * sin (w * xf (nd (NL - 1) k)) + w ^ 2 * (xf (nd (NL - 1) (k + 1)) - xf (nd (NL - 1) k) + df (nd (NL - 1) (k + 1)) / 2))) + tl (NL - 1)
  refine quadr2 F (by fun_prop) (fun x => by grw [norm_eq_abs, abs_mul, h, abs_sub, abs_cos_le_one, abs_cos_le_one]; norm_num) (Nat.sub_one_lt F.2.2.2.2.2.2.2.2.2.1.1.ne') _ fun k _ x m => ?_
  --> k : ℕ;  x✝ : k < nc (NL - 1);  x : ℝ;  m : x ∈ Set.Icc (xf (nd (NL - 1) k)) (xf (nd (NL - 1) (k + 1)))
  --> ⊢ z * (cos (w * sz x) - cos (w * x)) + z * (cos (w * sz (-x)) - cos (w * -x)) ≤ 2 * … * dlt x
  have d := dlt0 F ((xf0 _).trans m.1)
  --> d : 0 ≤ dlt x
  generalize xf (nd (NL-1) k) = a at *
  --> a : ℝ;  m : x ∈ Set.Icc a (xf (nd (NL - 1) (k + 1)))
  --> ⊢ … ≤ 2 * (z * w * sin (w * a) + w ^ 2 * (xf (nd (NL - 1) (k + 1)) - a + df (nd (NL - 1) (k + 1)) / 2)) * dlt x
  have := image_le_of_deriv_right_le_deriv_boundary (a := 0) (f := fun d => z * (cos (w*(x-d)) - cos (w*x))) (B := fun d => (z*w*sin (w*a) + w^2*(x-a+d/2))*d) (by fun_prop)
    (fun d _ => (((((hasDerivAt_id' d).const_sub _).const_mul _).cos.sub_const _).const_mul _).hasDerivWithinAt) (by simp) (by fun_prop)
    (fun d _ => ((((((hasDerivAt_id' d).div_const _).const_add _).const_mul _).const_add _).fun_mul (hasDerivAt_id' d)).hasDerivWithinAt) (fun d n => by
      --> d : ℝ;  n : d ∈ Set.Ico 0 (dlt x)
      --> ⊢ z * (-sin (w * (x - d)) * (w * -1)) ≤ w ^ 2 * (1 / 2) * d + (z * w * sin (w * a) + w ^ 2 * (x - a + d / 2)) * 1
      have := le_of_abs_le (ball_smul (z*w) (abs_sin_sub_sin_le (w*(x-d)) (w*a)))
      --> this : z * w * sin (w * (x - d)) - z * w * sin (w * a) ≤ |z * w| * |w * (x - d) - w * a|
      have b : |x-d-a| ≤ x-a+d := abs_le.2 ⟨by linarith [m.1], by linarith [n.1]⟩
      grw [← mul_sub w, abs_mul, abs_mul, h, b] at this; rw [← sq_abs]; linarith) ⟨d, le_rfl⟩
  --> this : z * (cos (w * (x - dlt x)) - cos (w * x)) ≤ (z * w * sin (w * a) + w ^ 2 * (x - a + dlt x / 2)) * dlt x
  simp only [sz_neg, mul_neg, cos_neg]; grw [df, ← dlt_mono F m.2, ← m.2, sz]; /-> ⊢ z * (cos (w * (x - dlt x)) - cos (w * x)) + z * (cos (w * (x - dlt x)) - cos (w * x)) ≤ 2 * (z * w * sin (w * a) + w ^ 2 * (x - a + dlt x / 2)) * dlt x -/ linarith
lemma cell_le {l k x} (h : l < NL) (a : k < nc l) (m : x ∈ Set.Icc (xf (nd l k)) (xf (nd l (k+1)))) (z q0 q1 q2 q3 q4 q5) :
    z * exp (-(q0+(q1+q2*x)*x)) * (exp (dlt x * (q3+q4*x-q5*dlt x)) - 1) ≤ cell l k z q0 q1 q2 q3 q4 q5 * dlt x := by
  rcases (dlt0 F ((xf0 _).trans m.1)).eq_or_lt' with p | p; /-> p : dlt x = 0 -/ simp [p]
  --> p : 0 < dlt x
  unfold cell; extract_lets w c r e er y yr
  --> w c r e er y yr : ℝ
  --> ⊢ … ≤ mx4 (z * rexp (-e - er)) (z * rexp (er - e)) (if k = 0 then y - yr else slp (df (nd l k)) (y - yr)) (slp (df (nd l (k + 1))) (y + yr)) * dlt x
  have d1 : df _ ≤ _ := dlt_mono F m.1; have d2 : _ ≤ df _ := dlt_mono F m.2
  --> d1 : df (nd l k) ≤ dlt x;  d2 : dlt x ≤ df (nd l (k + 1))
  have b1 : |x-c| ≤ w := by simp only [c, w, abs_le]; /-> ⊢ -((xf (nd l (k + 1)) - xf (nd l k)) / 2) ≤ x - (xf (nd l k) + (xf (nd l (k + 1)) - xf (nd l k)) / 2) ∧ x - (xf (nd l k) + (xf (nd l (k + 1)) - xf (nd l k)) / 2) ≤ (xf (nd l (k + 1)) - xf (nd l k)) / 2 -/ constructor <;> linarith [m.1, m.2]
  have b2 : |dlt x - (df (nd l k) + r)| ≤ r := by simp only [r, abs_le]; /-> ⊢ -((df (nd l (k + 1)) - df (nd l k)) / 2) ≤ dlt x - (df (nd l k) + (df (nd l (k + 1)) - df (nd l k)) / 2) ∧ dlt x - (df (nd l k) + (df (nd l (k + 1)) - df (nd l k)) / 2) ≤ (df (nd l (k + 1)) - df (nd l k)) / 2 -/ constructor <;> linarith
  have b3 : |(q1+2*q2*c+q2*(x-c))*(x-c)| ≤ er := by have := (abs_nonneg _).trans b1; /-> this : 0 ≤ w -/ grw [abs_mul, abs_add_le, abs_mul, b1, b1]
  have b4 := abs_le.1 (ball_smul q4 b1); have b5 := abs_le.1 (ball_smul q5 b2)
  --> b4 : -(|q4| * w) ≤ q4 * x - q4 * c ∧ q4 * x - q4 * c ≤ |q4| * w
  --> b5 : -(|q5| * r) ≤ q5 * dlt x - q5 * (df (nd l k) + r) ∧ q5 * dlt x - q5 * (df (nd l k) + r) ≤ |q5| * r
  have y1 : y-yr ≤ q3+q4*x-q5*dlt x := by simp only [y, yr]; /-> ⊢ q3 + q4 * c - q5 * (df (nd l k) + r) - (|q4| * w + |q5| * r) ≤ q3 + q4 * x - q5 * dlt x -/ linarith only [b4, b5]
  rw [← div_le_iff₀ p, mul_div_assoc, mul_comm]
  --> ⊢ … / dlt x * (z * rexp (-(q0 + (q1 + q2 * x) * x))) ≤ …
  refine mx4_le (exp_monotone ?_) (exp_monotone ?_) ?_ (slp_mono p d2 (by simp only [y, yr]; /-> ⊢ q3 + q4 * x - q5 * dlt x ≤ q3 + q4 * c - q5 * (df (nd l k) + r) + (|q4| * w + |q5| * r) -/ linarith only [b4, b5]))
  --> ⊢ -e - er ≤ -(q0 + (q1 + q2 * x) * x)
  iterate 2 (simp only [e]; linarith only [abs_le.1 b3])
  --> ⊢ … ≤ (rexp (dlt x * (q3 + q4 * x - q5 * dlt x)) - 1) / dlt x
  rcases k with _|k; /-> a : 0 < nc l;  m : x ∈ Set.Icc (xf (nd l 0)) (xf (nd l (0 + 1)));  d1 : df (nd l 0) ≤ dlt x;  d2 : dlt x ≤ df (nd l (0 + 1));  b2 : |dlt x - (df (nd l 0) + r)| ≤ r;  b5 : -(|q5| * r) ≤ q5 * dlt x - q5 * (df (nd l 0) + r) ∧ q5 * dlt x - q5 * (df (nd l 0) + r) ≤ |q5| * r  ⊢ (if 0 = 0 then y - yr else slp (df (nd l 0)) (y - yr)) ≤ … -/ exact y1.trans (slp_ge p _)
  --> a : k + 1 < nc l;  m : x ∈ Set.Icc (xf (nd l (k + 1))) (xf (nd l (k + 1 + 1)))
  --> d1 : df (nd l (k + 1)) ≤ dlt x;  d2 : dlt x ≤ df (nd l (k + 1 + 1))
  --> b2 : |dlt x - (df (nd l (k + 1)) + r)| ≤ r
  --> b5 : -(|q5| * r) ≤ q5 * dlt x - q5 * (df (nd l (k + 1)) + r) ∧ q5 * dlt x - q5 * (df (nd l (k + 1)) + r) ≤ |q5| * r
  --> ⊢ (if k + 1 = 0 then y - yr else slp (df (nd l (k + 1))) (y - yr)) ≤ …
  exact slp_mono ((F.2.2.2.2.2.2.2.2.2.1.2 l h).2 k (by omega)).2 d1 y1
end
end W
end
noncomputable section
namespace W
open Real Finset Filter Topology
/-! ## Bounds for one pair of electrons -/
open Matrix
open Numerics (sig mu wall Ta Cq be0 NL ee dlt sd kr rz Rv part pair mixb mixs sgc sga)
abbrev M3 := Matrix (Fin 3) (Fin 3) ℝ
def C6 (ρ : M3) : Matrix S6 S6 ℝ := of fun a b => if a.1 = b.1 then (1 : M3) a.2 b.2 else cond a.1 (ρ b.2 a.2) (ρ a.2 b.2)
lemma C6_sym (ρ) : (C6 ρ)ᵀ = C6 ρ := by ext ⟨_|_, a⟩ ⟨_|_, b⟩ <;> simp [C6, one_apply, eq_comm]
def sep (R : V3) (u : S6 → ℝ) : V3 := fun k => R k + sig * (sz (u (false,k)) - sz (u (true,k)))
@[fun_prop] lemma sep_c (R) : Continuous (sep R) := by unfold sep; /-> ⊢ Continuous fun u k => R k + sig * (sz (u (false, k)) - sz (u (true, k))) -/ fun_prop
def s1s (j : S6) : ℝ := cond j.1 (-1) 1
def L6 : Matrix (Fin 3) S6 ℝ := of fun a j => if j.2 = a then sig * s1s j else 0
def vv (ρ : M3) (c : Fin 3) : V3 := fun a => sig * (kr c a - ρ c a)
def MM (ρ : M3) (t : ℝ) (v : V3) : M3 := of fun a b => kr a b + 2*t*(2*sig^2*(kr a b - ρ a b) - v a * v b)
def cof (M : M3) (a b : Fin 3) := M (b+1) (a+1) * M (b+2) (a+2) - M (b+1) (a+2) * M (b+2) (a+1)
def dt (M : M3) := ∑ a, M 0 a * cof M a 0
def bq (t : ℝ) (M : M3) (x y : V3) := t / dt M * ∑ a, x a * ∑ b, cof M a b * y b
lemma Gf_eq (t M y) : Gf t M y = exp (-bq t M y y) / √(dt M) := by
  have a : M.det = dt M := by simp [det_fin_three, dt, cof, Fin.sum_univ_three]; /-> ⊢ M 0 0 * M 1 1 * M 2 2 - M 0 0 * M 1 2 * M 2 1 - M 0 1 * M 1 0 * M 2 2 + M 0 1 * M 1 2 * M 2 0 + M 0 2 * M 1 0 * M 2 1 - M 0 2 * M 1 1 * M 2 0 = M 0 0 * (M 1 1 * M 2 2 - M 1 2 * M 2 1) + M 0 1 * (M 1 2 * M 2 0 - M 1 0 * M 2 2) + M 0 2 * (M 1 0 * M 2 1 - M 1 1 * M 2 0) -/ ring
  have b : M.adjugate = of (cof M) := by rw [adjugate_fin_three]; ext a b; /-> a b : Fin 3  ⊢ !![M 1 1 * M 2 2 - M 1 2 * M 2 1, -(M 0 1 * M 2 2) + M 0 2 * M 2 1, M 0 1 * M 1 2 - M 0 2 * M 1 1; -(M 1 0 * M 2 2) + M 1 2 * M 2 0, M 0 0 * M 2 2 - M 0 2 * M 2 0, -(M 0 0 * M 1 2) + M 0 2 * M 1 0; M 1 0 * M 2 1 - M 1 1 * M 2 0, -(M 0 0 * M 2 1) + M 0 1 * M 2 0, M 0 0 * M 1 1 - M 0 1 * M 1 0] a b = of (cof M) a b -/ fin_cases a <;> fin_cases b <;> simp [cof] <;> ring
  rw [Gf, qf, Matrix.inv_def, a, b, smul_mulVec, dotProduct_smul, Ring.inverse_eq_inv, smul_eq_mul, ← mul_assoc]; /-> ⊢ rexp (-(t * (dt M)⁻¹ * y ⬝ᵥ of (cof M) *ᵥ y)) / √(dt M) = rexp (-bq t M y y) / √(dt M) -/ rfl
def sgl (l t z M) (R v w : V3) := Numerics.single l (z/√(dt M)) (bq t M R R) (bq t M R v + bq t M v R) (bq t M v v) (bq t M R w + bq t M w R) (bq t M v w + bq t M w v) (bq t M w w)
lemma kr_eq (a b : Fin 3) : kr a b = if a = b then 1 else 0 := by simp [kr, Fin.ext_iff]
@[fun_prop] lemma single_c (k : Fin 3) : Continuous fun x : ℝ => (Pi.single k x : V3) := continuous_single (A := fun _ => ℝ) k
def rM (o i j k : ℕ) : M3 := of fun a b => rz o i j k a b
lemma rM_sym (o i j k a b) : rM o i j k a b = rM o i j k b a := by simp only [rM, of_apply, rz, Numerics.ro, min_comm, max_comm]
lemma part3 (o i j k l t z) : part o i j k l t z 3 = z * Gf t (MM (rM o i j k) t 0) (Rv i j k ·) := by rw [Gf_eq]; /-> ⊢ part o i j k l t z 3 = z * (rexp (-bq t (MM (rM o i j k) t 0) (fun x => Rv i j k ↑x) fun x => Rv i j k ↑x) / √(dt (MM (rM o i j k) t 0))) -/ rfl
lemma partc (o i j k l t z) (c : Fin 3) : part o i j k l t z c = 2 * sgl l t z (MM (rM o i j k) t (vv (rM o i j k) c)) (Rv i j k ·) (vv (rM o i j k) c) (sig * kr c ·) := by fin_cases c <;> rfl
lemma iga {ι} [Fintype ι] {μ : Measure (ι → ℝ)} [IsFiniteMeasure μ] {t} (p : 0 ≤ t) {f : _ → V3} (c : Continuous f := by fun_prop) : Integrable (fun u => ga t (f u)) μ := ibd (fun _ => ga_nle p _) (Continuous.measurable (by fun_prop))
lemma inv_var {ι : Type} [Fintype ι] [DecidableEq ι] {C : Matrix ι ι ℝ} (h : C.PosDef) (u v) : 2 * v ⬝ᵥ u - qf C v ≤ qf C⁻¹ u := by
  have := (gs_dm h).pos (v - C⁻¹ *ᵥ u)
  --> this : 0 ≤ qf C (v - C⁻¹ *ᵥ u)
  have e : C *ᵥ C⁻¹ *ᵥ u = u := by simp [h.det_pos.ne']
  simp only [qf, mulVec_sub, e, sub_dotProduct, dotProduct_sub] at this ⊢
  --> this : 0 ≤ v ⬝ᵥ C *ᵥ v - C⁻¹ *ᵥ u ⬝ᵥ C *ᵥ v - (v ⬝ᵥ u - C⁻¹ *ᵥ u ⬝ᵥ u)
  --> ⊢ 2 * v ⬝ᵥ u - v ⬝ᵥ C *ᵥ v ≤ u ⬝ᵥ C⁻¹ *ᵥ u
  rw [dotProduct_mulVec (_ *ᵥ _), ← mulVec_transpose, show Cᵀ = C from h.1, e, dotProduct_comm u, dotProduct_comm (_ *ᵥ _)] at this; /-> this : 0 ≤ v ⬝ᵥ C *ᵥ v - v ⬝ᵥ u - (v ⬝ᵥ u - u ⬝ᵥ C⁻¹ *ᵥ u) -/ linarith
lemma pd_of {ι : Type} [Fintype ι] [DecidableEq ι] {C : Matrix ι ι ℝ} (s : Cᵀ = C) {c} (p : 0 < c) (h : ∀ v, c * v ⬝ᵥ v ≤ qf C v) : C.PosDef ∧ c^Fintype.card ι ≤ C.det := by
  have H : C.IsHermitian := s
  refine ⟨.of_dotProduct_mulVec_pos s fun v z => (mul_pos p (dotProduct_star_self_pos_iff.2 z)).trans_le (h v), ?_⟩
  --> ⊢ c ^ Fintype.card ι ≤ C.det
  rw [H.det_eq_prod_eigenvalues, ← card_univ, ← prod_const]
  --> ⊢ ∏ _x, c ≤ ∏ i, ↑(H.eigenvalues i)
  refine prod_le_prod (fun _ _ => p.le) fun i _ => le_trans ?_ ((h _).trans (H.eigenvalues_eq i).ge)
  --> i : ι;  x✝ : i ∈ univ  ⊢ c ≤ c * star (H.eigenvectorBasis i).ofLp ⬝ᵥ star (H.eigenvectorBasis i).ofLp
  exact le_mul_of_one_le_right p.le (H.eigenvectorBasis.inner_eq_one i).ge
lemma gauss1 {A} (p : 0 < A) (b c : ℝ) : ∫ y, exp (-A * (y+b)^2 + c) = √(π/A) * exp c := by
  simp only [exp_add, integral_mul_const]; /-> ⊢ (∫ (a : ℝ), rexp (-A * (a + b) ^ 2)) * rexp c = √(π / A) * rexp c -/ rw [integral_add_right_eq_self (fun y => exp (-A*y^2)), integral_gaussian]
def Hp (ρ : M3) (hp hm : ℝ) := 0 < hm ∧ hm ≤ hp ∧ hp < 2 ∧ 2*be0*hp ≤ 1 ∧ (∀ a b, ρ a b = ρ b a) ∧ ∀ v, qf ρ v ≤ (hp-1) * nq v ∧ (1-hm) * nq v ≤ qf ρ v
section
variable (F : Facts) {μ : Measure (S6 → ℝ)} {ρ : M3} {t z : ℝ}
include F
lemma sgl_le {l} (h : l < NL) (hz : |z| = 1) {M} (b : ∀ y, ‖Gf t M y‖ ≤ 1) (R v w : V3) : z * ((∫ x, Gf t M (R - dlt x • w + x • v) ∂γ) - ∫ x, Gf t M (R + x • v) ∂γ) ≤ sgl l t z M R v w := by
  have c : Continuous (Gf t M) := by unfold Gf; /-> ⊢ Continuous fun y => rexp (-(t * qf M⁻¹ y)) / √M.det -/ fun_prop
  rw [← integral_sub (ibd fun _ => b _) (ibd fun _ => b _), ← integral_const_mul]
  --> ⊢ ∫ (a : ℝ), z * (Gf t M (R - dlt a • w + a • v) - Gf t M (R + a • v)) ∂γ ≤ sgl l t z M R v w
  refine quadr2 F (by fun_prop) (fun x => by grw [norm_mul, norm_sub_le, b, b]; norm_num [hz]) h _ fun k a x m => ?_
  --> k : ℕ;  a : k < Numerics.nc l;  x : ℝ
  --> m : x ∈ Set.Icc (Numerics.xf (Numerics.nd l k)) (Numerics.xf (Numerics.nd l (k + 1)))  ⊢ (long)
  grw [add_mul, ← cell_le F h a m, ← cell_le F h a m]
  have e (a b c d : ℝ) (p : a = c+d) (q : b = c) : z * (exp a/√(dt M) - exp b/√(dt M)) = z/√(dt M) * exp c * (exp d - 1) := by rw [p, q, exp_add]; /-> ⊢ z * (rexp c * rexp d / √(dt M) - rexp c / √(dt M)) = z / √(dt M) * rexp c * (rexp d - 1) -/ ring
  simp only [Gf_eq]; refine add_le_add (e _ _ _ _ ?_ ?_).le (e _ _ _ _ ?_ ?_).le <;> simp [bq, Fin.sum_univ_three] <;> ring
lemma single_le (g : Gs μ (C6 ρ)) (s : ∀ a b, ρ a b = ρ b a) (p : 0 ≤ t) {l} (h : l < NL) (hz : |z| = 1) (R : V3) :
    ∫ u, ga t (R + L6 *ᵥ u) ∂μ = Gf t (MM ρ t 0) R ∧ ∀ j : S6,
    z * ((∫ u : S6 → ℝ, ga t (R + L6 *ᵥ u + Pi.single j.2 (-sig * s1s j * dlt (u j))) ∂μ) - ∫ u, ga t (R + L6 *ᵥ u) ∂μ) ≤ sgl l t z (MM ρ t (vv ρ j.2)) R (vv ρ j.2) (sig * kr j.2 ·) := by
  have e1 v : MM ρ t v = 1 + (2*t) • (L6 * C6 ρ * L6ᵀ - vecMulVec v v) := by
    ext a b; simp [MM, Matrix.mul_apply, L6, C6, Fintype.sum_prod_type, s1s, vecMulVec_apply, s b a, kr_eq, ← one_apply, -mul_eq_mul_left_iff]; /-> a b : Fin 3  ⊢ 2 * t * (2 * sig ^ 2 * (1 a b - ρ a b) - v a * v b) = 2 * t * (-((-(sig * 1 (true, a).2 (true, b).2) + sig * ρ a b) * sig) + (-(sig * ρ a b) + sig * 1 (false, a).2 (false, b).2) * sig - v a * v b) -/ ring
  refine ⟨by simp [g.gaS (C6_sym _) p, e1], fun j => ?_⟩
  --> j : S6
  have e2 : L6 *ᵥ C6 ρ j = s1s j • vv ρ j.2 := by
    ext a; /-> a : Fin 3  ⊢ (L6 *ᵥ C6 ρ j) a = (s1s j • vv ρ j.2) a -/ rcases j with ⟨_|_, c⟩ <;> simp [mulVec, dotProduct, L6, C6, Fintype.sum_prod_type, s1s, vv, s a c, kr_eq, ← one_apply] <;> ring
  obtain ⟨b, e⟩ := g.gaC (C6_sym _) (j := j) (by simp [C6]) p L6 (M := MM ρ t (vv ρ j.2)) (by rw [e1, e2, s1s]; /-> ⊢ 1 + (2 * t) • (L6 * C6 ρ * L6ᵀ - vecMulVec (vv ρ j.2) (vv ρ j.2)) = 1 + (2 * t) • (L6 * C6 ρ * L6ᵀ - vecMulVec ((bif j.1 then -1 else 1) • vv ρ j.2) ((bif j.1 then -1 else 1) • vv ρ j.2)) -/ cases j.1 <;> simp)
  --> b : ∀ (y : V3), ‖Gf t (MM ρ t (vv ρ j.2)) y‖ ≤ 1
  --> e : ∀ (g : ℝ → V3), Continuous g → ∫ (u : S6 → ℝ), ga t (g (u j) + L6 *ᵥ u) ∂μ = ∫ (x : ℝ), Gf t (MM ρ t (vv ρ j.2)) (g x + x • L6 *ᵥ C6 ρ j) ∂γ
  simp only [fun u y => add_right_comm R (L6 *ᵥ u) (Pi.single j.2 y)]
  --> ⊢ z * (∫ (u : S6 → ℝ), ga t (R + … + L6 *ᵥ u) ∂μ - …) ≤ …
  have e3 := e (fun x : ℝ => R + (Pi.single j.2 (-sig * s1s j * dlt x : ℝ) : V3)) (by fun_prop)
  --> e3 : ∫ (u : S6 → ℝ), ga t (R + Pi.single j.2 (-sig * s1s j * dlt (u j)) + L6 *ᵥ u) ∂μ = ∫ (x : ℝ), Gf t (MM ρ t (vv ρ j.2)) (R + Pi.single j.2 (-sig * s1s j * dlt x) + x • L6 *ᵥ C6 ρ j) ∂γ
  rw [e (fun _ => R) (by fun_prop), e3, e2]
  --> ⊢ z * (∫ (x : ℝ), Gf t (MM ρ t (vv ρ j.2)) (R + Pi.single j.2 (-sig * s1s j * dlt x) + x • s1s j • vv ρ j.2) ∂γ - ∫ (x : ℝ), Gf t (MM ρ t (vv ρ j.2)) (R + x • s1s j • vv ρ j.2) ∂γ) ≤ …
  refine le_trans (le_of_eq ?_) (sgl_le F h hz b ..)
  --> ⊢ … = z * (∫ (x : ℝ), Gf t (MM ρ t (vv ρ j.2)) ((R - dlt x • fun x => sig * kr ↑j.2 ↑x) + x • vv ρ j.2) ∂γ - ∫ (x : ℝ), Gf t (MM ρ t (vv ρ j.2)) (R + x • vv ρ j.2) ∂γ)
  rcases j with ⟨_|_, c⟩ <;> congr 2 <;> [skip; skip; rw [← γ_ineg]; rw [← γ_ineg]] <;> congr 1 <;> ext x <;> congr 1 <;> ext a <;> by_cases h : c = a <;> simp [s1s, kr_eq, h] <;> ring
lemma mix_le (g : Gs μ (C6 ρ)) (i j) : Integrable (fun u => |dlt (u i)| * |dlt (u j)|) μ ∧ ∫ u, |dlt (u i)| * |dlt (u j)| ∂μ ≤ mixb (C6 ρ i j) := by
  let k (s : Bool × Bool) : S6 → ℝ := Pi.single i (cond s.1 (-1) 1) + Pi.single j (cond s.2 (-1) 1)
  have m s := g.mgf (k s) (2*mu)
  --> m : ∀ (s : Bool × Bool), Integrable (fun u => rexp (2 * mu * k s ⬝ᵥ u)) μ ∧ ∫ (u : S6 → ℝ), rexp (2 * mu * k s ⬝ᵥ u) ∂μ = rexp (qf (C6 ρ) (k s) * (2 * mu) ^ 2 / 2)
  have b (u : S6 → ℝ) : |dlt (u i)| * |dlt (u j)| ≤ (ee 0/(4*mu))^2 * ∑ s, exp (2*mu * k s ⬝ᵥ u) := by
    have := mu0 F; have := ee0 0
    --> this✝ : 0 < mu;  this : 0 < ee 0
    grw [dlt_bd F, dlt_bd F]; simp [k, Fintype.sum_prod_type, mul_add, exp_add]; linarith
  have a := (integrable_finsetSum univ fun s _ => (m s).1).const_mul ((ee 0/(4*mu))^2)
  --> a : Integrable (fun x => (ee 0 / (4 * mu)) ^ 2 * ∑ i, rexp (2 * mu * k i ⬝ᵥ x)) μ
  have c := a.mono' (f := fun u => |dlt (u i)| * |dlt (u j)|) (Continuous.aestronglyMeasurable (by fun_prop)) (.of_forall (by simpa using b))
  --> c : Integrable (fun u => |dlt (u i)| * |dlt (u j)|) μ
  refine ⟨c, (integral_mono c a b).trans_eq ?_⟩
  --> ⊢ ∫ (x : S6 → ℝ), (ee 0 / (4 * mu)) ^ 2 * ∑ i, rexp (2 * mu * k i ⬝ᵥ x) ∂μ = mixb (C6 ρ i j)
  rw [integral_const_mul, integral_finsetSum _ fun s _ => (m s).1, mixb]; congr 1
  --> ⊢ ∑ i, ∫ (a : S6 → ℝ), rexp (2 * mu * k i ⬝ᵥ a) ∂μ = 2 * (rexp (4 * mu ^ 2 * (1 + C6 ρ i j)) + rexp (4 * mu ^ 2 * (1 - C6 ρ i j)))
  have d i : C6 ρ i i = 1 := by simp [C6]
  simp only [(m _).2]; simp [k, qf, mulVec_add, Fintype.sum_prod_type, d, show C6 ρ j i = _ from congrFun₂ (C6_sym ρ) i j]; /-> ⊢ rexp ((C6 ρ i j + 1 + (1 + C6 ρ i j)) * (2 * mu) ^ 2 / 2) + rexp ((-C6 ρ i j + 1 + (-C6 ρ i j + 1)) * (2 * mu) ^ 2 / 2) + (rexp ((1 + -C6 ρ i j + (1 + -C6 ρ i j)) * (2 * mu) ^ 2 / 2) + rexp ((1 + C6 ρ i j + (C6 ρ i j + 1)) * (2 * mu) ^ 2 / 2)) = … -/ ring_nf
lemma sep_bd (R u k) : |sep R u k - R k| ≤ 2*(sig*wall) := by
  have := sig0 F
  --> this : 0 < sig
  grw [sep, add_sub_cancel_left, abs_mul, abs_sub, sz_bd F, sz_bd F, abs_of_pos this]; /-> ⊢ sig * (wall + wall) ≤ 2 * (sig * wall) -/ linarith
lemma pair_le {o i j k} (g : Gs μ (C6 (rM o i j k))) (p : 0 ≤ t) (l) (hz : |z| = 1) : z * ∫ u, ga t (sep (Rv i j k ·) u) ∂μ ≤ pair o i j k l t z := by
  have := g.p
  --> this : IsProbabilityMeasure μ
  rw [pair]; split_ifs with h; swap
  --> h : ¬l < NL
  --> ⊢ … ≤ max (z * rexp (-t * ∑ a ∈ range 3, (|Rv i j k a| + 2 * (sig * wall)) ^ 2)) (z * rexp (-t * ∑ a ∈ range 3, max (|Rv i j k a| - 2 * (sig * wall)) 0 ^ 2))
  · simp only [sum_range]
    --> ⊢ … ≤ max (z * rexp (-t * ∑ i_1, (|Rv i j k ↑i_1| + 2 * (sig * wall)) ^ 2)) (z * rexp (-t * ∑ i_1, max (|Rv i j k ↑i_1| - 2 * (sig * wall)) 0 ^ 2))
    have b u a := abs_le.1 ((abs_abs_sub_abs_le _ _).trans (sep_bd F (Rv i j k ·) u a))
    --> b : ∀ (u : S6 → ℝ) (a : Fin 3), -(2 * (sig * wall)) ≤ |sep (fun x => Rv i j k ↑x) u a| - |Rv i j k ↑a| ∧ |sep (fun x => Rv i j k ↑x) u a| - |Rv i j k ↑a| ≤ 2 * (sig * wall)
    have c (c : ℝ) : ∫ _, c ∂μ = c := by simp
    --> c : ∀ (c : ℝ), ∫ (x : S6 → ℝ), c ∂μ = c
    refine sgn_max ((c _).ge.trans (integral_mono (integrable_const _) (iga p) fun u => ?_)) ((integral_mono (iga p) (integrable_const _) fun u => ?_).trans (c _).le) _ <;>
      simp only [ga, nq, neg_mul, ← sq_abs (sep _ _ _)] <;> gcongr with a
    --> u : S6 → ℝ;  a : Fin 3;  a✝ : a ∈ univ
    --> ⊢ |sep (fun x => Rv i j k ↑x) u a| ≤ |Rv i j k ↑a| + 2 * (sig * wall)
    linarith [b u a]; /-> u : S6 → ℝ;  a : Fin 3;  a✝ : a ∈ univ  ⊢ max (|Rv i j k ↑a| - 2 * (sig * wall)) 0 ≤ |sep (fun x => Rv i j k ↑x) u a| -/ exact max_le (by linarith [b u a]) (abs_nonneg _)
  --> h : l < NL  ⊢ … ≤ ∑ c ∈ range 4, part o i j k l t z c + t * sig ^ 2 * mixs o i j k
  rw [sum_range_succ, sum_range, part3]; simp only [partc]
  --> ⊢ … ≤ ((∑ x, 2 * sgl l t z (MM (rM o i j k) t (vv (rM o i j k) x)) (fun x => Rv i j k ↑x) (vv (rM o i j k) x) fun x_1 => sig * kr ↑x ↑x_1) + z * Gf t (MM (rM o i j k) t 0) fun x => Rv i j k ↑x) + t * sig ^ 2 * mixs o i j k
  generalize (fun a : Fin 3 => Rv i j k a) = R
  --> R : Fin 3 → ℝ
  --> ⊢ z * ∫ (u : S6 → ℝ), ga t (sep R u) ∂μ ≤ (∑ x, 2 * sgl l t z … R (vv (rM o i j k) x) fun x_1 => sig * kr ↑x ↑x_1) + z * Gf t (MM (rM o i j k) t 0) R + t * sig ^ 2 * mixs o i j k
  obtain ⟨e, s⟩ := single_le F g (rM_sym o i j k) p h hz R
  --> e : ∫ (u : S6 → ℝ), ga t (R + L6 *ᵥ u) ∂μ = Gf t (MM (rM o i j k) t 0) R
  --> s : ∀ (j_1 : S6), z * (∫ (u : S6 → ℝ), ga t (R + L6 *ᵥ u + Pi.single j_1.2 (-sig * s1s j_1 * dlt (u j_1))) ∂μ - ∫ (u : S6 → ℝ), ga t (R + L6 *ᵥ u) ∂μ) ≤ sgl l t z (MM (rM o i j k) t (vv (rM o i j k) j_1.2)) R (vv (rM o i j k) j_1.2) fun x => sig * kr ↑j_1.2 ↑x
  have m a b := (mix_le F g a b).1.const_mul (t*sig^2)
  --> m : ∀ (a b : S6), Integrable (fun x => t * sig ^ 2 * (|dlt (x a)| * |dlt (x b)|)) μ
  have m2 a := integrable_finsetSum (univ.erase a) fun b _ => m a b
  --> m2 : ∀ (a : S6), Integrable (fun a_1 => ∑ i ∈ univ.erase a, t * sig ^ 2 * (|dlt (a_1 a)| * |dlt (a_1 i)|)) μ
  have i0 : Integrable (fun u => ga t (R + L6 *ᵥ u)) μ := iga p
  have i1 (j : S6) : Integrable (fun u => ga t (R + L6 *ᵥ u + Pi.single j.2 (-sig * s1s j * dlt (u j)))) μ := iga p
  have i2 j := ((i1 j).sub i0).const_mul z
  --> i2 : ∀ (j : S6), Integrable (fun x => z * ((fun u => ga t (R + L6 *ᵥ u + Pi.single j.2 (-sig * s1s j * dlt (u j)))) - fun u => ga t (R + L6 *ᵥ u)) x) μ
  simp only [Pi.sub_apply] at i2
  --> i2 : ∀ (j : S6), Integrable (fun x => z * (ga t (R + L6 *ᵥ x + Pi.single j.2 (-sig * s1s j * dlt (x j))) - ga t (R + L6 *ᵥ x))) μ
  have i3 := integrable_finsetSum univ fun j _ => i2 j
  --> i3 : Integrable (fun a => ∑ i, z * (ga t (R + L6 *ᵥ a + Pi.single i.2 (-sig * s1s i * dlt (a i))) - ga t (R + L6 *ᵥ a))) μ
  have m3 := integrable_finsetSum univ fun j _ => m2 j
  --> m3 : Integrable (fun a => ∑ i, ∑ i_1 ∈ univ.erase i, t * sig ^ 2 * (|dlt (a i)| * |dlt (a i_1)|)) μ
  have i4 := i3.fun_add (i0.const_mul z)
  --> i4 : Integrable (fun i => ∑ i_1, z * (ga t (R + L6 *ᵥ i + Pi.single i_1.2 (-sig * s1s i_1 * dlt (i i_1))) - ga t (R + L6 *ᵥ i)) + z * ga t (R + L6 *ᵥ i)) μ
  rw [← integral_const_mul]
  --> ⊢ ∫ (a : S6 → ℝ), z * ga t (sep R a) ∂μ ≤ …
  refine (integral_mono ((iga p).const_mul z) (i4.fun_add m3) fun u => ?_).trans ?_
  --> u : S6 → ℝ
  --> ⊢ z * ga t (sep R u) ≤ ∑ i, z * (ga t (R + L6 *ᵥ u + Pi.single i.2 (-sig * s1s i * dlt (u i))) - ga t (R + L6 *ᵥ u)) + z * ga t (R + L6 *ᵥ u) + ∑ i, ∑ i_1 ∈ univ.erase i, t * sig ^ 2 * (|dlt (u i)| * |dlt (u i_1)|)
  · have := le_of_abs_le (ball_smul z (ga_mixed p (R + L6 *ᵥ u) Prod.snd fun j => -sig * s1s j * dlt (u j)))
    --> this : z * (ga t (R + L6 *ᵥ u + ∑ i, Pi.single i.2 (-sig * s1s i * dlt (u i))) - ga t (R + L6 *ᵥ u)) - z * ∑ i, (ga t (R + L6 *ᵥ u + Pi.single i.2 (-sig * s1s i * dlt (u i))) - ga t (R + L6 *ᵥ u)) ≤ |z| * ∑ i, ∑ j ∈ univ.erase i, t * (|-sig * s1s i * dlt (u i)| * |-sig * s1s j * dlt (u j)|)
    rw [show R + L6 *ᵥ u + ∑ j : S6, Pi.single j.2 (-sig * s1s j * dlt (u j)) = sep R u by
      ext; simp [sep, sz, L6, mulVec, dotProduct, Fintype.sum_prod_type, s1s, Pi.single_apply]; ring] at this
    --> this : z * (ga t (sep R u) - ga t (R + L6 *ᵥ u)) - … ≤ …
    have a j : |-sig * s1s j| = sig := by rw [s1s]; /-> ⊢ |-sig * bif j.1 then -1 else 1| = sig -/ cases j.1 <;> simp [(sig0 F).le]
    simp only [abs_mul _ (dlt _), a, hz, mul_mul_mul_comm sig, ← Finset.mul_sum] at this ⊢; /-> this : … ≤ 1 * (t * (sig * sig * ∑ i, |dlt (u i)| * ∑ i ∈ univ.erase i, |dlt (u i)|))  ⊢ z * ga t (sep R u) ≤ z * ∑ i, … + z * ga t (R + L6 *ᵥ u) + t * sig ^ 2 * ∑ i, |dlt (u i)| * ∑ i ∈ univ.erase i, |dlt (u i)| -/ linarith only [this]
  --> ⊢ ∫ (x : S6 → ℝ), ∑ i, z * (ga t (R + L6 *ᵥ x + Pi.single i.2 (-sig * s1s i * dlt (x i))) - ga t (R + L6 *ᵥ x)) + z * ga t (R + L6 *ᵥ x) + ∑ i, ∑ i_1 ∈ univ.erase i, t * sig ^ 2 * (|dlt (x i)| * |dlt (x i_1)|) ∂μ ≤ …
  simp only [integral_add i4 m3, integral_add i3 (i0.const_mul z), integral_finsetSum _ fun j _ => i2 j, integral_finsetSum _ fun j _ => m2 j, integral_finsetSum _ fun j _ => m _ j, integral_const_mul, integral_sub (i1 _) i0]
  --> ⊢ ∑ x, z * (∫ (a : S6 → ℝ), ga t (R + L6 *ᵥ a + Pi.single x.2 (-sig * s1s x * dlt (a x))) ∂μ - ∫ (a : S6 → ℝ), ga t (R + L6 *ᵥ a) ∂μ) + z * ∫ (a : S6 → ℝ), ga t (R + L6 *ᵥ a) ∂μ + ∑ x, ∑ x_1 ∈ univ.erase x, t * sig ^ 2 * ∫ (a : S6 → ℝ), |dlt (a x)| * |dlt (a x_1)| ∂μ ≤ …
  refine add_le_add (add_le_add ((sum_le_sum fun j _ => s j).trans (by simp [Fintype.sum_prod_type, Finset.mul_sum])) (by rw [e])) ?_
  --> ⊢ … ≤ t * sig ^ 2 * mixs o i j k
  simp only [← Finset.mul_sum]; gcongr
  --> ⊢ ∑ i, ∑ i_1 ∈ univ.erase i, ∫ (a : S6 → ℝ), |dlt (a i)| * |dlt (a i_1)| ∂μ ≤ mixs o i j k
  refine (sum_le_sum fun a _ => sum_le_sum fun b _ => (mix_le F g a b).2).trans ?_
  --> ⊢ ∑ i_1, ∑ i_2 ∈ univ.erase i_1, mixb (C6 (rM o i j k) i_1 i_2) ≤ mixs o i j k
  simp [Fintype.sum_prod_type, Fin.sum_univ_three, C6, mixs, rM, sum_range_succ]; linarith only
lemma sing_le (g : Gs μ (C6 ρ)) {hp hm} (H : Hp ρ hp hm) (pT : 0 < Ta) (l : Ta ≤ t) (R) : ∫ u, ga (t^2) (sep R u) ∂μ ≤ sgc hp * ga (sga hm) R / t^3 := by
  obtain ⟨pm, mp, p2, hb, s, q⟩ := H
  --> pm : 0 < hm;  mp : hm ≤ hp;  p2 : hp < 2;  hb : 2 * be0 * hp ≤ 1;  s : ∀ (a b : Fin 3), ρ a b = ρ b a
  --> q : ∀ (v : Fin 3 → ℝ), qf ρ v ≤ (hp - 1) * nq v ∧ (1 - hm) * nq v ≤ qf ρ v
  have pp := pm.trans_le mp; have lo := sub_pos.2 p2; have pt := pT.trans_le l; have s0 := sig0 F; have c1 : 1 ≤ Cq := F.2.2.2.2.2.2.1.2.2.2.2.2.2.2.1
  --> pp : 0 < hp;  lo : 0 < 2 - hp;  pt : 0 < t;  s0 : 0 < sig
  have e v : 2 * qf (C6 ρ) v = 2 * v ⬝ᵥ v + qf ρ (fun k => v (false,k) + v (true,k)) - qf ρ fun k => v (false,k) - v (true,k) := by
    simp [qf, mulVec, dotProduct, Fintype.sum_prod_type, Fin.sum_univ_three, C6]; ring_nf; simp only [s 1 0, s 2 0, s 2 1]; ring
  obtain ⟨P, d⟩ := pd_of (C6_sym ρ) lo fun v => by
    --> v : S6 → ℝ  ⊢ (2 - hp) * v ⬝ᵥ v ≤ qf (C6 ρ) v
    have := (q fun k => v (false,k) + v (true,k)).2; have n := nq0 fun k => v (false,k) + v (true,k)
    --> this : ((1 - hm) * nq fun k => v (false, k) + v (true, k)) ≤ qf ρ fun k => v (false, k) + v (true, k)
    --> n : 0 ≤ nq fun k => v (false, k) + v (true, k)
    grw [mp] at this
    --> this : ((1 - hp) * nq fun k => v (false, k) + v (true, k)) ≤ qf ρ fun k => v (false, k) + v (true, k)
    linear_combination (norm := skip) (this + (q fun k => v (false,k) - v (true,k)).1 - e v)/2
    --> ⊢ (2 - hp) * v ⬝ᵥ v + (((qf ρ fun k => v (false, k) + v (true, k)) + (hp - 1) * nq fun k => v (false, k) - v (true, k)) + 2 * qf (C6 ρ) v) / 2 - (qf (C6 ρ) v + ((((1 - hp) * nq fun k => v (false, k) + v (true, k)) + qf ρ fun k => v (false, k) - v (true, k)) + ((2 * v ⬝ᵥ v + qf ρ fun k => v (false, k) + v (true, k)) - qf ρ fun k => v (false, k) - v (true, k))) / 2) ≤ 0
    simp [nq, dotProduct, Fintype.sum_prod_type, Fin.sum_univ_three]; linarith only
  --> P : (C6 ρ).PosDef;  d : (2 - hp) ^ Fintype.card S6 ≤ (C6 ρ).det
  obtain ⟨A, hA⟩ : ∃ A, A = 1/hp := ⟨_, rfl⟩
  obtain ⟨B, hB⟩ : ∃ B, B = 1/hm := ⟨_, rfl⟩
  have pA : 0 < A := by rw [hA]; /-> ⊢ 0 < 1 / hp -/ positivity
  have AB : A ≤ B := by rw [hA, hB]; /-> ⊢ 1 / hp ≤ 1 / hm -/ gcongr
  have pB := pA.trans_le AB
  --> pB : 0 < B
  let w (x y : ℝ) := exp (-(A*(x+y)^2 + B*(x-y)^2)/4)
  have h1 u : exp (-qf (C6 ρ)⁻¹ u/2) ≤ ∏ k, w (u (false,k)) (u (true,k)) := by
    let v (j : S6) := (A*(u (false,j.2) + u (true,j.2)) + s1s j * B*(u (false,j.2) - u (true,j.2)))/2
    simp only [w, ← exp_sum, exp_le_exp]
    --> ⊢ -qf (C6 ρ)⁻¹ u / 2 ≤ ∑ x, -(A * (u (false, x) + u (true, x)) ^ 2 + B * (u (false, x) - u (true, x)) ^ 2) / 4
    linear_combination (norm := skip) inv_var P u v/2 + (e v + (q fun k => v (false,k) + v (true,k)).1 + (q fun k => v (false,k) - v (true,k)).2)/4
    --> ⊢ -qf (C6 ρ)⁻¹ u / 2 + (qf (C6 ρ)⁻¹ u / 2 + ((((2 * v ⬝ᵥ v + qf ρ fun k => v (false, k) + v (true, k)) - qf ρ fun k => v (false, k) - v (true, k)) + (hp - 1) * nq fun k => v (false, k) + v (true, k)) + qf ρ fun k => v (false, k) - v (true, k)) / 4) - (… + ((2 * v ⬝ᵥ u - qf (C6 ρ) v) / 2 + ((2 * qf (C6 ρ) v + qf ρ fun k => v (false, k) + v (true, k)) + (1 - hm) * nq fun k => v (false, k) - v (true, k)) / 4)) ≤ 0
    generalize qf ρ _ = a; generalize qf ρ _ = b; generalize qf (C6 ρ) _ = c
    --> a b c : ℝ
    --> ⊢ -qf (C6 ρ)⁻¹ u / 2 + (qf (C6 ρ)⁻¹ u / 2 + ((2 * v ⬝ᵥ v + a - b + …) + b) / 4) - (… + ((2 * v ⬝ᵥ u - c) / 2 + (2 * c + a + …) / 4)) ≤ 0
    apply le_of_eq; simp [nq, dotProduct, Fintype.sum_prod_type, Fin.sum_univ_three, v, s1s, hA, hB]; field_simp; ring
  have sp := (sz_sq F).pos
  --> sp : ∀ (x : ℝ), 0 < sd x
  have h2 x y : w x y ≤ Cq * sd x * (Cq * sd y) * w (sz x) (sz y) := by
    have b : be0 ≤ A/2 := by rw [hA]; field_simp; /-> ⊢ be0 * hp * 2 ≤ 1 -/ linarith
    have := sp x; have := sp y
    --> this✝ : 0 < sd x;  this : 0 < sd y
    have m : (sz x - sz y)^2 ≤ (x-y)^2 := by
      rcases le_total x y with h | h <;> have a := (sz_sq F).mono.monotone h <;> simp only [sz] at a ⊢ <;> nlinarith only [a, dlt_mono F h]
    simp only [w]; grw [← sd_sing F b, ← sd_sing F b, ← exp_add, ← exp_add, exp_le_exp]; /-> ⊢ -(A * (x + y) ^ 2 + B * (x - y) ^ 2) / 4 ≤ -(A / 2) * (x ^ 2 - sz x ^ 2) + -(A / 2) * (y ^ 2 - sz y ^ 2) + -(A * (sz x + sz y) ^ 2 + B * (sz x - sz y) ^ 2) / 4 -/ linarith only [mul_le_mul_of_nonneg_left m (sub_nonneg.2 AB)]
  let G (x : S6 → ℝ) := ∏ k, w (x (false,k)) (x (true,k)) * exp (-t^2 * (R k + sig*(x (false,k) - x (true,k)))^2)
  have h3 : ∫ x, G x = 8 * (√(π/A) * √(π/(B+4*t^2*sig^2)))^3 * ga (B*t^2/(B+4*t^2*sig^2)) R := by
    let K : Matrix S6 S6 ℝ := of fun a b => if a.2 = b.2 then cond (a.1 && b.1) (-1) 1 else 0
    have dK : |K.det| = 8 := by
      have : K * K = (2:ℝ) • 1 := by ext ⟨_|_, a⟩ ⟨_|_, b⟩ <;> by_cases h : a = b <;> simp [K, Matrix.mul_apply, Fintype.sum_prod_type, h] <;> norm_num
      rw [← sqrt_mul_self_eq_abs, ← det_mul, this]; /-> ⊢ √(2 • 1).det = 8 -/ norm_num
    have := lin_cov (C := K) (abs_pos.1 (by simp [dK])) (f := G) (by fun_prop)
    --> this : ∫ (u : S6 → ℝ), G (K *ᵥ u) = |K.det|⁻¹ • ∫ (u : S6 → ℝ), G u
    rw [dK, eq_inv_smul_iff₀ (by simp)] at this
    --> this : 8 • ∫ (u : S6 → ℝ), G (K *ᵥ u) = ∫ (u : S6 → ℝ), G u
    let f (j : S6) (y : ℝ) := cond j.1 (exp (-(B+4*t^2*sig^2) * (y + 2*t^2*sig*R j.2/(B+4*t^2*sig^2))^2 + -(B*t^2/(B+4*t^2*sig^2)) * R j.2^2)) (exp (-A*y^2))
    have e u : G (K *ᵥ u) = ∏ j, f j (u j) := by
      rw [Fintype.prod_prod_type_right]; refine prod_congr rfl fun k _ => ?_
      --> k : Fin 3;  x✝ : k ∈ univ
      --> ⊢ w ((K *ᵥ u) (false, k)) ((K *ᵥ u) (true, k)) * rexp (-t ^ 2 * (R k + sig * ((K *ᵥ u) (false, k) - (K *ᵥ u) (true, k))) ^ 2) = ∏ x, f (x, k) (u (x, k))
      simp [f, w, K, mulVec, dotProduct, Fintype.sum_prod_type, ← exp_add]; field_simp; ring
    simp only [← this, e, integral_fintype_prod_volume_eq_prod]
    --> ⊢ 8 • ∏ i, ∫ (x : ℝ), f i x = …
    simp only [Fintype.prod_prod_type, Fintype.prod_bool, f, cond, gauss1 (show 0 < B+4*t^2*sig^2 by positivity), integral_gaussian, ga_prod, Fin.prod_univ_three, smul_eq_mul]; ring
  have iG : Integrable G := .of_integral_ne_zero (by rw [h3, ga]; /-> ⊢ 8 * (√(π / A) * √(π / (B + 4 * t ^ 2 * sig ^ 2))) ^ 3 * rexp (-(B * t ^ 2 / (B + 4 * t ^ 2 * sig ^ 2)) * nq R) ≠ 0 -/ positivity)
  obtain ⟨c2, c3⟩ := (sz_sq F).cov G
  --> c2 : ∫ (x : S6 → ℝ) in Set.range fun u a => sz (u a), G x = ∫ (u : S6 → ℝ), (∏ a, sd (u a)) * G fun a => sz (u a)
  --> c3 : Integrable G volume → Integrable (fun u => (∏ a, sd (u a)) * G fun a => sz (u a)) volume
  have d' : (2*π*(2-hp))^3 ≤ √(2*π)^Fintype.card S6 * √(C6 ρ).det := by
    grw [← d, show Fintype.card S6 = 2*3 from rfl, pow_mul, pow_mul', sq_sqrt (by positivity), sqrt_sq (by positivity), mul_pow]
  rw [g.uniq (gs_dm P), dm_int]
  --> ⊢ ∫ (u : S6 → ℝ), dens (C6 ρ) u • ga (t ^ 2) (sep R u) ≤ sgc hp * ga (sga hm) R / t ^ 3
  refine (integral_mono_of_nonneg (.of_forall fun u => by unfold dens ga; positivity) ((c3 iG).const_mul (Cq^6/(2*π*(2-hp))^3)) (.of_forall fun u => ?_)).trans ?_
  --> u : S6 → ℝ
  --> ⊢ … ≤ (fun x => Cq ^ 6 / (2 * π * (2 - hp)) ^ 3 * ((∏ a, sd (x a)) * G fun a => sz (x a))) u
  · have := ga_pos (t^2) (sep R u)
    --> this : 0 < ga (t ^ 2) (sep R u)
    simp only [dens, smul_eq_mul]; grw [← d', h1, prod_le_prod (fun _ _ => (exp_pos _).le) fun k _ => h2 (u (false,k)) (u (true,k))]
    --> ⊢ (∏ i, Cq * sd (u (false, i)) * (Cq * sd (u (true, i))) * w (sz (u (false, i))) (sz (u (true, i)))) / (2 * π * (2 - hp)) ^ 3 * ga (t ^ 2) (sep R u) ≤ Cq ^ 6 / (2 * π * (2 - hp)) ^ 3 * ((∏ a, sd (u a)) * G fun a => sz (u a))
    simp only [G, ga_prod, sep, Fintype.prod_prod_type, Fintype.prod_bool, Fin.prod_univ_three]; generalize (2*π*(2-hp))^3 = c; apply le_of_eq; /-> c : ℝ  ⊢ (long) -/ ring
  --> ⊢ ∫ (a : S6 → ℝ), Cq ^ 6 / (2 * π * (2 - hp)) ^ 3 * ((∏ a_1, sd (a a_1)) * G fun a_1 => sz (a a_1)) ≤ sgc hp * ga (sga hm) R / t ^ 3
  have h4 : √(π/A) * √(π/(B+4*t^2*sig^2)) ≤ π*√hp/(2*t*sig) := by
    rw [← sqrt_mul (by positivity), sqrt_le_left (by positivity), div_pow, mul_pow, sq_sqrt pp.le, hA]; field_simp; /-> ⊢ t ^ 2 * sig ^ 2 * 2 ^ 2 ≤ B + 4 * t ^ 2 * sig ^ 2 -/ linarith
  have h5 : ga (B*t^2/(B+4*t^2*sig^2)) R ≤ ga (sga hm) R := by
    have := nq0 R; unfold ga; gcongr; rw [sga, hB]; field_simp; /-> this : 0 ≤ nq R  ⊢ Ta ^ 2 * (1 + 4 * sig ^ 2 * hm * t ^ 2) ≤ (1 + Ta ^ 2 * 4 * sig ^ 2 * hm) * t ^ 2 -/ nlinarith only [l, pT]
  have := ga_pos (sga hm) R
  --> this : 0 < ga (sga hm) R
  grw [integral_const_mul, ← c2, setIntegral_le_integral iG (.of_forall fun _ => by positivity), h3, h5, h4, sgc]; apply le_of_eq; field_simp; /-> ⊢ 8 = 2 ^ 3 -/ ring
end
end W
end
noncomputable section
namespace W
open Real Finset Filter Topology
/-! ## The covariance of the lattice, and lattice sums -/
open Matrix
open Numerics (sig wall Ta sd sdd KK kr Rv hw Bt conv HC HR eps0 ro ab sgn pick hs msq th1 theta)
abbrev Z3 := Fin 3 → ℤ
abbrev Par (e : Z3) := e 1 % 2 = e 0 % 2 ∧ e 2 % 2 = e 0 % 2
def cube (h : ℕ) : Finset Z3 := Fintype.piFinset fun _ => Icc (-h) h
def vz (h i j k : ℕ) : Z3 := ![i-h, j-h, k-h]
lemma mem_cube {h e} : e ∈ cube h ↔ (-h ≤ e 0 ∧ e 0 ≤ h) ∧ (-h ≤ e 1 ∧ e 1 ≤ h) ∧ -h ≤ e 2 ∧ e 2 ≤ h := by simp [cube, Fin.forall_fin_succ]
lemma vz_eq {h i j k e} : vz h i j k = e ↔ i-h = e 0 ∧ j-h = e 1 ∧ k-h = e 2 := by simp [vz, funext_iff, Fin.forall_fin_succ]
lemma ex_vz {h e} (m : e ∈ cube h) : ∃ i < 2*h+1, ∃ j < 2*h+1, ∃ k < 2*h+1, vz h i j k = e := by
  rw [mem_cube] at m; exact ⟨(e 0+h).toNat, by omega, (e 1+h).toNat, by omega, (e 2+h).toNat, by omega, vz_eq.2 (by omega)⟩
lemma sum_cube (h) (f : Z3 → ℝ) : ∑ e ∈ cube h, f e = ∑ i ∈ range (2*h+1), ∑ j ∈ range (2*h+1), ∑ k ∈ range (2*h+1), f (vz h i j k) := by
  simp only [← sum_product']; symm
  refine sum_bij (fun z _ => vz h z.1 z.2.1 z.2.2) (by simp [mem_cube, vz]; omega) (by simp +contextual [vz]) (fun e m => ?_) fun _ _ => rfl
  obtain ⟨i, a, j, b, k, c, d⟩ := ex_vz m; exact ⟨(i,j,k), by simp; omega, d⟩
def BB (z : ℕ) (e : Z3) (a c : Fin 3) := if e ∈ cube (hw z) then Bt z (e 0 + hw z).toNat (e 1 + hw z).toNat (e 2 + hw z).toNat a c else 0
lemma BB0 {z e} (h : ¬(e ∈ cube (hw z) ∧ Par e)) (a c) : BB z e a c = 0 := by
  unfold BB Bt; split_ifs with p q <;> try rfl
  --> p : e ∈ cube (hw z)
  --> q : (e 1 + ↑(hw z)).toNat % 2 = (e 0 + ↑(hw z)).toNat % 2 ∧ (e 2 + ↑(hw z)).toNat % 2 = (e 0 + ↑(hw z)).toNat % 2
  --> ⊢ Numerics.Bd z (e 0 + ↑(hw z)).toNat (e 1 + ↑(hw z)).toNat (e 2 + ↑(hw z)).toNat ↑a ↑c = 0
  exact (h ⟨p, by rw [mem_cube] at p; unfold Par; omega⟩).elim
lemma BBv {z i j k} (p : i < 2*hw z+1) (q : j < 2*hw z+1) (r : k < 2*hw z+1) (a c) : BB z (vz (hw z) i j k) a c = Bt z i j k a c := by
  rw [BB, if_pos (by simp [mem_cube, vz]; omega)]; /-> ⊢ Bt z (vz (hw z) i j k 0 + ↑(hw z)).toNat (vz (hw z) i j k 1 + ↑(hw z)).toNat (vz (hw z) i j k 2 + ↑(hw z)).toNat ↑a ↑c = Bt z i j k ↑a ↑c -/ simp [vz]
def cz (z : ℕ) (e : Z3) (a b : Fin 3) := ∑ d ∈ cube (hw 0), ∑ c, BB 0 d a c * BB z (d+e) b c
lemma cz0 {z e} (h : ¬(e ∈ cube (hw 0 + hw z) ∧ Par e)) (a b) : cz z e a b = 0 := sum_eq_zero fun d _ => sum_eq_zero fun c _ => by
  --> ⊢ BB 0 d a c * BB z (d + e) b c = 0
  refine mul_eq_zero.2 (.imp (BB0 · a c) (BB0 · b c) ?_)
  --> ⊢ ¬(d ∈ cube (hw 0) ∧ Par d) ∨ ¬(d + e ∈ cube (hw z) ∧ Par (d + e))
  rw [← not_and_or]; refine mt (fun k => ?_) h
  --> k : (d ∈ cube (hw 0) ∧ Par d) ∧ d + e ∈ cube (hw z) ∧ Par (d + e)  ⊢ e ∈ cube (hw 0 + hw z) ∧ Par e
  simp only [mem_cube, Par, Pi.add_apply] at k ⊢; omega
lemma cz_eq (z i j k a b) : cz z (vz (hw 0 + hw z) i j k) a b = Numerics.conv z i j k a b := by
  simp only [cz, sum_cube, Numerics.conv, ite_sum_zero, sum_range (n := 3), ← ite_and]; congr! 4 with x p y q w r c
  --> x : ℕ;  p : x ∈ range (2 * hw 0 + 1);  y : ℕ;  q : y ∈ range (2 * hw 0 + 1);  w : ℕ
  --> r : w ∈ range (2 * hw 0 + 1);  c : Fin 3;  a✝ : c ∈ univ
  --> ⊢ BB 0 (vz (hw 0) x y w) a c * BB z (vz (hw 0) x y w + vz (hw 0 + hw z) i j k) b c = if (y % 2 = x % 2 ∧ HC ≤ x + i ∧ x + i ≤ HC + 2 * hw z ∧ HC ≤ y + j ∧ y + j ≤ HC + 2 * hw z) ∧ w % 2 = x % 2 ∧ HC ≤ w + k ∧ w + k ≤ HC + 2 * hw z then Bt 0 x y w ↑a ↑c * Bt z (x + i - HC) (y + j - HC) (w + k - HC) ↑b ↑c else 0
  rw [mem_range] at p q r; have : HC = hw 0 + hw 0 := rfl
  --> p : x < 2 * hw 0 + 1;  q : y < 2 * hw 0 + 1;  r : w < 2 * hw 0 + 1
  rw [BBv p q r]; split_ifs with h
  --> h : (y % 2 = x % 2 ∧ HC ≤ x + i ∧ x + i ≤ HC + 2 * hw z ∧ HC ≤ y + j ∧ y + j ≤ HC + 2 * hw z) ∧ w % 2 = x % 2 ∧ HC ≤ w + k ∧ w + k ≤ HC + 2 * hw z
  --> ⊢ Bt 0 x y w ↑a ↑c * … = …
  · rw [← BBv (z := z) (by omega) (by omega) (by omega)]; congr 2; /-> ⊢ vz (hw 0) x y w + vz (hw 0 + hw z) i j k = vz (hw z) (x + i - HC) (y + j - HC) (w + k - HC) -/ exact (vz_eq.2 (by simp [vz]; omega)).symm
  --> h : ¬((y % 2 = x % 2 ∧ HC ≤ x + i ∧ x + i ≤ HC + 2 * hw z ∧ HC ≤ y + j ∧ y + j ≤ HC + 2 * hw z) ∧ w % 2 = x % 2 ∧ HC ≤ w + k ∧ w + k ≤ HC + 2 * hw z)
  --> ⊢ Bt 0 x y w ↑a ↑c * BB z (vz (hw 0) x y w + vz (hw 0 + hw z) i j k) b c = 0
  by_cases g : y % 2 = x % 2 ∧ w % 2 = x % 2
  --> g : y % 2 = x % 2 ∧ w % 2 = x % 2
  · rw [BB, if_neg (by simp [mem_cube, vz]; omega), mul_zero]
  --> g : ¬(y % 2 = x % 2 ∧ w % 2 = x % 2)
  · simp [Bt, g]
variable {N : ℕ} {p : Fin N → Z3}
def Cov (p : Fin N → Z3) : Matrix (Ix N) (Ix N) ℝ := (of fun a b => cz 0 (p a.1 - p b.1) a.2 b.2) + eps0 • 1
lemma gram (p : Fin N → Z3) : ∃ (Y : Finset Z3) (M : ℕ → Matrix (Ix N) (Y × Fin 3) ℝ), ∀ y < 2, ∀ z a b, (M y * (M z)ᵀ) a b = ∑ d ∈ cube (hw y), ∑ c, BB y d a.2 c * BB z (d + (p a.1 - p b.1)) b.2 c := by
  let Y := univ.biUnion fun i => (range 2).biUnion fun z => (cube (hw z)).image (· + p i)
  refine ⟨Y, fun z => of fun a y => BB z (y.1.1 - p a.1) a.2 y.2, fun y l z a b => ?_⟩
  --> y : ℕ;  l : y < 2;  z : ℕ;  a b : Ix N
  --> ⊢ ((fun z => of fun a y => BB z (↑y.1 - p a.1) a.2 y.2) y * ((fun z => of fun a y => BB z (↑y.1 - p a.1) a.2 y.2) z)ᵀ) a b = …
  rw [Matrix.mul_apply, Fintype.sum_prod_type]
  --> ⊢ ∑ x, ∑ y_1, … y a (x, y_1) * … (x, y_1) b = …
  refine (sum_coe_sort Y fun e => ∑ c, BB y (e - p a.1) a.2 c * BB z (e - p b.1) b.2 c).trans (.symm ?_)
  --> ⊢ … = ∑ i ∈ Y, ∑ c, BB y (i - p a.1) a.2 c * BB z (i - p b.1) b.2 c
  refine sum_of_injOn (· + p a.1) (add_left_injective _).injOn (fun d m => mem_biUnion.2 ⟨a.1, mem_univ _, mem_biUnion.2 ⟨y, mem_range.2 l, mem_image_of_mem _ m⟩⟩) (fun e _ n => ?_) fun d _ => by simp [add_sub]
  --> e : Z3;  x✝ : e ∈ Y;  n : e ∉ (fun x => x + p a.1) '' ↑(cube (hw y))
  --> ⊢ ∑ c, BB y (e - p a.1) a.2 c * BB z (e - p b.1) b.2 c = 0
  simp [BB, show e - p a.1 ∉ cube (hw y) from fun h => n ⟨_, h, by simp⟩]
lemma pair_prod {K} [RCLike K] (f : Fin 3 → ℝ × ℝ → K) : ∫ u : S6 → ℝ, ∏ k, f k (u (false,k), u (true,k)) ∂.pi (fun _ => γ) = ∏ k, ∫ z, f k z ∂γ.prod γ := by
  rw [← integral_fintype_prod_eq_prod, ← (measurePreserving_arrowProdEquivProdArrow ℝ ℝ (Fin 3) (fun _ => γ) fun _ => γ).symm.integral_comp',
    ← (measurePreserving_sumPiEquivProdPi fun _ : Fin 3 ⊕ Fin 3 => γ).integral_comp', ← (measurePreserving_arrowCongr' (fun _ => γ) (fun _ => γ) (.boolProdEquivSum (Fin 3)) (.refl ℝ) fun _ => .id _).integral_comp']; /-> ⊢ … = ∫ (x : Bool × Fin 3 → ℝ), ∏ i, f i ((MeasurableEquiv.arrowProdEquivProdArrow ℝ ℝ (Fin 3)).symm ((MeasurableEquiv.sumPiEquivProdPi fun x => ℝ) ((MeasurableEquiv.arrowCongr' (Equiv.boolProdEquivSum (Fin 3)) (MeasurableEquiv.refl ℝ)) x)) i) ∂Measure.pi fun i => γ -/ rfl
lemma poisson {a h : ℝ} (p : 0 < a) (q : 0 < h) (z : ℝ) (T : Finset ℤ) (K : ℕ) {y} (e : y = exp (-(π^2/(4*h^2*a)))) :
    ∑ n ∈ T, exp (-a*(2*h*n+z)^2) ≤ √(π/a)/(2*h) * (2*∑ k ∈ range K, y^k^2 * cos (π*k/h*z) + (2*y^K^2/(1-y) - 1)) := by
  have y0 : 0 < y := e ▸ exp_pos _
  have y1 : y < 1 := by simp [e]; /-> ⊢ 0 < π ^ 2 / (4 * h ^ 2 * a) -/ positivity
  have sm {A : ℝ} (p : 0 < A) (b : ℂ) : Summable fun n : ℤ => Complex.exp (-π*A*n^2 + 2*π*b*n) :=
    ((summable_jacobiTheta₂_term_iff (b / .I) (A * .I)).2 (by simpa)).congr fun n => by rw [jacobiTheta₂_term]; congr 1; field_simp; rw [Complex.I_sq]; /-> A : ℝ;  p : 0 < A;  b : ℂ;  n : ℤ  ⊢ ↑n * (2 * b + -1 * ↑n * ↑A) = ↑n * (-(↑n * ↑A) + 2 * b) -/ ring
  have pA : 0 < π/(4*h^2*a) := by positivity
  have : (a:ℂ) ≠ 0 := mod_cast p.ne'
  have : (h:ℂ) ≠ 0 := mod_cast q.ne'
  have s1 : Summable fun n : ℤ => exp (-a*(2*h*n+z)^2) := Complex.summable_ofReal.1 (((sm (inv_pos.2 pA) (-2*a*h*z/π)).mul_left (.exp (-a*z^2))).congr fun n => by
    --> n : ℤ
    --> ⊢ Complex.exp (-↑a * ↑z ^ 2) * Complex.exp (-↑π * ↑(π / (4 * h ^ 2 * a))⁻¹ * ↑n ^ 2 + 2 * ↑π * (-2 * ↑a * ↑h * ↑z / ↑π) * ↑n) = ↑(rexp (-a * (2 * h * ↑n + z) ^ 2))
    push_cast; rw [← Complex.exp_add]; congr 1; field_simp; /-> ⊢ -↑z ^ 2 + ↑h * ↑n * (-(4 * ↑h * ↑n) + -(↑z * 2 ^ 2)) = -(↑h * ↑n * 2 + ↑z) ^ 2 -/ ring)
  have s2 := Complex.hasSum_re (sm pA ((-z/(2*h) : ℝ) * .I)).hasSum
  --> s2 : HasSum (fun x => (Complex.exp (-↑π * ↑(π / (4 * h ^ 2 * a)) * ↑x ^ 2 + 2 * ↑π * (↑(-z / (2 * h)) * Complex.I) * ↑x)).re) (∑' (b : ℤ), Complex.exp (-↑π * ↑(π / (4 * h ^ 2 * a)) * ↑b ^ 2 + 2 * ↑π * (↑(-z / (2 * h)) * Complex.I) * ↑b)).re
  rw [Complex.tsum_exp_neg_quadratic pA] at s2
  --> s2 : HasSum … (1 / ↑(π / (4 * h ^ 2 * a)) ^ (1 / 2) * ∑' (n : ℤ), Complex.exp (-↑π / ↑(π / (4 * h ^ 2 * a)) * (↑n + Complex.I * (↑(-z / (2 * h)) * Complex.I)) ^ 2)).re
  replace s2 : HasSum (fun n : ℤ => y^n.natAbs^2 * cos (π*n/h*z)) (((√(π/a)/(2*h))⁻¹ * ∑' n : ℤ, exp (-a*(2*h*n+z)^2) : ℝ) : ℂ).re := by
    refine (congrArg₂ (HasSum · ·) (funext fun n => ?_) (congrArg _ ?_)).mpr s2
    --> n : ℤ
    --> ⊢ … = (Complex.exp (-↑π * ↑(π / (4 * h ^ 2 * a)) * ↑n ^ 2 + 2 * ↑π * (↑(-z / (2 * h)) * Complex.I) * ↑n)).re
    · rw [← cos_neg, ← Complex.exp_ofReal_mul_I_re, ← Complex.re_ofReal_mul, e, ← exp_nat_mul, show ((n.natAbs^2 : ℕ) : ℝ) = n^2 by simp]; push_cast; rw [← Complex.exp_add]; congr 2; /-> ⊢ ↑n ^ 2 * -(↑π ^ 2 / (4 * ↑h ^ 2 * ↑a)) + -(↑π * ↑n / ↑h * ↑z) * Complex.I = -↑π * (↑π / (4 * ↑h ^ 2 * ↑a)) * ↑n ^ 2 + 2 * ↑π * (-↑z / (2 * ↑h) * Complex.I) * ↑n -/ ring
    --> ⊢ ↑… = 1 / ↑(π / (4 * h ^ 2 * a)) ^ (1 / 2) * ∑' (n : ℤ), Complex.exp (-↑π / ↑(π / (4 * h ^ 2 * a)) * (↑n + Complex.I * (↑(-z / (2 * h)) * Complex.I)) ^ 2)
    rw [Complex.ofReal_mul, Complex.ofReal_tsum]; congr 1
    --> ⊢ ↑(√(π / a) / (2 * h))⁻¹ = 1 / ↑(π / (4 * h ^ 2 * a)) ^ (1 / 2)
    · rw [← sqrt_sq (show 0 ≤ 2*h by positivity), ← sqrt_div (by positivity), sqrt_eq_rpow, Complex.ofReal_inv, Complex.ofReal_cpow (by positivity)]; push_cast; /-> ⊢ ((↑π / ↑a / (2 * ↑h) ^ 2) ^ (1 / 2))⁻¹ = 1 / (↑π / (4 * ↑h ^ 2 * ↑a)) ^ (1 / 2) -/ ring_nf
    --> ⊢ ∑' (a_1 : ℤ), ↑(rexp (-a * (2 * h * ↑a_1 + z) ^ 2)) = …
    refine tsum_congr fun n => ?_
    --> n : ℤ  ⊢ ↑(rexp (-a * (2 * h * ↑n + z) ^ 2)) = …
    rw [mul_left_comm Complex.I, Complex.I_mul_I]; push_cast; congr 1; field_simp; /-> ⊢ -(2 ^ 2 * (2 * ↑h * ↑n + ↑z) ^ 2) = -((2 * ↑h * ↑n + ↑z) ^ 2 * 4) -/ ring
  replace s2 := (hasSum_nat_add_iff' K).2 s2.nat_add_neg
  --> s2 : HasSum (fun n => y ^ (↑(n + K)).natAbs ^ 2 * cos (π * ↑↑(n + K) / h * z) + y ^ (-↑(n + K)).natAbs ^ 2 * cos (π * ↑(-↑(n + K)) / h * z)) (… + y ^ Int.natAbs 0 ^ 2 * cos (π * ↑0 / h * z) - ∑ i ∈ range K, (y ^ (↑i).natAbs ^ 2 * cos (π * ↑↑i / h * z) + y ^ (-↑i).natAbs ^ 2 * cos (π * ↑(-↑i) / h * z)))
  simp only [Complex.ofReal_re, Int.natAbs_neg, Int.natAbs_natCast, Int.cast_neg, mul_neg, neg_div, neg_mul (_/h), cos_neg, ← two_mul, ← Finset.mul_sum, Int.cast_natCast] at s2
  --> s2 : HasSum (fun n => 2 * (y ^ (n + K) ^ 2 * cos (π * ↑(n + K) / h * z))) ((√(π / a) / (2 * h))⁻¹ * … + … - 2 * ∑ i ∈ range K, y ^ i ^ 2 * cos (π * ↑i / h * z))
  have := hasSum_le (fun n => by grw [cos_le_one, mul_one, mul_assoc, ← pow_add, pow_le_pow_of_le_one y0.le y1.le (show K^2+n ≤ (n+K)^2 by nlinarith only [n.le_mul_self, Nat.zero_le (n*K)])]) s2 ((hasSum_geometric_of_lt_one y0.le y1).mul_left (2*y^K^2))
  --> this : (√(π / a) / (2 * h))⁻¹ * ∑' (n : ℤ), rexp (-a * (2 * h * ↑n + z) ^ 2) + y ^ Int.natAbs 0 ^ 2 * cos (π * ↑0 / h * z) - 2 * ∑ i ∈ range K, y ^ i ^ 2 * cos (π * ↑i / h * z) ≤ 2 * y ^ K ^ 2 * (1 - y)⁻¹
  grw [s1.sum_le_tsum T fun _ _ => (exp_pos _).le, ← inv_mul_le_iff₀ (by positivity)]
  --> ⊢ (√(π / a) / (2 * h))⁻¹ * ∑' (i : ℤ), rexp (-a * (2 * h * ↑i + z) ^ 2) ≤ … + (2 * y ^ K ^ 2 / (1 - y) - 1)
  simp at this ⊢; /-> this : 2 * h / √(π / a) * ∑' (n : ℤ), rexp (-(a * (2 * h * ↑n + z) ^ 2)) + 1 ≤ 2 * y ^ K ^ 2 * (1 - y)⁻¹ + …  ⊢ 2 * h / √(π / a) * ∑' (i : ℤ), rexp (-(a * (2 * h * ↑i + z) ^ 2)) ≤ … -/ linear_combination this
def mz (w : ℝ) := ∫ x, cos (w * sz x) ∂γ
lemma ei_odd {μ : Measure ℝ} [IsFiniteMeasure μ] (m : ∀ f : ℝ → ℝ, ∫ x, f (-x) ∂μ = ∫ x, f x ∂μ) {f : ℝ → ℝ} (c : Continuous f) (o : ∀ x, f (-x) = -f x) : ∫ x, ei (f x) ∂μ = (∫ x, cos (f x) ∂μ : ℝ) := by
  have := m fun x => sin (f x)
  --> this : ∫ (x : ℝ), sin (f (-x)) ∂μ = ∫ (x : ℝ), sin (f x) ∂μ
  simp only [o, sin_neg, integral_neg, neg_eq_self] at this
  --> this : ∫ (a : ℝ), sin (f a) ∂μ = 0
  rw [← integral_re_add_im (ibd fun _ => (ei_norm _).le)]; /-> ⊢ ↑(∫ (x : ℝ), RCLike.re (ei (f x)) ∂μ) + ↑(∫ (x : ℝ), RCLike.im (ei (f x)) ∂μ) * RCLike.I = ↑(∫ (x : ℝ), cos (f x) ∂μ) -/ simp [ei, this]
lemma mz_ei (w) : ∫ x, ei (w * sz x) ∂γ = mz w := ei_odd γ_ineg (by fun_prop) (by simp)
lemma mz_two (c w) : ∫ z, ei (c + w * (sz z.1 - sz z.2)) ∂γ.prod γ = ei c * (mz w * mz w : ℝ) := by
  simp only [sub_eq_add_neg, mul_add, ei_add, integral_const_mul, ← neg_mul_comm]
  --> ⊢ ei c * ∫ (a : ℝ × ℝ), ei (w * sz a.1) * ei (-w * sz a.2) ∂γ.prod γ = ei c * ↑(mz w * mz w)
  rw [integral_prod_mul (fun x => ei (w * sz x)) fun x => ei (-w * sz x), mz_ei, mz_ei]; /-> ⊢ ei c * (↑(mz w) * ↑(mz (-w))) = ei c * ↑(mz w * mz w) -/ simp [mz]
lemma hs_bd (k) : hs 2 ≤ hs k ∧ 150 ≤ hs k ∧ hs k ≤ 160 := by by_cases h : k = 2 <;> norm_num [hs, Numerics.mc, h]
lemma hs0 (k) : 0 < hs k := by linarith [hs_bd k]
def Th (J : Z3 → ℝ) (c : ℝ) := ∀ S : Finset Z3, (∀ e ∈ S, Par e) → ∑ e ∈ S, J e ≤ c
lemma th_of {g : Fin 3 → ℤ → ℝ} {z a} (p : ∀ k n, 0 ≤ g k n) (h : ∀ (k : Fin 3) (s : ℕ) T, ∑ n ∈ T, g k (2*n+s) ≤ th1 z a k s) : Th (fun e => ∏ k, g k (e k)) (theta z a) := fun S q => by
  --> ⊢ ∑ e ∈ S, (fun e => ∏ k, g k (e k)) e ≤ theta z a
  simp only [theta, prod_range]
  --> ⊢ ∑ x ∈ S, ∏ k, g k (x k) ≤ ∑ x ∈ range 2, ∏ i, th1 z a (↑i) x
  refine le_trans ?_ (sum_le_sum fun s _ => prod_le_prod (fun _ _ => sum_nonneg fun _ _ => p ..) fun k _ => h k s (S.image (· k / 2)))
  --> ⊢ ∑ x ∈ S, ∏ k, g k (x k) ≤ ∑ i ∈ range 2, ∏ i_1, ∑ i_2 ∈ image (fun x => x i_1 / 2) S, g i_1 (2 * i_2 + ↑i)
  simp only [prod_univ_sum, ← sum_product']
  --> ⊢ ∑ x ∈ S, ∏ k, g k (x k) ≤ ∑ x ∈ range 2 ×ˢ Fintype.piFinset fun i => image (fun x => x i / 2) S, ∏ i, g i (2 * x.2 i + ↑x.1)
  have n (e : Z3) : 0 ≤ ∏ k, g k (e k) := prod_nonneg fun _ _ => p ..
  refine le_trans (sum_le_sum_of_subset_of_nonneg (fun e m => ?_) fun e _ _ => n e) (sum_image_le_of_nonneg (g := fun (z : ℕ × Z3) k => 2*z.2 k+z.1) fun e _ => n e)
  --> e : Z3;  m : e ∈ S
  --> ⊢ e ∈ image (fun z k => 2 * z.2 k + ↑z.1) (range 2 ×ˢ Fintype.piFinset fun i => image (fun x => x i / 2) S)
  refine mem_image.2 ⟨((e 0%2).toNat, (e · / 2)), mem_product.2 ⟨mem_range.2 (by dsimp only; omega), Fintype.mem_piFinset.2 fun k => mem_image.2 ⟨e, m, rfl⟩⟩, ?_⟩
  --> ⊢ (fun k => 2 * ((e 0 % 2).toNat, fun x => e x / 2).2 k + ↑((e 0 % 2).toNat, fun x => e x / 2).1) = e
  obtain ⟨_, _⟩ := q e m
  --> left✝ : e 1 % 2 = e 0 % 2;  right✝ : e 2 % 2 = e 0 % 2
  ext k; /-> k : Fin 3  ⊢ 2 * ((e 0 % 2).toNat, fun x => e x / 2).2 k + ↑((e 0 % 2).toNat, fun x => e x / 2).1 = e k -/ fin_cases k <;> simp <;> omega
def Re (e : Z3) : V3 := fun k => hs k * e k
lemma cos_s (c k s : ℕ) : π*k/hs c*(hs c*s) = (k*s : ℕ)*π := by have := hs0 c; push_cast; /-> this : 0 < hs c  ⊢ π * ↑k / hs c * (hs c * ↑s) = ↑k * ↑s * π -/ field_simp
lemma th_0 {a} (p : 0 < a) : Th (fun e => ga a (Re e)) (theta 0 a) := by
  simp only [ga_prod]
  --> ⊢ Th (fun e => ∏ k, rexp (-a * Re e k ^ 2)) (theta 0 a)
  refine th_of (g := fun k n => exp (-a*(hs k*n)^2)) (fun _ _ => (exp_pos _).le) fun k s T => le_trans (le_of_eq ?_) ((poisson p (hs0 k) (hs k*s) T 24 rfl).trans_eq ?_)
  --> k : Fin 3;  s : ℕ;  T : Finset ℤ
  --> ⊢ ∑ n ∈ T, rexp (-a * (hs ↑k * ↑(2 * n + ↑s)) ^ 2) = ∑ n ∈ T, rexp (-a * (2 * hs ↑k * ↑n + hs ↑k * ↑s) ^ 2)
  · congr! 4; push_cast; /-> x✝ : ℤ;  a✝ : x✝ ∈ T  ⊢ hs ↑k * (2 * ↑x✝ + ↑s) = 2 * hs ↑k * ↑x✝ + hs ↑k * ↑s -/ ring
  --> k : Fin 3;  s : ℕ;  T : Finset ℤ
  --> ⊢ √(π / a) / (2 * hs ↑k) * (2 * ∑ k_1 ∈ range 24, rexp (-(π ^ 2 / (4 * hs ↑k ^ 2 * a))) ^ k_1 ^ 2 * cos (π * ↑k_1 / hs ↑k * (hs ↑k * ↑s)) + (2 * rexp (-(π ^ 2 / (4 * hs ↑k ^ 2 * a))) ^ 24 ^ 2 / (1 - rexp (-(π ^ 2 / (4 * hs ↑k ^ 2 * a)))) - 1)) = th1 0 a (↑k) s
  simp only [cos_s, cos_nat_mul_pi, th1, msq, true_or, if_true]
def J0 (a : ℝ) (R : V3) := ∫ u, ga a (sep R u) ∂.pi fun _ => γ
lemma lat_sum (inj : p.Injective) (pr : ∀ i j, Par (p i - p j)) {J c} (th : Th J c) (i) {f : Fin N → ℝ} {U L : ℕ → ℕ → ℕ → ℝ}
    (h0 : ∀ j, i ≠ j → p i - p j ∉ cube HC → f j ≤ J (p i - p j))
    (h1 : ∀ j, i ≠ j → ∀ x < 2*HC+1, ∀ y < 2*HC+1, ∀ z < 2*HC+1, vz HC x y z = p i - p j → ab x + ab y + ab z ≠ 0 → f j ≤ U (ab x) (ab y) (ab z))
    (h2 : ∀ x y z, -J (vz HC x y z) ≤ L (ab x) (ab y) (ab z)) :
    ∑ j ∈ univ.erase i, f j ≤ c + ∑ x ∈ range (2*HC+1), ∑ y ∈ range (2*HC+1), ∑ z ∈ range (2*HC+1),
      if ab y % 2 = ab x % 2 ∧ ab z % 2 = ab x % 2 then (if ab x + ab y + ab z = 0 then 0 else max (U (ab x) (ab y) (ab z)) 0) + L (ab x) (ab y) (ab z) else 0 := by
  let g (e : Z3) := if (e 0).natAbs + (e 1).natAbs + (e 2).natAbs = 0 then 0 else max (U (e 0).natAbs (e 1).natAbs (e 2).natAbs) 0
  have na (x : ℕ) : (x - HC : ℤ).natAbs = ab x := by unfold ab; /-> ⊢ (↑x - ↑HC).natAbs = x - HC + (HC - x) -/ omega
  let S := (univ.erase i).image (p i - p ·); let K := (cube HC).filter Par
  have a : ∑ j ∈ univ.erase i, f j ≤ ∑ e ∈ S, K.piecewise g J e := by
    rw [sum_image fun _ _ _ _ h => inj (sub_right_injective h)]; refine sum_le_sum fun j m => ?_
    --> j : Fin N;  m : j ∈ univ.erase i  ⊢ f j ≤ K.piecewise g J ((fun a => p i - a) (p j))
    have n := (ne_of_mem_erase m).symm
    --> n : i ≠ j
    simp only [piecewise, K, mem_filter, and_iff_left (pr i j)]; split_ifs with h; swap; /-> h : p i - p j ∉ cube HC  ⊢ f j ≤ J (p i - p j) -/ exact h0 j n h
    --> h : p i - p j ∈ cube HC  ⊢ f j ≤ g (p i - p j)
    obtain ⟨x, a, y, b, z, c, e⟩ := ex_vz h
    --> th : Th J c✝;  x : ℕ;  a : x < 2 * HC + 1;  y : ℕ;  b : y < 2 * HC + 1;  z : ℕ;  c : z < 2 * HC + 1
    --> e : vz HC x y z = p i - p j
    have : ab x + ab y + ab z ≠ 0 := fun h => n (inj (sub_eq_zero.1 (e ▸ vz_eq.2 (by simp only [ab, Pi.zero_apply] at h ⊢; /-> h : x - HC + (HC - x) + (y - HC + (HC - y)) + (z - HC + (HC - z)) = 0  ⊢ ↑x - ↑HC = 0 ∧ ↑y - ↑HC = 0 ∧ ↑z - ↑HC = 0 -/ omega))))
    grw [h1 j n x a y b z c e this, ← e]; /-> ⊢ U (ab x) (ab y) (ab z) ≤ g (vz HC x y z) -/ simp only [g, vz, Matrix.cons_val, na, if_neg this, le_max_left]
  have b := th (S \ K ∪ K) fun e m => by
    --> e : Z3;  m : e ∈ S \ K ∪ K  ⊢ Par e
    rcases mem_union.1 m with m | m; obtain ⟨j, -, rfl⟩ := mem_image.1 (mem_sdiff.1 m).1; exact pr i j; /-> m : e ∈ K -/ exact (mem_filter.1 m).2
  --> b : ∑ e ∈ S \ K ∪ K, J e ≤ c
  rw [sum_union sdiff_disjoint] at b
  --> b : ∑ x ∈ S \ K, J x + ∑ x ∈ K, J x ≤ c
  grw [sum_piecewise, sum_le_sum_of_subset_of_nonneg (inter_subset_right (s₁ := S)) fun _ _ _ => by simp only [g]; positivity] at a
  --> a : ∑ j ∈ univ.erase i, f j ≤ ∑ i ∈ K, g i + ∑ x ∈ S \ K, J x
  refine le_trans (b := c + ∑ e ∈ K, (g e + -J e)) (by rw [sum_add_distrib, sum_neg_distrib]; linarith) ?_
  --> ⊢ c + ∑ e ∈ K, (g e + -J e) ≤ …
  rw [sum_filter, sum_cube]; gcongr with x _ y _ z _
  --> x : ℕ;  a✝² : x ∈ range (2 * HC + 1);  y : ℕ;  a✝¹ : y ∈ range (2 * HC + 1);  z : ℕ
  --> a✝ : z ∈ range (2 * HC + 1)
  --> ⊢ (if Par (vz HC x y z) then g (vz HC x y z) + -J (vz HC x y z) else 0) ≤ …
  have : Par (vz HC x y z) ↔ ab y % 2 = ab x % 2 ∧ ab z % 2 = ab x % 2 := by simp only [Par, vz, Matrix.cons_val, ← na]; /-> ⊢ (↑y - ↑HC) % 2 = (↑x - ↑HC) % 2 ∧ (↑z - ↑HC) % 2 = (↑x - ↑HC) % 2 ↔ (↑y - ↑HC).natAbs % 2 = (↑x - ↑HC).natAbs % 2 ∧ (↑z - ↑HC).natAbs % 2 = (↑x - ↑HC).natAbs % 2 -/ omega
  simp only [this]; generalize h : -J _ = w; have := h ▸ h2 x y z
  --> w : ℝ;  h : -J (vz HC x y z) = w;  this : w ≤ L (ab x) (ab y) (ab z)
  --> ⊢ (if … then g (vz HC x y z) + w else 0) ≤ if ab y % 2 = ab x % 2 ∧ ab z % 2 = ab x % 2 then … else 0
  simp only [g, vz, Matrix.cons_val, na]; /-> ⊢ (if … then … + w else 0) ≤ if ab y % 2 = ab x % 2 ∧ ab z % 2 = ab x % 2 then (if ab x + ab y + ab z = 0 then 0 else max (U (ab x) (ab y) (ab z)) 0) + L (ab x) (ab y) (ab z) else 0 -/ split_ifs <;> linarith only [this]
def pos (p : Fin N → Z3) (u : Ix N → ℝ) (i : Fin N) : V3 := fun k => hs k * (p i k + 1/2) + sig * sz (u (i,k))
@[fun_prop] lemma pos_c (i) : Continuous (pos p · i) := by unfold pos; /-> ⊢ Continuous fun x k => hs ↑k * (↑(p i k) + 1 / 2) + sig * sz (x (i, k)) -/ fun_prop
lemma pos_sub (u i j) : pos p u i - pos p u j = sep (Re (p i - p j)) fun a => 1 * u (ix i j a) := by ext; simp [pos, sep, Re, ix]; /-> x✝ : Fin 3  ⊢ hs ↑x✝ * (↑(p i x✝) + 2⁻¹) + sig * sz (u (i, x✝)) - (hs ↑x✝ * (↑(p j x✝) + 2⁻¹) + sig * sz (u (j, x✝))) = hs ↑x✝ * (↑(p i x✝) - ↑(p j x✝)) + sig * (sz (u (i, x✝)) - sz (u (j, x✝))) -/ ring
lemma flip {μ ρ ρ'} (g : Gs μ (C6 ρ)) (x y z) (h : ∀ a b : Fin 3, ρ a b * sgn (pick x y z a) * sgn (pick x y z b) = ρ' a b) :
    ∃ ν, Gs ν (C6 ρ') ∧ ∀ t, ∫ u, ga t (sep (Re (vz HC x y z)) u) ∂μ = ∫ u, ga t (sep (Rv (ab x) (ab y) (ab z) ·) u) ∂ν := by
  have s x : sgn x * sgn x = 1 := by unfold sgn; /-> ⊢ ((if x < HC then -1 else 1) * if x < HC then -1 else 1) = 1 -/ split_ifs <;> simp
  refine ⟨_, (congrArg (Gs _) ?_).mp (g.sel id fun a => sgn (pick x y z a.2)), fun t => ?_⟩
  --> ⊢ (of fun a b => C6 ρ (id a) (id b) * sgn (pick x y z ↑a.2) * sgn (pick x y z ↑b.2)) = C6 ρ'
  · ext ⟨_|_, a⟩ ⟨_|_, b⟩ <;> by_cases e : a = b <;> simp [C6, e, ← h, s, mul_right_comm]
  --> t : ℝ  ⊢ … = ∫ (u : S6 → ℝ), … ∂Measure.map (fun u a => sgn (pick x y z ↑a.2) * u (id a)) μ
  rw [imap (by fun_prop) (by fun_prop)]; simp only [ga, nq]; congr! 5 with u k
  --> u : S6 → ℝ;  k : Fin 3;  a✝ : k ∈ univ
  --> ⊢ sep (Re (vz HC x y z)) u k ^ 2 = sep … (fun a => sgn (pick x y z ↑a.2) * u (id a)) k ^ 2
  have a : vz HC x y z k = pick x y z k - HC ∧ pick (ab x) (ab y) (ab z) k = ab (pick x y z k) := by fin_cases k <;> exact ⟨rfl, rfl⟩
  simp only [sep, Re, Rv, a]; unfold sgn ab; split_ifs with h
  --> h : pick x y z ↑k < HC
  --> ⊢ (hs ↑k * ↑(↑(pick x y z ↑k) - ↑HC) + sig * (sz (u (false, k)) - sz (u (true, k)))) ^ 2 = (hs ↑k * ↑(pick x y z ↑k - HC + (HC - pick x y z ↑k)) + sig * (sz (-1 * u (id (false, k))) - sz (-1 * u (id (true, k))))) ^ 2
  · simp [h.le]; /-> ⊢ (hs ↑k * (↑(pick x y z ↑k) - ↑HC) + …) ^ 2 = (hs ↑k * (↑HC - ↑(pick x y z ↑k)) + sig * (-sz (u (false, k)) + sz (u (true, k)))) ^ 2 -/ ring
  --> h : ¬pick x y z ↑k < HC
  --> ⊢ (hs ↑k * ↑(↑(pick x y z ↑k) - ↑HC) + sig * (sz (u (false, k)) - sz (u (true, k)))) ^ 2 = (hs ↑k * ↑(pick x y z ↑k - HC + (HC - pick x y z ↑k)) + sig * (sz (1 * u (id (false, k))) - sz (1 * u (id (true, k))))) ^ 2
  · simp [not_lt.1 h]
lemma gs_0 : Gs (.pi fun _ => γ) (C6 0) := by
  convert gs_pi (ι := S6); /-> ⊢ C6 0 = 1 -/ ext ⟨_|_, a⟩ ⟨_|_, b⟩ <;> simp [C6, one_apply]
section
variable (F : Facts)
include F
lemma th_1 {a} (p : 0 < a) : Th (fun e => J0 a (Re e)) (theta 1 a) := by
  have e (e : Z3) : J0 a (Re e) = ∏ k : Fin 3, ∫ z, exp (-a*(hs k*e k + sig*(sz z.1 - sz z.2))^2) ∂γ.prod γ := by
    rw [← pair_prod (K := ℝ)]; /-> ⊢ J0 a (Re e) = ∫ (u : S6 → ℝ), ∏ k, rexp (-a * (hs ↑k * ↑(e k) + sig * (sz (u (false, k), u (true, k)).1 - sz (u (false, k), u (true, k)).2)) ^ 2) ∂Measure.pi fun x => γ -/ simp only [J0, ga_prod, sep, Re]
  simp only [e]
  --> ⊢ Th (fun e => ∏ k, ∫ (z : ℝ × ℝ), rexp (-a * (hs ↑k * ↑(e k) + sig * (sz z.1 - sz z.2)) ^ 2) ∂γ.prod γ) (theta 1 a)
  refine th_of (g := fun k n => ∫ z, exp (-a*(hs k*n + sig*(sz z.1 - sz z.2))^2) ∂γ.prod γ) (fun _ _ => by positivity) fun c s T => ?_
  --> c : Fin 3;  s : ℕ;  T : Finset ℤ
  --> ⊢ ∑ n ∈ T, ∫ (z : ℝ × ℝ), rexp (-a * (hs ↑c * ↑(2 * n + ↑s) + sig * (sz z.1 - sz z.2)) ^ 2) ∂γ.prod γ ≤ th1 1 a (↑c) s
  have i0 (k : ℕ) : Integrable (fun z => cos (π*k/hs c*(hs c*s + sig*(sz z.1 - sz z.2)))) (γ.prod γ) := ibd fun _ => abs_cos_le_one _
  have i1 (y : ℝ) := (integrable_finsetSum (range 24) fun k _ => (i0 k).const_mul (y^k^2)).const_mul 2
  --> i1 : ∀ (y : ℝ), Integrable (fun x => 2 * ∑ i ∈ range 24, y ^ i ^ 2 * cos (π * ↑i / hs ↑c * (hs ↑c * ↑s + sig * (sz x.1 - sz x.2)))) (γ.prod γ)
  rw [← integral_finsetSum _ fun _ _ => ibd (C := 1) fun _ => by simp; /-> x✝² : ℤ;  x✝¹ : x✝² ∈ T;  x✝ : ℝ × ℝ  ⊢ 0 ≤ a * (hs ↑c * (2 * ↑x✝² + ↑s) + sig * (sz x✝.1 - sz x✝.2)) ^ 2 -/ positivity]
  --> ⊢ ∫ (a_1 : ℝ × ℝ), ∑ i ∈ T, rexp (-a * (hs ↑c * ↑(2 * i + ↑s) + sig * (sz a_1.1 - sz a_1.2)) ^ 2) ∂γ.prod γ ≤ th1 1 a (↑c) s
  have e1 (n : ℤ) (z : ℝ) : hs c*(2*n+s : ℤ) + z = 2*hs c*n + (hs c*s + z) := by push_cast; /-> ⊢ hs ↑c * (2 * ↑n + ↑s) + z = 2 * hs ↑c * ↑n + (hs ↑c * ↑s + z) -/ ring
  simp only [e1]
  --> ⊢ ∫ (a_1 : ℝ × ℝ), ∑ x ∈ T, rexp (-a * (2 * hs ↑c * ↑x + (hs ↑c * ↑s + sig * (sz a_1.1 - sz a_1.2))) ^ 2) ∂γ.prod γ ≤ th1 1 a (↑c) s
  have e2 := ae_of_all (γ.prod γ) fun z => poisson p (hs0 c) (hs c*s + sig*(sz z.1 - sz z.2)) T 24 rfl
  --> e2 : ∀ᵐ (a_1 : ℝ × ℝ) ∂γ.prod γ, ∑ n ∈ T, rexp (-a * (2 * hs ↑c * ↑n + (hs ↑c * ↑s + sig * (sz a_1.1 - sz a_1.2))) ^ 2) ≤ √(π / a) / (2 * hs ↑c) * (2 * ∑ k ∈ range 24, rexp (-(π ^ 2 / (4 * hs ↑c ^ 2 * a))) ^ k ^ 2 * cos (π * ↑k / hs ↑c * (hs ↑c * ↑s + sig * (sz a_1.1 - sz a_1.2))) + (2 * rexp (-(π ^ 2 / (4 * hs ↑c ^ 2 * a))) ^ 24 ^ 2 / (1 - rexp (-(π ^ 2 / (4 * hs ↑c ^ 2 * a)))) - 1))
  refine (integral_mono_of_nonneg (.of_forall fun _ => by positivity) (by exact ((i1 _).fun_add (integrable_const _)).const_mul _) e2).trans ?_
  --> ⊢ ∫ (a_1 : ℝ × ℝ), √(π / a) / (2 * hs ↑c) * (2 * ∑ k ∈ range 24, rexp (-(π ^ 2 / (4 * hs ↑c ^ 2 * a))) ^ k ^ 2 * cos (π * ↑k / hs ↑c * …) + (2 * rexp (-(π ^ 2 / (4 * hs ↑c ^ 2 * a))) ^ 24 ^ 2 / (1 - rexp (-(π ^ 2 / (4 * hs ↑c ^ 2 * a)))) - 1)) ∂γ.prod γ ≤ th1 1 a (↑c) s
  clear e2
  rw [integral_const_mul, integral_add (i1 _) (integrable_const _), integral_const_mul, integral_finsetSum _ fun k _ => (i0 k).const_mul _]
  --> ⊢ √(π / a) / (2 * hs ↑c) * (2 * ∑ i ∈ range 24, ∫ (a_1 : ℝ × ℝ), … ^ i ^ 2 * cos (π * ↑i / hs ↑c * …) ∂γ.prod γ + ∫ (a_1 : ℝ × ℝ), … - 1 ∂γ.prod γ) ≤ th1 1 a (↑c) s
  simp only [integral_const_mul, integral_const, probReal_univ, one_smul, th1]
  --> ⊢ √(π / a) / (2 * hs ↑c) * (2 * ∑ x ∈ range 24, … ^ x ^ 2 * ∫ (a : ℝ × ℝ), cos (π * ↑x / hs ↑c * (hs ↑c * ↑s + sig * (sz a.1 - sz a.2))) ∂γ.prod γ + (… - 1)) ≤ √(π / a) / (2 * hs ↑c) * (2 * ∑ k ∈ range 24, rexp (-(π ^ 2 / (4 * hs ↑c ^ 2 * a))) ^ k ^ 2 * msq 1 (↑c) s k + (2 * rexp (-(π ^ 2 / (4 * hs ↑c ^ 2 * a))) ^ 24 ^ 2 / (1 - rexp (-(π ^ 2 / (4 * hs ↑c ^ 2 * a)))) - 1))
  have := hs0 c
  --> this : 0 < hs ↑c
  refine mul_le_mul_of_nonneg_left (add_le_add (mul_le_mul_of_nonneg_left (sum_le_sum fun k _ => mul_le_mul_of_nonneg_left ?_ (by positivity)) zero_le_two) le_rfl) (by positivity)
  --> k : ℕ;  x✝ : k ∈ range 24
  --> ⊢ ∫ (a : ℝ × ℝ), cos (π * ↑k / hs ↑c * (hs ↑c * ↑s + sig * (sz a.1 - sz a.2))) ∂γ.prod γ ≤ msq 1 (↑c) s k
  by_cases h : k = 0; /-> h : k = 0 -/ simp [h, msq]
  --> h : ¬k = 0
  rw [msq, if_neg (by omega)]
  --> ⊢ … ≤ Numerics.sqb ((-1) ^ (k * s)) (Numerics.cosb (Numerics.NL - 1) (-1) (π * ↑k / hs ↑c * sig)) (Numerics.cosb (Numerics.NL - 1) 1 (π * ↑k / hs ↑c * sig))
  have e := (integral_re (μ := γ.prod γ) (f := fun z => ei ((k*s:ℕ)*π + π*k/hs c*sig * (sz z.1 - sz z.2))) (ibd fun _ => (ei_norm _).le)).trans (congrArg RCLike.re (mz_two ((k*s:ℕ)*π) (π*k/hs c*sig)))
  --> e : ∫ (x : ℝ × ℝ), RCLike.re (ei (↑(k * s) * π + π * ↑k / hs ↑c * sig * (sz x.1 - sz x.2))) ∂γ.prod γ = RCLike.re (ei (↑(k * s) * π) * ↑(mz (π * ↑k / hs ↑c * sig) * mz (π * ↑k / hs ↑c * sig)))
  simp only [ei, RCLike.re_to_complex, Complex.re_mul_ofReal, Complex.exp_ofReal_mul_I_re, cos_nat_mul_pi] at e
  --> e : ∫ (x : ℝ × ℝ), cos … ∂γ.prod γ = (-1) ^ (k * s) * …
  simp only [mul_add, cos_s, ← mul_assoc _ sig, e]
  --> ⊢ (-1) ^ (k * s) * (mz (π * ↑k / hs ↑c * sig) * mz (π * ↑k / hs ↑c * sig)) ≤ …
  have b {z l h x : ℝ} (a : |z| = 1) (b : -1*x ≤ l) (c : 1*x ≤ h) : z*(x*x) ≤ Numerics.sqb z l h := by
    have : |x - (h-l)/2| ≤ (h+l)/2 := abs_le.2 ⟨by linarith, by linarith⟩
    have := le_of_abs_le (ball_smul z (ball_mul this this)); rw [a] at this; rw [Numerics.sqb]; /-> this : z * (x * x) - z * ((h - l) / 2 * ((h - l) / 2)) ≤ 1 * Numerics.mrad ((h - l) / 2) ((h + l) / 2) ((h - l) / 2) ((h + l) / 2)  ⊢ z * (x * x) ≤ z * ((h - l) / 2 * ((h - l) / 2)) + Numerics.mrad ((h - l) / 2) ((h + l) / 2) ((h - l) / 2) ((h + l) / 2) -/ linarith
  rw [mz]; apply b; simp; exact cos_le F (z := -1) (by simp) (π*k/hs c*sig); /-> ⊢ 1 * ∫ (x : ℝ), cos (π * ↑k / hs ↑c * sig * sz x) ∂γ ≤ Numerics.cosb (Numerics.NL - 1) 1 (π * ↑k / hs ↑c * sig) -/ exact cos_le F abs_one (π*k/hs c*sig)
lemma cov_pd (inj : p.Injective) : (Cov p).PosDef ∧ ∀ b, (Cov p)⁻¹ b b ≤ KK := by
  obtain ⟨e0, -, -, hk⟩ := F.2.2.2.2.2.2.2.1
  --> e0 : 0 < eps0
  --> hk : ∀ b < 3, ∑ i ∈ range (2 * hw 1 + 1), ∑ j ∈ range (2 * hw 1 + 1), ∑ k ∈ range (2 * hw 1 + 1), ∑ c ∈ range 3, Bt 1 i j k b c ^ 2 + (∑ i ∈ range (2 * HR + 1), ∑ j ∈ range (2 * HR + 1), ∑ k ∈ range (2 * HR + 1), if j % 2 = i % 2 ∧ k % 2 = i % 2 then ∑ a ∈ range 3, ((if i = HR ∧ j = HR ∧ k = HR then kr a b else 0) - conv 1 i j k a b) ^ 2 else 0) / eps0 ≤ KK
  obtain ⟨Y, M, g⟩ := gram p
  --> Y : Finset Z3;  M : ℕ → Matrix (Ix N) (↥Y × Fin 3) ℝ
  --> g : ∀ y < 2, ∀ (z : ℕ) (a b : Ix N), (M y * (M z)ᵀ) a b = ∑ d ∈ cube (hw y), ∑ c, BB y d a.2 c * BB z (d + (p a.1 - p b.1)) b.2 c
  have e : Cov p = M 0 * (1 : Matrix (Y × Fin 3) (Y × Fin 3) ℝ) * (M 0)ᵀ + eps0 • 1 := by rw [Matrix.mul_one, Cov]; congr 1; ext a b; /-> a b : Ix N  ⊢ of (fun a b => cz 0 (p a.1 - p b.1) a.2 b.2) a b = (M 0 * (M 0)ᵀ) a b -/ exact (g 0 two_pos ..).symm
  have q v : qf (Cov p) v = (v ᵥ* M 0) ⬝ᵥ v ᵥ* M 0 + eps0 * v ⬝ᵥ v := by rw [e, qf, add_mulVec, dotProduct_add, ← qf, qf_conj]; /-> ⊢ qf 1 (v ᵥ* M 0) + v ⬝ᵥ (eps0 • 1) *ᵥ v = v ᵥ* M 0 ⬝ᵥ v ᵥ* M 0 + eps0 * v ⬝ᵥ v -/ simp [qf, smul_mulVec]
  have P := (pd_of (C := Cov p) (by simp [e]) e0 fun v => by rw [q]; exact le_add_of_nonneg_left (dotProduct_star_self_nonneg (v ᵥ* M 0))).1
  --> P : (Cov p).PosDef
  refine ⟨P, fun b => ?_⟩
  --> b : Ix N
  suffices ∀ v, 2*v b ≤ qf (Cov p) v + KK by
    --> this : ∀ (v : Ix N → ℝ), 2 * v b ≤ qf (Cov p) v + KK
    have := this ((Cov p)⁻¹ *ᵥ Pi.single b 1)
    --> this : 2 * ((Cov p)⁻¹ *ᵥ Pi.single b 1) b ≤ qf (Cov p) ((Cov p)⁻¹ *ᵥ Pi.single b 1) + KK
    rw [qf, mulVec_mulVec, mul_nonsing_inv _ P.det_pos.ne'.isUnit, one_mulVec] at this; simp at this; /-> this : 2 * (Cov p)⁻¹ b b ≤ (Cov p)⁻¹ b b + KK -/ linarith
  intro v
  --> v : Ix N → ℝ
  let r (e : Z3) (a : Fin 3) := (if e = 0 then kr a b.2 else 0) - cz 1 e a b.2
  let R (a : Ix N) := r (p a.1 - p b.1) a.2
  have h1 : R = Pi.single b 1 - M 0 *ᵥ M 1 b := by
    ext a; refine congrArg₂ (· - ·) ?_ (g 0 two_pos 1 a b).symm
    --> a : Ix N  ⊢ (if p a.1 - p b.1 = 0 then kr ↑a.2 ↑b.2 else 0) = Pi.single b 1 a
    simp [sub_eq_zero, inj.eq_iff, kr_eq, Pi.single_apply, Prod.ext_iff, ite_and]
  have h2 : R ⬝ᵥ R ≤ ∑ e ∈ cube HR with Par e, ∑ a, r e a^2 := by
    simp only [dotProduct, Fintype.sum_prod_type, ← sq, R]
    --> ⊢ ∑ x, ∑ x_1, r (p x - p b.1) x_1 ^ 2 ≤ ∑ e ∈ cube HR with Par e, ∑ a, r e a ^ 2
    rw [← sum_image (f := fun e => ∑ a, r e a^2) fun _ _ _ _ h => inj (sub_left_injective h), ← sum_filter_ne_zero]
    --> ⊢ ∑ x ∈ image (fun x => (fun a => a - p b.1) (p x)) univ with ∑ a, r x a ^ 2 ≠ 0, ∑ a, r x a ^ 2 ≤ …
    refine sum_le_sum_of_subset_of_nonneg (fun e m => ?_) fun _ _ _ => by positivity
    --> e : Z3;  m : e ∈ {x ∈ image (fun x => (fun a => a - p b.1) (p x)) univ | ∑ a, r x a ^ 2 ≠ 0}
    --> ⊢ e ∈ {e ∈ cube HR | Par e}
    rw [mem_filter] at m ⊢; by_contra z
    --> m : e ∈ image (fun x => (fun a => a - p b.1) (p x)) univ ∧ ∑ a, r e a ^ 2 ≠ 0
    --> z : ¬(e ∈ cube HR ∧ Par e)  ⊢ False
    exact m.2 (by simp [r, cz0 z, show e ≠ 0 by rintro rfl; /-> e : Cov p = M 0 * 1 * (M 0)ᵀ + eps0 • 1;  m : 0 ∈ image (fun x => (fun a => a - p b.1) (p x)) univ ∧ ∑ a, r 0 a ^ 2 ≠ 0;  z : ¬(0 ∈ cube HR ∧ Par 0)  ⊢ False -/ simp [mem_cube, Par] at z])
  have h3 : M 1 b ⬝ᵥ M 1 b + R ⬝ᵥ R/eps0 ≤ KK := by
    grw [h2, show M 1 b ⬝ᵥ M 1 b = _ from g 1 one_lt_two 1 b b, ← hk b.2 b.2.2, sum_filter]
    simp only [sum_cube, sum_range (n := 3)]; apply le_of_eq; congr 1
    --> ⊢ ∑ i ∈ range (2 * hw 1 + 1), ∑ j ∈ range (2 * hw 1 + 1), ∑ k ∈ range (2 * hw 1 + 1), ∑ c, BB 1 (vz (hw 1) i j k) b.2 c * BB 1 (vz (hw 1) i j k + (p b.1 - p b.1)) b.2 c = ∑ x ∈ range (2 * hw 1 + 1), ∑ x_1 ∈ range (2 * hw 1 + 1), ∑ x_2 ∈ range (2 * hw 1 + 1), ∑ i, Bt 1 x x_1 x_2 ↑b.2 ↑i ^ 2
    · congr! 4 with i x j y k z; rw [mem_range] at x y z; /-> i : ℕ;  x : i < 2 * hw 1 + 1;  j : ℕ;  y : j < 2 * hw 1 + 1;  k : ℕ;  z : k < 2 * hw 1 + 1;  x✝ : Fin 3;  a✝ : x✝ ∈ univ  ⊢ BB 1 (vz (hw 1) i j k) b.2 x✝ * BB 1 (vz (hw 1) i j k + (p b.1 - p b.1)) b.2 x✝ = Bt 1 i j k ↑b.2 ↑x✝ ^ 2 -/ simp [BBv x y z, sq]
    --> ⊢ (∑ i ∈ range (2 * HR + 1), ∑ j ∈ range (2 * HR + 1), ∑ k ∈ range (2 * HR + 1), if Par (vz HR i j k) then ∑ a, r (vz HR i j k) a ^ 2 else 0) / eps0 = (∑ x ∈ range (2 * HR + 1), ∑ x_1 ∈ range (2 * HR + 1), ∑ x_2 ∈ range (2 * HR + 1), if x_1 % 2 = x % 2 ∧ x_2 % 2 = x % 2 then ∑ i, ((if x = HR ∧ x_1 = HR ∧ x_2 = HR then kr ↑i ↑b.2 else 0) - conv 1 x x_1 x_2 ↑i ↑b.2) ^ 2 else 0) / eps0
    congr! 4 with i _ j _ k; refine if_congr (by simp only [Par, vz, Matrix.cons_val]; omega) ?_ rfl
    --> i : ℕ;  a✝² : i ∈ range (2 * HR + 1);  j : ℕ;  a✝¹ : j ∈ range (2 * HR + 1);  k : ℕ
    --> a✝ : k ∈ range (2 * HR + 1)
    --> ⊢ ∑ a, r (vz HR i j k) a ^ 2 = ∑ i_1, ((if i = HR ∧ j = HR ∧ k = HR then kr ↑i_1 ↑b.2 else 0) - conv 1 i j k ↑i_1 ↑b.2) ^ 2
    simp only [r, HR, cz_eq, vz_eq, Pi.zero_apply, sub_eq_zero, Nat.cast_inj]; /-> ⊢ ∑ x, ((if i = hw 0 + hw 1 ∧ j = hw 0 + hw 1 ∧ k = hw 0 + hw 1 then kr ↑x ↑b.2 else 0) - conv 1 i j k ↑x ↑b.2) ^ 2 = ∑ i_1, ((if i = hw 0 + hw 1 ∧ j = hw 0 + hw 1 ∧ k = hw 0 + hw 1 then kr ↑i_1 ↑b.2 else 0) - conv 1 i j k ↑i_1 ↑b.2) ^ 2 -/ rfl
  have h4 := congrArg (v ⬝ᵥ ·) h1
  --> h4 : v ⬝ᵥ R = v ⬝ᵥ (Pi.single b 1 - M 0 *ᵥ M 1 b)
  have h5 := dotProduct_star_self_nonneg (v ᵥ* M 0 - M 1 b)
  --> h5 : 0 ≤ star (v ᵥ* M 0 - M 1 b) ⬝ᵥ (v ᵥ* M 0 - M 1 b)
  have h6 := dotProduct_star_self_nonneg (eps0 • v - R)
  --> h6 : 0 ≤ star (eps0 • v - R) ⬝ᵥ (eps0 • v - R)
  simp only [star_trivial, dotProduct_sub, sub_dotProduct, dotProduct_single, dotProduct_mulVec, dotProduct_smul, smul_dotProduct, smul_eq_mul, dotProduct_comm R v, dotProduct_comm (M 1 b) (v ᵥ* _)] at h4 h5 h6
  --> h4 : v ⬝ᵥ R = v b * 1 - v ᵥ* M 0 ⬝ᵥ M 1 b
  --> h5 : 0 ≤ v ᵥ* M 0 ⬝ᵥ v ᵥ* M 0 - v ᵥ* M 0 ⬝ᵥ M 1 b - (v ᵥ* M 0 ⬝ᵥ M 1 b - M 1 b ⬝ᵥ M 1 b)
  --> h6 : 0 ≤ eps0 * (eps0 * v ⬝ᵥ v - v ⬝ᵥ R) - (eps0 * v ⬝ᵥ R - R ⬝ᵥ R)
  linear_combination (norm := skip) h3 + h5 + h6/eps0 - 2*h4 - q v
  --> ⊢ 2 * v b + (KK + (v ᵥ* M 0 ⬝ᵥ v ᵥ* M 0 - v ᵥ* M 0 ⬝ᵥ M 1 b - (v ᵥ* M 0 ⬝ᵥ M 1 b - M 1 b ⬝ᵥ M 1 b)) + (eps0 * (eps0 * v ⬝ᵥ v - v ⬝ᵥ R) - (eps0 * v ⬝ᵥ R - R ⬝ᵥ R)) / eps0 + 2 * v ⬝ᵥ R + qf (Cov p) v) - (qf (Cov p) v + KK + (M 1 b ⬝ᵥ M 1 b + R ⬝ᵥ R / eps0 + 0 + 0 / eps0 + 2 * (v b * 1 - v ᵥ* M 0 ⬝ᵥ M 1 b) + (v ᵥ* M 0 ⬝ᵥ v ᵥ* M 0 + eps0 * v ⬝ᵥ v))) ≤ 0
  apply le_of_eq; field_simp; /-> ⊢ 2 * v b * eps0 + ((KK + …) * eps0 + … + 2 * eps0 * v ⬝ᵥ R + eps0 * qf (Cov p) v) - (eps0 * (qf (Cov p) v + KK) + (M 1 b ⬝ᵥ M 1 b * eps0 + R ⬝ᵥ R + eps0 * 0 + 0 + 2 * eps0 * (v b - v ᵥ* M 0 ⬝ᵥ M 1 b) + eps0 * …)) = eps0 * 0 -/ ring
lemma cov_d (i a b) : Cov p (i,a) (i,b) = if a = b then 1 else 0 := by
  have := F.2.2.2.2.2.2.2.1.2.1 a a.2 b b.2
  --> this : conv 0 HC HC HC ↑a ↑b + eps0 * kr ↑a ↑b = kr ↑a ↑b
  rw [← cz_eq, (vz_eq (e := 0)).2 (by simp [HC])] at this
  --> this : cz 0 0 a b + eps0 * kr ↑a ↑b = kr ↑a ↑b
  simpa [Cov, kr_eq, one_apply] using this
lemma kin_le (inj : p.Injective) (a) : Integrable (fun u => (1/sd (u a))^2) (dm (Cov p)) ∧ Integrable (fun u => ((((Cov p)⁻¹ *ᵥ u) a + sdd (u a)/sd (u a))/sd (u a))^2) (dm (Cov p)) ∧
    ∫ u, ((((Cov p)⁻¹ *ᵥ u) a + sdd (u a)/sd (u a))/sd (u a))^2 ∂dm (Cov p) ≤ ∫ x, gk x ∂γ := by
  obtain ⟨P, k⟩ := cov_pd F inj
  --> P : (Cov p).PosDef;  k : ∀ (b : Ix N), (Cov p)⁻¹ b b ≤ KK
  have d : Cov p a a = 1 := by simpa using cov_d F a.1 a.2 a.2
  generalize Cov p = C at *
  --> C : Matrix (Ix N) (Ix N) ℝ;  P : C.PosDef;  k : ∀ (b : Ix N), C⁻¹ b b ≤ KK;  d : C a a = 1
  --> ⊢ Integrable (fun u => (1 / sd (u a)) ^ 2) (dm C) ∧ Integrable (fun u => (((C⁻¹ *ᵥ u) a + sdd (u a) / sd (u a)) / sd (u a)) ^ 2) (dm C) ∧ ∫ (u : Ix N → ℝ), (((C⁻¹ *ᵥ u) a + sdd (u a) / sd (u a)) / sd (u a)) ^ 2 ∂dm C ≤ ∫ (x : ℝ), gk x ∂γ
  have g := gs_dm P; have := g.p; have := (sz_sq F).smp.continuous; have := (sz_sq F).cq
  --> g : Gs (dm C) C;  this✝¹ : IsProbabilityMeasure (dm C);  this✝ : Continuous sd;  this : Continuous sdd
  have q1 : (qf C (Pi.single a 1)).toNNReal = 1 := by simp [qf, d]
  have i0 := (g.one (k := Pi.single a 1) (f := fun x => (1/sd x)^2) (by rw [q1]; exact (gk_int F).1)).1
  --> i0 : Integrable (fun u => (1 / sd (Pi.single a 1 ⬝ᵥ u)) ^ 2) (dm C)
  simp only [single_one_dotProduct] at i0
  --> i0 : Integrable (fun u => (1 / sd (u a)) ^ 2) (dm C)
  refine ⟨i0, ?_⟩
  --> ⊢ Integrable (fun u => (((C⁻¹ *ᵥ u) a + sdd (u a) / sd (u a)) / sd (u a)) ^ 2) (dm C) ∧ ∫ (u : Ix N → ℝ), (((C⁻¹ *ᵥ u) a + sdd (u a) / sd (u a)) / sd (u a)) ^ 2 ∂dm C ≤ ∫ (x : ℝ), gk x ∂γ
  have s i : C i a = C a i := P.1.apply a i
  have e1 : C⁻¹ a ᵥ* C = Pi.single a 1 := by ext i; /-> i : Ix N  ⊢ (C⁻¹ a ᵥ* C) i = Pi.single a 1 i -/ exact (congrFun₂ (nonsing_inv_mul C P.det_pos.ne'.isUnit) a i).trans one_eq_pi_single
  have e2 : C⁻¹ a ⬝ᵥ C a = 1 := by simpa [vecMul, s] using congrFun e1 a
  set f := fun u : Ix N → ℝ => (((C⁻¹ *ᵥ u) a + sdd (u a)/sd (u a))/sd (u a))^2
  --> ⊢ Integrable f (dm C) ∧ integral (dm C) f ≤ ∫ (x : ℝ), gk x ∂γ
  have mf : Measurable f := by simp only [f, mulVec, dotProduct]; /-> ⊢ Measurable fun u => ((∑ x, C⁻¹ a x * u x + sdd (u a) / sd (u a)) / sd (u a)) ^ 2 -/ fun_prop
  have c : Measurable fun z : ℝ × (Ix N → ℝ) => z.2 + (z.1 - z.2 a) • C a := by fun_prop
  have h x : Integrable (fun u => f (u + (x - u a) • C a)) (dm C) ∧ ∫ u, f (u + (x - u a) • C a) ∂dm C ≤ gk x := by
    have e u : f (u + (x - u a) • C a) = (x + sdd x/sd x + (C⁻¹ a - Pi.single a 1) ⬝ᵥ u)^2/sd x^2 := by simp [f, mulVec, d, e2]; /-> ⊢ (((fun j => C⁻¹ a j) ⬝ᵥ u + (x - u a) + sdd x / sd x) / sd x) ^ 2 = (x + sdd x / sd x + (C⁻¹ a ⬝ᵥ u - u a)) ^ 2 / sd x ^ 2 -/ ring
    simp only [e]; refine ⟨(g.sq _ _).1.div_const _, ?_⟩
    --> ⊢ ∫ (u : Ix N → ℝ), (x + sdd x / sd x + (C⁻¹ a - Pi.single a 1) ⬝ᵥ u) ^ 2 / sd x ^ 2 ∂dm C ≤ gk x
    rw [integral_div, (g.sq _ _).2, gk]; gcongr
    --> ⊢ qf C (C⁻¹ a - Pi.single a 1) ≤ KK - 1
    simpa [qf, dotProduct_mulVec, sub_vecMul, e1, d, Matrix.row, dotProduct_comm (C a), e2] using k a
  have m := (mf.comp c).aestronglyMeasurable (μ := γ.prod (dm C))
  --> m : AEStronglyMeasurable (f ∘ fun z => z.2 + (z.1 - z.2 a) • C a) (γ.prod (dm C))
  have i := (integrable_prod_iff m).2 ⟨.of_forall fun x => (h x).1, (gk_int F).2.mono' m.norm.integral_prod_right' (.of_forall fun x => by
    --> x : ℝ  ⊢ ‖∫ (y : Ix N → ℝ), ‖(f ∘ fun z => z.2 + (z.1 - z.2 a) • C a) (x, y)‖ ∂dm C‖ ≤ gk x
    rw [norm_of_nonneg (by positivity)]; /-> ⊢ ∫ (y : Ix N → ℝ), ‖(f ∘ fun z => z.2 + (z.1 - z.2 a) • C a) (x, y)‖ ∂dm C ≤ gk x -/ simpa only [Function.comp_apply, show ∀ u, ‖f u‖ = f u from fun _ => norm_of_nonneg (sq_nonneg _)] using (h x).2)⟩
  --> i : Integrable (f ∘ fun z => z.2 + (z.1 - z.2 a) • C a) (γ.prod (dm C))
  rw [g.law d s, integrable_map_measure mf.aestronglyMeasurable c.aemeasurable, integral_map c.aemeasurable mf.aestronglyMeasurable]
  --> ⊢ Integrable (f ∘ fun z => z.2 + (z.1 - z.2 a) • C a) (γ.prod (dm C)) ∧ ∫ (x : ℝ × (Ix N → ℝ)), f (x.2 + (x.1 - x.2 a) • C a) ∂γ.prod (dm C) ≤ ∫ (x : ℝ), gk x ∂γ
  exact ⟨i, (integral_prod _ i).trans_le (integral_mono i.integral_prod_left (gk_int F).2 fun x => (h x).2)⟩
def plaw (p : Fin N → Z3) (i j : Fin N) := (dm (Cov p)).map fun u a => 1 * u (ix i j a)
lemma gs_plaw (inj : p.Injective) {i j} (n : i ≠ j) : Gs (plaw p i j) (C6 (of (cz 0 (p i - p j)))) := by
  have P := (cov_pd F inj).1
  --> P : (Cov p).PosDef
  refine (congrArg (Gs _) ?_).mp ((gs_dm P).sel (ix i j) fun _ => 1)
  --> ⊢ (of fun a b => Cov p (ix i j a) (ix i j b) * 1 * 1) = C6 (of (cz 0 (p i - p j)))
  have s a b : Cov p (j,a) (i,b) = Cov p (i,b) (j,a) := P.1.apply ..
  ext ⟨_|_, a⟩ ⟨_|_, b⟩ <;> simp [C6, ix, cov_d F, one_apply, s] <;> simp [Cov, n]
omit F in lemma plaw_int {K} [RCLike K] (f : V3 → K) (c : Continuous f) (i j) : ∫ u, f (pos p u i - pos p u j) ∂dm (Cov p) = ∫ u, f (sep (Re (p i - p j)) u) ∂plaw p i j := by
  rw [plaw, imap (by fun_prop) (by fun_prop)]; /-> ⊢ … = ∫ (x : Ix N → ℝ), f (sep (Re (p i - p j)) fun a => 1 * x (ix i j a)) ∂dm (Cov p) -/ simp only [pos_sub]
lemma plaw_far (inj : p.Injective) {i j} (h : p i - p j ∉ cube HC) : plaw p i j = .pi fun _ => γ :=
  (gs_plaw F inj (by rintro rfl; simp [mem_cube] at h)).uniq (by rw [funext₂ (cz0 fun k => h k.1)]; /-> ⊢ Gs (Measure.pi fun x => γ) (C6 (of fun a b => 0)) -/ exact gs_0)
lemma plaw_near (inj : p.Injective) (pr : ∀ i j, Par (p i - p j)) {i j x y z} (n : i ≠ j) (a : x < 2*HC+1) (b : y < 2*HC+1) (c : z < 2*HC+1) (e : vz HC x y z = p i - p j) :
    ∃ ν, Gs ν (C6 (rM 1 (ab x) (ab y) (ab z))) ∧ ∀ t, ∫ u, ga t (sep (Re (p i - p j)) u) ∂plaw p i j = ∫ u, ga t (sep (Rv (ab x) (ab y) (ab z) ·) u) ∂ν := by
  have g := gs_plaw F inj n; have q := pr i j
  --> g : Gs (plaw p i j) (C6 (of (cz 0 (p i - p j))));  q : Par (p i - p j)
  rw [← e] at g q ⊢
  --> g : Gs (plaw p i j) (C6 (of (cz 0 (vz HC x y z))));  q : Par (vz HC x y z)
  --> ⊢ ∃ ν, … ∧ ∀ (t : ℝ), ∫ (u : S6 → ℝ), ga t (sep (Re (vz HC x y z)) u) ∂plaw p i j = …
  simp only [Par, vz, Matrix.cons_val] at q
  --> q : (↑y - ↑HC) % 2 = (↑x - ↑HC) % 2 ∧ (↑z - ↑HC) % 2 = (↑x - ↑HC) % 2
  refine flip g x y z fun u v => Eq.trans ?_ ((F.2.2.2.2.2.2.2.1.2.2.1 x a y b z c).resolve_left (by omega) u u.2 v v.2)
  --> u v : Fin 3
  --> ⊢ of (cz 0 (vz HC x y z)) u v * sgn (pick x y z ↑u) * sgn (pick x y z ↑v) = conv 0 x y z ↑u ↑v * sgn (pick x y z ↑u) * sgn (pick x y z ↑v)
  rw [← cz_eq]; /-> ⊢ … = cz 0 (vz (hw 0 + hw 0) x y z) u v * sgn (pick x y z ↑u) * sgn (pick x y z ↑v) -/ rfl
lemma mid_le (inj : p.Injective) (pr : ∀ i j, Par (p i - p j)) (i) : ∑ m ∈ range Numerics.NQ, Numerics.qv 0 m * ∑ j ∈ univ.erase i, ∫ u, ga (Numerics.qv 1 m) (pos p u i - pos p u j) ∂dm (Cov p) ≤ Numerics.mid := by
  refine sum_le_sum fun m _ => mul_le_mul_of_nonneg_left ?_ (exp_pos _).le
  --> m : ℕ;  x✝ : m ∈ range Numerics.NQ
  --> ⊢ … ≤ theta 1 (Numerics.qv 1 m) + ∑ i ∈ range (2 * HC + 1), ∑ j ∈ range (2 * HC + 1), ∑ k ∈ range (2 * HC + 1), Numerics.corr m (ab i) (ab j) (ab k)
  have t : 0 < Numerics.qv 1 m := exp_pos _
  simp only [plaw_int (ga (Numerics.qv 1 m)) (by fun_prop)]
  --> ⊢ ∑ x ∈ univ.erase i, ∫ (u : S6 → ℝ), ga (Numerics.qv 1 m) (sep (Re (p i - p x)) u) ∂plaw p i x ≤ …
  refine lat_sum inj pr (th_1 F t) i (U := fun x y z => Numerics.pair 1 x y z (Numerics.lev m x y z) (Numerics.qv 1 m) 1) (L := fun x y z => Numerics.pair 0 x y z (Numerics.lev m x y z) (Numerics.qv 1 m) (-1))
    (fun j _ h => by rw [plaw_far F inj h, J0]) (fun j n x a y b z c e _ => ?_) fun x y z => ?_
  --> j : Fin N;  n : i ≠ j;  x : ℕ;  a : x < 2 * HC + 1;  y : ℕ;  b : y < 2 * HC + 1;  z : ℕ
  --> c : z < 2 * HC + 1;  e : vz HC x y z = p i - p j;  x✝ : ab x + ab y + ab z ≠ 0
  --> ⊢ ∫ (u : S6 → ℝ), ga (Numerics.qv 1 m) (sep (Re (p i - p j)) u) ∂plaw p i j ≤ Numerics.pair 1 (ab x) (ab y) (ab z) (Numerics.lev m (ab x) (ab y) (ab z)) (Numerics.qv 1 m) 1
  · obtain ⟨ν, g, e⟩ := plaw_near F inj pr n a b c e
    --> ν : Measure (S6 → ℝ);  g : Gs ν (C6 (rM 1 (ab x) (ab y) (ab z)))
    --> e : ∀ (t : ℝ), ∫ (u : S6 → ℝ), ga t (sep (Re (p i - p j)) u) ∂plaw p i j = ∫ (u : S6 → ℝ), ga t (sep (fun x_1 => Rv (ab x) (ab y) (ab z) ↑x_1) u) ∂ν
    grw [e, ← pair_le F g t.le _ abs_one, one_mul]
  --> x y z : ℕ
  --> ⊢ -J0 (Numerics.qv 1 m) (Re (vz HC x y z)) ≤ Numerics.pair 0 (ab x) (ab y) (ab z) (Numerics.lev m (ab x) (ab y) (ab z)) (Numerics.qv 1 m) (-1)
  obtain ⟨ν, g, e⟩ := flip (ρ' := rM 0 (ab x) (ab y) (ab z)) gs_0 x y z (by simp [rM, Numerics.rz])
  --> ν : Measure (S6 → ℝ);  g : Gs ν (C6 (rM 0 (ab x) (ab y) (ab z)))
  --> e : ∀ (t : ℝ), (∫ (u : S6 → ℝ), ga t (sep (Re (vz HC x y z)) u) ∂Measure.pi fun x => γ) = ∫ (u : S6 → ℝ), ga t (sep (fun x_1 => Rv (ab x) (ab y) (ab z) ↑x_1) u) ∂ν
  grw [J0, e, ← pair_le F g t.le _ (by simp), neg_one_mul]
lemma sing_sum (inj : p.Injective) (pr : ∀ i j, Par (p i - p j)) (i) (pT : 0 < Ta) {t} (l : Ta ≤ t) : ∑ j ∈ univ.erase i, ∫ u, ga (t^2) (pos p u i - pos p u j) ∂dm (Cov p) ≤ Numerics.sing / t^3 := by
  obtain ⟨h1, h2⟩ := F.2.2.2.2.2.2.2.2.2.2.2.1
  --> h1 : 2 * Numerics.be0 * 1 ≤ 1
  --> h2 : ∀ i < HC + 1, ∀ j < HC + 1, ∀ k < HC + 1, i + j + k = 0 ∨ 0 < Numerics.hpm 1 i j k ∧ Numerics.hpm 1 i j k ≤ Numerics.hpm 0 i j k ∧ Numerics.hpm 0 i j k < 2 ∧ 2 * Numerics.be0 * Numerics.hpm 0 i j k ≤ 1 ∧ (Numerics.psd 3 fun a b => (Numerics.hpm 0 i j k - 1) * kr a b - ro i j k a b) ∧ Numerics.psd 3 fun a b => (Numerics.hpm 1 i j k - 1) * kr a b + ro i j k a b
  have pt := pow_pos (pT.trans_le l) 3; have := sig0 F
  --> pt : 0 < t ^ 3;  this : 0 < sig
  simp only [plaw_int (ga (t^2)) (by fun_prop), le_div_iff₀ pt, Finset.sum_mul]
  --> ⊢ ∑ i_1 ∈ univ.erase i, (∫ (u : S6 → ℝ), ga (t ^ 2) (sep (Re (p i - p i_1)) u) ∂plaw p i i_1) * t ^ 3 ≤ Numerics.sing
  refine lat_sum inj pr (J := fun e => Numerics.sgc 1 * ga (Numerics.sga 1) (Re e)) (fun S h => ?_) i (U := fun x y z => Numerics.sgb (Numerics.hpm 0 x y z) (Numerics.hpm 1 x y z) x y z) (L := fun x y z => -Numerics.sgb 1 1 x y z)
    (fun j _ h => ?_) (fun j n x a y b z c e w => ?_) fun x y z => ?_
  --> S : Finset Z3;  h : ∀ e ∈ S, Par e
  --> ⊢ ∑ e ∈ S, (fun e => Numerics.sgc 1 * ga (Numerics.sga 1) (Re e)) e ≤ Numerics.sgc 1 * theta 0 (Numerics.sga 1)
  · rw [← Finset.mul_sum]; /-> ⊢ Numerics.sgc 1 * ∑ i ∈ S, ga (Numerics.sga 1) (Re i) ≤ Numerics.sgc 1 * theta 0 (Numerics.sga 1) -/ exact mul_le_mul_of_nonneg_left (th_0 (by unfold Numerics.sga; positivity) S h) (by norm_num [Numerics.sgc]; /-> ⊢ 0 ≤ (Numerics.Cq ^ 2 / (2 * sig)) ^ 3 -/ positivity)
  --> j : Fin N;  x✝ : i ≠ j;  h : p i - p j ∉ cube HC
  --> ⊢ (∫ (u : S6 → ℝ), ga (t ^ 2) (sep (Re (p i - p j)) u) ∂plaw p i j) * t ^ 3 ≤ Numerics.sgc 1 * ga (Numerics.sga 1) (Re (p i - p j))
  · rw [plaw_far F inj h, ← le_div_iff₀ pt]; /-> ⊢ (∫ (u : S6 → ℝ), ga (t ^ 2) (sep (Re (p i - p j)) u) ∂Measure.pi fun x => γ) ≤ … / t ^ 3 -/ exact sing_le F gs_0 ⟨one_pos, le_rfl, one_lt_two, h1, by simp [qf]⟩ pT l _
  --> j : Fin N;  n : i ≠ j;  x : ℕ;  a : x < 2 * HC + 1;  y : ℕ;  b : y < 2 * HC + 1;  z : ℕ
  --> c : z < 2 * HC + 1;  e : vz HC x y z = p i - p j;  w : ab x + ab y + ab z ≠ 0
  --> ⊢ (∫ (u : S6 → ℝ), ga (t ^ 2) (sep (Re (p i - p j)) u) ∂plaw p i j) * t ^ 3 ≤ Numerics.sgb (Numerics.hpm 0 (ab x) (ab y) (ab z)) (Numerics.hpm 1 (ab x) (ab y) (ab z)) (ab x) (ab y) (ab z)
  · obtain ⟨ν, g, e⟩ := plaw_near F inj pr n a b c e
    --> ν : Measure (S6 → ℝ);  g : Gs ν (C6 (rM 1 (ab x) (ab y) (ab z)))
    --> e : ∀ (t : ℝ), ∫ (u : S6 → ℝ), ga t (sep (Re (p i - p j)) u) ∂plaw p i j = ∫ (u : S6 → ℝ), ga t (sep (fun x_1 => Rv (ab x) (ab y) (ab z) ↑x_1) u) ∂ν
    have k {x} (h : x < 2*HC+1) : ab x < HC+1 := by unfold ab; /-> ⊢ x - HC + (HC - x) < HC + 1 -/ omega
    obtain ⟨a, b, c, d, u, v⟩ := (h2 _ (k a) _ (k b) _ (k c)).resolve_left w
    --> a : 0 < Numerics.hpm 1 (ab x) (ab y) (ab z)
    --> b : Numerics.hpm 1 (ab x) (ab y) (ab z) ≤ Numerics.hpm 0 (ab x) (ab y) (ab z)
    --> c : Numerics.hpm 0 (ab x) (ab y) (ab z) < 2
    --> d : 2 * Numerics.be0 * Numerics.hpm 0 (ab x) (ab y) (ab z) ≤ 1
    --> u : Numerics.psd 3 fun a b => (Numerics.hpm 0 (ab x) (ab y) (ab z) - 1) * kr a b - ro (ab x) (ab y) (ab z) a b
    --> v : Numerics.psd 3 fun a b => (Numerics.hpm 1 (ab x) (ab y) (ab z) - 1) * kr a b + ro (ab x) (ab y) (ab z) a b
    rw [e, ← le_div_iff₀ pt, Numerics.sgb, sum_range]
    --> ⊢ ∫ (u : S6 → ℝ), ga (t ^ 2) (sep (fun x_1 => Rv (ab x) (ab y) (ab z) ↑x_1) u) ∂ν ≤ Numerics.sgc … * rexp (-Numerics.sga … * ∑ i, Rv (ab x) (ab y) (ab z) ↑i ^ 2) / t ^ 3
    refine sing_le F g ⟨a, b, c, d, rM_sym _ _ _ _, fun x => ?_⟩ pT l _
    --> a✝ : x✝ < 2 * HC + 1;  e✝ : vz HC x✝ y z = p i - p j;  w : ab x✝ + ab y + ab z ≠ 0
    --> g : Gs ν (C6 (rM 1 (ab x✝) (ab y) (ab z)))
    --> e : ∀ (t : ℝ), … = ∫ (u : S6 → ℝ), ga t (sep (fun x => Rv (ab x✝) (ab y) (ab z) ↑x) u) ∂ν
    --> a : 0 < Numerics.hpm 1 (ab x✝) (ab y) (ab z)
    --> b : Numerics.hpm 1 (ab x✝) (ab y) (ab z) ≤ Numerics.hpm 0 (ab x✝) (ab y) (ab z)
    --> c : Numerics.hpm 0 (ab x✝) (ab y) (ab z) < 2
    --> d : 2 * Numerics.be0 * Numerics.hpm 0 (ab x✝) (ab y) (ab z) ≤ 1
    --> u : Numerics.psd 3 fun a b => (Numerics.hpm 0 (ab x✝) (ab y) (ab z) - 1) * kr a b - ro (ab x✝) (ab y) (ab z) a b
    --> v : Numerics.psd 3 fun a b => (Numerics.hpm 1 (ab x✝) (ab y) (ab z) - 1) * kr a b + ro (ab x✝) (ab y) (ab z) a b
    --> x : Fin 3 → ℝ
    --> ⊢ qf (rM 1 (ab x✝) (ab y) (ab z)) x ≤ (Numerics.hpm 0 (ab x✝) (ab y) (ab z) - 1) * nq x ∧ (1 - Numerics.hpm 1 (ab x✝) (ab y) (ab z)) * nq x ≤ qf (rM 1 (ab x✝) (ab y) (ab z)) x
    replace u := u fun i => x (Fin.ofNat 3 i); replace v := v fun i => x (Fin.ofNat 3 i)
    --> u : 0 ≤ ∑ i ∈ range 3, ∑ j ∈ range 3, x (Fin.ofNat 3 i) * (fun a b => …) i j * x (Fin.ofNat 3 j)
    --> v : 0 ≤ ∑ i ∈ range 3, ∑ j ∈ range 3, x (Fin.ofNat 3 i) * (fun a b => …) i j * x (Fin.ofNat 3 j)
    simp only [sum_range, kr_eq, Fin.ofNat_val_eq_self] at u v
    --> u : 0 ≤ ∑ x_1, ∑ x_2, x x_1 * ((… * if x_1 = x_2 then 1 else 0) - ro (ab x✝) (ab y) (ab z) ↑x_1 ↑x_2) * x x_2
    --> v : 0 ≤ ∑ x_1, ∑ x_2, x x_1 * ((… * if x_1 = x_2 then 1 else 0) + ro (ab x✝) (ab y) (ab z) ↑x_1 ↑x_2) * x x_2
    simp only [qf, mulVec, dotProduct, nq, Fin.sum_univ_three, rM, Numerics.rz, of_apply, Fin.reduceEq, one_ne_zero, if_true, if_false] at u v ⊢; constructor <;> linarith only [u, v]
  --> x y z : ℕ
  --> ⊢ -(Numerics.sgc 1 * ga (Numerics.sga 1) (Re (vz HC x y z))) ≤ -Numerics.sgb 1 1 (ab x) (ab y) (ab z)
  have na x : (ab x : ℝ) = |(x - HC : ℝ)| := by exact_mod_cast (by unfold ab; grind : (ab x : ℤ) = |(x - HC : ℤ)|)
  simp [Numerics.sgb, ga, nq, Fin.sum_univ_three, sum_range_succ, Re, vz, Rv, pick, mul_pow, na]
end
end W
end
noncomputable section
namespace W
open Real Finset Filter Topology
/-! ## The upper bound in the limit of large size -/
open Numerics (sig wall Ta Tb HC hs qv NQ ug qgap cnt D)
lemma ord_T (F : Facts) : sig * wall ≤ hs 2 ∧ 0 < Tb ∧ Tb ≤ Ta ∧ Tb ≤ 0.00000001 := by
  obtain ⟨-, -, -, a, b, c, d, -⟩ := F.2.2.2.2.2.2.1; /-> a : sig * wall ≤ hs 2;  b : 0 < Tb;  c : Tb ≤ Ta;  d : Tb ≤ 1e-8 -/ exact ⟨a, b, c, d⟩
lemma gsum (F : Facts) (x) : lr Ta x ≤ lr Tb x + ∑ m ∈ range NQ, qv 0 m * ga (qv 1 m) x := by
  obtain ⟨-, pb, l, -⟩ := ord_T F
  --> pb : 0 < Tb;  l : Tb ≤ Ta
  obtain ⟨u0, n0, t1, t2, c⟩ := F.2.2.2.2.2.2.2.2.2.2.1
  --> u0 : ug 0 = 0;  n0 : 0 < NQ;  t1 : qv 1 0 ≤ Tb ^ 2
  --> t2 : Ta * rexp ((qv 1 0 - Tb ^ 2) * ug (cnt 3)) ≤ qv 0 0
  --> c : ∀ c < cnt 3, 0 ≤ qgap (ug c) (ug (c + 1) - ug c)
  have p z m : 0 ≤ qv z m := (exp_pos _).le
  have z := nq0 x; unfold lr ga; generalize nq x = u at *
  --> u : ℝ;  z : 0 ≤ u  ⊢ Bo Ta 0 u ≤ Bo Tb 0 u + ∑ m ∈ range NQ, qv 0 m * rexp (-qv 1 m * u)
  rw [← sub_le_iff_le_add']
  --> ⊢ Bo Ta 0 u - Bo Tb 0 u ≤ ∑ m ∈ range NQ, qv 0 m * rexp (-qv 1 m * u)
  rcases lt_or_ge u (ug (cnt 3)) with h | h
  --> h : u < ug (cnt 3)
  · obtain ⟨i, a, b, d⟩ := find_cell ug _ (u0 ▸ z) h
    --> i : ℕ;  a : i < cnt 3;  b : ug i ≤ u;  d : u ≤ ug (i + 1)
    replace c := c i a
    --> c : 0 ≤ qgap (ug i) (ug (i + 1) - ug i)
    simp only [qgap, bon_eq pb, bon_eq (pb.trans_le l), show ∀ m n u, Numerics.qp m n * exp (-qv 1 m * u) = qv 0 m * gs (qv 1 m) n u from fun _ _ _ => mul_assoc .., neg_one_mul, ← sub_eq_add_neg] at c
    have key (f g : Fam) (p : CP f) (q : CP g) : f 0 (ug i) - g 0 (ug i) - ∑ n ∈ range D, |f (n+1) (ug i) - g (n+1) (ug i)| * ((ug (i+1) - ug i)^(n+1)/(n+1).factorial)
        - (f (D+1) (ug i) + 1 * g (D+1) (ug i)) * ((ug (i+1) - ug i)^(D+1)/(D+1).factorial) ≤ f 0 u - g 0 u := by
      have a := abs_le.1 (p.taylor _ (D+1) 0 b); have c := abs_le.1 (q.taylor _ (D+1) 0 b)
      --> a : -(f (0 + (D + 1)) (ug i) * ((u - ug i) ^ (D + 1) / ↑(D + 1).factorial)) ≤ f 0 u - ∑ j ∈ range (D + 1), f (0 + j) (ug i) * ((ug i - u) ^ j / ↑j.factorial) ∧ f 0 u - ∑ j ∈ range (D + 1), f (0 + j) (ug i) * ((ug i - u) ^ j / ↑j.factorial) ≤ f (0 + (D + 1)) (ug i) * ((u - ug i) ^ (D + 1) / ↑(D + 1).factorial)
      --> c : -(g (0 + (D + 1)) (ug i) * ((u - ug i) ^ (D + 1) / ↑(D + 1).factorial)) ≤ g 0 u - ∑ j ∈ range (D + 1), g (0 + j) (ug i) * ((ug i - u) ^ j / ↑j.factorial) ∧ g 0 u - ∑ j ∈ range (D + 1), g (0 + j) (ug i) * ((ug i - u) ^ j / ↑j.factorial) ≤ g (0 + (D + 1)) (ug i) * ((u - ug i) ^ (D + 1) / ↑(D + 1).factorial)
      have := p.2 (D+1) (ug i); have := q.2 (D+1) (ug i); have z := sub_nonneg.2 b
      --> this✝ : 0 ≤ f (D + 1) (ug i);  this : 0 ≤ g (D + 1) (ug i);  z : 0 ≤ u - ug i
      have e := neg_le_of_abs_le (abs_sum_le_sum_abs (fun n => (f (n+1) (ug i) - g (n+1) (ug i)) * ((ug i - u)^(n+1)/(n+1).factorial)) (range D))
      --> e : -∑ i_1 ∈ range D, |(f (i_1 + 1) (ug i) - g (i_1 + 1) (ug i)) * ((ug i - u) ^ (i_1 + 1) / ↑(i_1 + 1).factorial)| ≤ ∑ i_1 ∈ range D, (f (i_1 + 1) (ug i) - g (i_1 + 1) (ug i)) * ((ug i - u) ^ (i_1 + 1) / ↑(i_1 + 1).factorial)
      simp only [abs_mul, abs_div, abs_pow, abs_sub_comm _ u, abs_of_nonneg z, Nat.abs_cast] at e
      --> e : -∑ x ∈ range D, |f (x + 1) (ug i) - g (x + 1) (ug i)| * ((u - ug i) ^ (x + 1) / ↑(x + 1).factorial) ≤ …
      simp only [sum_range_succ', zero_add, sub_mul, sum_sub_distrib, Nat.factorial_zero, Nat.cast_one] at a c e
      --> a : -(f (D + 1) (ug i) * …) ≤ f 0 u - (∑ k ∈ range D, f (k + 1) (ug i) * ((ug i - u) ^ (k + 1) / ↑(k + 1).factorial) + f 0 (ug i) * ((ug i - u) ^ 0 / 1)) ∧ f 0 u - (∑ k ∈ range D, f (k + 1) (ug i) * ((ug i - u) ^ (k + 1) / ↑(k + 1).factorial) + f 0 (ug i) * ((ug i - u) ^ 0 / 1)) ≤ f (D + 1) (ug i) * …
      --> c : -(g (D + 1) (ug i) * …) ≤ g 0 u - (∑ k ∈ range D, g (k + 1) (ug i) * ((ug i - u) ^ (k + 1) / ↑(k + 1).factorial) + g 0 (ug i) * ((ug i - u) ^ 0 / 1)) ∧ g 0 u - (∑ k ∈ range D, g (k + 1) (ug i) * ((ug i - u) ^ (k + 1) / ↑(k + 1).factorial) + g 0 (ug i) * ((ug i - u) ^ 0 / 1)) ≤ g (D + 1) (ug i) * …
      --> e : … ≤ ∑ x ∈ range D, f (x + 1) (ug i) * ((ug i - u) ^ (x + 1) / ↑(x + 1).factorial) - ∑ x ∈ range D, g (x + 1) (ug i) * ((ug i - u) ^ (x + 1) / ↑(x + 1).factorial)
      refine le_trans (b := f 0 (ug i) - g 0 (ug i) - ∑ n ∈ range D, |f (n+1) (ug i) - g (n+1) (ug i)| * ((u - ug i)^(n+1)/(n+1).factorial) - (f (D+1) (ug i) + 1 * g (D+1) (ug i)) * ((u - ug i)^(D+1)/(D+1).factorial)) (by gcongr) ?_
      --> ⊢ f 0 (ug i) - g 0 (ug i) - ∑ n ∈ range D, … * ((u - ug i) ^ (n + 1) / ↑(n + 1).factorial) - … * ((u - ug i) ^ (D + 1) / ↑(D + 1).factorial) ≤ f 0 u - g 0 u
      linear_combination a.1 + c.2 + e
    simpa [gs] using c.trans (key (fun n u => ∑ m ∈ range NQ, qv 0 m * gs (qv 1 m) n u) (fun n u => Bo Ta n u - Bo Tb n u)
      ⟨fun n u => (HasDerivAt.fun_sum fun m _ => ((cp_gs (p 1 m)).1 n u).const_mul _).congr_deriv (by simp), fun n u => sum_nonneg fun m _ => mul_nonneg (p ..) ((cp_gs (p ..)).2 ..)⟩
      ⟨fun n u => (((cp_Bo _).1 n u).sub ((cp_Bo _).1 n u)).congr_deriv (by ring), fun n u => sub_nonneg.2 (Bo_mono l n u)⟩)
  --> h : ug (cnt 3) ≤ u
  refine le_trans ?_ (single_le_sum (fun m _ => mul_nonneg (p ..) (exp_pos _).le) (mem_range.2 n0))
  --> ⊢ Bo Ta 0 u - Bo Tb 0 u ≤ qv 0 0 * rexp (-qv 1 0 * u)
  grw [Bo_sub pb.le l, intervalIntegral.integral_mono_on (f := fun t => gs (t^2) 0 u) (g := fun _ => exp (-Tb^2*u)) l (Continuous.intervalIntegrable (by unfold gs; fun_prop) ..) (by simp) fun t m => by simp only [gs, pow_zero, one_mul]; gcongr; /-> t : ℝ;  m : t ∈ Set.Icc Tb Ta  ⊢ Tb ≤ t -/ exact m.1]
  --> ⊢ ∫ (u_1 : ℝ) in Tb..Ta, rexp (-Tb ^ 2 * u) ≤ qv 0 0 * rexp (-qv 1 0 * u)
  grw [← t2, mul_assoc, ← exp_add, intervalIntegral.integral_const, smul_eq_mul]
  --> ⊢ (Ta - Tb) * rexp (-Tb ^ 2 * u) ≤ Ta * rexp ((qv 1 0 - Tb ^ 2) * ug (cnt 3) + -qv 1 0 * u)
  gcongr; linarith; linarith; /-> ⊢ -Tb ^ 2 * u ≤ (qv 1 0 - Tb ^ 2) * ug (cnt 3) + -qv 1 0 * u -/ nlinarith only [t1, h]
abbrev Cell (m : Fin 3 → ℕ) := ∀ k, Fin (m k)
variable {N n : ℕ} {m : Fin 3 → ℕ} (eq : Fin N ≃ Fin 2 × Cell m) {t : ℝ}
def st (i : Fin N) : Z3 := fun k => 2 * ((eq i).2 k).1 + (eq i).1.1
lemma st_inj : (st eq).Injective := fun i j h => eq.injective (by
  --> ⊢ eq i = eq j
  simp only [funext_iff, st] at h; ext k; have := h 0; omega; have := h k; /-> h : ∀ (x : Fin 3), 2 * ↑↑((eq i).2 x) + ↑↑(eq i).1 = 2 * ↑↑((eq j).2 x) + ↑↑(eq j).1;  k : Fin 3;  this : 2 * ↑↑((eq i).2 k) + ↑↑(eq i).1 = 2 * ↑↑((eq j).2 k) + ↑↑(eq j).1  ⊢ ↑((eq i).2 k) = ↑((eq j).2 k) -/ omega)
lemma st_par (i j) : Par (st eq i - st eq j) := by simp only [Par, st, Pi.sub_apply]; /-> ⊢ (2 * ↑↑((eq i).2 1) + ↑↑(eq i).1 - (2 * ↑↑((eq j).2 1) + ↑↑(eq j).1)) % 2 = (2 * ↑↑((eq i).2 0) + ↑↑(eq i).1 - (2 * ↑↑((eq j).2 0) + ↑↑(eq j).1)) % 2 ∧ (2 * ↑↑((eq i).2 2) + ↑↑(eq i).1 - (2 * ↑↑((eq j).2 2) + ↑↑(eq j).1)) % 2 = (2 * ↑↑((eq i).2 0) + ↑↑(eq i).1 - (2 * ↑↑((eq j).2 0) + ↑↑(eq j).1)) % 2 -/ omega
def ctr (c : Cell m) : V3 := fun k => hs k * (2 * (c k).1 + 1)
lemma src_ei (x k) : src 0 x k = ∏ a, ei (k a * x a) := by simp [src, s1, ei]
lemma hs_prod : ∏ k : Fin 3, (2 * hs k / 241.8) = 2 := by rw [Fin.prod_univ_three]; /-> ⊢ 2 * hs ↑0 / 241.8 * (2 * hs ↑1 / 241.8) * (2 * hs ↑2 / 241.8) = 2 -/ norm_num [hs, Numerics.mc]
def Near (x e : ℝ) := |x| ≤ 1 ∧ 1 - e ≤ x
lemma Near.mul {x y e f} (a : Near x e) (b : Near y f) : Near (x*y) (e+f) := ⟨by grw [abs_mul, a.1, b.1, one_mul], by nlinarith [a.2, b.2, le_of_abs_le a.1, le_of_abs_le b.1]⟩
lemma near_cos {x e} (h : x^2 ≤ 2*e) : Near (cos x) e := ⟨abs_cos_le_one _, by linarith [one_sub_sq_div_two_le_cos (x := x)]⟩
lemma near_int {μ : Measure ℝ} [IsProbabilityMeasure μ] {f : ℝ → ℝ} (c : Continuous f) (k : V3) (a) (h : ∀ᵐ x ∂μ, |f x| ≤ 160) : Near (∫ x, cos (k a * f x) ∂μ) (12800 * nq k) := by
  refine ⟨(norm_integral_le_of_norm_le_const (G := ℝ) (.of_forall fun _ => abs_cos_le_one _)).trans (by simp), le_trans (by simp) (integral_mono_ae (integrable_const (1-12800*nq k)) (ibd fun _ => abs_cos_le_one _) (h.mono fun x h => (near_cos ?_).2))⟩
  --> x : ℝ;  h : |f x| ≤ 160  ⊢ (k a * f x) ^ 2 ≤ 2 * (12800 * nq k)
  have : k a ^ 2 ≤ nq k := single_le_sum (fun a _ => sq_nonneg (k a)) (mem_univ a)
  grw [mul_pow, ← sq_abs (f x), h]; /-> ⊢ k a ^ 2 * 160 ^ 2 ≤ 2 * (12800 * nq k) -/ linarith
def mean (e : Z3) (k : V3) : ℂ := ∏ a, ei (k a * (hs a * (e a + 1/2))) * mz (k a * sig)
lemma mean_le (F : Facts) (hn : ∀ k : Fin 3, 241.8 * n = 2 * hs k * m k) (k) : ‖∑ i, mean (st eq i) k - bgF n k‖ ≤ 102400 * nq k * ‖SS 1 0 (ctr (m := m)) k‖ := by
  let ν := volume.restrict (Set.Ioc (-(1/2):ℝ) (1/2))
  have : IsProbabilityMeasure ν := ⟨by norm_num [ν]⟩
  have iv {K : Type} [RCLike K] (f : ℝ → K) : ∫ x, f x ∂ν = ∫ x in -(1/2)..1/2, f x := (intervalIntegral.integral_of_le (by norm_num)).symm
  have h1 : bgF n k = (2 * ∏ a, ∫ x, cos (k a * (2*hs a*x)) ∂ν : ℝ) * SS 1 0 (ctr (m := m)) k := by
    conv_rhs => lhs; rhs; lhs; rw [← hs_prod]
    --> ⊢ bgF n k = ↑((∏ k, 2 * hs ↑k / 241.8) * ∏ a, ∫ (x : ℝ), cos (k a * (2 * hs ↑a * x)) ∂ν) * SS 1 0 ctr k
    simp only [bgF, SS, Pi.one_apply, Pi.zero_apply, one_smul, src_ei, ctr, Pi.smul_apply, smul_eq_mul]
    --> ⊢ ∫ (y : V3) in bx n, ∏ x, ei (k x * (241.8 * y x)) = … * ∑ x, ∏ a, ei (k a * (hs ↑a * (2 * ↑↑(x a) + 1)))
    rw [bx, ← Set.pi_univ_Icc, volume_pi, Measure.restrict_pi_pi, integral_fintype_prod_eq_prod fun a x => ei (k a * (241.8*x)), ← Fintype.prod_sum fun a (c : Fin (m a)) => ei (k a * (hs a * (2*c.1+1))), ← prod_mul_distrib, Complex.ofReal_prod, ← prod_mul_distrib]
    --> ⊢ ∏ i, ∫ (x : ℝ) in Set.Icc (0 i) ↑n, ei (k i * (241.8 * x)) = ∏ x, ↑(2 * hs ↑x / 241.8 * ∫ (x_1 : ℝ), cos (k x * (2 * hs ↑x * x_1)) ∂ν) * ∑ j, ei (k x * (hs ↑x * (2 * ↑↑j + 1)))
    refine prod_congr rfl fun a _ => ?_
    --> a : Fin 3;  x✝ : a ∈ univ
    --> ⊢ ∫ (x : ℝ) in Set.Icc (0 a) ↑n, ei (k a * (241.8 * x)) = ↑(2 * hs ↑a / 241.8 * ∫ (x : ℝ), cos (k a * (2 * hs ↑a * x)) ∂ν) * ∑ j, ei (k a * (hs ↑a * (2 * ↑↑j + 1)))
    have e := intervalIntegral.smul_integral_comp_mul_left (fun x => ei (k a * (241.8*x))) (2*hs a/241.8) (a := (0:ℕ)) (b := m a)
    --> e : (2 * hs ↑a / 241.8) • ∫ (x : ℝ) in ↑0..↑(m a), ei (k a * (241.8 * (2 * hs ↑a / 241.8 * x))) = ∫ (x : ℝ) in 2 * hs ↑a / 241.8 * ↑0..2 * hs ↑a / 241.8 * ↑(m a), ei (k a * (241.8 * x))
    rw [show 2*hs a/241.8 * m a = n by rw [div_mul_eq_mul_div, ← hn a, mul_div_cancel_left₀ _ (by norm_num)], show 2*hs a/241.8 * (0:ℕ) = 0 by simp] at e
    --> e : … = ∫ (x : ℝ) in 0..↑n, ei (k a * (241.8 * x))
    rw [Pi.zero_apply, integral_Icc_eq_integral_Ioc, ← intervalIntegral.integral_of_le n.cast_nonneg, ← e, Complex.ofReal_mul, mul_assoc, Complex.real_smul]; congr 1
    --> ⊢ ∫ (x : ℝ) in ↑0..↑(m a), ei (k a * (241.8 * (2 * hs ↑a / 241.8 * x))) = ↑(∫ (x : ℝ), cos (k a * (2 * hs ↑a * x)) ∂ν) * …
    rw [← intervalIntegral.sum_integral_adjacent_intervals (a := Nat.cast) fun _ _ => Continuous.intervalIntegrable (by fun_prop) .., sum_range, mul_sum, ← ei_odd (fun f => by simp [iv]) (by fun_prop) (by simp)]
    --> ⊢ ∑ i, ∫ (x : ℝ) in ↑↑i..↑(↑i + 1), … = ∑ i, (∫ (x : ℝ), ei (k a * (2 * hs ↑a * x)) ∂ν) * ei (k a * (hs ↑a * (2 * ↑↑i + 1)))
    refine sum_congr rfl fun c _ => ?_
    --> c : Fin (m a);  x✝ : c ∈ univ
    --> ⊢ ∫ (x : ℝ) in ↑↑c..↑(↑c + 1), … = … * ei (k a * (hs ↑a * (2 * ↑↑c + 1)))
    rw [← integral_mul_const, iv]
    --> ⊢ … = ∫ (x : ℝ) in -(1 / 2)..1 / 2, ei (k a * (2 * hs ↑a * x)) * ei (k a * (hs ↑a * (2 * ↑↑c + 1)))
    refine Eq.trans ?_ ((intervalIntegral.integral_comp_add_right (a := -(1/2)) (b := 1/2) (fun x => ei (k a * (241.8*(2*hs a/241.8*x)))) (c.1+1/2)).symm.trans ?_) <;> congr 1
    --> ⊢ ↑↑c = -(1 / 2) + (↑↑c + 1 / 2)
    ring; push_cast; ring; ext; rw [← ei_add]; congr 1; /-> x✝ : ℝ  ⊢ k a * (241.8 * (2 * hs ↑a / 241.8 * (x✝ + (↑↑c + 1 / 2)))) = k a * (2 * hs ↑a * x✝) + k a * (hs ↑a * (2 * ↑↑c + 1)) -/ ring
  have h2 : ∑ i, mean (st eq i) k = (2 * (cos (∑ a, k a * hs a/2) * ∏ a, mz (k a * sig)) : ℝ) * SS 1 0 (ctr (m := m)) k := by
    rw [← eq.symm.sum_comp, Fintype.sum_prod_type_right, SS, mul_sum]; refine sum_congr rfl fun c _ => ?_
    --> c : Cell m;  x✝ : c ∈ univ  ⊢ ∑ x, mean (st eq (eq.symm (x, c))) k = … * 1 c • src (0 c) (ctr c) k
    simp only [mean, st, eq.apply_symm_apply, Pi.one_apply, Pi.zero_apply, one_smul, src_ei, prod_mul_distrib, ← ei_sum, ← sum_mul]
    --> ⊢ (∑ i, ei (∑ a, k a * (hs ↑a * (↑(2 * ↑↑(c a) + ↑↑i) + 1 / 2)))) * ∏ x, ↑(mz (k x * sig)) = … * ei (∑ a, k a * ctr c a)
    rw [← mul_assoc, Complex.ofReal_mul, Complex.ofReal_prod, mul_right_comm]; congr 1
    --> ⊢ ∑ i, … = ↑(2 * cos (∑ a, k a * hs ↑a / 2)) * ei (∑ a, k a * ctr c a)
    rw [show ∀ x, ((2*cos x : ℝ) : ℂ) = ei (-x) + ei x by simp [ei, Complex.two_cos, add_comm], add_mul, ← ei_add, ← ei_add, Fin.sum_univ_two]
    --> ⊢ ei (∑ a, k a * (hs ↑a * (↑(2 * ↑↑(c a) + ↑↑0) + 1 / 2))) + ei (∑ a, k a * (hs ↑a * (↑(2 * ↑↑(c a) + ↑↑1) + 1 / 2))) = ei (-∑ a, k a * hs ↑a / 2 + ∑ a, k a * ctr c a) + ei (∑ a, k a * hs ↑a / 2 + ∑ a, k a * ctr c a)
    congr 2 <;> simp [Fin.sum_univ_three, ctr] <;> ring
  have a a := near_int (μ := ν) (f := (2*hs (Fin.val a) * ·)) (by fun_prop) k a (ae_restrict_of_forall_mem measurableSet_Ioc fun x m => abs_le.2 (by constructor <;> nlinarith only [m.1, m.2, hs0 a, (hs_bd a).2.2]))
  --> a : ∀ (a : Fin 3), Near (∫ (x : ℝ), cos (k a * (2 * hs ↑a * x)) ∂ν) (12800 * nq k)
  have b a := near_int (μ := γ) (f := (sig * sz ·)) (by fun_prop) k a (.of_forall fun x => by have := sig0 F; /-> a : Fin 3;  x : ℝ;  this : 0 < sig  ⊢ |sig * sz x| ≤ 160 -/ grw [abs_mul, sz_bd F, abs_of_pos this, (ord_T F).1, (hs_bd 2).2.2])
  --> b : ∀ (a : Fin 3), Near (∫ (x : ℝ), cos (k a * (sig * sz x)) ∂γ) (12800 * nq k)
  have c : Near (cos (∑ a, k a * hs a/2)) (12800 * nq k) := near_cos (by
    --> ⊢ (∑ a, k a * hs ↑a / 2) ^ 2 ≤ 2 * (12800 * nq k)
    have := nq0 k
    --> this : 0 ≤ nq k
    grw [← sum_div, div_pow, sum_mul_sq_le_sq_mul_sq, ← nq, sum_le_sum fun (a : Fin 3) _ => pow_le_pow_left₀ (hs0 a).le (hs_bd a).2.2 2]; simp; /-> ⊢ nq k * (3 * 160 ^ 2) / 2 ^ 2 ≤ 2 * (12800 * nq k) -/ linarith)
  replace a := ((a 0).mul (a 1)).mul (a 2); replace b := c.mul (((b 0).mul (b 1)).mul (b 2))
  --> a : Near (((∫ (x : ℝ), cos (k 0 * (2 * hs ↑0 * x)) ∂ν) * ∫ (x : ℝ), cos (k 1 * (2 * hs ↑1 * x)) ∂ν) * ∫ (x : ℝ), cos (k 2 * (2 * hs ↑2 * x)) ∂ν) (12800 * nq k + 12800 * nq k + 12800 * nq k)
  --> b : Near (cos (∑ a, k a * hs ↑a / 2) * (((∫ (x : ℝ), cos (k 0 * (sig * sz x)) ∂γ) * ∫ (x : ℝ), cos (k 1 * (sig * sz x)) ∂γ) * ∫ (x : ℝ), cos (k 2 * (sig * sz x)) ∂γ)) (12800 * nq k + (12800 * nq k + 12800 * nq k + 12800 * nq k))
  rw [h1, h2, ← sub_mul, norm_mul, ← Complex.ofReal_sub, Complex.norm_real]; gcongr
  --> ⊢ ‖2 * (cos (∑ a, k a * hs ↑a / 2) * ∏ a, mz (k a * sig)) - 2 * ∏ a, ∫ (x : ℝ), cos (k a * (2 * hs ↑a * x)) ∂ν‖ ≤ 102400 * nq k
  simp only [Fin.prod_univ_three, mz, mul_assoc _ sig]
  --> ⊢ ‖2 * (cos (∑ a, k a * hs ↑a / 2) * (((∫ (x : ℝ), cos (k 0 * (sig * sz x)) ∂γ) * ∫ (x : ℝ), cos (k 1 * (sig * sz x)) ∂γ) * ∫ (x : ℝ), cos (k 2 * (sig * sz x)) ∂γ)) - 2 * (((∫ (x : ℝ), cos (k 0 * (2 * hs ↑0 * x)) ∂ν) * ∫ (x : ℝ), cos (k 1 * (2 * hs ↑1 * x)) ∂ν) * ∫ (x : ℝ), cos (k 2 * (2 * hs ↑2 * x)) ∂ν)‖ ≤ 102400 * nq k
  exact abs_le.2 (by constructor <;> linarith only [a.2, b.2, abs_le.1 a.1, abs_le.1 b.1, nq0 k])
lemma cells_le (p : 0 < t) (l : t ≤ 0.00000001) (c : Cell m) : ∑ d : Cell m, ga ((2*t)^2) (ctr c - ctr d) ≤ (1/(100*t))^3 := by
  simp only [ga_prod, ctr, Pi.sub_apply]
  --> ⊢ ∑ d, ∏ k, rexp (-(2 * t) ^ 2 * (hs ↑k * (2 * ↑↑(c k) + 1) - hs ↑k * (2 * ↑↑(d k) + 1)) ^ 2) ≤ (1 / (100 * t)) ^ 3
  rw [← Fintype.prod_sum fun (k : Fin 3) (d : Fin (m k)) => exp (-(2*t)^2 * (hs k*(2*(c k).1+1) - hs k*(2*d.1+1))^2), ← Fin.prod_const 3]
  --> ⊢ ∏ i, ∑ j, rexp (-(2 * t) ^ 2 * (hs ↑i * (2 * ↑↑(c i) + 1) - hs ↑i * (2 * ↑↑j + 1)) ^ 2) ≤ ∏ _i, 1 / (100 * t)
  refine prod_le_prod (fun _ _ => by positivity) fun k _ => le_trans (le_of_eq ?_) ((poisson (a := (2*t)^2) (by positivity) (hs0 k) (-2*hs k*(c k).1) (univ.image fun d : Fin (m k) => d.1) 1 rfl).trans ?_)
  --> k : Fin 3;  x✝ : k ∈ univ
  --> ⊢ ∑ j, rexp (-(2 * t) ^ 2 * (hs ↑k * (2 * ↑↑(c k) + 1) - hs ↑k * (2 * ↑↑j + 1)) ^ 2) = ∑ n ∈ image (fun d => ↑↑d) univ, rexp (-(2 * t) ^ 2 * (2 * hs ↑k * ↑n + -2 * hs ↑k * ↑↑(c k)) ^ 2)
  · rw [sum_image fun _ _ _ _ h => by simpa [Fin.ext_iff] using h]; congr! 2; push_cast; /-> x✝ : Fin (m k);  a✝ : x✝ ∈ univ  ⊢ -(2 * t) ^ 2 * (hs ↑k * (2 * ↑↑(c k) + 1) - hs ↑k * (2 * ↑↑x✝ + 1)) ^ 2 = -(2 * t) ^ 2 * (2 * hs ↑k * ↑↑x✝ + -2 * hs ↑k * ↑↑(c k)) ^ 2 -/ ring
  --> k : Fin 3;  x✝ : k ∈ univ
  --> ⊢ √(π / (2 * t) ^ 2) / (2 * hs ↑k) * (2 * ∑ k_1 ∈ range 1, rexp (-(π ^ 2 / (4 * hs ↑k ^ 2 * (2 * t) ^ 2))) ^ k_1 ^ 2 * cos (π * ↑k_1 / hs ↑k * (-2 * hs ↑k * ↑↑(c k))) + (2 * rexp (-(π ^ 2 / (4 * hs ↑k ^ 2 * (2 * t) ^ 2))) ^ 1 ^ 2 / (1 - rexp (-(π ^ 2 / (4 * hs ↑k ^ 2 * (2 * t) ^ 2)))) - 1)) ≤ 1 / (100 * t)
  have := hs0 k
  --> this : 0 < hs ↑k
  have y1 : exp (-(π^2/(4*hs k^2*(2*t)^2))) ≤ 1/2 := by grw [(hs_bd k).2.2, l, ← two_le_pi, exp_neg, ← add_one_le_exp]; /-> ⊢ (2 ^ 2 / (4 * 160 ^ 2 * (2 * 1e-8) ^ 2) + 1)⁻¹ ≤ 1 / 2 -/ norm_num
  have y0 := exp_pos (-(π^2/(4*hs k^2*(2*t)^2)))
  --> y0 : 0 < rexp (-(π ^ 2 / (4 * hs ↑k ^ 2 * (2 * t) ^ 2)))
  generalize exp _ = y at *
  --> y : ℝ;  y1 : y ≤ 1 / 2;  y0 : 0 < y
  --> ⊢ √(π / (2 * t) ^ 2) / (2 * hs ↑k) * (2 * ∑ k_1 ∈ range 1, y ^ k_1 ^ 2 * … + (2 * y ^ 1 ^ 2 / (1 - y) - 1)) ≤ 1 / (100 * t)
  have a : √(π/(2*t)^2) ≤ 1/t := by grw [sqrt_le_left (by positivity), pi_le_four]; field_simp; /-> ⊢ 4 ≤ 2 ^ 2 -/ norm_num
  have b : 2*y/(1-y) ≤ 2 := by rw [div_le_iff₀] <;> linarith
  simp only [one_pow, pow_one]; grw [b]; generalize √(π/_) = z at a; norm_num
  --> z : ℝ;  a : z ≤ 1 / t  ⊢ z / (2 * hs ↑k) * 3 ≤ t⁻¹ * (1 / 100)
  grw [a, ← (hs_bd k).2.1]; apply le_of_eq; /-> ⊢ 1 / t / (2 * 150) * 3 = t⁻¹ * (1 / 100) -/ ring
lemma src_in (x y k) : inner ℝ (src 0 y k) (src 0 x k) = RCLike.re (src 0 (x-y) k) := by
  rw [Complex.inner, ← RCLike.re_to_complex]; congr 1; simp only [src_ei, map_prod, ← prod_mul_distrib]; congr! 1
  --> x✝ : Fin 3;  a✝ : x✝ ∈ univ
  --> ⊢ ei (k x✝ * x x✝) * (starRingEnd ℂ) (ei (k x✝ * y x✝)) = ei (k x✝ * (x - y) x✝)
  simp [ei, ← Complex.exp_conj, ← Complex.exp_add]; /-> ⊢ Complex.exp (↑(k x✝) * ↑(x x✝) * Complex.I + -(↑(k x✝) * ↑(y x✝) * Complex.I)) = Complex.exp (↑(k x✝) * (↑(x x✝) - ↑(y x✝)) * Complex.I) -/ ring_nf
@[fun_prop] lemma src_c {X} [TopologicalSpace X] {x k : X → V3} (a : Continuous x) (b : Continuous k) (α) : Continuous fun z => src α (x z) (k z) := by unfold src s1; /-> ⊢ Continuous[inst✝, _] fun z => ∏ a, (↑(k z a) * Complex.I) ^ α a * Complex.exp (↑(k z a) * ↑(x z a) * Complex.I) -/ fun_prop
lemma var_le (F : Facts) {p : Fin N → Z3} (inj : p.Injective) (k b) : ∫ u, ‖∑ i, src 0 (pos p u i) k - b‖^2 ∂dm (Cov p) ≤ ‖∑ i, mean (p i) k - b‖^2 + N * (2*(2*HC+1)^3) := by
  have g := gs_dm (cov_pd F inj).1; have := g.p
  --> g : Gs (dm (Cov p)) (Cov p);  this : IsProbabilityMeasure (dm (Cov p))
  have is {f : _ → V3} (c : Continuous f) : Integrable (fun u => src 0 (f u) k) (dm (Cov p)) := ibd (fun _ => (src_norm ..).le) (Continuous.measurable (by fun_prop))
  have e1 i : ∫ u, src 0 (pos p u i) k ∂dm (Cov p) = mean (p i) k := by
    have := (g.sel (Prod.mk i) fun _ => 1).uniq (by simp only [cov_d F, mul_one]; /-> ⊢ Gs ?m.234 (Matrix.of fun a b => if a = b then 1 else 0) -/ exact gs_pi)
    --> this : Measure.map (fun u a => 1 * u (i, a)) (dm (Cov p)) = Measure.pi fun x => γ
    simp only [mean, ← mz_ei, ← integral_const_mul]
    --> ⊢ … = ∏ x, ∫ (a : ℝ), ei (k x * (hs ↑x * (↑(p i x) + 1 / 2))) * ei (k x * sig * sz a) ∂γ
    rw [← integral_fintype_prod_eq_prod, ← this, imap (by fun_prop) (by fun_prop)]
    --> ⊢ … = ∫ (x : Ix N → ℝ), ∏ i_1, ei (k i_1 * (hs ↑i_1 * (↑(p i i_1) + 1 / 2))) * ei (k i_1 * sig * sz ((fun a => 1 * x (i, a)) i_1)) ∂dm (Cov p)
    simp only [src_ei, pos, one_mul, mul_add (k _), ei_add, mul_assoc]
  have ii i j : Integrable (fun u => inner ℝ (src 0 (pos p u j) k) (src 0 (pos p u i) k)) (dm (Cov p)) := by simp only [src_in]; /-> ⊢ Integrable (fun u => RCLike.re (src 0 (pos p u i - pos p u j) k)) (dm (Cov p)) -/ exact (is (by fun_prop)).re
  have e2 i j : ∫ u, inner ℝ (src 0 (pos p u j) k) (src 0 (pos p u i) k) ∂dm (Cov p) ≤ inner ℝ (mean (p j) k) (mean (p i) k) + if p i - p j ∈ cube HC then 2 else 0 := by
    split_ifs with h
    --> h : p i - p j ∈ cube HC
    --> ⊢ ∫ (u : Ix N → ℝ), inner ℝ (src 0 (pos p u j) k) (src 0 (pos p u i) k) ∂dm (Cov p) ≤ inner ℝ (mean (p j) k) (mean (p i) k) + 2
    · have a i : ‖mean (p i) k‖ ≤ 1 := by grw [← e1, norm_integral_le_integral_norm]; /-> ⊢ ∫ (a : Ix N → ℝ), ‖src 0 (pos p a i) k‖ ∂dm (Cov p) ≤ 1 -/ simp [src_norm]
      grw [integral_mono (ii i j) (integrable_const 1) fun _ => (real_inner_le_norm ..).trans (by simp [src_norm]), ← neg_le_of_abs_le (abs_real_inner_le_norm ..), a, a]; /-> ⊢ ∫ (x : Ix N → ℝ), 1 ∂dm (Cov p) ≤ -(1 * 1) + 2 -/ norm_num
    --> h : p i - p j ∉ cube HC
    --> ⊢ ∫ (u : Ix N → ℝ), inner ℝ (src 0 (pos p u j) k) (src 0 (pos p u i) k) ∂dm (Cov p) ≤ inner ℝ (mean (p j) k) (mean (p i) k) + 0
    simp only [src_in]; rw [integral_re (is (by fun_prop)), plaw_int (src 0 · k) (by fun_prop), plaw_far F inj h, add_zero, Complex.inner, ← RCLike.re_to_complex]
    --> ⊢ RCLike.re (∫ (u : S6 → ℝ), src 0 (sep (Re (p i - p j)) u) k ∂Measure.pi fun x => γ) ≤ RCLike.re (mean (p i) k * (starRingEnd ℂ) (mean (p j) k))
    refine (congrArg _ ?_).le
    --> ⊢ … = mean (p i) k * (starRingEnd ℂ) (mean (p j) k)
    simp only [src_ei, sep, mul_add, ← mul_assoc]
    --> ⊢ (∫ (u : S6 → ℝ), ∏ x, ei (k x * Re (p i - p j) x + k x * sig * (sz (u (false, x)) - sz (u (true, x)))) ∂Measure.pi fun x => γ) = …
    rw [pair_prod fun a z => ei (k a * Re (p i - p j) a + k a * sig * (sz z.1 - sz z.2)), mean, mean, map_prod, ← prod_mul_distrib]; congr! 1
    --> x✝ : Fin 3;  a✝ : x✝ ∈ univ
    --> ⊢ ∫ (z : ℝ × ℝ), ei (k x✝ * Re (p i - p j) x✝ + k x✝ * sig * (sz z.1 - sz z.2)) ∂γ.prod γ = ei (k x✝ * (hs ↑x✝ * (↑(p i x✝) + 1 / 2))) * ↑(mz (k x✝ * sig)) * (starRingEnd ℂ) (ei (k x✝ * (hs ↑x✝ * (↑(p j x✝) + 1 / 2))) * ↑(mz (k x✝ * sig)))
    rw [mz_two, map_mul, mul_mul_mul_comm, Complex.conj_ofReal, Complex.ofReal_mul]; congr 1
    --> ⊢ ei (k x✝ * Re (p i - p j) x✝) = … * (starRingEnd ℂ) (ei …)
    simp [ei, ← Complex.exp_conj, ← Complex.exp_add, Re, map_ofNat]; /-> ⊢ Complex.exp (↑(k x✝) * (↑(hs ↑x✝) * (↑(p i x✝) - ↑(p j x✝))) * Complex.I) = Complex.exp (↑(k x✝) * (↑(hs ↑x✝) * (↑(p i x✝) + 2⁻¹)) * Complex.I + -(↑(k x✝) * (↑(hs ↑x✝) * (↑(p j x✝) + 2⁻¹)) * Complex.I)) -/ ring_nf
  have i1 i := integrable_finsetSum univ fun j _ => ii i j
  --> i1 : ∀ (i : Fin N), Integrable (fun a => ∑ i_1, inner ℝ (src 0 (pos p a i_1) k) (src 0 (pos p a i) k)) (dm (Cov p))
  have i2 := integrable_finsetSum univ fun i _ => i1 i
  --> i2 : Integrable (fun a => ∑ i, ∑ i_1, inner ℝ (src 0 (pos p a i_1) k) (src 0 (pos p a i) k)) (dm (Cov p))
  have i3 := integrable_finsetSum univ fun i _ => is (pos_c (p := p) i)
  --> i3 : Integrable (fun a => ∑ i, src 0 (pos p a i) k) (dm (Cov p))
  have i4 := (i3.const_inner (𝕜 := ℝ) b).const_mul (-2)
  --> i4 : Integrable (fun x => -2 * inner ℝ b (∑ i, src 0 (pos p x i) k)) (dm (Cov p))
  have e (f : Fin N → ℂ) : ‖∑ i, f i - b‖^2 = ∑ i, ∑ j, inner ℝ (f j) (f i) + -2 * inner ℝ b (∑ i, f i) + ‖b‖^2 := by
    simp only [← sum_inner, ← inner_sum, norm_sub_sq_real, real_inner_self_eq_norm_sq, real_inner_comm b]; /-> ⊢ ‖∑ i, f i‖ ^ 2 - 2 * inner ℝ b (∑ i, f i) + ‖b‖ ^ 2 = ‖∑ i, f i‖ ^ 2 + -2 * inner ℝ b (∑ i, f i) + ‖b‖ ^ 2 -/ ring
  simp only [e, integral_add (i2.fun_add i4) (integrable_const _), integral_add i2 i4, integral_const_mul, integral_inner i3, integral_finsetSum _ fun i _ => i1 i, integral_finsetSum _ fun j _ => ii _ j, integral_finsetSum _ fun i _ => is (pos_c (p := p) i), e1]
  --> ⊢ ∑ x, ∑ i, ∫ (a : Ix N → ℝ), inner ℝ (src 0 (pos p a i) k) (src 0 (pos p a x) k) ∂dm (Cov p) + -2 * inner ℝ b (∑ x, mean (p x) k) + ∫ (a : Ix N → ℝ), ‖b‖ ^ 2 ∂dm (Cov p) ≤ ∑ i, ∑ j, inner ℝ (mean (p j) k) (mean (p i) k) + -2 * inner ℝ b (∑ x, mean (p x) k) + ‖b‖ ^ 2 + ↑N * (2 * (2 * ↑HC + 1) ^ 3)
  have c i : ∑ j, (if p i - p j ∈ cube HC then (2:ℝ) else 0) ≤ 2*(2*HC+1)^3 := by
    grw [← sum_image (f := fun e => if e ∈ cube HC then (2:ℝ) else 0) fun _ _ _ _ h => inj (sub_right_injective h), sum_ite_mem, sum_le_sum_of_subset_of_nonneg inter_subset_right (by simp), sum_cube]; simp; /-> ⊢ (2 * ↑HC + 1) * ((2 * ↑HC + 1) * ((2 * ↑HC + 1) * 2)) ≤ 2 * (2 * ↑HC + 1) ^ 3 -/ linarith only
  grw [sum_le_sum fun i _ => (sum_le_sum fun j _ => e2 i j).trans (sum_add_distrib.trans_le (add_le_add le_rfl (c i))), sum_add_distrib]
  --> ⊢ ∑ x, ∑ x_1, inner ℝ (mean (p x_1) k) (mean (p x) k) + ∑ x, 2 * (2 * ↑HC + 1) ^ 3 + -2 * inner ℝ b (∑ x, mean (p x) k) + … ≤ …
  simp only [integral_const, probReal_univ, one_smul, sum_const, card_fin, nsmul_eq_mul]; /-> ⊢ … + ↑N * (2 * (2 * ↑HC + 1) ^ 3) + -2 * inner ℝ b (∑ x, mean (p x) k) + ‖b‖ ^ 2 ≤ ∑ x, ∑ x_1, inner ℝ (mean (p x_1) k) (mean (p x) k) + -2 * inner ℝ b (∑ x, mean (p x) k) + ‖b‖ ^ 2 + ↑N * (2 * (2 * ↑HC + 1) ^ 3) -/ linarith only
lemma small_t (F : Facts) (hn : ∀ k : Fin 3, 241.8 * n = 2 * hs k * m k) (p : 0 < t) (l : t ≤ 0.00000001) : ∫ u, Q0 (pos (st eq) u) n (-1) (ga (t^2)) ∂dm (Cov (st eq)) ≤ N * (1+2*(2*HC+1)^3) := by
  have := (gs_dm (cov_pd F (st_inj eq)).1).p
  --> this : IsProbabilityMeasure (dm (Cov (st eq)))
  have e (x : Fin N → V3) := QQ_bil 1 0 x p n (-1)
  --> e : ∀ (x : Fin N → V3), (t ^ 3 * QQ 1 0 x n (-1) fun x => RD x (gs (t ^ 2))) = bil t (fun k => SS 1 0 x k + -1 • bgF n k) fun k => SS 1 0 x k + -1 • bgF n k
  simp only [QQ0, RDg, bil, real_inner_self_eq_norm_sq, SS, Pi.one_apply, Pi.zero_apply, one_smul, neg_smul, ← sub_eq_add_neg] at e
  --> e : ∀ (x : Fin N → V3), t ^ 3 * Q0 x n (-1) (ga (t ^ 2)) = (∫ (k : V3), ga (1 / t ^ 2 / 4) k * ‖∑ x_1, src 0 (x x_1) k - bgF n k‖ ^ 2) / (2 * √π) ^ 3
  refine le_of_mul_le_mul_left ?_ (pow_pos p 3)
  --> ⊢ t ^ 3 * … ≤ t ^ 3 * (↑N * (1 + 2 * (2 * ↑HC + 1) ^ 3))
  have pa : 0 < 1/t^2/4 := by positivity
  have := (pg_bg n).1
  --> this : Continuous (bgF n)
  simp only [← integral_const_mul, e, integral_div]
  --> ⊢ (∫ (a : Ix N → ℝ), ∫ (k : V3), ga (1 / t ^ 2 / 4) k * ‖∑ x, src 0 (pos (st eq) a x) k - bgF n k‖ ^ 2 ∂dm (Cov (st eq))) / (2 * √π) ^ 3 ≤ …
  rw [integral_integral_swap (((ga_int pa).comp_snd _).mul_bdd (c := (N+n^3)^2) (Continuous.aestronglyMeasurable (by fun_prop)) (.of_forall fun z => by
    --> z : (Ix N → ℝ) × V3  ⊢ ‖‖∑ x, src 0 (pos (st eq) z.1 x) z.2 - bgF n z.2‖ ^ 2‖ ≤ (↑N + ↑n ^ 3) ^ 2
    grw [norm_pow, norm_norm, norm_sub_le, norm_sum_le, bgF, norm_integral_le_integral_norm]; /-> ⊢ (∑ i, ‖src 0 (pos (st eq) z.1 i) z.2‖ + ∫ (a : V3) in bx n, ‖src 0 (241.8 • a) z.2‖) ^ 2 ≤ (↑N + ↑n ^ 3) ^ 2 -/ simp [src_norm]))]
  --> ⊢ (∫ (y : V3), ∫ (x : Ix N → ℝ), ga (1 / t ^ 2 / 4) y * ‖∑ x_1, src 0 (pos (st eq) x x_1) y - bgF n y‖ ^ 2 ∂dm (Cov (st eq))) / (2 * √π) ^ 3 ≤ …
  have i1 := ((pg_SS 1 0 (ctr (m := m))).ii (pg_SS 1 0 (ctr (m := m))) (show 0 < 1/(2*t)^2/4 by positivity)).const_mul (102400^2*100*t^4)
  --> i1 : Integrable (fun x => 102400 ^ 2 * 100 * t ^ 4 * (ga (1 / (2 * t) ^ 2 / 4) x * inner ℝ (SS 1 0 ctr x) (SS 1 0 ctr x))) volume
  have i2 := (ga_int pa).mul_const (N * (2*(2*HC+1)^3) : ℝ)
  --> i2 : Integrable (fun x => ga (1 / t ^ 2 / 4) x * (↑N * (2 * (2 * ↑HC + 1) ^ 3))) volume
  refine (div_le_div_of_nonneg_right (integral_mono_of_nonneg (.of_forall fun _ => by unfold ga; positivity) (i1.fun_add i2) (.of_forall fun k => ?_)) (by positivity)).trans ?_
  --> k : V3
  --> ⊢ ∫ (x : Ix N → ℝ), ga (1 / t ^ 2 / 4) k * ‖∑ x_1, src 0 (pos (st eq) x x_1) k - bgF n k‖ ^ 2 ∂dm (Cov (st eq)) ≤ (fun i => 102400 ^ 2 * 100 * t ^ 4 * (ga (1 / (2 * t) ^ 2 / 4) i * inner ℝ (SS 1 0 ctr i) (SS 1 0 ctr i)) + ga (1 / t ^ 2 / 4) i * (↑N * (2 * (2 * ↑HC + 1) ^ 3))) k
  · have := ga_pos (1/t^2/4) k; have := nq0 k
    --> this✝ : 0 < ga (1 / t ^ 2 / 4) k;  this : 0 ≤ nq k
    have h : ga (1/(2*t)^2/4) k = exp (3/16/t^2*nq k) * ga (1/t^2/4) k := by simp only [ga, ← exp_add]; /-> ⊢ rexp (-(1 / (2 * t) ^ 2 / 4) * nq k) = rexp (3 / 16 / t ^ 2 * nq k + -(1 / t ^ 2 / 4) * nq k) -/ ring_nf
    simp only [integral_const_mul]
    --> ⊢ ga (1 / t ^ 2 / 4) k * ∫ (a : Ix N → ℝ), ‖∑ x, src 0 (pos (st eq) a x) k - bgF n k‖ ^ 2 ∂dm (Cov (st eq)) ≤ 102400 ^ 2 * 100 * t ^ 4 * (ga (1 / (2 * t) ^ 2 / 4) k * inner ℝ (SS 1 0 ctr k) (SS 1 0 ctr k)) + ga (1 / t ^ 2 / 4) k * (↑N * (2 * (2 * ↑HC + 1) ^ 3))
    grw [var_le F (st_inj eq), mean_le eq F hn, real_inner_self_eq_norm_sq, h, ← pow_div_factorial_le_exp _ (by positivity) 2, mul_add, add_le_add_iff_right]
    --> ⊢ ga (1 / t ^ 2 / 4) k * (102400 * nq k * ‖SS 1 0 ctr k‖) ^ 2 ≤ 102400 ^ 2 * 100 * t ^ 4 * ((3 / 16 / t ^ 2 * nq k) ^ 2 / ↑(Nat.factorial 2) * ga (1 / t ^ 2 / 4) k * ‖SS 1 0 ctr k‖ ^ 2)
    generalize ga (1/t^2/4) k = g, ‖SS 1 0 (ctr (m := m)) k‖ = s at *
    --> g s : ℝ;  this : 0 < g;  h : ga (1 / (2 * t) ^ 2 / 4) k = rexp (3 / 16 / t ^ 2 * nq k) * g
    --> ⊢ g * (102400 * nq k * s) ^ 2 ≤ 102400 ^ 2 * 100 * t ^ 4 * (… * g * s ^ 2)
    have z : 0 ≤ g * (nq k * s)^2 := by positivity
    linear_combination (norm := skip) 102400^2*(97/128) * z
    --> ⊢ g * (102400 * nq k * s) ^ 2 + 102400 ^ 2 * (97 / 128) * (g * (nq k * s) ^ 2) - (… + 102400 ^ 2 * (97 / 128) * 0) ≤ 0
    apply le_of_eq; rw [Nat.factorial_two]; push_cast; field_simp; /-> ⊢ 102400 ^ 2 * (g * nq k ^ 2 * s ^ 2 * (128 + 97) * 16 ^ 2 * 2 - (g * nq k ^ 2 * s ^ 2 * 128 * 100 * 3 ^ 2 + 97 * 16 ^ 2 * 2 * 0)) = 128 * 16 ^ 2 * 2 * 0 -/ ring
  --> ⊢ (∫ (a : V3), 102400 ^ 2 * 100 * t ^ 4 * (ga (1 / (2 * t) ^ 2 / 4) a * inner ℝ (SS 1 0 ctr a) (SS 1 0 ctr a)) + ga (1 / t ^ 2 / 4) a * (↑N * (2 * (2 * ↑HC + 1) ^ 3))) / (2 * √π) ^ 3 ≤ …
  rw [integral_add i1 i2, integral_const_mul, integral_mul_const, add_div, mul_div_assoc, ← bil, bil_SS _ _ _ (by positivity), show 1/t^2/4 = (1/(2*t))^2 by ring, ga_val (by positivity)]
  --> ⊢ 102400 ^ 2 * 100 * t ^ 4 * ((2 * t) ^ 3 * ∑ i, ∑ j, 1 i * 1 j * sg (0 j) * RD (0 i + 0 j) (gs ((2 * t) ^ 2)) (ctr i - ctr j)) + √π ^ 3 / (1 / (2 * t)) ^ 3 * (↑N * (2 * (2 * ↑HC + 1) ^ 3)) / (2 * √π) ^ 3 ≤ …
  simp only [Pi.one_apply, Pi.zero_apply, add_zero, RDg, sg, pow_zero, one_mul]
  --> ⊢ 102400 ^ 2 * 100 * t ^ 4 * ((2 * t) ^ 3 * ∑ x, ∑ x_1, ga ((2 * t) ^ 2) (ctr x - ctr x_1)) + … ≤ …
  have c : N = 2 * Fintype.card (Cell m) := by simpa using Fintype.card_congr eq
  grw [sum_le_sum fun c _ => cells_le p l c, sum_const, card_univ, c]
  --> ⊢ 102400 ^ 2 * 100 * t ^ 4 * ((2 * t) ^ 3 * Fintype.card (Cell m) • (1 / (100 * t)) ^ 3) + √π ^ 3 / (1 / (2 * t)) ^ 3 * (↑(2 * Fintype.card (Cell m)) * (2 * (2 * ↑HC + 1) ^ 3)) / (2 * √π) ^ 3 ≤ t ^ 3 * (↑(2 * Fintype.card (Cell m)) * (1 + 2 * (2 * ↑HC + 1) ^ 3))
  generalize Fintype.card (Cell m) = c; simp only [nsmul_eq_mul]; push_cast; field_simp; /-> c : ℕ  ⊢ 2 * ↑c * (102400 ^ 2 * t * 2 + 100 ^ 2 * (2 * ↑HC + 1) ^ 3) ≤ 100 ^ 2 * ↑c * (1 + 2 * (2 * ↑HC + 1) ^ 3) -/ nlinarith only [l, c.cast_nonneg (α := ℝ)]
lemma small (F : Facts) (hn : ∀ k : Fin 3, 241.8 * n = 2 * hs k * m k) : Integrable (fun u => Q0 (pos (st eq) u) n (-1) (lr Tb)) (dm (Cov (st eq))) ∧
    ∫ u, Q0 (pos (st eq) u) n (-1) (lr Tb) ∂dm (Cov (st eq)) ≤ Tb * (N * (1+2*(2*HC+1)^3)) := by
  have := (gs_dm (cov_pd F (st_inj eq)).1).p
  --> this : IsProbabilityMeasure (dm (Cov (st eq)))
  obtain ⟨-, p, -, l⟩ := ord_T F
  --> p : 0 < Tb;  l : Tb ≤ 1e-8
  have e (x : Fin N → V3) := (QQ_mix 1 0 x Tb 0 n (-1)).2
  --> e : ∀ (x : Fin N → V3), (QQ 1 0 x n (-1) fun x => RD x fun n => Bo Tb (n + 0)) = ∫ (t : ℝ) in Set.Ioc 0 Tb, (t ^ 2) ^ 0 * QQ 1 0 x n (-1) fun x => RD x (gs (t ^ 2))
  have mx := mix_RD Tb 0 0
  --> mx : Mix Tb (fun t x => (t ^ 2) ^ 0 * RD 0 (gs (t ^ 2)) x) (RD 0 fun n => Bo Tb (n + 0))
  simp only [QQ0, RDg, pow_zero, one_mul, add_zero, show RD 0 (fun n => Bo Tb n) = lr Tb from rfl] at e mx
  --> e : ∀ (x : Fin N → V3), Q0 x n (-1) (lr Tb) = ∫ (t : ℝ) in Set.Ioc 0 Tb, Q0 x n (-1) (ga (t ^ 2))
  --> mx : Mix Tb (fun t x => ga (t ^ 2) x) (lr Tb)
  have c1 := (mx.bg n).1; have c2 := (mx.bb n).1
  --> c1 : Continuous fun z => (fun t => bg n fun x => ga (t ^ 2) x) z.1 z.2
  --> c2 : Continuous fun t => bb n fun x => ga (t ^ 2) x
  have b0 (t : ℝ) x := ga_nle (sq_nonneg t) x
  --> b0 : ∀ (t : ℝ) (x : V3), ‖ga (t ^ 2) x‖ ≤ 1
  have b1 (t : ℝ) x : ‖bg n (ga (t^2)) x‖ ≤ _ := norm_integral_le_of_norm_le_const (.of_forall fun _ => b0 ..)
  --> b1 : ∀ (t : ℝ) (x : V3), ‖bg n (ga (t ^ 2)) x‖ ≤ 1 * (volume.restrict (bx n)).real Set.univ
  have b2 (t : ℝ) : ‖bb n (ga (t^2))‖ ≤ _ := norm_integral_le_of_norm_le_const (.of_forall fun _ => b1 ..)
  --> b2 : ∀ (t : ℝ), ‖bb n (ga (t ^ 2))‖ ≤ 1 * (volume.restrict (bx n)).real Set.univ * (volume.restrict (bx n)).real Set.univ
  have i : Integrable (fun z : _ × ℝ => Q0 (pos (st eq) z.1) n (-1) (ga (z.2^2))) ((dm (Cov (st eq))).prod (volume.restrict (.Ioc 0 Tb))) := by
    refine ibd (fun z => norm_add_le_of_le (norm_add_le_of_le (norm_sum_le_of_le _ fun _ _ => norm_sum_le_of_le _ fun _ _ => b0 ..) (norm_mul_le_of_le le_rfl (norm_sum_le_of_le _ fun _ _ => b1 ..))) (norm_mul_le_of_le le_rfl (b2 _))) (Continuous.measurable ?_)
    --> ⊢ Continuous fun z => Q0 (pos (st eq) z.1) n (-1) (ga (z.2 ^ 2))
    unfold Q0; /-> ⊢ Continuous fun z => ∑ i, ∑ j, ga (z.2 ^ 2) (pos (st eq) z.1 i - pos (st eq) z.1 j) + 2 * -1 * ∑ i, bg n (ga (z.2 ^ 2)) (pos (st eq) z.1 i) + (-1) ^ 2 * bb n (ga (z.2 ^ 2)) -/ exact .fun_add (.fun_add (by fun_prop) (.const_mul (continuous_finsetSum _ fun i _ => (mx.bg n).ct Prod.snd fun z => pos (st eq) z.1 i) _)) (c2.snd'.const_mul _)
  --> i : Integrable (fun z => Q0 (pos (st eq) z.1) n (-1) (ga (z.2 ^ 2))) ((dm (Cov (st eq))).prod (volume.restrict (Set.Ioc 0 Tb)))
  simp only [e]; refine ⟨i.integral_prod_left, (integral_integral_swap i).trans_le ?_⟩
  --> ⊢ ∫ (y : ℝ) in Set.Ioc 0 Tb, ∫ (x : Ix N → ℝ), Q0 (pos (st eq) x) n (-1) (ga (y ^ 2)) ∂dm (Cov (st eq)) ≤ …
  exact (setIntegral_mono_on i.integral_prod_right (integrable_const _) measurableSet_Ioc fun t h => small_t eq F hn h.1 (h.2.trans l)).trans (by simp [p.le])
lemma disp_lt (F : Facts) (x k) : |sig * sz x| < hs k := by
  have := sig0 F
  --> this : 0 < sig
  grw [← (hs_bd k).1, ← (ord_T F).1, abs_mul, abs_of_pos this]; gcongr
  --> ⊢ |sz x| < wall
  exact abs_lt.2 ⟨(abs_le.1 (sz_bd F (x-1))).1.trans_lt ((sz_sq F).mono (by simp)), ((sz_sq F).mono (by simp)).trans_le (abs_le.1 (sz_bd F (x+1))).2⟩
lemma deep_sum (F : Facts) (hn : ∀ k : Fin 3, 241.8 * n = 2 * hs k * m k) {f : V3 → ℝ} (p : ∀ x, 0 ≤ f x) {M : ℕ} {w}
    (d : ∀ x : V3, (∀ k, M ≤ x k ∧ x k ≤ n - M) → w ≤ f ((241.8:ℝ) • x)) (u) : 2 * (∏ k, ((m k - 2*(M+1) : ℕ) : ℝ)) * w ≤ ∑ i, f (pos (st eq) u i) := by
  let e (z : Fin 2 × Cell (m · - 2*(M+1))) := eq.symm (z.1, fun k => ⟨z.2 k + M + 1, by have : _ < _ - _ := (z.2 k).2; /-> z : Fin 2 × Cell fun x => m x - 2 * (M + 1);  k : Fin 3;  this : ↑(z.2 k) < m k - 2 * (M + 1)  ⊢ ↑(z.2 k) + M + 1 < m k -/ omega⟩)
  grw [← sum_le_univ_sum_of_nonneg (s := univ.image e) fun _ => p _, sum_image fun a _ b _ h => by simpa [e, Prod.ext_iff, funext_iff, Fin.val_inj] using h]
  --> ⊢ (2 * ∏ k, ↑(m k - 2 * (M + 1))) * w ≤ ∑ x, f (pos (st eq) u (e x))
  refine le_trans (by simp) (sum_le_sum (f := fun _ => w) fun z _ => (d ((241.8:ℝ)⁻¹ • pos (st eq) u (e z)) fun k => ?_).trans (by rw [smul_inv_smul₀ (by norm_num)]))
  --> z : Fin 2 × Cell fun x => m x - 2 * (M + 1);  x✝ : z ∈ univ;  k : Fin 3
  --> ⊢ ↑M ≤ (241.8⁻¹ • pos (st eq) u (e z)) k ∧ (241.8⁻¹ • pos (st eq) u (e z)) k ≤ ↑n - ↑M
  have a := abs_lt.1 (disp_lt F (u (e z,k)) k)
  --> a : -hs ↑k < sig * sz (u (e z, k)) ∧ sig * sz (u (e z, k)) < hs ↑k
  have b : (z.2 k).1 + 2*M + 3 ≤ m k := by have : _ < _ - _ := (z.2 k).2; /-> this : ↑(z.2 k) < m k - 2 * (M + 1) -/ omega
  simp only [Pi.smul_apply, pos, smul_eq_mul]; generalize sig * _ = y at *
  --> y : ℝ;  a : -hs ↑k < y ∧ y < hs ↑k
  --> ⊢ ↑M ≤ 241.8⁻¹ * (hs ↑k * (↑(st eq (e z) k) + 1 / 2) + y) ∧ 241.8⁻¹ * (hs ↑k * (↑(st eq (e z) k) + 1 / 2) + y) ≤ ↑n - ↑M
  simp only [st, e, eq.apply_symm_apply]; rify at b; push_cast
  --> b : ↑↑(z.2 k) + 2 * ↑M + 3 ≤ ↑(m k)
  --> ⊢ ↑M ≤ 241.8⁻¹ * (hs ↑k * (2 * (↑↑(z.2 k) + ↑M + 1) + ↑↑z.1 + 1 / 2) + y) ∧ 241.8⁻¹ * (hs ↑k * (2 * (↑↑(z.2 k) + ↑M + 1) + ↑↑z.1 + 1 / 2) + y) ≤ ↑n - ↑M
  have c := (hs_bd k).2.1
  --> c : 150 ≤ hs ↑k
  replace hn := hn k
  --> hn : 241.8 * ↑n = 2 * hs ↑k * ↑(m k)
  rw [show (241.8:ℝ) = 1209/5 by norm_num] at hn ⊢; rw [inv_div]
  --> hn : 1209 / 5 * ↑n = 2 * hs ↑k * ↑(m k)  ⊢ ↑M ≤ 5 / 1209 * … ∧ 5 / 1209 * … ≤ ↑n - ↑M
  constructor <;> linarith only [a, hn, mul_nonneg (hs0 k).le z.1.1.cast_nonneg, mul_le_of_le_one_right (hs0 k).le (Nat.cast_le_one.2 z.1.is_le), c, mul_le_mul_of_nonneg_left b (hs0 k).le, mul_le_mul_of_nonneg_left c M.cast_nonneg, mul_nonneg (hs0 k).le (z.2 k).1.cast_nonneg, M.cast_nonneg (α := ℝ)]
def UB {X} [MeasurableSpace X] (μ : Measure X) (f : X → ℝ) (c : ℝ) := Integrable f μ ∧ ∫ x, f x ∂μ ≤ c
section
variable {X : Type} [MeasurableSpace X] {μ : Measure X} {f g : X → ℝ} {a b : ℝ}
lemma UB.add (h : UB μ f a) (k : UB μ g b) : UB μ (fun x => f x + g x) (a+b) := ⟨h.1.add k.1, by grw [integral_add h.1 k.1, h.2, k.2]⟩
lemma UB.mul (h : UB μ f a) (p : 0 ≤ b) : UB μ (fun x => b * f x) (b*a) := ⟨h.1.const_mul _, by grw [integral_const_mul, h.2]⟩
lemma UB.le (h : UB μ f a) (p : a ≤ b) : UB μ f b := ⟨h.1, h.2.trans p⟩
lemma UB.sum {J} (S : Finset J) {f : J → _} {a : J → _} (h : ∀ j ∈ S, UB μ (f j) (a j)) : UB μ (fun x => ∑ j ∈ S, f j x) (∑ j ∈ S, a j) :=
  ⟨integrable_finsetSum _ fun j m => (h j m).1, (integral_finsetSum _ fun j m => (h j m).1).trans_le (sum_le_sum fun j m => (h j m).2)⟩
end
lemma pot_ub (F : Facts) (hn : ∀ k : Fin 3, 241.8 * n = 2 * hs k * m k) {w} (d : ∀ u, w ≤ ∑ i, bg n (sr Tb) (pos (st eq) u i)) (x : _ → Cf N) (hx : ∀ u, ps (x u) = pos (st eq) u) :
    UB (dm (Cov (st eq))) (fun u => coulomb n (x u)) (qq/2 * (Tb * (N * (1+2*(2*HC+1)^3)) + N * (Numerics.mid + Numerics.sing/(2*Ta^2)) + (n^3 * (mm/(2*Tb^2)) - 2*w))) := by
  have := (gs_dm (cov_pd F (st_inj eq)).1).p; have q0 := qq0
  --> this : IsProbabilityMeasure (dm (Cov (st eq)));  q0 : 0 < qq
  obtain ⟨-, pb, l, -⟩ := ord_T F
  --> pb : 0 < Tb;  l : Tb ≤ Ta
  have pa := pb.trans_le l
  --> pa : 0 < Ta
  have h1 i := (UB.sum (range NQ) fun m _ => UB.mul (b := qv 0 m) (UB.sum (univ.erase i) fun j _ => ⟨iga (μ := dm (Cov (st eq))) (t := qv 1 m) (f := fun u => pos (st eq) u i - pos (st eq) u j) (exp_pos _).le, le_rfl⟩) (exp_pos _).le).le (mid_le F (st_inj eq) (st_par eq) i)
  --> h1 : ∀ (i : Fin N), UB (dm (Cov (st eq))) (fun x => ∑ j ∈ range NQ, qv 0 j * ∑ j_1 ∈ univ.erase i, ga (qv 1 j) (pos (st eq) x i - pos (st eq) x j_1)) Numerics.mid
  have s i t (h : t > Ta) := sing_sum F (st_inj eq) (st_par eq) i pa h.le
  --> s : ∀ (i : Fin N), ∀ t > Ta, ∑ j ∈ univ.erase i, ∫ (u : Ix N → ℝ), ga (t ^ 2) (pos (st eq) u i - pos (st eq) u j) ∂dm (Cov (st eq)) ≤ Numerics.sing / t ^ 3
  have s1 i j (m : j ∈ univ.erase i) t h := le_trans (single_le_sum (fun _ _ => integral_nonneg fun _ => (ga_pos ..).le) m) (s i t h)
  --> s1 : ∀ (i j : Fin N), j ∈ univ.erase i → ∀ t > Ta, ∫ (u : Ix N → ℝ), ga (t ^ 2) (pos (st eq) u i - pos (st eq) u j) ∂dm (Cov (st eq)) ≤ Numerics.sing / t ^ 3
  have s2 i j m := sr_int pa (Continuous.measurable (by fun_prop)) fun t h => ⟨iga (f := fun u => pos (st eq) u i - pos (st eq) u j) (sq_nonneg t), s1 i j m t h⟩
  --> s2 : ∀ (i j : Fin N), j ∈ univ.erase i → Integrable (fun x => sr Ta (pos (st eq) x i - pos (st eq) x j)) (dm (Cov (st eq))) ∧ ∫ (x : Ix N → ℝ), sr Ta (pos (st eq) x i - pos (st eq) x j) ∂dm (Cov (st eq)) = ∫ (t : ℝ) in Set.Ioi Ta, ∫ (x : Ix N → ℝ), ga (t ^ 2) (pos (st eq) x i - pos (st eq) x j) ∂dm (Cov (st eq))
  have h2 i := (UB.sum (univ.erase i) fun j m => ⟨(s2 i j m).1, (s2 i j m).2.le⟩).le (b := Numerics.sing/(2*Ta^2)) (by
    --> i : Fin N
    --> ⊢ ∑ j ∈ univ.erase i, ∫ (t : ℝ) in Set.Ioi Ta, ∫ (x : Ix N → ℝ), ga (t ^ 2) (pos (st eq) x i - pos (st eq) x j) ∂dm (Cov (st eq)) ≤ Numerics.sing / (2 * Ta ^ 2)
    have k j m : IntegrableOn (fun t => ∫ u, ga (t^2) (pos (st eq) u i - pos (st eq) u j) ∂dm (Cov (st eq))) (.Ioi Ta) :=
      (cube_int pa _).1.mono' (StronglyMeasurable.integral_prod_right (Continuous.stronglyMeasurable (by fun_prop))).aestronglyMeasurable
        (ae_restrict_of_forall_mem measurableSet_Ioi fun t h => (norm_of_nonneg (integral_nonneg fun _ => (ga_pos ..).le)).trans_le (s1 i j m t h))
    rw [← integral_finsetSum _ k, ← (cube_int pa _).2]
    --> ⊢ ∫ (a : ℝ) in Set.Ioi Ta, ∑ i_1 ∈ univ.erase i, ∫ (u : Ix N → ℝ), ga (a ^ 2) (pos (st eq) u i - pos (st eq) u i_1) ∂dm (Cov (st eq)) ≤ ∫ (t : ℝ) in Set.Ioi Ta, Numerics.sing / t ^ 3
    exact setIntegral_mono_on (integrable_finsetSum _ k) (cube_int pa _).1 measurableSet_Ioi (s i))
  --> h2 : ∀ (i : Fin N), UB (dm (Cov (st eq))) (fun x => ∑ j ∈ univ.erase i, sr Ta (pos (st eq) x i - pos (st eq) x j)) (Numerics.sing / (2 * Ta ^ 2))
  have h3 := ((UB.add (small eq F hn) ((UB.sum univ fun i _ => (h1 i).add (h2 i)).le (by rw [sum_const, card_fin, nsmul_eq_mul]))).add
    (b := n^3 * (mm/(2*Tb^2)) - 2*w) ⟨integrable_const (n^3 * (mm/(2*Tb^2)) - 2*w), by simp⟩).mul (half_pos q0).le
  simp only [coulomb_eq, hx]
  --> ⊢ UB (dm (Cov (st eq))) (fun u => (∑ x, ∑ x_1, if x = x_1 then 0 else cl (pos (st eq) u x - pos (st eq) u x_1)) / 2 - ∑ x, bg n cl (pos (st eq) u x) + bb n cl / 2) …
  refine (and_iff_left_of_imp fun i => (integral_mono i h3.1 fun u => ?_).trans h3.2).2 ?_
  --> i : Integrable (fun u => (∑ x, ∑ x_1, if x = x_1 then 0 else cl (pos (st eq) u x - pos (st eq) u x_1)) / 2 - ∑ x, bg n cl (pos (st eq) u x) + bb n cl / 2) (dm (Cov (st eq)))
  --> u : Ix N → ℝ
  --> ⊢ … ≤ qq / 2 * (Q0 (pos (st eq) u) n (-1) (lr Tb) + ∑ j, (∑ j_1 ∈ range NQ, qv 0 j_1 * ∑ j_2 ∈ univ.erase j, ga (qv 1 j_1) (pos (st eq) u j - pos (st eq) u j_2) + ∑ j_1 ∈ univ.erase j, sr Ta (pos (st eq) u j - pos (st eq) u j_1)) + …)
  · replace d := d u; dsimp only; generalize pos (st eq) u = y at d ⊢
    --> y : Fin N → V3;  d : w ≤ ∑ i, bg n (sr Tb) (y i)
    --> ⊢ (∑ x, ∑ x_1, if x = x_1 then 0 else cl (y x - y x_1)) / 2 - ∑ x, bg n cl (y x) + bb n cl / 2 ≤ qq / 2 * (Q0 y n (-1) (lr Tb) + ∑ j, (∑ j_1 ∈ range NQ, qv 0 j_1 * ∑ j_2 ∈ univ.erase j, ga (qv 1 j_1) (y j - y j_2) + ∑ j_1 ∈ univ.erase j, sr Ta (y j - y j_1)) + …)
    have a i : ∑ j, (if i = j then 0 else cl (y i - y j)) ≤ qq * (∑ j, lr Tb (y i - y j) + (∑ m ∈ range NQ, qv 0 m * ∑ j ∈ univ.erase i, ga (qv 1 m) (y i - y j) + ∑ j ∈ univ.erase i, sr Ta (y i - y j))) := by
      grw [← sum_le_univ_sum_of_nonneg (s := univ.erase i) fun j => lr0 Tb (y i - y j), sum_ite, sum_const_zero, zero_add, filter_ne]
      --> ⊢ ∑ x ∈ univ.erase i, cl (y i - y x) ≤ qq * (∑ x ∈ univ.erase i, lr Tb (y i - y x) + …)
      simp only [mul_sum, sum_comm (s := range NQ), ← sum_add_distrib]; refine sum_le_sum fun j _ => ?_
      --> j : Fin N;  x✝ : j ∈ univ.erase i
      --> ⊢ cl (y i - y j) ≤ qq * (lr Tb (y i - y j) + (∑ x ∈ range NQ, qv 0 x * ga (qv 1 x) (y i - y j) + sr Ta (y i - y j)))
      grw [cl_le pa, gsum F, add_assoc]
    grw [sum_le_sum fun i _ => a i]
    --> ⊢ (∑ i, qq * (∑ j, lr Tb (y i - y j) + (∑ m ∈ range NQ, qv 0 m * ∑ j ∈ univ.erase i, ga (qv 1 m) (y i - y j) + ∑ j ∈ univ.erase i, sr Ta (y i - y j)))) / 2 - ∑ x, bg n cl (y x) + bb n cl / 2 ≤ …
    simp only [Q0, bg_split pb, bb_split pb, ← mul_sum _ _ qq, sum_add_distrib]
    linear_combination qq * d + qq/2 * (pi_sr pb).ble n
  --> ⊢ Integrable … (dm (Cov (st eq)))
  refine (((integrable_finsetSum _ fun i _ => integrable_finsetSum _ fun j _ => ?_).div_const _).sub (integrable_finsetSum _ fun i _ => ibd fun _ => bg_cl_le ..)).add (integrable_const _)
  --> i : Fin N;  x✝¹ : i ∈ univ;  j : Fin N;  x✝ : j ∈ univ
  --> ⊢ Integrable (fun a => if i = j then 0 else cl (pos (st eq) a i - pos (st eq) a j)) (dm (Cov (st eq)))
  split_ifs with h; /-> h : i = j  ⊢ Integrable (fun a => 0) (dm (Cov (st eq))) -/ simp
  --> h : ¬i = j  ⊢ Integrable (fun a => cl (pos (st eq) a i - pos (st eq) a j)) (dm (Cov (st eq)))
  exact (((ibd fun _ => lr_le pa _).fun_add (s2 i j (by simp [Ne.symm h])).1).const_mul qq).mono' (Measurable.aestronglyMeasurable (by fun_prop)) (.of_forall fun u => (norm_of_nonneg (cl0 _)).trans_le (cl_le pa _))
lemma trial (F : Facts) {up e c} (l : ∀ ψ, IsState N up ψ → e ≤ energy (coulomb n) ψ) (sp : ∀ i, i.1 < up ↔ (eq i).1.1 = 0)
    (h : ∀ x : _ → Cf N, (∀ u, ps (x u) = pos (st eq) u) → UB (dm (Cov (st eq))) (fun u => coulomb n (x u)) c) : e ≤ N * Numerics.kin + c := by
  have s := sz_sq F; have p := sig0 F; have P := (cov_pd F (st_inj eq)).1; have := (gs_dm P).p
  --> s : Sq sz Numerics.sd Numerics.sdd;  p : 0 < sig;  P : (Cov (st eq)).PosDef
  --> this : IsProbabilityMeasure (dm (Cov (st eq)))
  have S : Sq (sig * sz ·) (sig * Numerics.sd ·) (sig * Numerics.sdd ·) := ⟨contDiff_const.mul s.sm, fun x => (s.d x).const_mul _, fun x => (s.dd x).const_mul _, fun x => mul_pos p (s.pos x)⟩
  have L := low_of (s := (sig * sz ·)) l (fun i k => hs k * (st eq i k + 1/2)) fun i j u v a b => st_inj eq (funext fun k => by
    --> i j : Fin N;  u v : V3;  a : ↑i < up ↔ ↑j < up
    --> b : ∀ (k : Fin 3), hs ↑k * (↑(st eq i k) + 1 / 2) + sig * sz (u k) = hs ↑k * (↑(st eq j k) + 1 / 2) + sig * sz (v k)
    --> k : Fin 3  ⊢ st eq i k = st eq j k
    have x := abs_lt.1 (disp_lt F (u k) k); have y := abs_lt.1 (disp_lt F (v k) k)
    --> x : -hs ↑k < sig * sz (u k) ∧ sig * sz (u k) < hs ↑k
    --> y : -hs ↑k < sig * sz (v k) ∧ sig * sz (v k) < hs ↑k
    have : st eq i k < st eq j k + 2 ∧ st eq j k < st eq i k + 2 := by rify; /-> ⊢ ↑(st eq i k) < ↑(st eq j k) + 2 ∧ ↑(st eq j k) < ↑(st eq i k) + 2 -/ constructor <;> exact lt_of_mul_lt_mul_left (by linarith only [x, y, b k]) (hs0 k).le
    simp only [st, sp] at a this ⊢; /-> this : 2 * ↑↑((eq i).2 k) + ↑↑(eq i).1 < 2 * ↑↑((eq j).2 k) + ↑↑(eq j).1 + 2 ∧ 2 * ↑↑((eq j).2 k) + ↑↑(eq j).1 < 2 * ↑↑((eq i).2 k) + ↑↑(eq i).1 + 2;  a : ↑(eq i).1 = 0 ↔ ↑(eq j).1 = 0  ⊢ 2 * ↑↑((eq i).2 k) + ↑↑(eq i).1 = 2 * ↑↑((eq j).2 k) + ↑↑(eq j).1 -/ omega)
  --> L : Low fun x => coulomb n (place (fun i k => hs ↑k * (↑(st eq i k) + 1 / 2)) x) - e
  replace h := h (fun u => place (fun i k => hs k * (st eq i k + 1/2)) fun a => sig * sz (u a)) fun _ => rfl
  --> h : UB (dm (Cov (st eq))) (fun u => coulomb n (place (fun i k => hs ↑k * (↑(st eq i k) + 1 / 2)) fun a => sig * sz (u a))) c
  have k := kin_le F (st_inj eq)
  --> k : ∀ (a : Ix N), Integrable (fun u => (1 / Numerics.sd (u a)) ^ 2) (dm (Cov (st eq))) ∧ Integrable (fun u => (((Cov (st eq))⁻¹.mulVec u a + Numerics.sdd (u a) / Numerics.sd (u a)) / Numerics.sd (u a)) ^ 2) (dm (Cov (st eq))) ∧ ∫ (u : Ix N → ℝ), (((Cov (st eq))⁻¹.mulVec u a + Numerics.sdd (u a) / Numerics.sd (u a)) / Numerics.sd (u a)) ^ 2 ∂dm (Cov (st eq)) ≤ ∫ (x : ℝ), gk x ∂γ
  have q := S.uncut P L (h.1.sub (integrable_const e))
  simp only [mul_div_mul_left _ _ p.ne'] at q
  simp only [div_mul_eq_div_div_swap, div_pow _ sig, integral_div, integral_sub h.1 (integrable_const e)] at q
  replace q := q (fun a => (k a).1.div_const _) fun a => (k a).2.1.div_const _
  --> q : 0 ≤ (∑ x, (∫ (a : Ix N → ℝ), (((Cov (st eq))⁻¹.mulVec a x + Numerics.sdd (a x) / Numerics.sd (a x)) / Numerics.sd (a x)) ^ 2 ∂dm (Cov (st eq))) / sig ^ 2) / 8 + (∫ (a : Ix N → ℝ), coulomb n (place (fun i k => hs ↑k * (↑(st eq i k) + 1 / 2)) fun a_1 => sig * sz (a a_1)) ∂dm (Cov (st eq)) - ∫ (a : Ix N → ℝ), e ∂dm (Cov (st eq)))
  grw [h.2, ← sum_div, sum_le_sum fun a _ => (k a).2.2] at q
  --> q : 0 ≤ (∑ i, ∫ (x : ℝ), gk x ∂γ) / sig ^ 2 / 8 + (c - ∫ (a : Ix N → ℝ), e ∂dm (Cov (st eq)))
  grw [← gk_le F]; simp at q; /-> q : 0 ≤ (↑N * 3 * ∫ (x : ℝ), gk x ∂γ) / sig ^ 2 / 8 + (c - e)  ⊢ e ≤ ↑N * (3 / (8 * sig ^ 2) * ∫ (x : ℝ), gk x ∂γ) + c -/ linear_combination q
theorem upper (F : Facts) {U} (h : Numerics.kin + qq/2 * (Tb * (1+2*(2*HC+1)^3) + Numerics.mid + Numerics.sing/(2*Ta^2) - mm/(2*Tb^2)) < U) : ¬Claim U := fun c => by
  --> ⊢ False
  set B := mm/(2*Tb^2)
  set A := Numerics.kin + qq/2 * (Tb * (1+2*(2*HC+1)^3) + Numerics.mid + Numerics.sing/(2*Ta^2) + B) with hA
  obtain ⟨w, w1, w2⟩ := (ContinuousAt.eventually_lt (x₀ := B) (f := (A - qq * ·)) (g := fun _ => U) (by fun_prop) (by fun_prop) (by linarith)).exists_lt
  --> w : ℝ;  w1 : w < B;  w2 : A - qq * w < U
  obtain ⟨M, d⟩ := (pi_sr (ord_T F).2.1).deep w1
  --> M : ℕ
  --> d : ∀ (n : ℕ) (x : V3), (∀ (k : Fin 3), ↑M ≤ x k ∧ x k ≤ ↑n - ↑M) → w ≤ bg n (sr Tb) (241.8 • x)
  have lim := (tendsto_one_div_atTop_nhds_zero_nat (𝕜 := ℝ)).eventually (ContinuousAt.eventually_lt (x₀ := 0) (f := fun t : ℝ => A - qq * (2 * (∏ k : Fin 3, (Numerics.mc k - 2*(M+1)*t))/315000^3 * w)) (g := fun _ => U) (Continuous.continuousAt (by fun_prop)) (by fun_prop)
    (by simp [Fin.prod_univ_three, Numerics.mc]; /-> ⊢ A - qq * (2 * (250000 * 250000 * 250047) / 315000 ^ 3 * w) < U -/ linarith only [w2]))
  --> lim : ∀ᶠ (x : ℕ) in atTop, A - qq * ((2 * ∏ k, (↑(Numerics.mc ↑k) - 2 * (↑M + 1) * (1 / ↑x))) / 315000 ^ 3 * w) < U
  obtain ⟨j, c, l, g⟩ := (((tendsto_id.const_mul_atTop' (show 0 < 315000 by norm_num)).eventually c).and (lim.and (eventually_gt_atTop M))).exists
  --> j : ℕ
  --> c : ∀ (ψ : (Fin ((315000 * id j) ^ 3) → Space) → ℝ), IsState ((315000 * id j) ^ 3) ((315000 * id j) ^ 3 / 2) ψ → ↑(315000 * id j) ^ 3 * U ≤ energy (coulomb (315000 * id j)) ψ
  --> l : A - qq * ((2 * ∏ k, (↑(Numerics.mc ↑k) - 2 * (↑M + 1) * (1 / ↑j))) / 315000 ^ 3 * w) < U
  --> g : M < j
  dsimp only [id] at c
  --> c : ∀ (ψ : (Fin ((315000 * j) ^ 3) → Space) → ℝ), IsState ((315000 * j) ^ 3) ((315000 * j) ^ 3 / 2) ψ → ↑(315000 * j) ^ 3 * U ≤ energy (coulomb (315000 * j)) ψ
  have pj : 0 < j := by omega
  let m (k : Fin 3) := Numerics.mc k * j
  have hn (k : Fin 3) : 241.8 * (315000*j : ℕ) = 2 * hs k * m k := by fin_cases k <;> simp [m, hs, Numerics.mc] <;> ring
  have cN : (315000*j)^3 = 2 * ∏ k, m k := by simp [Fin.prod_univ_three, m, Numerics.mc]; /-> ⊢ (315000 * j) ^ 3 = 2 * (250000 * j * (250000 * j) * (250047 * j)) -/ ring
  obtain ⟨eq, sp⟩ : ∃ eq : Fin ((315000*j)^3) ≃ Fin 2 × Cell m, ∀ i, i.1 < (315000*j)^3/2 ↔ (eq i).1.1 = 0 := by
    rw [cN]; refine ⟨finProdFinEquiv.symm.trans (.prodCongr (.refl _) finPiFinEquiv.symm), fun i => Iff.trans ?_ Nat.div_eq_zero_iff.symm⟩
    --> i : Fin (2 * ∏ k, m k)  ⊢ ↑i < (2 * ∏ k, m k) / 2 ↔ ∏ k, m k = 0 ∨ ↑i < ∏ k, m k
    omega
  have := trial eq F c sp (pot_ub eq F hn (deep_sum eq F hn ((pi_sr (ord_T F).2.1).pos _) (d _)))
  --> this : ↑(315000 * j) ^ 3 * U ≤ ↑((315000 * j) ^ 3) * Numerics.kin + qq / 2 * (Tb * (↑((315000 * j) ^ 3) * (1 + 2 * (2 * ↑HC + 1) ^ 3)) + ↑((315000 * j) ^ 3) * (Numerics.mid + Numerics.sing / (2 * Ta ^ 2)) + (↑(315000 * j) ^ 3 * (mm / (2 * Tb ^ 2)) - 2 * ((2 * ∏ k, ↑(m k - 2 * (M + 1))) * w)))
  have e k : ((m k - 2*(M+1) : ℕ) : ℝ) = j * (Numerics.mc k - 2*(M+1)*(1/j)) := by
    rw [Nat.cast_sub (by simp only [m, Numerics.mc]; split_ifs <;> omega)]; simp [m]; /-> ⊢ ↑(Numerics.mc ↑k) * ↑j - 2 * (↑M + 1) = ↑j * (↑(Numerics.mc ↑k) - 2 * (↑M + 1) * (↑j)⁻¹) -/ field_simp
  simp only [e, prod_mul_distrib, Fin.prod_const] at this; push_cast at this
  --> this : (315000 * ↑j) ^ 3 * U ≤ (315000 * ↑j) ^ 3 * Numerics.kin + qq / 2 * (Tb * ((315000 * ↑j) ^ 3 * (1 + 2 * (2 * ↑HC + 1) ^ 3)) + (315000 * ↑j) ^ 3 * … + ((315000 * ↑j) ^ 3 * (mm / (2 * Tb ^ 2)) - 2 * (2 * (↑j ^ 3 * ∏ x, (↑(Numerics.mc ↑x) - 2 * (↑M + 1) * (1 / ↑j))) * w)))
  rw [hA] at l
  --> l : Numerics.kin + qq / 2 * (Tb * (1 + 2 * (2 * ↑HC + 1) ^ 3) + Numerics.mid + Numerics.sing / (2 * Ta ^ 2) + B) - … < U
  linarith only [this, mul_lt_mul_of_pos_left l (show (0:ℝ) < j^3 by positivity)]
end W
end
open W Numerics in
theorem lower_bound (F : Facts) : Claim (-0.00538453856) := by
  obtain ⟨⟨pT, hS, m⟩, pX, p0, ak, ⟨pR, far⟩, ⟨r0, cl⟩, -⟩ := F
  --> pT : 0 < par 1;  hS : 2 * par 1 ≤ par 0
  --> m : 0 < mk 3 ∧ mk 3 ^ 2 ≤ mk 5 ∧ mk 6 ^ 2 ≤ 4 * mk 3 * mk 7 ∧ 0 ≤ mk 11 ∧ 0 ≤ mk 12 ∧ 2 * -538453856e-11 < mk 13 - qn * (mn / (2 * par 1 ^ 2)) + (mk 11 / par 1 ^ 3 - 2 * qn * mk 9) * mn
  --> pX : ∀ h < NH, psd (ns h * M) fun i j => Xm h i j
  --> p0 : ∀ g < 4, psd (dim (12 + g)) fun a b => mat 0 (12 + g) a b
  --> ak : ∀ i < NR, 12 ≤ fld i 0 ∨ (∀ m < na (rk i), coef (rk i) m = 0 ∨ aok m (fld i 4) (rex i) = 1) ∧ ∀ m < na (fld i 5), coef (fld i 5) m = 0 ∨ aok m (fld i 6) 0 = 1
  --> pR : 0 < RR
  --> far : ∀ g < 12, psd (dim g) fun a b => √RR ^ wl (g * 10 + a) * √RR ^ wl (g * 10 + b) * mat RR g a b - if a = b then ∑ z ∈ Finset.range (dim g), (eI g a z + eI g z a) / 2 * Real.exp (scl NI g a - scl NI g z) else 0
  --> r0 : rg 0 = 0
  --> cl : ∀ c < NI, 0 ≤ rg c ∧ rg c < rg (c + 1) ∧ 0 < fine c ∧ ∀ g < 12, ∀ i < fine c + 1, psd (dim g) fun a b => horner c g a b (↑i / ↑(fine c)) D 0 - if a = b then dT c g a else 0
  have l : par 1 ≤ par 0 := by linarith only [pT, hS]
  refine lower (S := par 0) (T := par 1) (m := Numerics.mk) ⟨pT, hS, rfl, rfl, rfl, rfl, rfl, m⟩ (fun k h => fn_eq pT l k (by omega))
    fun N n E Us A => cert pT l pX A fun k => cert_pt pT l ckAll p0 (fun r p g hg => ?_) (A.s k).t n
  --> N n : ℕ;  E : ℝ;  Us : ℕ → Cf N → ℝ;  A : AG (Vs (par 0) (par 1) n) E Us;  k : ℕ;  r : ℝ;  p : r ≥ 0
  --> g : ℕ;  hg : g < 12  ⊢ psd (dim g) (mat r g)
  rcases lt_or_ge r RR with h | h
  --> h : r < RR
  · obtain ⟨c, a, b⟩ := find_cell rg NI (r0.trans_le p) h
    --> c : ℕ;  a : c < NI;  b : rg c ≤ r ∧ r ≤ rg (c + 1)
    obtain ⟨u, v, w, z⟩ := cl c a
    --> u : 0 ≤ rg c;  v : rg c < rg (c + 1);  w : 0 < fine c
    --> z : ∀ g < 12, ∀ i < fine c + 1, psd (dim g) fun a b => horner c g a b (↑i / ↑(fine c)) D 0 - if a = b then dT c g a else 0
    exact mat_cell pT l u v b w (z g hg)
  --> h : RR ≤ r
  · exact mat_far pT l pR h hg ak (far g hg)

theorem main : Facts → Claim (-0.00538453856) ∧ ¬Claim (-0.00524124648) :=
  fun F => ⟨lower_bound F, W.upper F F.2.2.2.2.2.2.2.2.2.2.2.2.1⟩
```
